# HeNH⁺: Rydberg level: bounds proved in Lean

## Problem

I want rigorous lower and upper bounds on the binding energy, in hartree, of a Rydberg level of the cluster HeNH⁺. It is the ground-state energy with one electron fewer, minus the 100th lowest level among states with total spin 1/2. Levels are counted with their spatial degeneracy, and each spin multiplet counts once. The Hamiltonian is the nonrelativistic Coulomb one, with fixed point nuclei, and the energy includes their repulsion. The Lean file below gives their positions in bohr.

## Result

The exact value is between -0.2131 and 1.1094.

## The claim in Lean 4

```lean
import Mathlib

open MeasureTheory

abbrev Space := EuclideanSpace ℝ (Fin 3)

/-- `N` quantum particles: their masses, their potential energy, and a condition on their wave function. -/
structure Particles (N : ℕ) where
  mass : Fin N → ℝ
  potential : (Fin N → Space) → ℝ
  Allowed : ((Fin N → Space) → ℝ) → Prop

def Particles.IsState {N : ℕ} (S : Particles N) (ψ : (Fin N → Space) → ℝ) : Prop :=
  ContDiff ℝ (⊤ : ℕ∞) ψ ∧ HasCompactSupport ψ ∧ S.Allowed ψ ∧ ∫ x, ψ x ^ 2 = 1

noncomputable def kinetic {N : ℕ} (mass : Fin N → ℝ) (ψ : (Fin N → Space) → ℝ)
    (x : Fin N → Space) : ℝ :=
  ∑ i, ∑ k, fderiv ℝ ψ x (Pi.single i (EuclideanSpace.single k 1)) ^ 2 / (2 * mass i)

noncomputable def Particles.energy {N : ℕ} (S : Particles N) (ψ : (Fin N → Space) → ℝ) : ℝ :=
  ∫ x, (kinetic S.mass ψ x + S.potential x * ψ x ^ 2)

noncomputable def Particles.groundEnergy {N : ℕ} (S : Particles N) : ℝ :=
  sInf (S.energy '' {ψ | S.IsState ψ})

/-- The Pauli principle for electrons, of which the first `up` have spin up and the rest spin down. -/
def Pauli {N : ℕ} (up : ℕ) (ψ : (Fin N → Space) → ℝ) : Prop :=
  ∀ i j : Fin N, i ≠ j → (i.val < up ↔ j.val < up) → ∀ x, ψ (x ∘ Equiv.swap i j) = -ψ x

/-- The Coulomb energy of electrons at `x`, among nuclei given as (charge, position). -/
noncomputable def coulomb {N : ℕ} (nuclei : List (ℝ × Space)) (x : Fin N → Space) : ℝ :=
  ∑ i, ((∑ j ∈ Finset.Iio i, 1 / ‖x i - x j‖) - (nuclei.map fun n => n.1 / ‖x i - n.2‖).sum)

/-- The Coulomb repulsion of the nuclei, with each pair counted once. -/
noncomputable def nuclearRepulsion : List (ℝ × Space) → ℝ
  | [] => 0
  | n :: rest => (rest.map fun m => n.1 * m.1 / ‖n.2 - m.2‖).sum + nuclearRepulsion rest

/-- `N` electrons, `up` of them with spin up, among fixed nuclei. -/
noncomputable def molecule (N up : ℕ) (nuclei : List (ℝ × Space)) : Particles N where
  mass _ := 1
  potential x := coulomb nuclei x + nuclearRepulsion nuclei
  Allowed := Pauli up

/-- The same particles, with a further condition on their wave function. -/
def Particles.restrict {N : ℕ} (S : Particles N) (P : ((Fin N → Space) → ℝ) → Prop) : Particles N :=
  { S with Allowed := fun ψ => S.Allowed ψ ∧ P ψ }

/-- The same particles, with `V` added to their potential energy. -/
def Particles.perturb {N : ℕ} (S : Particles N) (V : (Fin N → Space) → ℝ) : Particles N :=
  { S with potential := fun x => S.potential x + V x }

/-- The energy levels, by the min-max principle. They are counted from 0, with multiplicity. -/
noncomputable def Particles.level {N : ℕ} (S : Particles N) (k : ℕ) : ℝ :=
  sInf {E | ∃ ψ : Fin (k + 1) → (Fin N → Space) → ℝ, ∀ c : Fin (k + 1) → ℝ, ∑ a, c a ^ 2 = 1 →
    S.IsState (∑ a, c a • ψ a) ∧ S.energy (∑ a, c a • ψ a) ≤ E}

noncomputable def mean {N : ℕ} (f ψ : (Fin N → Space) → ℝ) : ℝ :=
  ∫ x, f x * ψ x ^ 2

/-- The value of `A` in the ground state, or its least value if there are several: the lower limit of
`A ψ` as the energy of `ψ` tends to the lowest. -/
noncomputable def Particles.groundValue {N : ℕ} (S : Particles N) (A : ((Fin N → Space) → ℝ) → ℝ) : ℝ :=
  sSup {a | ∃ ε > 0, ∀ ψ, S.IsState ψ → S.energy ψ ≤ S.groundEnergy + ε → a ≤ A ψ}

/-- Fock's condition that the spin can't be raised. With `Pauli up`, it makes the total spin exactly `up - N / 2`. -/
def PureSpin {N : ℕ} (up : ℕ) (ψ : (Fin N → Space) → ℝ) : Prop :=
  ∀ j : Fin N, up ≤ j.val → ∀ x, ψ x = ∑ i : Fin N with i.val < up, ψ (x ∘ Equiv.swap i j)

noncomputable def nuclei : List (ℝ × Space) :=
  [(7, !₂[-0.536, -0.272, 0]), (1, !₂[-0.794, 1.746, 0]), (2, !₂[2.274, 0.08, 0])]

noncomputable def states : Particles 9 :=
  (molecule 9 5 nuclei).restrict fun ψ =>
    PureSpin 5 ψ

noncomputable def quantity : ℝ :=
  (molecule 8 4 nuclei).groundEnergy - states.level 99

def Claim (bound : ℝ) : Prop :=
  bound ≤ quantity
```

## Numerical facts

These assertions were checked in ball arithmetic. The proof assumes them, as the proposition `Facts` about exact real numbers, with their definitions in the namespace `Numerics`. A body of `...` stands for an array in the certificate.

```python
# Left out here: 90 repetitive lines, which define qm_gauss_derivative, qm_gauss_coefficient, qm_boys_down, qm_hermite_coulomb, qm_expansion, qm_product, qm_overlap, qm_slopes, qm_triple, qm_cell, qm_below_gaussian, qm_below_shell and more.

def pa(s: Nat) -> Real: ...
def pc(s: Nat) -> Nat: ...
def gp(p: Nat) -> Nat: ...
def gl(p: Nat, d: Nat) -> Nat: ...
nprim = dim(0)
nao = dim(1)
@table(3)
def NZ(a: Nat) -> Real:
    return real(7) if a == 0 else real(1) if a == 1 else real(2)
@table(3, 3)
def NX(a: Nat, d: Nat) -> Real:
    return (-0.536 if a == 0 else -0.794 if a == 1 else 2.274) if d == 0 else (-0.272 if a == 0 else 1.746 if a == 1 else 0.08) if d == 1 else real(0)
@table(nprim)
def EX(s: Nat) -> Real:
    return pa(s) if 0 < pa(s) else 1
@table(nprim, 3)
def PX(s: Nat, d: Nat) -> Real:
    return NX(pc(s), d)
enuc = sum(NZ(a) * NZ(b) / sqrt(sum((NX(a, k) - NX(b, k)) ** 2 for k in range(3))) for a in range(3) for b in range(a))
def OV1(d: Nat, s: Nat, i: Nat, t: Nat, j: Nat) -> Real:
    return qm_overlap(EX(s), PX(s, d), i, EX(t), PX(t, d), j)
def SL1(d: Nat, s: Nat, i: Nat, t: Nat, j: Nat) -> Real:
    return qm_slopes(EX(s), PX(s, d), i, EX(t), PX(t, d), j)
@table(nao, nao)
def SM(p: Nat, q: Nat) -> Real:
    return prod(OV1(d, gp(p), gl(p, d), gp(q), gl(q, d)) for d in range(3))
@table(nao, nao)
def TM(p: Nat, q: Nat) -> Real:
    return sum(prod(SL1(d, gp(p), gl(p, d), gp(q), gl(q, d)) if d == k else OV1(d, gp(p), gl(p, d), gp(q), gl(q, d)) for d in range(3)) for k in range(3)) / 2
@table(4)
def sg(b: Nat) -> Real:
    return 1 if b % 2 == 0 else -1

def ka(k: Nat) -> Real: ...
def kc(k: Nat) -> Real: ...
def ua(k: Nat) -> Real: ...
def uc(A: Nat, k: Nat) -> Real: ...
def wc(A: Nat, k: Nat) -> Real: ...
def ra(k: Nat) -> Real: ...
def rc(k: Nat) -> Real: ...
def lc(k: Nat) -> Real: ...
def va(k: Nat) -> Real: ...
def vc(k: Nat) -> Real: ...
def chg(A: Nat) -> Real: ...
def mesh(i: Nat) -> Real: ...
nk = dim(2)
nu = dim(3)
nr = dim(4)
nv = dim(5)
nmesh = dim(6)
del1 = prm(0)
del2 = prm(1)
cst = prm(2)
def below(a: Real, c: Real, i: Nat, k: Nat) -> Real:
    return (c if k == 0 else 0) if a == 0 or c == 0 else qm_below_gaussian(c, a, 9, mesh(i), mesh(i + 1), k)
@table(nmesh, nu)
def Eu(i: Nat, j: Nat) -> Real:
    return exp(-ua(j) * mesh(i) ** 2)
@table(nmesh, nk)
def Ek(i: Nat, j: Nat) -> Real:
    return exp(-ka(j) * mesh(i) ** 2)
@table(nmesh, nr)
def Er(i: Nat, j: Nat) -> Real:
    return exp(-ra(j) * mesh(i) ** 2)
@table(nmesh, nv)
def Ev(i: Nat, j: Nat) -> Real:
    return exp(-va(j) * mesh(i) ** 2)
@table(nmesh, 10)
def CFac(i: Nat, k: Nat) -> Real:
    return (mesh(i + 1) ** 2 - mesh(i) ** 2) ** k / factorial(k)
def bel2(a: Real, c: Real, e: Real, i: Nat, k: Nat) -> Real:
    return (c if k == 0 else 0) if a == 0 or c == 0 else (c * (-a) ** k * e if k < 9 else min(0, c * (-a) ** k * e)) * CFac(i, k) if mesh(i) < mesh(i + 1) else (min(0, c * (-a) ** k * e) if k == 0 else 0)
def poles(y: Real, z: Real, i: Nat, k: Nat) -> Real:
    return qm_below_poles(y, z, 9, mesh(i), mesh(i + 1), k)
def PU(A: Nat, i: Nat, k: Nat) -> Real:
    return poles(del1, -NZ(A), i, k) + sum(bel2(ua(j), uc(A, j), Eu(i, j), i, k) for j in range(nu)) + sum(bel2(ka(j), chg(A) * kc(j), Ek(i, j), i, k) for j in range(nk))
def PW(A: Nat, i: Nat, k: Nat) -> Real:
    return sum(bel2(ua(j) + ua(m), uc(A, j) * wc(A, m), Eu(i, j) * Eu(i, m), i, k) for j in range(nu) for m in range(nu))
def PL(i: Nat, k: Nat) -> Real:
    return poles(0, 1, i, k) + sum(bel2(ua(j), -1 * lc(j), Eu(i, j), i, k) for j in range(nu)) + sum(bel2(ka(j), -1 * kc(j), Ek(i, j), i, k) for j in range(nk))
def PR(i: Nat, k: Nat) -> Real:
    return sum(bel2(ua(j) + ra(m), lc(j) * rc(m), Eu(i, j) * Er(i, m), i, k) for j in range(nu) for m in range(nr))
def PV(i: Nat, k: Nat) -> Real:
    return poles(del2, -1, i, k) + sum(bel2(va(j), vc(j), Ev(i, j), i, k) for j in range(nv))
assert 0 < nmesh and mesh(0) == 0 and mesh(nmesh) == 0 and 0 < del1 and 0 < del2
assert all(0 <= ka(k) and 0 <= kc(k) for k in range(nk))
assert all(0 <= ua(k) and 0 <= lc(k) and all(0 <= uc(A, k) for A in range(3)) for k in range(nu))
assert all(0 <= ra(k) for k in range(nr))
assert all(0 <= va(k) for k in range(nv))
assert all(0 <= PU(A, i, 0) + sum(min(0, PU(A, i, k + 1)) for k in range(9)) for A in range(3) for i in range(nmesh))
assert all(1 <= PW(A, i, 0) + sum(min(0, PW(A, i, k + 1)) for k in range(9)) for A in range(3) for i in range(nmesh))
assert all(-cst <= PL(i, 0) + sum(min(0, PL(i, k + 1)) for k in range(9)) for i in range(nmesh))
assert all(1 <= PR(i, 0) + sum(min(0, PR(i, k + 1)) for k in range(9)) for i in range(nmesh))
assert all(0 <= PV(i, 0) + sum(min(0, PV(i, k + 1)) for k in range(9)) for i in range(nmesh))

def fs(f: Nat) -> Nat: ...
def fl(f: Nat) -> Nat: ...
def gf(p: Nat, d: Nat) -> Nat: ...
def XA(A: Nat, i: Nat, j: Nat) -> Real: ...
def XB(i: Nat, j: Nat) -> Real: ...
def XE(i: Nat, j: Nat) -> Real: ...
def XN(A: Nat, i: Nat, j: Nat) -> Real: ...
def LM(p: Nat, a: Nat) -> Real: ...
def alp(A: Nat) -> Real: ...
def eta(A: Nat) -> Real: ...
def rho(A: Nat) -> Real: ...
def nneg(A: Nat) -> Nat: ...
def rr(j: Nat) -> Real: ...
def ry(A: Nat, l: Nat, j: Nat) -> Real: ...
def rjump(A: Nat, l: Nat, j: Nat) -> Real: ...
nf = dim(7)
nrad = dim(8)
ee = prm(3)
epU = prm(4)
epT = prm(5)
@table(3, 3, nf, nf, nu)
def TR(A: Nat, d: Nat, f: Nat, g: Nat, k: Nat) -> Real:
    return qm_triple(EX(fs(f)), PX(fs(f), d), fl(f), EX(fs(g)), PX(fs(g), d), fl(g), ua(k), NX(A, d), 0)
@table(3, nao, nao)
def UM(A: Nat, p: Nat, q: Nat) -> Real:
    return sum(uc(A, k) * prod(TR(A, d, gf(p, d), gf(q, d), k) for d in range(3)) for k in range(nu))
@table(3, nao, nao)
def WM(A: Nat, p: Nat, q: Nat) -> Real:
    return sum(wc(A, k) * prod(TR(A, d, gf(p, d), gf(q, d), k) for d in range(3)) for k in range(nu))
@table(nao, 3, 6)
def HE(p: Nat, d: Nat, t: Nat) -> Real:
    return qm_product(EX(gp(p)), PX(gp(p), d), gl(p, d), 0, 0, 0, t)
def times(a: Real, b: Real) -> Real:
    return a * b
@table(nao, nao)
def CM(p: Nat, q: Nat) -> Real:
    return 2 * pi ** 2 * sqrt(pi / (EX(gp(p)) + EX(gp(q)))) / (EX(gp(p)) * EX(gp(q))) * sum(0 if HE(p, 0, t) == 0 else HE(p, 0, t) * sum(0 if HE(p, 1, u) == 0 else HE(p, 1, u) * sum(0 if HE(p, 2, v) == 0 else HE(p, 2, v) * sum(0 if HE(q, 0, a) == 0 else HE(q, 0, a) * sum(0 if HE(q, 1, b) == 0 else HE(q, 1, b) * sum(0 if HE(q, 2, c) == 0 else HE(q, 2, c) * ((-1) ** (a + b + c) * qm_hermite_coulomb(EX(gp(p)) * EX(gp(q)) / (EX(gp(p)) + EX(gp(q))), t + a, u + b, v + c, PX(gp(p), 0) - PX(gp(q), 0), PX(gp(p), 1) - PX(gp(q), 1), PX(gp(p), 2) - PX(gp(q), 2))) for c in range(gl(q, 2) + 1)) for b in range(gl(q, 1) + 1)) for a in range(gl(q, 0) + 1)) for v in range(gl(p, 2) + 1)) for u in range(gl(p, 1) + 1)) for t in range(gl(p, 0) + 1))
@table(3, nao, nao)
def XAt(A: Nat, i: Nat, j: Nat) -> Real:
    return XA(A, j, i)
@table(3, nao, nao)
def RS1(A: Nat, i: Nat, j: Nat) -> Real:
    return sum(XAt(A, j, k) * WM(A, i, k) for k in range(nao)) - 2 * SM(i, j)
@table(3, nao, nao)
def RS1t(A: Nat, i: Nat, j: Nat) -> Real:
    return RS1(A, j, i)
@table(3, nao, nao)
def RS(A: Nat, i: Nat, j: Nat) -> Real:
    return UM(A, i, j) + sum(XAt(A, i, k) * RS1t(A, j, k) for k in range(nao))
@table(nao, nao)
def XEt(i: Nat, j: Nat) -> Real:
    return XE(j, i)
@table(nao, nao)
def XBt(i: Nat, j: Nat) -> Real:
    return XB(j, i)
@table(nao, nao)
def Y1(i: Nat, j: Nat) -> Real:
    return 2 * sum(XEt(j, k) * SM(i, k) for k in range(nao)) - sum(XBt(j, k) * CM(i, k) for k in range(nao)) / (2 * pi)
@table(nao, nao)
def Y2(i: Nat, j: Nat) -> Real:
    return sum(XEt(j, k) * TM(i, k) for k in range(nao))
@table(nao, nao)
def Y1t(i: Nat, j: Nat) -> Real:
    return Y1(j, i)
@table(nao, nao)
def Y2t(i: Nat, j: Nat) -> Real:
    return Y2(j, i)
@table(nao, nao)
def Y3(i: Nat, j: Nat) -> Real:
    return 2 * XB(i, j) + 2 * ee * XE(i, j) + sum(XBt(i, k) * Y1t(j, k) for k in range(nao)) - sum(XEt(i, k) * Y2t(j, k) for k in range(nao))
@table(nao, nao)
def YM(i: Nat, j: Nat) -> Real:
    return (Y3(i, j) + Y3(j, i)) / 2
def rz(A: Nat, l: Nat, j: Nat) -> Real:
    return ry(A, l, j + 1) - rjump(A, l, j)
@table(3, nrad + 1)
def rv(A: Nat, j: Nat) -> Real:
    return alp(A) * ee - sum(uc(A, k) * exp(-ua(k) * rr(j) ** 2) for k in range(nu))
def cellN(a: Real, b: Real, y: Real, z: Real, al: Real, v: Real) -> Real:
    return max(((z - y) / (b - a) + 2 * max(y ** 2, z ** 2) / al - v) * a, ((z - y) / (b - a) + 2 * max(y ** 2, z ** 2) / al - v) * b) + 2 * max(y, z)
@table(3, nao, nao)
def N0(A: Nat, i: Nat, k: Nat) -> Real:
    return UM(A, i, k) - alp(A) * (TM(i, k) + ee * SM(i, k)) - RS(A, i, k) / rho(A)
@table(3, nao, dim(9))
def N1(A: Nat, i: Nat, j: Nat) -> Real:
    return sum(XN(A, k, j) * N0(A, i, k) for k in range(nao))
def N2(A: Nat, i: Nat, j: Nat) -> Real:
    return sum(XN(A, k, i) * N1(A, k, j) for k in range(nao)) - (0.000000001 if i == j else 0)
def N3(A: Nat, i: Nat, j: Nat) -> Real:
    return sum(XN(A, k, i) * XA(A, j, k) for k in range(nao))
@table(nao, nao)
def XS(i: Nat, j: Nat) -> Real:
    return sum(XA(A, i, j) for A in range(3))
@table(nao, nao)
def SMt(i: Nat, j: Nat) -> Real:
    return SM(j, i)
@table(nao, nao)
def YMt(i: Nat, j: Nat) -> Real:
    return YM(j, i)
@table(nao, nao)
def GM(i: Nat, j: Nat) -> Real:
    return XS(j, i) + epT * sum(SMt(i, k) * YMt(j, k) for k in range(nao))
@table(nao, nao)
def XGM(i: Nat, k: Nat) -> Real:
    return XS(k, i) + GM(i, k)
@table(nao, nao)
def OCC(i: Nat, j: Nat) -> Real:
    return (1 - 24 * del1) * (TM(i, j) + ee * SM(i, j)) - sum(UM(A, i, j) + RS(A, i, j) / epU for A in range(3)) + sum(SMt(j, k) * XGM(i, k) for k in range(nao))
@table(nao, nao)
def LMt(i: Nat, j: Nat) -> Real:
    return LM(j, i)
@table(nao, nao)
def OCL(i: Nat, j: Nat) -> Real:
    return sum(LMt(j, k) * GM(i, k) for k in range(nao))
@table(nao, nao)
def YL(i: Nat, j: Nat) -> Real:
    return sum(LMt(j, k) * YM(i, k) for k in range(nao))
@table(nao, nao)
def YLt(i: Nat, j: Nat) -> Real:
    return YL(j, i)
@table(nao, nao)
def OLL(i: Nat, j: Nat) -> Real:
    return epT * sum(LMt(i, k) * YLt(j, k) for k in range(nao))
assert all(fs(gf(p, d)) == gp(p) and fl(gf(p, d)) == gl(p, d) for p in range(nao) for d in range(3))
assert 0 <= ee and 0 < epU and 0 <= epT and rr(0) == 0 and sum((1 + epU) * ((alp(A) + eta(A)) / (1 - rho(A))) for A in range(3)) + epT <= 1 - 24 * del1
assert all(0 < alp(A) and 0 <= eta(A) and 0 < rho(A) and rho(A) < 1 and 0 <= rv(A, nrad) for A in range(3))
assert all(rr(j) < rr(j + 1) for j in range(nrad))
assert all(all(rr(j + 1) * cellN(rr(j), rr(j + 1), ry(A, l, j), rz(A, l, j), alp(A), rv(A, j)) <= alp(A) * (real(l) * (real(l) + 1)) / 2 for l in range(7 + 1) for j in range(nrad)) and all(ry(A, 7, j + 1) <= rz(A, 7, j) for j in range(nrad)) and all(0 <= ry(A, l, nrad) for l in range(7 + 1)) and sum((2 * l + 1) * sum(1 if rz(A, l, j) < ry(A, l, j + 1) else 0 for j in range(nrad)) for l in range(7)) <= nneg(A) for A in range(3))
assert all(psd(nneg(A) + nao, lambda i, j: (N2(A, i, j) if j < nneg(A) else N3(A, i, j - nneg(A))) if i < nneg(A) else (N3(A, j, i - nneg(A)) if j < nneg(A) else eta(A) * YM(i - nneg(A), j - nneg(A)))) for A in range(3))
assert psd(nao, lambda i, j: TM(i, j) + ee * SM(i, j) - (1 / real(10) ** 60 if i == j else 0))
assert psd(nao, lambda i, j: sum(LM(i, k) * LM(j, k) for k in range(nao)) - SM(i, j) - (1 / real(10) ** 60 if i == j else 0))


def ksR(k: Nat) -> Nat: ...
def ktR(k: Nat) -> Nat: ...
def rdR(r: Nat) -> Nat: ...
def rkR(r: Nat) -> Nat: ...
def riR(r: Nat) -> Nat: ...
def rjR(r: Nat) -> Nat: ...
def rbR(r: Nat) -> Nat: ...
def rsR(r: Nat) -> Nat: ...
def zrR(z: Nat) -> Nat: ...
def amR(p: Nat) -> Nat: ...
def pidR(p: Nat, q: Nat, d: Nat) -> Nat: ...
def dimR(i: Nat) -> Nat: ...
nR = dimR(0)
@table(dimR(1))
def KPR(k: Nat) -> Real:
    return EX(ksR(k)) + EX(ktR(k))
@table(3, dimR(1))
def KCR(d: Nat, k: Nat) -> Real:
    return (EX(ksR(k)) * PX(ksR(k), d) + EX(ktR(k)) * PX(ktR(k), d)) / (EX(ksR(k)) + EX(ktR(k)))
@table(dimR(1), dimR(1), nr)
def KAR(a: Nat, b: Nat, k: Nat) -> Real:
    return KPR(a) * (KPR(b) * ra(k) / (KPR(b) + ra(k))) / (KPR(a) + KPR(b) * ra(k) / (KPR(b) + ra(k)))
@table(3, dimR(1), dimR(1), nr)
def KFR(d: Nat, a: Nat, b: Nat, k: Nat) -> Real:
    return (rc(k) if d == 2 else 1) * (sqrt(pi / (KPR(b) + ra(k))) * sqrt(pi / (KPR(a) + KPR(b) * ra(k) / (KPR(b) + ra(k)))) * exp(-KAR(a, b, k) * (KCR(d, a) - KCR(d, b)) ** 2))
@table(dimR(2), 11)
def RER(r: Nat, t: Nat) -> Real:
    return qm_product(EX(ksR(rkR(r))), PX(ksR(rkR(r)), rdR(r)), riR(r), EX(ktR(rkR(r))), PX(ktR(rkR(r)), rdR(r)), rjR(r), t)
@table(dimR(2), 11)
def RNR(r: Nat, t: Nat) -> Real:
    return (-1) ** t * RER(r, t)
def cnvR(q: Nat, r: Nat, n: Nat, lo: Nat) -> Real:
    return sum(RER(q, lo + j) * RNR(r, n - (lo + j)) for j in range(min(n, riR(q) + rjR(q)) + 1 - lo))
def outR(q: Nat, r: Nat, n: Nat, t: Nat, x: Real, v: Real, a: Real, b: Real) -> Real:
    return a * cnvR(q, r, t, t - (riR(r) + rjR(r))) if n == 0 else a * cnvR(q, r, t, t - (riR(r) + rjR(r))) + outR(q, r, n - 1, t + 1, x, v, v * (x * a + t * b), a)
def valR(q: Nat, r: Nat, k: Nat) -> Real:
    v = -2 * KAR(rkR(q), rkR(r), k)
    return KFR(rdR(q), rkR(q), rkR(r), k) * outR(q, r, riR(q) + rjR(q) + (riR(r) + rjR(r)), 0, (KCR(rdR(q), rkR(q)) - KCR(rdR(q), rkR(r))), v, 1, 1)
def zsR(z: Nat) -> Nat:
    return min(z + rsR(zrR(z // 16)) - rbR(zrR(z // 16)), zrR(z // 16))
@table(dimR(3), nr)
def T1R(z: Nat, k: Nat) -> Real:
    return valR(zrR(z // 16), zsR(z), k)
def posR(q: Nat, r: Nat) -> Nat:
    return rbR(max(q, r)) + min(q, r) - rsR(max(q, r))
def JR(p: Nat, q: Nat, r: Nat, s: Nat) -> Real:
    x = posR(pidR(p, q, 0), pidR(r, s, 0))
    y = posR(pidR(p, q, 1), pidR(r, s, 1))
    z = posR(pidR(p, q, 2), pidR(r, s, 2))
    return sum(T1R(x, k) * T1R(y, k) * T1R(z, k) for k in range(nr))
assert all(pidR(p, q, d) < dimR(2) and rdR(pidR(p, q, d)) == d and (ksR(rkR(pidR(p, q, d))) == gp(amR(p)) and riR(pidR(p, q, d)) == gl(amR(p), d) and ktR(rkR(pidR(p, q, d))) == gp(amR(q)) and rjR(pidR(p, q, d)) == gl(amR(q), d) or ksR(rkR(pidR(p, q, d))) == gp(amR(q)) and riR(pidR(p, q, d)) == gl(amR(q), d) and ktR(rkR(pidR(p, q, d))) == gp(amR(p)) and rjR(pidR(p, q, d)) == gl(amR(p), d)) for p in range(nR) for q in range(nR) for d in range(3))
assert all(rdR(q) != rdR(r) or zrR(posR(q, r) // 16) == max(q, r) and zsR(posR(q, r)) == min(q, r) for q in range(dimR(2)) for r in range(dimR(2)))

def dimB(i: Nat) -> Nat: ...
def nt(b: Nat) -> Nat: ...
def nl(b: Nat) -> Nat: ...
def nx(b: Nat) -> Nat: ...
def ta(b: Nat, t: Nat) -> Nat: ...
def tc(b: Nat, t: Nat) -> Nat: ...
def tbase(b: Nat, t: Nat) -> Nat: ...
def rowb(z: Nat) -> Nat: ...
def rowt(z: Nat) -> Nat: ...
def tix0(b: Nat, p: Nat, q: Nat) -> Nat: ...
def cl(p: Nat) -> Nat: ...
def ci(p: Nat, j: Nat) -> Nat: ...
def cv(p: Nat, j: Nat) -> Real: ...
def hmode(b: Nat, h: Nat) -> Nat: ...
def hao(b: Nat, h: Nat) -> Nat: ...
def hlen(b: Nat, h: Nat) -> Nat: ...
def hidx(b: Nat, p: Nat, a: Nat) -> Nat: ...
def lp(b: Nat, k: Nat) -> Nat: ...
def lq(b: Nat, k: Nat) -> Nat: ...
def klen(b: Nat, k: Nat) -> Nat: ...
def xn(b: Nat, k: Nat) -> Nat: ...
def xl(b: Nat, k: Nat, a: Nat) -> Nat: ...
def xo(b: Nat, k: Nat, a: Nat) -> Nat: ...
def xi(z: Nat) -> Nat: ...
def xv(z: Nat) -> Real: ...
def XG0(b: Nat, k: Nat, l: Nat) -> Real: ...
def XG1(b: Nat, k: Nat, l: Nat) -> Real: ...
def GG(b: Nat, t: Nat, u: Nat) -> Real:
    return 2 * (JR(ta(b, t), ta(b, u), tc(b, t), tc(b, u)) + sg(b) * JR(ta(b, t), tc(b, u), tc(b, t), ta(b, u)))
def rowu(z: Nat) -> Nat:
    return min(z - tbase(rowb(z // 256), rowt(z // 256)), rowt(z // 256))
@table(dimB(0))
def TT(z: Nat) -> Real:
    return GG(rowb(z // 256), rowt(z // 256), rowu(z))
def tix(b: Nat, p: Nat, q: Nat) -> Nat:
    return tix0(b, max(p, q), min(p, q))
def tsg(b: Nat, p: Nat, q: Nat) -> Real:
    return 1 if q <= p else sg(b)
@table(4, dimB(1), dimB(2))
def HV(b: Nat, h: Nat, j: Nat) -> Real:
    return cv(hmode(b, h), j) * tsg(b, ci(hmode(b, h), j), hao(b, h))
@table(4, dimB(1), dimB(2))
def HI(b: Nat, h: Nat, j: Nat) -> Nat:
    return tix(b, ci(hmode(b, h), j), hao(b, h))
@table(4, dimB(3), dimB(1))
def A1(b: Nat, t: Nat, h: Nat) -> Real:
    return sum(HV(b, h, j) * TT(tbase(b, max(t, HI(b, h, j))) + min(t, HI(b, h, j))) for j in range(hlen(b, h)))
def KI(b: Nat, k: Nat, j: Nat) -> Nat:
    return hidx(b, lp(b, k), ci(lq(b, k), j))
@table(4, dimB(3), dimB(4))
def A2(b: Nat, t: Nat, k: Nat) -> Real:
    return sum(cv(lq(b, k), j) * A1(b, t, KI(b, k, j)) for j in range(klen(b, k)))
@table(4, dimB(4), dimB(1))
def A3(b: Nat, k: Nat, h: Nat) -> Real:
    return sum(HV(b, h, j) * A2(b, HI(b, h, j), k) for j in range(hlen(b, h)))
@table(4, dimB(4), dimB(4))
def RLL(b: Nat, k: Nat, l: Nat) -> Real:
    return sum(cv(lq(b, l), j) * A3(b, k, KI(b, l, j)) for j in range(klen(b, l)))
def XI(b: Nat, k: Nat, a: Nat, j: Nat) -> Nat:
    return tix(b, a, xi(xo(b, k, a) + j))
@table(4, dimB(6), dimB(5))
def B1(b: Nat, t: Nat, k: Nat) -> Real:
    return sum(sum(xv(xo(b, k, a) + j) * TT(tbase(b, max(t, XI(b, k, a, j))) + min(t, XI(b, k, a, j))) for j in range(xl(b, k, a))) for a in range(xn(b, k))) if t < nt(b) else 0
@table(4, dimB(5), dimB(4))
def RXL(b: Nat, k: Nat, l: Nat) -> Real:
    return sum(cv(lq(b, l), j) * sum(HV(b, KI(b, l, j), i) * B1(b, HI(b, KI(b, l, j), i), k) for i in range(hlen(b, KI(b, l, j)))) for j in range(klen(b, l)))
@table(4, dimB(5), dimB(5))
def RXX(b: Nat, k: Nat, l: Nat) -> Real:
    return sum(sum(xv(xo(b, l, a) + j) * B1(b, XI(b, l, a, j), k) for j in range(xl(b, l, a))) for a in range(xn(b, l)))
@table(4, dimB(4), dimB(4))
def XG(b: Nat, k: Nat, l: Nat) -> Real:
    return XG1(b, k, l) if l < nx(b) else XG0(b, max(k, l), min(k, l))
@table(4, dimB(4), dimB(4))
def XGt(b: Nat, i: Nat, j: Nat) -> Real:
    return XG(b, j, i)
@table(4, dimB(4), dimB(4))
def M1(b: Nat, k: Nat, l: Nat) -> Real:
    return sum(XGt(b, l, i) * RLL(b, k, i) for i in range(nl(b))) + 2 * (RXL(b, l, k) if l < nx(b) else 0)
@table(4, dimB(4), dimB(4))
def M1t(b: Nat, i: Nat, j: Nat) -> Real:
    return M1(b, j, i)
@table(4, dimB(4), dimB(4))
def MB(b: Nat, k: Nat, l: Nat) -> Real:
    return 2 * XG(b, k, l) - sum(XGt(b, k, i) * M1t(b, l, i) for i in range(nl(b))) - ((RXX(b, k, l) if k < nx(b) else 0) if l < nx(b) else 0)
def okt(b: Nat, p: Nat, q: Nat) -> Nat:
    return 1 if tix(b, p, q) < nt(b) and ta(b, tix(b, p, q)) == max(p, q) and tc(b, tix(b, p, q)) == min(p, q) else 0
assert all(amR(p) == p for p in range(nR))
assert all(ta(b, t) < nR and tc(b, t) < nR and (gl(ta(b, t), 2) + gl(tc(b, t), 2)) % 2 == b // 2 for b in range(4) for t in range(nt(b)))
assert all(rowb((tbase(b, t) + u) // 256) == b and rowt((tbase(b, t) + u) // 256) == t and rowu(tbase(b, t) + u) == u for b in range(4) for t in range(nt(b)) for u in range(t + 1))
assert all(klen(b, k) == cl(lq(b, k)) and all(hmode(b, KI(b, k, j)) == lp(b, k) and hao(b, KI(b, k, j)) == ci(lq(b, k), j) and hlen(b, KI(b, k, j)) == cl(lp(b, k)) and all(okt(b, ci(lp(b, k), i), ci(lq(b, k), j)) == 1 for i in range(cl(lp(b, k)))) for j in range(cl(lq(b, k)))) for b in range(4) for k in range(nl(b)))
assert all(nx(b) <= nl(b) and all(xi(xo(b, k, a) + j) <= a and a < nR and okt(b, a, xi(xo(b, k, a) + j)) == 1 for k in range(nx(b)) for a in range(xn(b, k)) for j in range(xl(b, k, a))) for b in range(4))

def dimS(i: Nat) -> Nat: ...
mm = dimS(0)
mi = dimS(1)
mq = dimS(2)
mx6 = dimS(3)
def tt(c: Nat, a: Nat) -> Real: ...
def lamw(c: Nat, b: Nat, k: Nat) -> Real: ...
def plc(b: Nat, x: Nat) -> Nat: ...
def cof(b: Nat, x: Nat) -> Real: ...
@table(4, dimB(5), nR, nR)
def ZH(b: Nat, k: Nat, e: Nat, a: Nat) -> Real:
    return sum(xv(xo(b, k, a) + j) * LMt(e, xi(xo(b, k, a) + j)) for j in range(xl(b, k, a)))
@table(4, dimB(5), nR, nR)
def ZZ(b: Nat, k: Nat, d: Nat, e: Nat) -> Real:
    return sum(LMt(d, a) * ZH(b, k, e, a) for a in range(xn(b, k)))
def RM(d: Nat, g: Nat) -> Real: ...
def RI(d: Nat, g: Nat) -> Real: ...
@table(4, dimB(5), nR, nR)
def Z1(b: Nat, k: Nat, e: Nat, d: Nat) -> Real:
    return sum(RI(e, g) * (ZZ(b, k, d, g) + sg(b) * ZZ(b, k, g, d)) for g in range(xn(b, k))) if e < mm else ZZ(b, k, d, e) + sg(b) * ZZ(b, k, e, d)
@table(4, dimB(5), nR, nR)
def Z2(b: Nat, k: Nat, d: Nat, e: Nat) -> Real:
    return (sum(RI(d, g) * Z1(b, k, e, g) for g in range(xn(b, k))) if d < mm else Z1(b, k, e, d)) / (tt(0, d) + tt(0, e))
@table(1, 4, dimB(5), nR, nR)
def TAU(c: Nat, b: Nat, k: Nat, e: Nat, d: Nat) -> Real:
    return sum(RM(g, e) * Z2(b, k, d, g) for g in range(xn(b, k))) if e < mm else Z2(b, k, d, e)
def wpq(b: Nat, k: Nat, p: Nat, q: Nat) -> Real:
    return ((real(1) if q == lq(b, k) else 0) if p == lp(b, k) else 0) + ((sg(b) if q == lp(b, k) else 0) if p == lq(b, k) else 0)
@table(1, 6, 6, mm, nR)
def YY(c: Nat, p: Nat, q: Nat, r: Nat, d: Nat) -> Real:
    return sum(wpq(b, k, p, q) * TAU(c, b, k, r, d) for b in range(4) for k in range(nx(b)))
@table(1, 6, 6, mm, nR)
def YT(c: Nat, p: Nat, q: Nat, r: Nat, d: Nat) -> Real:
    return tt(c, d) * YY(c, p, q, r, d)
@table(1, 6, 6, mm, 6, 6, mm)
def ZsY(c: Nat, p: Nat, q: Nat, r: Nat, v: Nat, t: Nat, u: Nat) -> Real:
    return sum(YY(c, p, q, r, d) * YT(c, v, t, u, d) for d in range(nR))
def ZsZ(c: Nat, p: Nat, q: Nat, r: Nat, v: Nat, t: Nat, u: Nat) -> Real:
    return ZsY(0, p, q, r, v, t, u)

def Nel(c: Nat) -> Real:
    return real(9) if c == 0 else real(8)
def Ndn(c: Nat) -> Real:
    return real(4) if c == 0 else real(2)
assert 7 <= mi and mi <= mm and mq <= mm and mx6 <= mm
def FsQ(c: Nat, i: Nat, k: Nat) -> Real: ...
def FlQ(c: Nat, i: Nat) -> Nat: ...
@table(2, mq * mq, mq * mq)
def ZsQ(c: Nat, i: Nat, j: Nat) -> Real:
    return sum(0 if FsQ(c, i, k) == 0 else FsQ(c, i, k) * FsQ(c, j, k) for k in range(min(dimS(4), min(FlQ(c, i), FlQ(c, j)))))
def Kt1(c: Nat) -> Real:
    return sum(sum((((real(4)) * ZsQ(c, (p * mq + q), (p * mq + q)) if q < mq else 0) if p < mq else 0) for q in range(mq)) for p in range(mq))
def Kt2(c: Nat) -> Real:
    return sum(sum((((-real(2)) * ZsQ(c, (p * mq + q), (q * mq + p)) if p < mq else 0) if q < mq else 0) for q in range(mq)) for p in range(mq))
def Kt3(c: Nat, a: Nat, b: Nat) -> Real:
    return sum(((((-real(2)) * ZsQ(c, (p * mq + b), (p * mq + a)) if a < mq else 0) if p < mq else 0) if b < mq else 0) for p in range(mq))
def Kt4(c: Nat, a: Nat, b: Nat) -> Real:
    return (sum((((-real(2)) * ZsQ(c, (b * mq + q), (a * mq + q)) if q < mq else 0) if a < mq else 0) for q in range(mq)) if b < mq else 0)
def Kt5(c: Nat, a: Nat, b: Nat) -> Real:
    return sum(((((real(1)) * ZsQ(c, (p * mq + b), (a * mq + p)) if p < mq else 0) if a < mq else 0) if b < mq else 0) for p in range(mq))
def Kt6(c: Nat, a: Nat, b: Nat) -> Real:
    return (sum((((real(1)) * ZsQ(c, (b * mq + q), (q * mq + a)) if a < mq else 0) if q < mq else 0) for q in range(mq)) if b < mq else 0)
def Kt7(c: Nat, a: Nat, b: Nat, e: Nat, d: Nat) -> Real:
    return (((((real(1)) * ZsQ(c, (e * mq + d), (a * mq + b)) if b < mq else 0) if a < mq else 0) if d < mq else 0) if e < mq else 0)
def FsT0(c: Nat, i: Nat, k: Nat) -> Real: ...
def FlT0(c: Nat, i: Nat) -> Nat: ...
@table(2, mi * mi, mi * mi)
def ZsT0(c: Nat, i: Nat, j: Nat) -> Real:
    return sum(0 if FsT0(c, i, k) == 0 else FsT0(c, i, k) * FsT0(c, j, k) for k in range(min(dimS(5), min(FlT0(c, i), FlT0(c, j)))))
def Kt8(c: Nat, a: Nat, b: Nat) -> Real:
    return sum(((((real(3)) * ZsT0(c, (p * mi + a), (p * mi + b)) if b < mi else 0) if p < mi else 0) if a < mi else 0) for p in range(mi))
def Kt9(c: Nat, a: Nat, b: Nat, e: Nat, d: Nat) -> Real:
    return (((((-real(2)) * ZsT0(c, (d * mi + a), (b * mi + e)) if e < mi else 0) if b < mi else 0) if a < mi else 0) if d < mi else 0)
def Kt10(c: Nat, a: Nat, b: Nat, e: Nat, d: Nat) -> Real:
    return (((((-real(1)) * ZsT0(c, (e * mi + a), (b * mi + d)) if d < mi else 0) if b < mi else 0) if a < mi else 0) if e < mi else 0)
def FsS0(c: Nat, i: Nat, k: Nat) -> Real: ...
def FlS0(c: Nat, i: Nat) -> Nat: ...
@table(2, mi * mi + 1, mi * mi + 1)
def ZsS0(c: Nat, i: Nat, j: Nat) -> Real:
    return sum(0 if FsS0(c, i, k) == 0 else FsS0(c, i, k) * FsS0(c, j, k) for k in range(min(dimS(6), min(FlS0(c, i), FlS0(c, j)))))
def Kt11(c: Nat, a: Nat, b: Nat) -> Real:
    return sum(((((real(1)) * ZsS0(c, (p * mi + a), (p * mi + b)) if b < mi else 0) if p < mi else 0) if a < mi else 0) for p in range(mi))
def Kt12(c: Nat, a: Nat, b: Nat, e: Nat, d: Nat) -> Real:
    return (((((real(1)) * ZsS0(c, (e * mi + a), (b * mi + d)) if d < mi else 0) if b < mi else 0) if a < mi else 0) if e < mi else 0)
def Kt13(c: Nat, a: Nat, b: Nat) -> Real:
    return ((sum((real(1)) * ZsS0(c, (a * mi + b), (mi * mi + v)) for v in range(1)) if b < mi else 0) if a < mi else 0)
def Kt14(c: Nat, a: Nat, b: Nat) -> Real:
    return sum((((real(1)) * ZsS0(c, (mi * mi + p), (a * mi + b)) if b < mi else 0) if a < mi else 0) for p in range(1))
def Kt15(c: Nat) -> Real:
    return sum(sum((real(1)) * ZsS0(c, (mi * mi + p), (mi * mi + v)) for v in range(1)) for p in range(1))
def FsT1(c: Nat, i: Nat, k: Nat) -> Real: ...
def FlT1(c: Nat, i: Nat) -> Nat: ...
@table(2, 7 * mm, 7 * mm)
def ZsT1(c: Nat, i: Nat, j: Nat) -> Real:
    return sum(0 if FsT1(c, i, k) == 0 else FsT1(c, i, k) * FsT1(c, j, k) for k in range(min(dimS(7), min(FlT1(c, i), FlT1(c, j)))))
def Kt16(c: Nat, a: Nat, b: Nat) -> Real:
    return sum(((((real(3)) * ZsT1(c, (p * mm + a), (p * mm + b)) if b < mm else 0) if p < 7 else 0) if a < mm else 0) for p in range(7))
def Kt17(c: Nat, a: Nat, b: Nat, e: Nat, d: Nat) -> Real:
    return (((((-real(2)) * ZsT1(c, (d * mm + a), (b * mm + e)) if e < mm else 0) if b < 7 else 0) if a < mm else 0) if d < 7 else 0)
def Kt18(c: Nat, a: Nat, b: Nat, e: Nat, d: Nat) -> Real:
    return (((((-real(1)) * ZsT1(c, (e * mm + a), (b * mm + d)) if d < mm else 0) if b < 7 else 0) if a < mm else 0) if e < 7 else 0)
def FsS1(c: Nat, i: Nat, k: Nat) -> Real: ...
def FlS1(c: Nat, i: Nat) -> Nat: ...
@table(2, 7 * mm + 1, 7 * mm + 1)
def ZsS1(c: Nat, i: Nat, j: Nat) -> Real:
    return sum(0 if FsS1(c, i, k) == 0 else FsS1(c, i, k) * FsS1(c, j, k) for k in range(min(dimS(8), min(FlS1(c, i), FlS1(c, j)))))
def Kt19(c: Nat, a: Nat, b: Nat) -> Real:
    return sum(((((real(1)) * ZsS1(c, (p * mm + a), (p * mm + b)) if b < mm else 0) if p < 7 else 0) if a < mm else 0) for p in range(7))
def Kt20(c: Nat, a: Nat, b: Nat, e: Nat, d: Nat) -> Real:
    return (((((real(1)) * ZsS1(c, (e * mm + a), (b * mm + d)) if d < mm else 0) if b < 7 else 0) if a < mm else 0) if e < 7 else 0)
def Kt21(c: Nat, a: Nat, b: Nat) -> Real:
    return ((sum((real(1)) * ZsS1(c, (a * mm + b), (7 * mm + v)) for v in range(1)) if b < mm else 0) if a < 7 else 0)
def Kt22(c: Nat, a: Nat, b: Nat) -> Real:
    return sum((((real(1)) * ZsS1(c, (7 * mm + p), (a * mm + b)) if b < mm else 0) if a < 7 else 0) for p in range(1))
def Kt23(c: Nat) -> Real:
    return sum(sum((real(1)) * ZsS1(c, (7 * mm + p), (7 * mm + v)) for v in range(1)) for p in range(1))
def FsC0(c: Nat, i: Nat, k: Nat) -> Real: ...
def FlC0(c: Nat, i: Nat) -> Nat: ...
@table(2, 7, 7)
def ZsC0(c: Nat, i: Nat, j: Nat) -> Real:
    return sum(0 if FsC0(c, i, k) == 0 else FsC0(c, i, k) * FsC0(c, j, k) for k in range(min(dimS(9), min(FlC0(c, i), FlC0(c, j)))))
def Kt24(c: Nat, a: Nat, b: Nat) -> Real:
    return (((Nel(c)-real(1)) * ZsC0(c, a, b) if b < 7 else 0) if a < 7 else 0)
def Kt25(c: Nat, a: Nat, b: Nat, e: Nat, d: Nat) -> Real:
    return (((((-real(1)) * ZsC0(c, a, e) if b == d else 0) if b < mm else 0) if e < 7 else 0) if a < 7 else 0)
def FsH0(c: Nat, i: Nat, k: Nat) -> Real: ...
def FlH0(c: Nat, i: Nat) -> Nat: ...
@table(2, 7, 7)
def ZsH0(c: Nat, i: Nat, j: Nat) -> Real:
    return sum(0 if FsH0(c, i, k) == 0 else FsH0(c, i, k) * FsH0(c, j, k) for k in range(min(dimS(10), min(FlH0(c, i), FlH0(c, j)))))
def Kt26(c: Nat) -> Real:
    return sum(((real(2)*Nel(c)) * ZsH0(c, p, p) if p < 7 else 0) for p in range(7))
def Kt27(c: Nat, a: Nat, b: Nat) -> Real:
    return (((real(1)-Nel(c)) * ZsH0(c, b, a) if a < 7 else 0) if b < 7 else 0)
def Kt28(c: Nat, a: Nat, b: Nat) -> Real:
    return sum(((((-real(2)) * ZsH0(c, p, p) if a == b else 0) if a < mm else 0) if p < 7 else 0) for p in range(7))
def Kt29(c: Nat, a: Nat, b: Nat, e: Nat, d: Nat) -> Real:
    return (((((real(1)) * ZsH0(c, e, a) if b == d else 0) if b < mm else 0) if a < 7 else 0) if e < 7 else 0)
def FsC1(c: Nat, i: Nat, k: Nat) -> Real: ...
def FlC1(c: Nat, i: Nat) -> Nat: ...
@table(2, mi, mi)
def ZsC1(c: Nat, i: Nat, j: Nat) -> Real:
    return sum(0 if FsC1(c, i, k) == 0 else FsC1(c, i, k) * FsC1(c, j, k) for k in range(min(dimS(11), min(FlC1(c, i), FlC1(c, j)))))
def Kt30(c: Nat, a: Nat, b: Nat) -> Real:
    return (((Nel(c)-real(1)) * ZsC1(c, a, b) if b < mi else 0) if a < mi else 0)
def Kt31(c: Nat, a: Nat, b: Nat, e: Nat, d: Nat) -> Real:
    return (((((-real(1)) * ZsC1(c, a, e) if b == d else 0) if b < mi else 0) if e < mi else 0) if a < mi else 0)
def FsH1(c: Nat, i: Nat, k: Nat) -> Real: ...
def FlH1(c: Nat, i: Nat) -> Nat: ...
@table(2, mi, mi)
def ZsH1(c: Nat, i: Nat, j: Nat) -> Real:
    return sum(0 if FsH1(c, i, k) == 0 else FsH1(c, i, k) * FsH1(c, j, k) for k in range(min(dimS(12), min(FlH1(c, i), FlH1(c, j)))))
def Kt32(c: Nat) -> Real:
    return sum(((real(2)*Nel(c)) * ZsH1(c, p, p) if p < mi else 0) for p in range(mi))
def Kt33(c: Nat, a: Nat, b: Nat) -> Real:
    return (((real(1)-Nel(c)) * ZsH1(c, b, a) if a < mi else 0) if b < mi else 0)
def Kt34(c: Nat, a: Nat, b: Nat) -> Real:
    return sum(((((-real(2)) * ZsH1(c, p, p) if a == b else 0) if a < mi else 0) if p < mi else 0) for p in range(mi))
def Kt35(c: Nat, a: Nat, b: Nat, e: Nat, d: Nat) -> Real:
    return (((((real(1)) * ZsH1(c, e, a) if b == d else 0) if b < mi else 0) if a < mi else 0) if e < mi else 0)
def FsC2(c: Nat, i: Nat, k: Nat) -> Real: ...
def FlC2(c: Nat, i: Nat) -> Nat: ...
@table(2, mm, mm)
def ZsC2(c: Nat, i: Nat, j: Nat) -> Real:
    return sum(0 if FsC2(c, i, k) == 0 else FsC2(c, i, k) * FsC2(c, j, k) for k in range(min(dimS(13), min(FlC2(c, i), FlC2(c, j)))))
def Kt36(c: Nat, a: Nat, b: Nat) -> Real:
    return (((Nel(c)-real(1)) * ZsC2(c, a, b) if b < mm else 0) if a < mm else 0)
def Kt37(c: Nat, a: Nat, b: Nat, e: Nat, d: Nat) -> Real:
    return (((((-real(1)) * ZsC2(c, a, e) if b == d else 0) if b < 7 else 0) if e < mm else 0) if a < mm else 0)
def Fsh(c: Nat, i: Nat, k: Nat) -> Real: ...
def Flh(c: Nat, i: Nat) -> Nat: ...
@table(2, mm, mm)
def Zsh(c: Nat, i: Nat, j: Nat) -> Real:
    return sum(0 if Fsh(c, i, k) == 0 else Fsh(c, i, k) * Fsh(c, j, k) for k in range(min(dimS(14), min(Flh(c, i), Flh(c, j)))))
def Kt38(c: Nat) -> Real:
    return sum(((real(2)) * Zsh(c, p, p) if p < mm else 0) for p in range(mm))
def Kt39(c: Nat, a: Nat, b: Nat) -> Real:
    return (((-real(1)) * Zsh(c, b, a) if a < mm else 0) if b < mm else 0)
def FsX0(c: Nat, i: Nat, k: Nat) -> Real: ...
def FlX0(c: Nat, i: Nat) -> Nat: ...
@table(2, 6 * 6 * mx6 + mx6 + 6, 6 * 6 * mx6 + mx6 + 6)
def ZsX0(c: Nat, i: Nat, j: Nat) -> Real:
    return sum(0 if FsX0(c, i, k) == 0 else FsX0(c, i, k) * FsX0(c, j, k) for k in range(min(dimS(15), min(FlX0(c, i), FlX0(c, j)))))
def Kt40(c: Nat, a: Nat, b: Nat, e: Nat, d: Nat) -> Real:
    return ((sum(((((real(1)) * ZsX0(c, ((a * 6 + b) * mx6 + r), ((e * 6 + d) * mx6 + r)) if r < mx6 else 0) if d < 6 else 0) if e < 6 else 0) for r in range(mx6)) if b < 6 else 0) if a < 6 else 0)
def Kt41(c: Nat, a: Nat, b: Nat) -> Real:
    return sum(sum((((((real(2)) * ZsX0(c, ((p * 6 + q) * mx6 + a), ((p * 6 + q) * mx6 + b)) if b < mx6 else 0) if q < 6 else 0) if p < 6 else 0) if a < mx6 else 0) for q in range(6)) for p in range(6))
def Kt42(c: Nat, a: Nat, b: Nat) -> Real:
    return sum(sum((((((-real(1)) * ZsX0(c, ((p * 6 + q) * mx6 + a), ((q * 6 + p) * mx6 + b)) if b < mx6 else 0) if p < 6 else 0) if q < 6 else 0) if a < mx6 else 0) for q in range(6)) for p in range(6))
def Kt43(c: Nat, a: Nat, b: Nat, e: Nat, d: Nat) -> Real:
    return sum(((((((real(2)) * ZsX0(c, ((p * 6 + e) * mx6 + a), ((p * 6 + b) * mx6 + d)) if d < mx6 else 0) if b < 6 else 0) if p < 6 else 0) if a < mx6 else 0) if e < 6 else 0) for p in range(6))
def Kt44(c: Nat, a: Nat, b: Nat, e: Nat, d: Nat) -> Real:
    return (sum((((((-real(1)) * ZsX0(c, ((d * 6 + q) * mx6 + a), ((b * 6 + q) * mx6 + e)) if e < mx6 else 0) if q < 6 else 0) if b < 6 else 0) if a < mx6 else 0) for q in range(6)) if d < 6 else 0)
def Kt45(c: Nat, a: Nat, b: Nat, e: Nat, d: Nat) -> Real:
    return sum(((((((-real(1)) * ZsX0(c, ((p * 6 + e) * mx6 + a), ((b * 6 + p) * mx6 + d)) if d < mx6 else 0) if p < 6 else 0) if b < 6 else 0) if a < mx6 else 0) if e < 6 else 0) for p in range(6))
def Kt46(c: Nat, a: Nat, b: Nat, e: Nat, d: Nat) -> Real:
    return (sum((((((-real(1)) * ZsX0(c, ((e * 6 + q) * mx6 + a), ((q * 6 + b) * mx6 + d)) if d < mx6 else 0) if b < 6 else 0) if q < 6 else 0) if a < mx6 else 0) for q in range(6)) if e < 6 else 0)
def Kt47(c: Nat, a: Nat, b: Nat, e: Nat, d: Nat) -> Real:
    return (((((real(1)) * ZsX0(c, (6 * 6 * mx6 + a), ((e * 6 + d) * mx6 + b)) if b < mx6 else 0) if d < 6 else 0) if e < 6 else 0) if a < mx6 else 0)
def Kt48(c: Nat, a: Nat, b: Nat, e: Nat, d: Nat) -> Real:
    return (((((real(1)) * ZsX0(c, ((e * 6 + d) * mx6 + b), (6 * 6 * mx6 + a)) if a < mx6 else 0) if b < mx6 else 0) if d < 6 else 0) if e < 6 else 0)
def Kt49(c: Nat, a: Nat, b: Nat) -> Real:
    return (((real(1)) * ZsX0(c, (6 * 6 * mx6 + a), (6 * 6 * mx6 + b)) if b < mx6 else 0) if a < mx6 else 0)
def Kt50(c: Nat, a: Nat, b: Nat) -> Real:
    return (((-real(1)) * ZsX0(c, (6 * 6 * mx6 + a), (6 * 6 * mx6 + b)) if b < mx6 else 0) if a < mx6 else 0)
def Kt51(c: Nat, a: Nat, b: Nat) -> Real:
    return sum(((((real(2)) * ZsX0(c, (6 * 6 * mx6 + mx6 + p), ((p * 6 + a) * mx6 + b)) if b < mx6 else 0) if a < 6 else 0) if p < 6 else 0) for p in range(6))
def Kt52(c: Nat, a: Nat, b: Nat) -> Real:
    return sum(((((-real(1)) * ZsX0(c, (6 * 6 * mx6 + mx6 + p), ((a * 6 + p) * mx6 + b)) if b < mx6 else 0) if p < 6 else 0) if a < 6 else 0) for p in range(6))
def Kt53(c: Nat, a: Nat, b: Nat, e: Nat, d: Nat) -> Real:
    return (((((-real(1)) * ZsX0(c, (6 * 6 * mx6 + mx6 + e), ((a * 6 + b) * mx6 + d)) if d < mx6 else 0) if b < 6 else 0) if a < 6 else 0) if e < 6 else 0)
def Kt54(c: Nat, a: Nat, b: Nat) -> Real:
    return sum(((((real(2)) * ZsX0(c, ((p * 6 + a) * mx6 + b), (6 * 6 * mx6 + mx6 + p)) if p < 6 else 0) if b < mx6 else 0) if a < 6 else 0) for p in range(6))
def Kt55(c: Nat, a: Nat, b: Nat) -> Real:
    return (sum((((-real(1)) * ZsX0(c, ((a * 6 + q) * mx6 + b), (6 * 6 * mx6 + mx6 + q)) if q < 6 else 0) if b < mx6 else 0) for q in range(6)) if a < 6 else 0)
def Kt56(c: Nat, a: Nat, b: Nat, e: Nat, d: Nat) -> Real:
    return (((((-real(1)) * ZsX0(c, ((a * 6 + b) * mx6 + d), (6 * 6 * mx6 + mx6 + e)) if e < 6 else 0) if d < mx6 else 0) if b < 6 else 0) if a < 6 else 0)
def Kt57(c: Nat) -> Real:
    return sum(((real(2)) * ZsX0(c, (6 * 6 * mx6 + mx6 + p), (6 * 6 * mx6 + mx6 + p)) if p < 6 else 0) for p in range(6))
def Kt58(c: Nat, a: Nat, b: Nat) -> Real:
    return (((-real(1)) * ZsX0(c, (6 * 6 * mx6 + mx6 + b), (6 * 6 * mx6 + mx6 + a)) if a < 6 else 0) if b < 6 else 0)
def FsX1(c: Nat, i: Nat, k: Nat) -> Real: ...
def FlX1(c: Nat, i: Nat) -> Nat: ...
@table(2, 6 * 6 * 7 + mm + 6, 6 * 6 * 7 + mm + 6)
def ZsX1(c: Nat, i: Nat, j: Nat) -> Real:
    return sum(0 if FsX1(c, i, k) == 0 else FsX1(c, i, k) * FsX1(c, j, k) for k in range(min(dimS(16), min(FlX1(c, i), FlX1(c, j)))))
def Kt59(c: Nat, a: Nat, b: Nat, e: Nat, d: Nat) -> Real:
    return ((sum(((((real(1)) * ZsX1(c, ((a * 6 + b) * 7 + r), ((e * 6 + d) * 7 + r)) if r < 7 else 0) if d < 6 else 0) if e < 6 else 0) for r in range(7)) if b < 6 else 0) if a < 6 else 0)
def Kt60(c: Nat, a: Nat, b: Nat) -> Real:
    return sum(sum((((((real(2)) * ZsX1(c, ((p * 6 + q) * 7 + a), ((p * 6 + q) * 7 + b)) if b < 7 else 0) if q < 6 else 0) if p < 6 else 0) if a < 7 else 0) for q in range(6)) for p in range(6))
def Kt61(c: Nat, a: Nat, b: Nat) -> Real:
    return sum(sum((((((-real(1)) * ZsX1(c, ((p * 6 + q) * 7 + a), ((q * 6 + p) * 7 + b)) if b < 7 else 0) if p < 6 else 0) if q < 6 else 0) if a < 7 else 0) for q in range(6)) for p in range(6))
def Kt62(c: Nat, a: Nat, b: Nat, e: Nat, d: Nat) -> Real:
    return sum(((((((real(2)) * ZsX1(c, ((p * 6 + e) * 7 + a), ((p * 6 + b) * 7 + d)) if d < 7 else 0) if b < 6 else 0) if p < 6 else 0) if a < 7 else 0) if e < 6 else 0) for p in range(6))
def Kt63(c: Nat, a: Nat, b: Nat, e: Nat, d: Nat) -> Real:
    return (sum((((((-real(1)) * ZsX1(c, ((d * 6 + q) * 7 + a), ((b * 6 + q) * 7 + e)) if e < 7 else 0) if q < 6 else 0) if b < 6 else 0) if a < 7 else 0) for q in range(6)) if d < 6 else 0)
def Kt64(c: Nat, a: Nat, b: Nat, e: Nat, d: Nat) -> Real:
    return sum(((((((-real(1)) * ZsX1(c, ((p * 6 + e) * 7 + a), ((b * 6 + p) * 7 + d)) if d < 7 else 0) if p < 6 else 0) if b < 6 else 0) if a < 7 else 0) if e < 6 else 0) for p in range(6))
def Kt65(c: Nat, a: Nat, b: Nat, e: Nat, d: Nat) -> Real:
    return (sum((((((-real(1)) * ZsX1(c, ((e * 6 + q) * 7 + a), ((q * 6 + b) * 7 + d)) if d < 7 else 0) if b < 6 else 0) if q < 6 else 0) if a < 7 else 0) for q in range(6)) if e < 6 else 0)
def Kt66(c: Nat, a: Nat, b: Nat, e: Nat, d: Nat) -> Real:
    return (((((real(1)) * ZsX1(c, (6 * 6 * 7 + a), ((e * 6 + d) * 7 + b)) if b < 7 else 0) if d < 6 else 0) if e < 6 else 0) if a < mm else 0)
def Kt67(c: Nat, a: Nat, b: Nat, e: Nat, d: Nat) -> Real:
    return (((((real(1)) * ZsX1(c, ((e * 6 + d) * 7 + b), (6 * 6 * 7 + a)) if a < mm else 0) if b < 7 else 0) if d < 6 else 0) if e < 6 else 0)
def Kt68(c: Nat, a: Nat, b: Nat) -> Real:
    return (((real(1)) * ZsX1(c, (6 * 6 * 7 + a), (6 * 6 * 7 + b)) if b < mm else 0) if a < mm else 0)
def Kt69(c: Nat, a: Nat, b: Nat) -> Real:
    return (((-real(1)) * ZsX1(c, (6 * 6 * 7 + a), (6 * 6 * 7 + b)) if b < mm else 0) if a < mm else 0)
def Kt70(c: Nat, a: Nat, b: Nat) -> Real:
    return sum(((((real(2)) * ZsX1(c, (6 * 6 * 7 + mm + p), ((p * 6 + a) * 7 + b)) if b < 7 else 0) if a < 6 else 0) if p < 6 else 0) for p in range(6))
def Kt71(c: Nat, a: Nat, b: Nat) -> Real:
    return sum(((((-real(1)) * ZsX1(c, (6 * 6 * 7 + mm + p), ((a * 6 + p) * 7 + b)) if b < 7 else 0) if p < 6 else 0) if a < 6 else 0) for p in range(6))
def Kt72(c: Nat, a: Nat, b: Nat, e: Nat, d: Nat) -> Real:
    return (((((-real(1)) * ZsX1(c, (6 * 6 * 7 + mm + e), ((a * 6 + b) * 7 + d)) if d < 7 else 0) if b < 6 else 0) if a < 6 else 0) if e < 6 else 0)
def Kt73(c: Nat, a: Nat, b: Nat) -> Real:
    return sum(((((real(2)) * ZsX1(c, ((p * 6 + a) * 7 + b), (6 * 6 * 7 + mm + p)) if p < 6 else 0) if b < 7 else 0) if a < 6 else 0) for p in range(6))
def Kt74(c: Nat, a: Nat, b: Nat) -> Real:
    return (sum((((-real(1)) * ZsX1(c, ((a * 6 + q) * 7 + b), (6 * 6 * 7 + mm + q)) if q < 6 else 0) if b < 7 else 0) for q in range(6)) if a < 6 else 0)
def Kt75(c: Nat, a: Nat, b: Nat, e: Nat, d: Nat) -> Real:
    return (((((-real(1)) * ZsX1(c, ((a * 6 + b) * 7 + d), (6 * 6 * 7 + mm + e)) if e < 6 else 0) if d < 7 else 0) if b < 6 else 0) if a < 6 else 0)
def Kt76(c: Nat) -> Real:
    return sum(((real(2)) * ZsX1(c, (6 * 6 * 7 + mm + p), (6 * 6 * 7 + mm + p)) if p < 6 else 0) for p in range(6))
def Kt77(c: Nat, a: Nat, b: Nat) -> Real:
    return (((-real(1)) * ZsX1(c, (6 * 6 * 7 + mm + b), (6 * 6 * 7 + mm + a)) if a < 6 else 0) if b < 6 else 0)
def FsC3(c: Nat, i: Nat, k: Nat) -> Real: ...
def FlC3(c: Nat, i: Nat) -> Nat: ...
@table(2, mm, mm)
def ZsC3(c: Nat, i: Nat, j: Nat) -> Real:
    return sum(0 if FsC3(c, i, k) == 0 else FsC3(c, i, k) * FsC3(c, j, k) for k in range(min(dimS(17), min(FlC3(c, i), FlC3(c, j)))))
def Kt78(c: Nat, a: Nat, b: Nat) -> Real:
    return (((real(7)) * ZsC3(c, a, b) if b < mm else 0) if a < mm else 0)
def Kt79(c: Nat, a: Nat, b: Nat, e: Nat, d: Nat) -> Real:
    return (((((-real(1)) * ZsC3(c, a, e) if b == d else 0) if b < 6 else 0) if e < mm else 0) if a < mm else 0)
def Kt80(c: Nat, a: Nat, b: Nat) -> Real:
    return (((real(1)) * ZsC3(c, a, b) if b < mm else 0) if a < mm else 0)
def FsH2(c: Nat, i: Nat, k: Nat) -> Real: ...
def FlH2(c: Nat, i: Nat) -> Nat: ...
@table(2, 6, 6)
def ZsH2(c: Nat, i: Nat, j: Nat) -> Real:
    return sum(0 if FsH2(c, i, k) == 0 else FsH2(c, i, k) * FsH2(c, j, k) for k in range(min(dimS(18), min(FlH2(c, i), FlH2(c, j)))))
def Kt81(c: Nat) -> Real:
    return sum(((real(16)) * ZsH2(c, p, p) if p < 6 else 0) for p in range(6))
def Kt82(c: Nat, a: Nat, b: Nat) -> Real:
    return (((-real(7)) * ZsH2(c, b, a) if a < 6 else 0) if b < 6 else 0)
def Kt83(c: Nat, a: Nat, b: Nat) -> Real:
    return sum(((((-real(2)) * ZsH2(c, p, p) if a == b else 0) if a < 6 else 0) if p < 6 else 0) for p in range(6))
def Kt84(c: Nat, a: Nat, b: Nat, e: Nat, d: Nat) -> Real:
    return (((((real(1)) * ZsH2(c, e, a) if b == d else 0) if b < 6 else 0) if a < 6 else 0) if e < 6 else 0)
def Fstr(c: Nat, i: Nat, k: Nat) -> Real: ...
def Fltr(c: Nat, i: Nat) -> Nat: ...
@table(2, 1, 1)
def Zstr(c: Nat, i: Nat, j: Nat) -> Real:
    return sum(0 if Fstr(c, i, k) == 0 else Fstr(c, i, k) * Fstr(c, j, k) for k in range(min(dimS(19), min(Fltr(c, i), Fltr(c, j)))))
def Kt85(c: Nat) -> Real:
    return sum(sum((real(16)) * Zstr(c, p, v) for v in range(1)) for p in range(1))
def Kt86(c: Nat, a: Nat, b: Nat) -> Real:
    return sum(sum((((-real(1)) * Zstr(c, p, v) if a == b else 0) if a < 6 else 0) for v in range(1)) for p in range(1))
def Kt87(c: Nat, a: Nat, b: Nat) -> Real:
    return sum(sum((((-real(1)) * Zstr(c, p, v) if a == b else 0) if a < mm else 0) for v in range(1)) for p in range(1))
def Kt88(c: Nat, a: Nat, b: Nat) -> Real:
    return sum(sum((((real(1)) * Zstr(c, p, v) if a == b else 0) if a < mm else 0) for v in range(1)) for p in range(1))
def Fsn(c: Nat, i: Nat, k: Nat) -> Real: ...
def Fln(c: Nat, i: Nat) -> Nat: ...
@table(2, 1, 1)
def Zsn(c: Nat, i: Nat, j: Nat) -> Real:
    return sum(0 if Fsn(c, i, k) == 0 else Fsn(c, i, k) * Fsn(c, j, k) for k in range(min(dimS(20), min(Fln(c, i), Fln(c, j)))))
def Kt89(c: Nat) -> Real:
    return sum(sum((Nel(c)) * Zsn(c, p, v) for v in range(1)) for p in range(1))
def Kt90(c: Nat, a: Nat, b: Nat) -> Real:
    return sum(sum((((-real(1)) * Zsn(c, p, v) if a == b else 0) if a < mm else 0) for v in range(1)) for p in range(1))
def Fsk3(c: Nat, i: Nat, k: Nat) -> Real: ...
def Flk3(c: Nat, i: Nat) -> Nat: ...
@table(2, 1, 1)
def Zsk3(c: Nat, i: Nat, j: Nat) -> Real:
    return sum(0 if Fsk3(c, i, k) == 0 else Fsk3(c, i, k) * Fsk3(c, j, k) for k in range(min(dimS(21), min(Flk3(c, i), Flk3(c, j)))))
def Kt91(c: Nat) -> Real:
    return sum(sum((real(3)+Ndn(c)) * Zsk3(c, p, v) for v in range(1)) for p in range(1))
def Kt92(c: Nat, a: Nat, b: Nat) -> Real:
    return sum(sum((((-real(1)) * Zsk3(c, p, v) if a == b else 0) if a < 3 else 0) for v in range(1)) for p in range(1))
def Fsk4(c: Nat, i: Nat, k: Nat) -> Real: ...
def Flk4(c: Nat, i: Nat) -> Nat: ...
@table(2, 1, 1)
def Zsk4(c: Nat, i: Nat, j: Nat) -> Real:
    return sum(0 if Fsk4(c, i, k) == 0 else Fsk4(c, i, k) * Fsk4(c, j, k) for k in range(min(dimS(22), min(Flk4(c, i), Flk4(c, j)))))
def Kt93(c: Nat) -> Real:
    return sum(sum((real(4)+Ndn(c)) * Zsk4(c, p, v) for v in range(1)) for p in range(1))
def Kt94(c: Nat, a: Nat, b: Nat) -> Real:
    return sum(sum((((-real(1)) * Zsk4(c, p, v) if a == b else 0) if a < 4 else 0) for v in range(1)) for p in range(1))
def Fsk5(c: Nat, i: Nat, k: Nat) -> Real: ...
def Flk5(c: Nat, i: Nat) -> Nat: ...
@table(2, 1, 1)
def Zsk5(c: Nat, i: Nat, j: Nat) -> Real:
    return sum(0 if Fsk5(c, i, k) == 0 else Fsk5(c, i, k) * Fsk5(c, j, k) for k in range(min(dimS(23), min(Flk5(c, i), Flk5(c, j)))))
def Kt95(c: Nat) -> Real:
    return sum(sum((real(5)+Ndn(c)) * Zsk5(c, p, v) for v in range(1)) for p in range(1))
def Kt96(c: Nat, a: Nat, b: Nat) -> Real:
    return sum(sum((((-real(1)) * Zsk5(c, p, v) if a == b else 0) if a < 5 else 0) for v in range(1)) for p in range(1))
def Fss0(c: Nat, i: Nat, k: Nat) -> Real: ...
def Fls0(c: Nat, i: Nat) -> Nat: ...
@table(2, 1, 1)
def Zss0(c: Nat, i: Nat, j: Nat) -> Real:
    return sum(0 if Fss0(c, i, k) == 0 else Fss0(c, i, k) * Fss0(c, j, k) for k in range(min(dimS(24), min(Fls0(c, i), Fls0(c, j)))))
def Kt97(c: Nat) -> Real:
    return sum(sum((real(16)+real(20)*Ndn(c)) * Zss0(c, p, v) for v in range(1)) for p in range(1))
def Kt98(c: Nat, a: Nat, b: Nat) -> Real:
    return sum(sum((((-real(7)) * Zss0(c, p, v) if a == b else 0) if a < 7 else 0) for v in range(1)) for p in range(1))
def Kt99(c: Nat, a: Nat, b: Nat, e: Nat, d: Nat) -> Real:
    return sum(sum((((((-real(1)) * Zss0(c, p, v) if b == d else 0) if b < 7 else 0) if a == e else 0) if a < 7 else 0) for v in range(1)) for p in range(1))
def Kt100(c: Nat, a: Nat, b: Nat, e: Nat, d: Nat) -> Real:
    return sum(sum((((((-real(2)) * Zss0(c, p, v) if b == e else 0) if b < 7 else 0) if a == d else 0) if a < 7 else 0) for v in range(1)) for p in range(1))
def Fss1(c: Nat, i: Nat, k: Nat) -> Real: ...
def Fls1(c: Nat, i: Nat) -> Nat: ...
@table(2, 1, 1)
def Zss1(c: Nat, i: Nat, j: Nat) -> Real:
    return sum(0 if Fss1(c, i, k) == 0 else Fss1(c, i, k) * Fss1(c, j, k) for k in range(min(dimS(25), min(Fls1(c, i), Fls1(c, j)))))
def Kt101(c: Nat) -> Real:
    return sum(sum((real(16)+real(20)*Ndn(c)) * Zss1(c, p, v) for v in range(1)) for p in range(1))
def Kt102(c: Nat, a: Nat, b: Nat) -> Real:
    return sum(sum((((-real(7)) * Zss1(c, p, v) if a == b else 0) if a < mi else 0) for v in range(1)) for p in range(1))
def Kt103(c: Nat, a: Nat, b: Nat, e: Nat, d: Nat) -> Real:
    return sum(sum((((((-real(1)) * Zss1(c, p, v) if b == d else 0) if b < mi else 0) if a == e else 0) if a < mi else 0) for v in range(1)) for p in range(1))
def Kt104(c: Nat, a: Nat, b: Nat, e: Nat, d: Nat) -> Real:
    return sum(sum((((((-real(2)) * Zss1(c, p, v) if b == e else 0) if b < mi else 0) if a == d else 0) if a < mi else 0) for v in range(1)) for p in range(1))
def Kt105(c: Nat, a: Nat, b: Nat, e: Nat, d: Nat) -> Real:
    return ((sum(((((real(1)) * ZsZ(c, a, b, r, e, d, r) if r < mm else 0) if d < 6 else 0) if e < 6 else 0) for r in range(mm)) if b < 6 else 0) if a < 6 else 0)
def Kt106(c: Nat, a: Nat, b: Nat) -> Real:
    return sum(sum((((((real(2)) * ZsZ(c, p, q, a, p, q, b) if b < mm else 0) if q < 6 else 0) if p < 6 else 0) if a < mm else 0) for q in range(6)) for p in range(6))
def Kt107(c: Nat, a: Nat, b: Nat) -> Real:
    return sum(sum((((((-real(1)) * ZsZ(c, p, q, a, q, p, b) if b < mm else 0) if p < 6 else 0) if q < 6 else 0) if a < mm else 0) for q in range(6)) for p in range(6))
def Kt108(c: Nat, a: Nat, b: Nat, e: Nat, d: Nat) -> Real:
    return sum(((((((real(2)) * ZsZ(c, p, e, a, p, b, d) if d < mm else 0) if b < 6 else 0) if p < 6 else 0) if a < mm else 0) if e < 6 else 0) for p in range(6))
def Kt109(c: Nat, a: Nat, b: Nat, e: Nat, d: Nat) -> Real:
    return (sum((((((-real(1)) * ZsZ(c, d, q, a, b, q, e) if e < mm else 0) if q < 6 else 0) if b < 6 else 0) if a < mm else 0) for q in range(6)) if d < 6 else 0)
def Kt110(c: Nat, a: Nat, b: Nat, e: Nat, d: Nat) -> Real:
    return sum(((((((-real(1)) * ZsZ(c, p, e, a, b, p, d) if d < mm else 0) if p < 6 else 0) if b < 6 else 0) if a < mm else 0) if e < 6 else 0) for p in range(6))
def Kt111(c: Nat, a: Nat, b: Nat, e: Nat, d: Nat) -> Real:
    return (sum((((((-real(1)) * ZsZ(c, e, q, a, q, b, d) if d < mm else 0) if b < 6 else 0) if q < 6 else 0) if a < mm else 0) for q in range(6)) if e < 6 else 0)
def TotD(c: Nat, a: Nat, b: Nat, e: Nat, d: Nat) -> Real:
    return Kt7(c, a, b, e, d) + Kt9(c, a, b, e, d) + Kt10(c, a, b, e, d) + Kt12(c, a, b, e, d) + Kt17(c, a, b, e, d) + Kt18(c, a, b, e, d) + Kt20(c, a, b, e, d) + Kt25(c, a, b, e, d) + Kt29(c, a, b, e, d) + Kt31(c, a, b, e, d) + Kt35(c, a, b, e, d) + Kt37(c, a, b, e, d) + Kt40(c, a, b, e, d) + Kt43(c, a, b, e, d) + Kt44(c, a, b, e, d) + Kt45(c, a, b, e, d) + Kt46(c, a, b, e, d) + Kt47(c, a, b, e, d) + Kt48(c, a, b, e, d) + Kt53(c, a, b, e, d) + Kt56(c, a, b, e, d) + Kt59(c, a, b, e, d) + Kt62(c, a, b, e, d) + Kt63(c, a, b, e, d) + Kt64(c, a, b, e, d) + Kt65(c, a, b, e, d) + Kt66(c, a, b, e, d) + Kt67(c, a, b, e, d) + Kt72(c, a, b, e, d) + Kt75(c, a, b, e, d) + Kt79(c, a, b, e, d) + Kt84(c, a, b, e, d) + Kt99(c, a, b, e, d) + Kt100(c, a, b, e, d) + Kt103(c, a, b, e, d) + Kt104(c, a, b, e, d) + Kt105(c, a, b, e, d) + Kt108(c, a, b, e, d) + Kt109(c, a, b, e, d) + Kt110(c, a, b, e, d) + Kt111(c, a, b, e, d)
def TotG(c: Nat, a: Nat, b: Nat) -> Real:
    return Kt3(c, a, b) + Kt4(c, a, b) + Kt5(c, a, b) + Kt6(c, a, b) + Kt8(c, a, b) + Kt11(c, a, b) + Kt13(c, a, b) + Kt14(c, a, b) + Kt16(c, a, b) + Kt19(c, a, b) + Kt21(c, a, b) + Kt22(c, a, b) + Kt24(c, a, b) + Kt27(c, a, b) + Kt28(c, a, b) + Kt30(c, a, b) + Kt33(c, a, b) + Kt34(c, a, b) + Kt36(c, a, b) + Kt39(c, a, b) + Kt41(c, a, b) + Kt42(c, a, b) + Kt49(c, a, b) + Kt51(c, a, b) + Kt52(c, a, b) + Kt54(c, a, b) + Kt55(c, a, b) + Kt58(c, a, b) + Kt60(c, a, b) + Kt61(c, a, b) + Kt68(c, a, b) + Kt70(c, a, b) + Kt71(c, a, b) + Kt73(c, a, b) + Kt74(c, a, b) + Kt77(c, a, b) + Kt78(c, a, b) + Kt82(c, a, b) + Kt83(c, a, b) + Kt86(c, a, b) + Kt87(c, a, b) + Kt90(c, a, b) + Kt92(c, a, b) + Kt94(c, a, b) + Kt96(c, a, b) + Kt98(c, a, b) + Kt102(c, a, b) + Kt106(c, a, b) + Kt107(c, a, b)
def TotI(c: Nat, a: Nat, b: Nat) -> Real:
    return Kt50(c, a, b) + Kt69(c, a, b) + Kt80(c, a, b) + Kt88(c, a, b)
def Tot1(c: Nat) -> Real:
    return Kt1(c) + Kt2(c) + Kt15(c) + Kt23(c) + Kt26(c) + Kt32(c) + Kt38(c) + Kt57(c) + Kt76(c) + Kt81(c) + Kt85(c) + Kt89(c) + Kt91(c) + Kt93(c) + Kt95(c) + Kt97(c) + Kt101(c)

def eth(c: Nat, d: Nat) -> Real: ...
def NF(c: Nat, b: Nat, k: Nat, a: Nat, l: Nat) -> Real:
    return sum(tt(c, d) * sum(0 if e < mm else TAU(c, b, k, e, d) * TAU(c, a, l, e, d) for e in range(nR)) for d in range(nR))
@table(1, 4, dimB(5), dimB(5))
def NM(c: Nat, b: Nat, k: Nat, l: Nat) -> Real:
    return NF(c, b, k, b, l)
@table(1, 2, nR)
def twt(c: Nat, h: Nat, d: Nat) -> Real:
    return tt(c, d) * (eth(c, d) if h == 0 else 1 + 1 / eth(c, d))
def CRH(c: Nat, h: Nat, e: Nat, f: Nat) -> Real:
    return sum(sum(TAU(c, b, k, e, d) * TAU(c, b, k, f, d) * twt(c, h, d) for d in range(nR)) / lamw(c, b, k) for b in range(4) for k in range(nx(b)))
@table(1, nR, nR)
def CR(c: Nat, e: Nat, f: Nat) -> Real:
    return sum(tt(c, d) * (RM(d, e) * RM(d, f)) for d in range(nR)) + 4 * sum((3 - sg(b)) * lamw(c, b, k) for b in range(4) for k in range(nx(b))) * ((CRH(c, 0, e, f) if f < mm else 0) if e < mm else (0 if f < mm else CRH(c, 1, e, f)))
@table(mm, nao)
def CLM(p: Nat, a: Nat) -> Real:
    return sum(cv(p, j) * LM(ci(p, j), a) for j in range(cl(p)))
def MONE(c: Nat, a: Nat, b: Nat) -> Real:
    return -(((TotG(c, a, b) if a < mm else 0) if b < mm else 0) + ((CR(0, a, b) if a < nR else 0) if b < nR else 0))
epC = prm(6)
@table(1, nR, nR)
def TRM(c: Nat, g: Nat, d: Nat) -> Real:
    return tt(c, d) * RM(d, g)
@table(1, 4, dimB(5), nR, nR)
def XO(c: Nat, b: Nat, k: Nat, g: Nat, f: Nat) -> Real:
    return sum(TRM(c, g, d) * TAU(c, b, k, f, d) for d in range(nR)) if k < nx(b) else 0
def perr(c: Nat) -> Real:
    return sum(abs(MB(b, k, l)) * (108 * epC) for b in range(4) for k in range(nl(b)) for l in range(nl(b))) / 2 + sum(abs(2 * XO(c, b, k, d, f)) * (24 * epC) + abs(ZZ(b, k, d, f) - XO(c, b, k, d, f) + sg(b) * (ZZ(b, k, f, d) - XO(c, b, k, f, d))) * 9 for b in range(4) for k in range(nx(b)) for d in range(nR) for f in range(nR))
perr0 = show(perr(0))
def KS(c: Nat, p: Nat, q: Nat, r: Nat, s: Nat) -> Real:
    return TotD(c, p, q, r, s) + TotD(c, q, p, s, r)
@table(2, 4, dimB(4), dimB(4))
def FM(c: Nat, b: Nat, k: Nat, l: Nat) -> Real:
    return (KS(c, lp(b, k), lq(b, k), lp(b, l), lq(b, l)) + sg(b) * KS(c, lp(b, k), lq(b, k), lq(b, l), lp(b, l))) / (4 * (2 if lp(b, k) == lq(b, k) else 1) * (2 if lp(b, l) == lq(b, l) else 1))
def slack(c: Nat) -> Real:
    return sum(abs(sum(0 if cof(b, x) == 0 else cof(b, x) * (cof(b, y) * FM(c, b, plc(b, x), plc(b, y))) for b in range(4)) - KS(c, x // mm, x % mm, y // mm, y % mm) / 2) for x in range(mm * mm) for y in range(mm * mm))
def kfun(s: Real) -> Real:
    return sum(kc(k) * exp(-ka(k) * s) for k in range(nk))
cons = sum(chg(a) * kfun(sum((NX(a, k) - NX(b, k)) ** 2 for k in range(3))) * chg(b) for a in range(3) for b in range(3)) / 2
def lowE(c: Nat) -> Real:
    return enuc - cons - Nel(c) * (kfun(0) / 2 + (1 - 24 * del1) * ee + (Nel(c) - 1) / 2 * cst) - Tot1(c) - 4 * 0.000000001 - perr0
assert nR <= nao and all(a < nR or LM(p, a) == 0 for p in range(nR) for a in range(nao))
assert all(ci(p, j) < nao for p in range(mm) for j in range(cl(p)))
assert all(all(0 < tt(c, a) and 0 < eth(c, a) for a in range(nR)) and all(0 < lamw(c, b, k) and lp(b, k) < 6 and lq(b, k) < 6 for b in range(4) for k in range(nx(b))) for c in range(1))
assert mm <= nR and 0 <= epC and 24 * epC <= 1 and all(sum(abs(CLM(p, a) - (real(1) if p == a else 0)) for a in range(nao)) <= epC for p in range(mm))
assert all(all(plc(b, x) < nl(b) for x in range(mm * mm)) and all(lp(b, k) < mm and lq(b, k) < mm and all((cof(b, x) if plc(b, x) == k else 0) == (real(1) if x == lp(b, k) * mm + lq(b, k) else 0) + (sg(b) if x == lq(b, k) * mm + lp(b, k) else 0) for x in range(mm * mm)) for k in range(nl(b))) for b in range(4))
assert all(a == b or a % 2 != b % 2 or NF(c, b, k, a, l) == 0 for c in range(1) for b in range(4) for k in range(nx(b)) for a in range(4) for l in range(nx(a)))
assert all(psd(mm, lambda p, q: ((real(100000) if p < 6 else 0) if p == q else 0) - TotI(c, p, q)) for c in range(2))
assert all(psd(nao + nao, lambda i, j: (OCC(i, j) if j < nao else OCL(i, j - nao)) if i < nao else (OCL(j, i - nao) if j < nao else OLL(i - nao, j - nao) + MONE(c, i - nao, j - nao))) for c in range(2))
assert all(psd(nl(b), lambda k, l: MB(b, k, l) / 2 - ((NM(0, b, k, l) if k < nx(b) else 0) if l < nx(b) else 0) - FM(c, b, k, l)) for c in range(2) for b in range(4))
assert all(slack(c) <= 0.000000001 for c in range(2))


def ksV(k: Nat) -> Nat: ...
def ktV(k: Nat) -> Nat: ...
def rdV(r: Nat) -> Nat: ...
def rkV(r: Nat) -> Nat: ...
def riV(r: Nat) -> Nat: ...
def rjV(r: Nat) -> Nat: ...
def rbV(r: Nat) -> Nat: ...
def rsV(r: Nat) -> Nat: ...
def zrV(z: Nat) -> Nat: ...
def amV(p: Nat) -> Nat: ...
def pidV(p: Nat, q: Nat, d: Nat) -> Nat: ...
def dimV(i: Nat) -> Nat: ...
nV = dimV(0)
@table(dimV(1))
def KPV(k: Nat) -> Real:
    return EX(ksV(k)) + EX(ktV(k))
@table(3, dimV(1))
def KCV(d: Nat, k: Nat) -> Real:
    return (EX(ksV(k)) * PX(ksV(k), d) + EX(ktV(k)) * PX(ktV(k), d)) / (EX(ksV(k)) + EX(ktV(k)))
@table(dimV(1), dimV(1), nv)
def KAV(a: Nat, b: Nat, k: Nat) -> Real:
    return KPV(a) * (KPV(b) * va(k) / (KPV(b) + va(k))) / (KPV(a) + KPV(b) * va(k) / (KPV(b) + va(k)))
@table(3, dimV(1), dimV(1), nv)
def KFV(d: Nat, a: Nat, b: Nat, k: Nat) -> Real:
    return (vc(k) if d == 2 else 1) * (sqrt(pi / (KPV(b) + va(k))) * sqrt(pi / (KPV(a) + KPV(b) * va(k) / (KPV(b) + va(k)))) * exp(-KAV(a, b, k) * (KCV(d, a) - KCV(d, b)) ** 2))
@table(dimV(2), 11)
def REV(r: Nat, t: Nat) -> Real:
    return qm_product(EX(ksV(rkV(r))), PX(ksV(rkV(r)), rdV(r)), riV(r), EX(ktV(rkV(r))), PX(ktV(rkV(r)), rdV(r)), rjV(r), t)
@table(dimV(2), 11)
def RNV(r: Nat, t: Nat) -> Real:
    return (-1) ** t * REV(r, t)
def cnvV(q: Nat, r: Nat, n: Nat, lo: Nat) -> Real:
    return sum(REV(q, lo + j) * RNV(r, n - (lo + j)) for j in range(min(n, riV(q) + rjV(q)) + 1 - lo))
def outV(q: Nat, r: Nat, n: Nat, t: Nat, x: Real, v: Real, a: Real, b: Real) -> Real:
    return a * cnvV(q, r, t, t - (riV(r) + rjV(r))) if n == 0 else a * cnvV(q, r, t, t - (riV(r) + rjV(r))) + outV(q, r, n - 1, t + 1, x, v, v * (x * a + t * b), a)
def valV(q: Nat, r: Nat, k: Nat) -> Real:
    v = -2 * KAV(rkV(q), rkV(r), k)
    return KFV(rdV(q), rkV(q), rkV(r), k) * outV(q, r, riV(q) + rjV(q) + (riV(r) + rjV(r)), 0, (KCV(rdV(q), rkV(q)) - KCV(rdV(q), rkV(r))), v, 1, 1)
def zsV(z: Nat) -> Nat:
    return min(z + rsV(zrV(z // 16)) - rbV(zrV(z // 16)), zrV(z // 16))
@table(dimV(3), nv)
def T1V(z: Nat, k: Nat) -> Real:
    return valV(zrV(z // 16), zsV(z), k)
def posV(q: Nat, r: Nat) -> Nat:
    return rbV(max(q, r)) + min(q, r) - rsV(max(q, r))
def JV(p: Nat, q: Nat, r: Nat, s: Nat) -> Real:
    x = posV(pidV(p, q, 0), pidV(r, s, 0))
    y = posV(pidV(p, q, 1), pidV(r, s, 1))
    z = posV(pidV(p, q, 2), pidV(r, s, 2))
    return sum(T1V(x, k) * T1V(y, k) * T1V(z, k) for k in range(nv))
assert all(pidV(p, q, d) < dimV(2) and rdV(pidV(p, q, d)) == d and (ksV(rkV(pidV(p, q, d))) == gp(amV(p)) and riV(pidV(p, q, d)) == gl(amV(p), d) and ktV(rkV(pidV(p, q, d))) == gp(amV(q)) and rjV(pidV(p, q, d)) == gl(amV(q), d) or ksV(rkV(pidV(p, q, d))) == gp(amV(q)) and riV(pidV(p, q, d)) == gl(amV(q), d) and ktV(rkV(pidV(p, q, d))) == gp(amV(p)) and rjV(pidV(p, q, d)) == gl(amV(p), d)) for p in range(nV) for q in range(nV) for d in range(3))
assert all(rdV(q) != rdV(r) or zrV(posV(q, r) // 16) == max(q, r) and zsV(posV(q, r)) == min(q, r) for q in range(dimV(2)) for r in range(dimV(2)))

def dimU(i: Nat) -> Nat: ...
def UC(i: Nat, p: Nat) -> Real: ...
def upa(z: Nat) -> Nat: ...
def upb(z: Nat) -> Nat: ...
def oc(d: Nat, i: Nat) -> Nat: ...
def cd(d: Nat) -> Real: ...
nmo = dimU(0)
ndet = dimU(1)
kap = 1 + 64 * del2
@table(nmo, nmo)
def UW(i: Nat, j: Nat) -> Real:
    return sum(UC(j, p) * sum(SM(amV(p), amV(q)) * UC(i, q) for q in range(nV)) for p in range(nV)) - sum(UW(k, j) * UW(k, i) / UW(k, k) for k in range(i))
@table(nmo, nV)
def UO(i: Nat, p: Nat) -> Real:
    return (UC(i, p) - sum(UW(k, i) / sqrt(UW(k, k)) * UO(k, p) for k in range(i))) / sqrt(UW(i, i))
def uz(p: Nat, q: Nat) -> Nat:
    return max(p, q) * (max(p, q) + 1) // 2 + min(p, q)
@table(dimU(2), dimU(2))
def AOI(z: Nat, w: Nat) -> Real:
    return JV(upa(z), upb(z), upa(w), upb(w))
@table(dimU(2), nmo, nV)
def U1(z: Nat, l: Nat, a: Nat) -> Real:
    return sum(UO(l, b) * AOI(z, uz(a, b)) for b in range(nV))
@table(nmo, nmo, dimU(2))
def U2(k: Nat, l: Nat, z: Nat) -> Real:
    return sum(UO(k, a) * U1(z, l, a) for a in range(nV))
@table(nmo, nmo, nmo, nV)
def U3(k: Nat, l: Nat, j: Nat, a: Nat) -> Real:
    return sum(UO(j, b) * U2(k, l, uz(a, b)) for b in range(nV))
@table(nmo, nmo, nmo, nmo)
def U4(i: Nat, j: Nat, k: Nat, l: Nat) -> Real:
    return sum(UO(i, a) * U3(k, l, j, a) for a in range(nV)) / kap
def trip(A: Nat, g: Real, p: Nat, q: Nat) -> Real:
    return prod(qm_triple(EX(gp(p)), PX(gp(p), d), gl(p, d), EX(gp(q)), PX(gp(q), d), gl(q, d), g, NX(A, d), 0) for d in range(3))
@table(nV, nV)
def HA(p: Nat, q: Nat) -> Real:
    return TM(amV(p), amV(q)) - sum(NZ(A) * (sum(lc(k) * trip(A, ua(k), amV(p), amV(q)) for k in range(nu)) + sum(kc(k) * trip(A, ka(k), amV(p), amV(q)) for k in range(nk)) - cst * SM(amV(p), amV(q))) for A in range(3)) / kap
@table(nmo, nmo)
def HM(i: Nat, j: Nat) -> Real:
    return sum(UO(i, p) * HA(p, q) * UO(j, q) for p in range(nV) for q in range(nV))
@table(ndet, 2 * nmo)
def occ(d: Nat, x: Nat) -> Nat:
    return sum(1 if oc(d, i) == x else 0 for i in range(8))
@table(ndet, 2 * nmo)
def phs(d: Nat, x: Nat) -> Real:
    return prod(-1 if oc(d, i) < x else 1 for i in range(8))
def ovl(d: Nat, e: Nat) -> Nat:
    return sum(occ(e, oc(d, i)) for i in range(8))
def ph2(d: Nat, p: Nat, r: Nat) -> Real:
    return phs(d, p) * (phs(d, r) * (-1 if p < r else 1))
def el1(d: Nat, e: Nat, p: Nat, q: Nat) -> Real:
    return (HM(p // 2, q // 2) if p % 2 == q % 2 else 0) * (phs(d, p) * phs(e, q)) if q == p or occ(d, q) == 0 else 0
def el2(d: Nat, e: Nat, p: Nat, r: Nat, q: Nat, s: Nat) -> Real:
    return (U4(p // 2, q // 2, r // 2, s // 2) if p % 2 == q % 2 and r % 2 == s % 2 else 0) * (ph2(d, p, r) * ph2(e, q, s)) if s != q and (q == r or q == p or occ(d, q) == 0) and (s == r or s == p or occ(d, s) == 0) else 0
def elem(d: Nat, e: Nat, o: Nat) -> Real:
    return 0 if o < 6 else enuc / kap * (real(1) if o == 8 else 0) + sum(sum(el1(d, e, oc(d, i), oc(e, k)) for k in range(8)) if o == 7 + occ(e, oc(d, i)) else 0 for i in range(8)) + sum(sum(el2(d, e, oc(d, i), oc(d, j), oc(e, k), oc(e, l)) for k in range(8) for l in range(8)) if oc(d, j) != oc(d, i) and o == 6 + occ(e, oc(d, i)) + occ(e, oc(d, j)) else 0 for i in range(8) for j in range(8)) / 2
ciE = sum(sum(cd(d) * elem(d, e, ovl(d, e)) * cd(e) for e in range(ndet)) for d in range(ndet))
ciN = sum(sum(cd(d) * cd(e) if ovl(d, e) == 8 else 0 for e in range(ndet)) for d in range(ndet))
ciR = sum(cd(e) if ovl(0, e) == 8 else 0 for e in range(ndet))
assert all(0 < UW(i, i) for i in range(nmo))
assert all(upa(uz(p, q)) == max(p, q) and upb(uz(p, q)) == min(p, q) for p in range(nV) for q in range(nV))
assert all(all(oc(d, i) < 2 * nmo and all(oc(d, j) < oc(d, i) for j in range(i)) for i in range(8)) and sum(1 if oc(d, i) % 2 == 0 else 0 for i in range(8)) == 4 and sum(1 if oc(d, i) % 2 == 1 else 0 for i in range(8)) == 4 for d in range(ndet))
assert 0 < ndet and all(oc(0, i) < 8 for i in range(8))

ubE = kap * ciE / ciN + 0.000000001
assert show(kap * ciE) < show(ubE) * show(ciN)
assert show(ubE - lowE(0)) < 1.1094
assert kap * ciE < show(lowE(1)) * ciN + 0.2131 * show(ciR) ** 2
assert lowE(0) <= 0
```

The certificate's arrays, by value or by size: ka: 24; kc: 24; ua: 43; uc: 3 × 43; wc: 3 × 43; ra = [0.0, 0.001, 0.003, 0.011, 0.05, 0.3, 0.85, 2.4, 7.0, 21.5, 71.0, 260.0, 1060.0, 4900.0, 26000.0]; rc: 15; lc: 43; va: 27; vc: 27; chg = [5.95, 0.72, 1.9]; mesh: 1102; XA: 3 × 585 × 585; XB: 585 × 585; XE: 585 × 585; XN: 3 × 585 × 91; alp = [0.4062619209289551, 0.11244797706604004, 0.12929368019104004]; eta = [0.03695973994799209, 0.0009156882166347801, 0.010217554951846527]; rho = [0.085, 0.02, 0.055]; nneg = [91, 30, 55]; rr: 5449; ry: 3 × 8 × 5449; rjump: 3 × 8 × 5448; pa: 53; pc: 53; gp: 585; gl: 585 × 3; fs: 159; fl: 159; gf: 585 × 3; dim = [53, 585, 24, 43, 15, 27, 1101, 159, 5448, 91, 585]; prm = [2e-06, 1e-06, 0.0010016, 0.4375, 0.2, 0.10270791429567647, 1.1797561473093889e-12]; LM: 585 × 585; ksR: 300; ktR: 300; rdR: 6603; rkR: 6603; riR: 6603; rjR: 6603; rbR: 6603; rsR: 6603; zrR: 536443; amR: 299; pidR: 299 × 299 × 3; dimR = [299, 300, 6603, 8583088]; ksV: 300; ktV: 300; rdV: 2472; rkV: 2472; riV: 2472; rjV: 2472; rbV: 2472; rsV: 2472; zrV: 66066; amV: 92; pidV: 92 × 92 × 3; dimV = [92, 300, 2472, 1057056]; nt = [8100, 6806, 5600, 4800]; nl = [842, 790, 634, 634]; nx = [16, 10, 5, 5]; ta: 4 × 8100; tc: 4 × 8100; tbase: 4 × 8100; rowb: 341668; rowt: 341668; tix0: 4 × 299 × 299; cl: 66; ci: 66 × 111; cv: 66 × 111; hmode: 4 × 3395; hao: 4 × 3395; hlen: 4 × 3395; hidx: 4 × 66 × 299; lp: 4 × 842; lq: 4 × 842; klen: 4 × 842; xn: 4 × 16; xl: 4 × 16 × 299; xo: 4 × 16 × 299; xi: 249660; ….

The calls to `show` printed:

```text
[2.038495822613576149349866e-7 +/- 1.71e-31]
[1.000000029788844169485624 +/- 4.06e-25]
[-56.64696753555655921190847 +/- 2.36e-24]
[-56.64696922400424783230277 +/- 7.74e-25]
[1.109220035252108011768874 +/- 1.18e-25]
0.9624111056327819824218750
[-56.84406153964301502821646 +/- 3.08e-24]
```

## Proof

Comments that start with `-->` or `/->` are Lean's own output: what is new in the first goal and its hypotheses before the next tactic, apart from very long entries. In them, … is a subterm that hasn't changed since that goal or hypothesis was last shown.

```lean
-- Left out here: 1432 repetitive declarations (quad, quad_add, quad_sub, …, bil).
section
noncomputable section
namespace W
open Finset QM
/-- `Xᵀ M` and `M X`, skipping zeros of `X`. -/
def tm (n : ℕ) (X M : ℕ → ℕ → ℝ) (i j : ℕ) : ℝ := ∑ k ∈ range n, if X k i = 0 then 0 else X k i * M k j
def mx (n : ℕ) (M X : ℕ → ℕ → ℝ) (i j : ℕ) : ℝ := ∑ k ∈ range n, if X k j = 0 then 0 else X k j * M i k
@[simp] theorem skip0 (a b : ℝ) : (if a = 0 then 0 else a * b) = a * b := by split_ifs <;> simp [*]
variable {n m k : ℕ} {A B X : ℕ → ℕ → ℝ} {x y z : ℕ → ℝ}

theorem sc {α} [AddCommMonoid α] {f g : ℕ → α} (h : ∀ i < n, f i = g i) : ∑ i ∈ range n, f i = ∑ i ∈ range n, g i :=
  sum_congr rfl fun i hi => h i (mem_range.1 hi)
theorem sle {f g : ℕ → ℝ} (h : ∀ i < n, f i ≤ g i) : ∑ i ∈ range n, f i ≤ ∑ i ∈ range n, g i :=
  sum_le_sum fun i hi => h i (mem_range.1 hi)
macro "sums" : tactic => `(tactic| repeat' (refine sc fun _ _ => ?_))
theorem cut {α} [AddCommMonoid α] {f : ℕ → α} (le : m ≤ n) (h : ∀ i < n, m ≤ i → f i = 0) : ∑ i ∈ range n, f i = ∑ i ∈ range m, f i :=
  (sum_subset (range_mono le) fun i a b => h i (by simpa using a) (by simpa using b)).symm

theorem bil_tm : bil n m (tm k X A) x y = bil k m A (mv n X x) y := by
  simp only [bil, tm, mv, skip0, mul_sum, sum_mul]
  --> ⊢ ∑ x_1 ∈ range n, ∑ x_2 ∈ range m, ∑ i ∈ range k, x x_1 * (X i x_1 * A i x_2) * y x_2 = ∑ x_1 ∈ range k, ∑ x_2 ∈ range m, ∑ i ∈ range n, X x_1 i * x i * A x_1 x_2 * y x_2
  rw [sum_comm_cycle]; refine sc fun _ _ => ?_; rw [sum_comm]; sums; /-> x✝⁴ : x✝⁵ < k;  x✝² : x✝³ < m;  x✝ : x✝¹ < n  ⊢ x x✝¹ * (X x✝⁵ x✝¹ * A x✝⁵ x✝³) * y x✝³ = X x✝⁵ x✝¹ * x x✝¹ * A x✝⁵ x✝³ * y x✝³ -/ ring
theorem bil_mx : bil n m (mx k A X) x y = bil n k A x (mv m X y) := by
  simp only [bil, mx, mv, skip0, mul_sum, sum_mul]
  --> ⊢ ∑ x_1 ∈ range n, ∑ x_2 ∈ range m, ∑ i ∈ range k, x x_1 * (X i x_2 * A x_1 i) * y x_2 = ∑ x_1 ∈ range n, ∑ j ∈ range k, ∑ i ∈ range m, x x_1 * A x_1 j * (X j i * y i)
  refine sc fun _ _ => ?_; rw [sum_comm]; sums; /-> x✝⁴ : x✝⁵ < n;  x✝² : x✝³ < k;  x✝ : x✝¹ < m  ⊢ x x✝⁵ * (X x✝³ x✝¹ * A x✝⁵ x✝³) * y x✝¹ = x x✝⁵ * A x✝⁵ x✝³ * (X x✝³ x✝¹ * y x✝¹) -/ ring
theorem bil_add : bil n m (fun i j => A i j + B i j) x y = bil n m A x y + bil n m B x y := by
  simp only [bil, mul_add, add_mul, sum_add_distrib]
theorem bil_sub : bil n m (fun i j => A i j - B i j) x y = bil n m A x y - bil n m B x y := by
  simp only [bil, mul_sub, sub_mul, sum_sub_distrib]
theorem bil_mul (c : ℝ) : bil n m (fun i j => c * A i j) x y = c * bil n m A x y := by
  simp only [bil, mul_sum]; sums; ring
theorem bil_div (c : ℝ) : bil n m (fun i j => A i j / c) x y = bil n m A x y / c := by
  simp only [bil, sum_div]; sums; ring
theorem bil_sum (A : ℕ → ℕ → ℕ → ℝ) : bil n m (fun i j => ∑ a ∈ range k, A a i j) x y = ∑ a ∈ range k, bil n m (A a) x y := by
  simp only [bil, mul_sum, sum_mul]; rw [sum_comm_cycle]
theorem bil_tr : bil n m (fun i j => A j i) x y = bil m n A y x := by
  simp only [bil]; rw [sum_comm]; sums; ring
theorem bil_dot : bil n m A x y = dot n x (mv m A y) := by simp only [bil, dot, mv, mul_sum, mul_assoc]
theorem dot_comm : dot n x y = dot n y x := by simp only [dot, mul_comm]
theorem bil_congr (h : ∀ i < n, ∀ j < m, A i j = B i j) : bil n m A x y = bil n m B x y :=
  sc fun i hi => sc fun j hj => by rw [h i hi j hj]
theorem bil_congr' {x' y' : ℕ → ℝ} (h : ∀ i < n, x i = x' i) (h' : ∀ i < m, y i = y' i) : bil n m A x y = bil n m A x' y' :=
  sc fun i hi => sc fun j hj => by rw [h i hi, h' j hj]
theorem bil_subl : bil n m A (fun i => x i - z i) y = bil n m A x y - bil n m A z y := by
  simp only [bil, sub_mul, sum_sub_distrib]
theorem bil_subr : bil n m A x (fun i => y i - z i) = bil n m A x y - bil n m A x z := by
  simp only [bil, mul_sub, sum_sub_distrib]
theorem bil_diag (d : ℕ → ℝ) : bil n n (fun i j => if i = j then d i else 0) x x = ∑ i ∈ range n, d i * x i ^ 2 := by
  refine sc fun i hi => ?_; simp [hi]; ring
theorem psd_bil (h : Numerics.psd n A) (x) : 0 ≤ bil n n A x x := h x
theorem schur (h : Numerics.psd (n + n) fun i j => if i < n then (if j < n then A i j else X i (j - n))
    else (if j < n then X j (i - n) else B (i - n) (j - n))) (x y) : 2 * bil n n X x y ≤ bil n n A x x + bil n n B y y :=
  psd_schur h x y

/-- A combination of functions. -/
def cmb {E : Type} (n : ℕ) (g : ℕ → E → ℝ) (c : ℕ → ℝ) (y : E) : ℝ := ∑ i ∈ range n, c i * g i y
def kin (f g : Space → ℝ) : ℝ := form₁ (fun _ => 0) f g
theorem kinF : IsForm Trial kin := (isL2Form_form₁ (by fun_prop)).toIsForm
section
variable {E : Type} [NormedAddCommGroup E] [NormedSpace ℝ E] {g : ℕ → E → ℝ}
theorem trial_cmb (hg : ∀ i, Trial (g i)) (n c) : Trial (cmb n g c) := by unfold cmb; /-> ⊢ Trial fun y => ∑ i ∈ range n, c i * g i y -/ fun_prop
section
variable [MeasureSpace E]
def ov (f g : E → ℝ) : ℝ := ∫ y, f y * g y
def pot (V f g : E → ℝ) : ℝ := ∫ y, V y * (f y * g y)
variable [BorelSpace E] [FiniteDimensional ℝ E] [(volume : Measure E).IsAddHaarMeasure]
theorem ovF : IsForm Trial (ov (E := E)) := by
  simpa [ov] using! isForm_potential (X := E) (W := fun _ => 1) (by fun_prop)
theorem potF {V : E → ℝ} (h : Weight V) : IsForm Trial (pot V) := isForm_potential h
end
variable {Q : (E → ℝ) → (E → ℝ) → ℝ} {f u v : E → ℝ}
theorem f_add (h : IsForm Trial Q) (hf : Trial f) (hu : Trial u) (hv : Trial v) : Q f (u + v) = Q f u + Q f v := by
  simpa using h.linear f hf 1 u v hu hv
theorem f_sq (h : IsForm Trial Q) (hu : Trial u) (hv : Trial v) : Q (u + v) (u + v) = Q u u + 2 * Q u v + Q v v := by
  have s : Trial (u + v) := hu.add hv
  rw [f_add h s hu hv, h.symm _ _ s hu, h.symm _ _ s hv, f_add h hu hu hv, f_add h hv hu hv, h.symm v u hv hu]; /-> ⊢ Q u u + Q u v + (Q u v + Q v v) = Q u u + 2 * Q u v + Q v v -/ ring
theorem f_cmb (h : IsForm Trial Q) (hg : ∀ i, Trial (g i)) (hf : Trial f) (n c) :
    Q (cmb n g c) f = dot n c fun i => Q (g i) f := by
  rw [h.symm _ _ (trial_cmb hg n c) hf]
  --> ⊢ Q f (cmb n g c) = dot n c fun i => Q (g i) f
  induction n with
  | zero =>
    --> ⊢ Q f (cmb 0 g c) = dot 0 c fun i => Q (g i) f
    have := f_add h hf h.zero h.zero
    --> this : Q f (0 + 0) = Q f 0 + Q f 0
    rw [show cmb 0 g c = 0 from funext fun _ => by simp [cmb]]
    --> ⊢ Q f 0 = dot 0 c fun i => Q (g i) f
    simpa [dot] using this
  | succ n ih =>
    --> ih : Q f (cmb n g c) = dot n c fun i => Q (g i) f
    --> ⊢ Q f (cmb (n + 1) g c) = dot (n + 1) c fun i => Q (g i) f
    rw [show cmb (n + 1) g c = c n • g n + cmb n g c from funext fun _ => by simp [cmb, sum_range_succ, add_comm],
      h.linear f hf _ _ _ (hg n) (trial_cmb hg n c), ih, h.symm f _ hf (hg n)]
    --> ⊢ (c n * Q (g n) f + dot n c fun i => Q (g i) f) = dot (n + 1) c fun i => Q (g i) f
    simp [dot, sum_range_succ, add_comm]
theorem f_cmb₂ (h : IsForm Trial Q) (hg : ∀ i, Trial (g i)) (e : ∀ i < n, ∀ j < n, A i j = Q (g i) (g j)) (c d) :
    bil n n A c d = Q (cmb n g c) (cmb n g d) := by
  rw [f_cmb h hg (trial_cmb hg n d)]
  --> ⊢ bil n n A c d = dot n c fun i => Q (g i) (cmb n g d)
  refine sc fun i hi => ?_
  --> i : ℕ;  hi : i < n  ⊢ ∑ j ∈ range n, c i * A i j * d j = c i * (fun i => Q (g i) (cmb n g d)) i
  dsimp only
  --> ⊢ ∑ j ∈ range n, c i * A i j * d j = c i * Q (g i) (cmb n g d)
  rw [h.symm _ _ (hg i) (trial_cmb hg n d), f_cmb h hg (hg i), dot, mul_sum]
  --> ⊢ ∑ j ∈ range n, c i * A i j * d j = ∑ i_1 ∈ range n, c i * (d i_1 * Q (g i_1) (g i))
  refine sc fun j hj => ?_
  --> j : ℕ;  hj : j < n  ⊢ c i * A i j * d j = c i * (d j * Q (g j) (g i))
  rw [e i hi j hj, h.symm _ _ (hg i) (hg j)]; /-> ⊢ c i * Q (g j) (g i) * d j = c i * (d j * Q (g j) (g i)) -/ ring

theorem f_cmb' (h : IsForm Trial Q) (hg : ∀ i, Trial (g i)) (hf : Trial f) (n c) :
    Q f (cmb n g c) = dot n c fun i => Q f (g i) := by
  rw [h.symm _ _ hf (trial_cmb hg n c), f_cmb h hg hf]; /-> ⊢ (dot n c fun i => Q (g i) f) = dot n c fun i => Q f (g i) -/ simp only [h.symm _ _ hf (hg _)]
theorem f_cmb₃ (h : IsForm Trial Q) (hg : ∀ i, Trial (g i)) {g' : ℕ → E → ℝ} (hg' : ∀ i, Trial (g' i)) (n m c d) :
    Q (cmb n g c) (cmb m g' d) = bil n m (fun i j => Q (g i) (g' j)) c d := by
  rw [f_cmb h hg (trial_cmb hg' m d)]
  --> ⊢ (dot n c fun i => Q (g i) (cmb m g' d)) = bil n m (fun i j => Q (g i) (g' j)) c d
  simp only [f_cmb' h hg' (hg _), dot, bil, mul_sum]; sums; /-> x✝² : x✝³ < n;  x✝ : x✝¹ < m  ⊢ c x✝³ * (d x✝¹ * Q (g x✝³) (g' x✝¹)) = c x✝³ * Q (g x✝³) (g' x✝¹) * d x✝¹ -/ ring
theorem cmb_cmb (A : ℕ → ℕ → ℝ) (c) : cmb n (fun i => cmb m g (A i)) c = cmb m g fun j => ∑ i ∈ range n, c i * A i j := by
  funext y; simp only [cmb, mul_sum, sum_mul, mul_assoc]; /-> y : E  ⊢ ∑ i ∈ range n, ∑ i_1 ∈ range m, c i * (A i i_1 * g i_1 y) = ∑ x ∈ range m, ∑ x_1 ∈ range n, c x_1 * (A x_1 x * g x y) -/ exact sum_comm
theorem cmb_congr {g' : ℕ → E → ℝ} (h : ∀ i < n, g i = g' i) (c) : cmb n g c = cmb n g' c :=
  funext fun _ => sc fun i hi => by rw [h i hi]
end

/-- A sum of Gaussians. -/
def gs (K : ℕ) (c a : ℕ → ℝ) (r : ℝ) : ℝ := ∑ k ∈ range K, c k * Real.exp (-a k * r ^ 2)
@[fun_prop] theorem continuous_gs (K c a) : Continuous (gs K c a) := by unfold gs; fun_prop
theorem abs_gs {K c a} (h : ∀ k < K, 0 ≤ a k) (r) : |gs K c a r| ≤ ∑ k ∈ range K, |c k| := by
  refine (abs_sum_le_sum_abs _ _).trans (sle fun k hk => ?_)
  rw [abs_mul, Real.abs_exp]
  exact mul_le_of_le_one_right (abs_nonneg _) (Real.exp_le_one_iff.2 (by nlinarith [h k hk, sq_nonneg r]))
theorem slow_gs {E : Type} [NormedAddCommGroup E] [NormedSpace ℝ E] [MeasurableSpace E] [BorelSpace E] {K c a}
    (h : ∀ k < K, 0 ≤ a k) {d : E → ℝ} (hd : Continuous d) : Slow fun x => gs K c a (d x) :=
  Slow.of_bounded ((continuous_gs K c a).comp hd).measurable _ fun _ => abs_gs h _
end W
end
end

-- Module Ints
section
noncomputable section
namespace W
open Finset QM QM.Gaussian QM.HermiteGaussian Real Numerics

/-- One-dimensional two-electron integral with a Gaussian kernel. -/
def two1 (γ : ℝ) (f g : ℝ → ℝ) : ℝ := ∫ x, f x * ∫ y, g y * exp (-γ * (x - y) ^ 2)

theorem two1_sum {p q γ : ℝ} (hp : 0 < p) (hq : 0 < q) (hγ : 0 ≤ γ) (P Q : ℝ) (n m : ℕ) (e d : ℕ → ℝ) :
    two1 γ (fun x => ∑ t ∈ range n, e t * D t p (P - x)) (fun x => ∑ s ∈ range m, d s * D s q (Q - x)) =
    √(π / (q + γ)) * √(π / (p + q * γ / (q + γ))) * exp (-(p * (q * γ / (q + γ)) / (p + q * γ / (q + γ))) * (P - Q) ^ 2) *
      ∑ t ∈ range n, e t * ∑ s ∈ range m, ((-1) ^ s * d s) * qm_gauss_derivative (t + s) (p * (q * γ / (q + γ)) / (p + q * γ / (q + γ))) (P - Q) := by
  have hr : 0 ≤ q * γ / (q + γ) := by positivity
  have int {p r : ℝ} (hp : 0 < p) (hr : 0 ≤ r) (t s : ℕ) (P C : ℝ) : Integrable fun x => D t p (P - x) * D s r (x - C) := by
    have a : Trial fun x => D t p (P - x) := (trial_D hp t).comp (A := fun x => P - x) (by fun_prop)
    have b : Tempered fun x => D s r (x - C) := (tempered_D hr s).comp (by fun_prop : Tempered fun x : ℝ => x - C)
    generalize hf : (fun x => D t p (P - x)) = f at a
    --> f : ℝ → ℝ;  hf : (fun x => D t p (P - x)) = f;  a : Trial f
    generalize hg : (fun x => D s r (x - C)) = g at b
    --> g : ℝ → ℝ;  hg : (fun x => D s r (x - C)) = g;  b : Tempered g
    have : Integrable fun x => f x * g x := by fun_prop
    subst hf hg; /-> a : Trial fun x => D t p (P - x);  b : Tempered fun x => D s r (x - C);  this : Integrable (fun x => (fun x => D t p (P - x)) x * (fun x => D s r (x - C)) x) volume -/ exact this
  have inner (x) : ∫ y, (∑ s ∈ range m, d s * D s q (Q - y)) * exp (-γ * (x - y) ^ 2) =
      ∑ s ∈ range m, (d s * √(π / (q + γ)) * (-1) ^ s) * D s (q * γ / (q + γ)) (x - Q) := by
    have this (y) : exp (-γ * (x - y) ^ 2) = D 0 γ (y - x) := by rw [D_zero]; /-> ⊢ rexp (-γ * (x - y) ^ 2) = rexp (-γ * (y - x) ^ 2) -/ ring_nf
    simp only [this, sum_mul, mul_assoc]
    --> ⊢ ∫ (y : ℝ), ∑ x_1 ∈ range m, d x_1 * (D x_1 q (Q - y) * D 0 γ (y - x)) = ∑ x_1 ∈ range m, d x_1 * (√(π / (q + γ)) * ((-1) ^ x_1 * D x_1 (q * γ / (q + γ)) (x - Q)))
    rw [integral_finsetSum _ fun s _ => (int hq hγ s 0 Q x).const_mul _]
    --> ⊢ ∑ i ∈ range m, ∫ (a : ℝ), d i * (D i q (Q - a) * D 0 γ (a - x)) = …
    refine sc fun s _ => ?_
    --> s : ℕ;  x✝ : s < m
    --> ⊢ ∫ (a : ℝ), d s * (D s q (Q - a) * D 0 γ (a - x)) = d s * (√(π / (q + γ)) * ((-1) ^ s * D s (q * γ / (q + γ)) (x - Q)))
    rw [integral_const_mul, integral_D_mul_D hq hγ, ← neg_sub x Q, D_neg]; /-> ⊢ d s * (√(π / (q + γ)) * ((-1) ^ (s + 0) * D (s + 0) (q * γ / (q + γ)) (x - Q))) = … -/ rfl
  simp only [two1, inner]
  --> ⊢ ∫ (x : ℝ), (∑ t ∈ range n, e t * D t p (P - x)) * ∑ s ∈ range m, d s * √(π / (q + γ)) * (-1) ^ s * D s (q * γ / (q + γ)) (x - Q) = …
  rw [integral_sum_mul_sum _ _ _ _ fun t _ s _ => int hp hr t s P Q]
  --> ⊢ ∑ i ∈ range n, ∑ j ∈ range m, (e i * ∫ (x : ℝ), D i p (P - x) * D j (q * γ / (q + γ)) (x - Q)) * (d j * √(π / (q + γ)) * (-1) ^ j) = …
  simp only [integral_D_mul_D hp hr, mul_sum]
  --> ⊢ ∑ x ∈ range n, ∑ x_1 ∈ range m, e x * (√(π / (p + q * γ / (q + γ))) * D (x + x_1) … (P - Q)) * (d x_1 * √(π / (q + γ)) * (-1) ^ x_1) = ∑ x ∈ range n, ∑ i ∈ range m, √(π / (q + γ)) * √(π / (p + q * γ / (q + γ))) * rexp (-… * (P - Q) ^ 2) * (e x * ((-1) ^ i * d i * qm_gauss_derivative (x + i) (p * (q * γ / (q + γ)) / (p + q * γ / (q + γ))) (P - Q)))
  sums; rw [D]; /-> x✝² : x✝³ < n;  x✝ : x✝¹ < m  ⊢ e x✝³ * (√(π / (p + q * γ / (q + γ))) * (qm_gauss_derivative (x✝³ + x✝¹) … (P - Q) * …)) * (d x✝¹ * √(π / (q + γ)) * (-1) ^ x✝¹) = √(π / (q + γ)) * √(π / (p + q * γ / (q + γ))) * rexp (-… * (P - Q) ^ 2) * (e x✝³ * ((-1) ^ x✝¹ * d x✝¹ * qm_gauss_derivative (x✝³ + x✝¹) (p * (q * γ / (q + γ)) / (p + q * γ / (q + γ))) (P - Q))) -/ ring

/-- Two-electron integral of densities. -/
def two (K : ℝ → ℝ) (f g : Space → ℝ) : ℝ := ∫ x, ∫ y, f x * g y * K ‖x - y‖

theorem two_gs {f g : Space → ℝ} (hf : Rapid f) (hg : Rapid g) {F G : Fin 3 → ℝ → ℝ} (eF : ∀ x, f x = ∏ k, F k (x k))
    (eG : ∀ x, g x = ∏ k, G k (x k)) {K c a} (ha : ∀ k < K, 0 ≤ a k) :
    two (gs K c a) f g = ∑ j ∈ range K, c j * ∏ k, two1 (a j) (F k) (G k) := by
  have int {k : ℝ → ℝ} (ck : Continuous k) {C} (b : ∀ r, |k r| ≤ C) :
      Integrable (Function.uncurry fun x y : Space => f x * g y * k ‖x - y‖) (volume.prod volume) :=
    (hf.integrable.mul_prod hg.integrable).mul_bdd (c := C) (by fun_prop : Continuous fun z : Space × Space => k ‖z.1 - z.2‖).aestronglyMeasurable
      (.of_forall fun _ => b _)
  have ij (j) (hj : j < K) : Integrable (fun z : Space × Space => f z.1 * g z.2 * exp (-a j * ‖z.1 - z.2‖ ^ 2)) (volume.prod volume) := int (k := fun r => exp (-a j * r ^ 2)) (by fun_prop) (C := 1) fun r => by
    --> j : ℕ;  hj : j < K;  r : ℝ  ⊢ |rexp (-a j * r ^ 2)| ≤ 1
    rw [Real.abs_exp, exp_le_one_iff]; /-> ⊢ -a j * r ^ 2 ≤ 0 -/ nlinarith [ha j hj, sq_nonneg r]
  rw [two, integral_integral (int (continuous_gs K c a) (abs_gs ha))]
  --> ⊢ ∫ (z : Space × Space), f z.1 * g z.2 * gs K c a ‖z.1 - z.2‖ ∂volume.prod volume = …
  simp only [gs, mul_sum, mul_left_comm _ (c _)]
  --> ⊢ ∫ (z : Space × Space), ∑ x ∈ range K, c x * (f z.1 * g z.2 * rexp (-a x * ‖z.1 - z.2‖ ^ 2)) ∂volume.prod volume = …
  rw [integral_finsetSum _ fun j hj => (ij j (mem_range.1 hj)).const_mul _]
  --> ⊢ ∑ i ∈ range K, ∫ (a_1 : Space × Space), c i * (f a_1.1 * g a_1.2 * rexp (-a i * ‖a_1.1 - a_1.2‖ ^ 2)) ∂volume.prod volume = …
  refine sc fun j hj => ?_
  --> j : ℕ;  hj : j < K
  --> ⊢ ∫ (a_1 : Space × Space), c j * (f a_1.1 * g a_1.2 * rexp (-a j * ‖a_1.1 - a_1.2‖ ^ 2)) ∂volume.prod volume = c j * ∏ k, two1 (a j) (F k) (G k)
  rw [integral_const_mul]; congr 1
  --> ⊢ ∫ (a_1 : Space × Space), f a_1.1 * g a_1.2 * rexp (-a j * ‖a_1.1 - a_1.2‖ ^ 2) ∂volume.prod volume = ∏ k, two1 (a j) (F k) (G k)
  refine (integral_integral (f := fun x y : Space => f x * g y * exp (-a j * ‖x - y‖ ^ 2)) (ij j hj)).symm.trans ?_
  --> ⊢ ∫ (x : Space) (y : Space), f x * g y * rexp (-a j * ‖x - y‖ ^ 2) = ∏ k, two1 (a j) (F k) (G k)
  simp only [two1, ← integral_prod_coord]
  --> ⊢ … = ∫ (x : Space), ∏ x_1, F x_1 (x.ofLp x_1) * ∫ (y : ℝ), G x_1 y * rexp (-a j * (x.ofLp x_1 - y) ^ 2)
  congr 1; funext x
  --> x : Space  ⊢ ∫ (y : Space), … = …
  rw [prod_mul_distrib, ← integral_prod_coord, ← integral_const_mul]
  --> ⊢ … = ∫ (a_1 : Space), (∏ x_1, F x_1 (x.ofLp x_1)) * ∏ k, G k (a_1.ofLp k) * rexp (-a j * (x.ofLp k - a_1.ofLp k) ^ 2)
  congr 1; funext y
  --> y : Space
  --> ⊢ … = (∏ x_1, F x_1 (x.ofLp x_1)) * ∏ k, G k (y.ofLp k) * rexp (-a j * (x.ofLp k - y.ofLp k) ^ 2)
  rw [exp_norm_sq, eF, eG, prod_mul_distrib, mul_assoc]; /-> ⊢ (∏ k, F k (x.ofLp k)) * ((∏ k, G k (y.ofLp k)) * ∏ k, rexp (-a j * (x - y).ofLp k ^ 2)) = (∏ x_1, F x_1 (x.ofLp x_1)) * ((∏ x, G x (y.ofLp x)) * ∏ x_1, rexp (-a j * (x.ofLp x_1 - y.ofLp x_1) ^ 2)) -/ rfl

/-- Primitives `s` with exponent `a s` and centre `X s`; functions with primitive `s p` and powers `l p`. -/
structure Bas where
  a : ℕ → ℝ
  X : ℕ → ℕ → ℝ
  s : ℕ → ℕ
  l : ℕ → ℕ → ℕ
  pos : ∀ s, 0 < a s
def pt (X : ℕ → ℝ) : Space := .toLp 2 fun k : Fin 3 => X k
@[simp] theorem pt_apply (X) (k : Fin 3) : pt X k = X k := rfl
def Bas.g (B : Bas) (p : ℕ) : Space → ℝ := gto (B.a (B.s p)) (pt (B.X (B.s p))) fun k => B.l p k
def Bas.f (B : Bas) (d s l : ℕ) : ℝ → ℝ := line (B.a s) (B.X s d) l
variable (B : Bas)
@[fun_prop] theorem Bas.trial (p) : Trial (B.g p) := trial_gto (B.pos _)
theorem Bas.prod (p x) : B.g p x = ∏ k : Fin 3, B.f k (B.s p) (B.l p k) (x k) := by
  rw [Bas.g, gto_eq_prod]; /-> ⊢ (fun x => ∏ k, line (B.a (B.s p)) ((pt (B.X (B.s p))).ofLp k) (B.l p ↑k) (x.ofLp k)) x = … -/ rfl

def Bas.t1 (γ : ℝ) (d s i s' i' t j t' j' : ℕ) : ℝ :=
  two1 γ (fun x => B.f d s i x * B.f d s' i' x) fun x => B.f d t j x * B.f d t' j' x
theorem Bas.t1_left (γ d s i s' i' t j t' j') : B.t1 γ d s i s' i' t j t' j' = B.t1 γ d s' i' s i t j t' j' := by
  simp only [Bas.t1, mul_comm]
theorem Bas.t1_right (γ d s i s' i' t j t' j') : B.t1 γ d s i s' i' t j t' j' = B.t1 γ d s i s' i' t' j' t j := by
  simp only [Bas.t1, mul_comm]
theorem Bas.t1_swap {γ} (h : 0 ≤ γ) (d s i s' i' t j t' j') : B.t1 γ d s i s' i' t j t' j' = B.t1 γ d t j t' j' s i s' i' := by
  simp only [Bas.t1, two1, ← integral_const_mul, ← mul_assoc (_ * _) (_ * _)]
  --> ⊢ ∫ (x : ℝ) (a : ℝ), B.f d s i x * B.f d s' i' x * (B.f d t j a * B.f d t' j' a) * rexp (-γ * (x - a) ^ 2) = ∫ (x : ℝ) (a : ℝ), B.f d t j x * B.f d t' j' x * (B.f d s i a * B.f d s' i' a) * rexp (-γ * (x - a) ^ 2)
  rw [integral_integral_swap]
  --> ⊢ ∫ (y : ℝ) (x : ℝ), B.f d s i x * B.f d s' i' x * (B.f d t j y * B.f d t' j' y) * rexp (-γ * (x - y) ^ 2) = …
  · congr 1; funext x; congr 1; funext y; /-> x y : ℝ  ⊢ B.f d s i y * B.f d s' i' y * (B.f d t j x * B.f d t' j' x) * rexp (-γ * (y - x) ^ 2) = B.f d t j x * B.f d t' j' x * (B.f d s i y * B.f d s' i' y) * rexp (-γ * (x - y) ^ 2) -/ ring_nf
  --> ⊢ Integrable (Function.uncurry fun x a => …) (volume.prod volume)
  refine ((integrable_line_mul (add_pos (B.pos s) (B.pos s'))).mul_prod (integrable_line_mul (add_pos (B.pos t) (B.pos t')))).mul_bdd (c := 1)
    (by fun_prop : Continuous fun z : ℝ × ℝ => exp (-γ * (z.1 - z.2) ^ 2)).aestronglyMeasurable (.of_forall fun z => ?_)
  --> z : ℝ × ℝ  ⊢ ‖rexp (-γ * (z.1 - z.2) ^ 2)‖ ≤ 1
  rw [norm_eq_abs, Real.abs_exp, exp_le_one_iff]; /-> ⊢ -γ * (z.1 - z.2) ^ 2 ≤ 0 -/ nlinarith [sq_nonneg (z.1 - z.2)]

theorem Bas.two {K c a} (ha : ∀ k < K, 0 ≤ a k) (p q r s) : two (gs K c a) (B.g p * B.g q) (B.g r * B.g s) =
    ∑ j ∈ range K, c j * ∏ k : Fin 3, B.t1 (a j) k (B.s p) (B.l p k) (B.s q) (B.l q k) (B.s r) (B.l r k) (B.s s) (B.l s k) :=
  two_gs (by change Rapid fun x => B.g p x * B.g q x; fun_prop) (by change Rapid fun x => B.g r x * B.g s x; fun_prop)
    (fun x => by simp only [Pi.mul_apply, B.prod, prod_mul_distrib]) (fun x => by simp only [Pi.mul_apply, B.prod, prod_mul_distrib]) ha

theorem Bas.pot {K c a} (ha : ∀ k < K, 0 ≤ a k) (C : ℕ → ℝ) (p q) : pot (fun x => gs K c a ‖x - pt C‖) (B.g p) (B.g q) =
    ∑ j ∈ range K, c j * ∏ k : Fin 3, qm_triple (B.a (B.s p)) (B.X (B.s p) k) (B.l p k) (B.a (B.s q)) (B.X (B.s q) k) (B.l q k) (a j) (C k) 0 := by
  have e (j x) : exp (-a j * ‖x - pt C‖ ^ 2) = gto (a j) (pt C) 0 x := by simp [gto]
  simp only [W.pot, gs, sum_mul, mul_assoc, e]
  --> ⊢ ∫ (y : Space), ∑ x ∈ range K, c x * (gto (a x) (pt C) 0 y * (B.g p y * B.g q y)) = …
  rw [integral_finsetSum _ fun j hj => by have := ha j (mem_range.1 hj); /-> j : ℕ;  hj : j ∈ range K;  this : 0 ≤ a j  ⊢ Integrable (fun y => c j * (gto (a j) (pt C) 0 y * (B.g p y * B.g q y))) volume -/ fun_prop (disch := assumption)]
  --> ⊢ ∑ i ∈ range K, ∫ (a_1 : Space), c i * (gto (a i) (pt C) 0 a_1 * (B.g p a_1 * B.g q a_1)) = …
  refine sc fun j hj => ?_
  --> j : ℕ;  hj : j < K  ⊢ ∫ (a_1 : Space), c j * (gto (a j) (pt C) 0 a_1 * (B.g p a_1 * B.g q a_1)) = …
  rw [integral_const_mul, Bas.g, Bas.g, gto_triple (by linarith [B.pos (B.s p), B.pos (B.s q), ha j hj])]; /-> ⊢ c j * ∏ k, qm_triple (B.a (B.s p)) ((pt (B.X (B.s p))).ofLp k) (B.l p ↑k) (B.a (B.s q)) ((pt (B.X (B.s q))).ofLp k) (B.l q ↑k) (a j) ((pt C).ofLp k) (0 k) = … -/ rfl

theorem Bas.kin (p q) : kin (B.g p) (B.g q) = (∑ k : Fin 3, ∏ j : Fin 3,
    if j = k then qm_slopes (B.a (B.s p)) (B.X (B.s p) j) (B.l p j) (B.a (B.s q)) (B.X (B.s q) j) (B.l q j)
    else qm_overlap (B.a (B.s p)) (B.X (B.s p) j) (B.l p j) (B.a (B.s q)) (B.X (B.s q) j) (B.l q j)) / 2 := by
  simp only [W.kin, form₁, zero_mul, add_zero, ← sum_div, integral_div]
  --> ⊢ (∫ (a : Space), ∑ i, pd (unit i) (B.g p) a * pd (unit i) (B.g q) a) / 2 = …
  rw [integral_finsetSum _ fun _ _ => by fun_prop]
  --> ⊢ (∑ i, ∫ (a : Space), …) / 2 = …
  congr 1; /-> ⊢ ∑ i, … = ∑ k, … -/ exact sum_congr rfl fun k _ => gto_slopes (add_pos (B.pos _) (B.pos _)) k

def cou (f g : Space → ℝ) : ℝ := ∫ x, ∫ y, f x * g y / ‖x - y‖
theorem Bas.cou (p q) : cou (B.g p) (B.g q) =
    2 * π ^ 2 * √(π / (B.a (B.s p) + B.a (B.s q))) / (B.a (B.s p) * B.a (B.s q)) *
      hermiteSum (B.a (B.s p)) (pt (B.X (B.s p))) (fun k => B.l p k) 0 0 0 fun t =>
      hermiteSum (B.a (B.s q)) (pt (B.X (B.s q))) (fun k => B.l q k) 0 0 0 fun s => (-1) ^ (s 0 + s 1 + s 2) *
        hermiteCoulomb 0 (B.a (B.s p) * B.a (B.s q) / (B.a (B.s p) + B.a (B.s q))) (t + s) (pt (B.X (B.s p)) - pt (B.X (B.s q))) := by
  have := gto_repulsion (a := B.a (B.s p)) (b := 0) (c := B.a (B.s q)) (d := 0) (A := pt (B.X (B.s p))) (B := 0)
    (C := pt (B.X (B.s q))) (D := 0) (l := fun k => B.l p k) (m := 0) (n := fun k => B.l q k) (o := 0) (by simp [B.pos]) (by simp [B.pos])
  have one (x) : gto 0 0 0 x = 1 := by simp [gto]
  have c (s A) : productCentre (B.a s) A 0 0 = A := by ext; /-> i✝ : Fin 3  ⊢ (productCentre (B.a s) A 0 0).ofLp i✝ = A.ofLp i✝ -/ simp [productCentre, (B.pos s).ne']
  simpa only [one, mul_one, add_zero, c] using! this
end W
end
end

-- Module Base
section
set_option maxHeartbeats 150000
noncomputable section
namespace W
open Finset QM Numerics

def tm2 (n : ℕ) (X M : ℕ → ℕ → ℝ) (i j : ℕ) : ℝ := ∑ k ∈ range n, X k i * M k j
def mx2 (n : ℕ) (M X : ℕ → ℕ → ℝ) (i j : ℕ) : ℝ := ∑ k ∈ range n, X k j * M i k
theorem bil_tm2 {n m k X A x y} : bil n m (tm2 k X A) x y = bil k m A (mv n X x) y := by
  rw [← bil_tm]; /-> ⊢ bil n m (tm2 k X A) x y = bil n m (tm k X A) x y -/ exact bil_congr fun _ _ _ _ => by simp only [tm, tm2, skip0]
theorem bil_mx2 {n m k X A x y} : bil n m (mx2 k A X) x y = bil n k A x (mv m X y) := by
  rw [← bil_mx]; /-> ⊢ bil n m (mx2 k A X) x y = bil n m (mx k A X) x y -/ exact bil_congr fun _ _ _ _ => by simp only [mx, mx2, skip0]
theorem conv_sum (I J : ℕ) (a b g : ℕ → ℝ) : ∑ n ∈ range (I + J + 1), g n * ∑ j ∈ range (min n I + 1 - (n - J)), a (n - J + j) * b (n - (n - J + j)) =
    ∑ i ∈ range (I + 1), a i * ∑ j ∈ range (J + 1), b j * g (i + j) := by
  simp only [mul_sum]; rw [sum_sigma', sum_sigma']
  --> ⊢ ∑ x ∈ (range (I + J + 1)).sigma fun x => range (min x I + 1 - (x - J)), g x.fst * (a (x.fst - J + x.snd) * b (x.fst - (x.fst - J + x.snd))) = ∑ x ∈ (range (I + 1)).sigma fun x => range (J + 1), a x.fst * (b x.snd * g (x.fst + x.snd))
  refine sum_nbij' (fun x => ⟨x.1 - J + x.2, x.1 - (x.1 - J + x.2)⟩) (fun x => ⟨x.1 + x.2, x.1 - (x.1 + x.2 - J)⟩) ?_ ?_ ?_ ?_ ?_ <;>
    rintro ⟨n, j⟩ <;> simp only [mem_sigma, mem_range, Sigma.mk.injEq, heq_eq_eq]
  --> n j : ℕ  ⊢ n < I + J + 1 ∧ j < min n I + 1 - (n - J) → n - J + j < I + 1 ∧ n - (n - J + j) < J + 1
  iterate 4 omega
  --> n j : ℕ
  --> ⊢ n < I + J + 1 ∧ j < min n I + 1 - (n - J) → g n * (a (n - J + j) * b (n - (n - J + j))) = a (n - J + j) * (b (n - (n - J + j)) * g (n - J + j + (n - (n - J + j))))
  intro h; rw [show n - J + j + (n - (n - J + j)) = n by omega]; /-> h : n < I + J + 1 ∧ j < min n I + 1 - (n - J)  ⊢ g n * (a (n - J + j) * b (n - (n - J + j))) = a (n - J + j) * (b (n - (n - J + j)) * g n) -/ ring
theorem EX_pos (s) : 0 < EX s := by unfold EX; split_ifs with h; exacts [h, one_pos]
def BB : Bas := ⟨EX, PX, gp, gl, EX_pos⟩
def ao : ℕ → Space → ℝ := BB.g
@[fun_prop] theorem tao (p) : Trial (ao p) := BB.trial p
def nuc (A : ℕ) : Space := pt (NX A)
theorem nuclei_eq : nuclei = nucleiOf 3 NZ NX := by simp [nuclei, nucleiOf, List.range_succ, NZ, NX]
theorem enuc_eq : nuclearRepulsion nuclei = enuc := by rw [nuclei_eq, nuclearRepulsion_nucleiOf]; /-> ⊢ ∑ a ∈ range 3, ∑ b ∈ range a, NZ a * NZ b / √(∑ k ∈ range 3, (NX a k - NX b k) ^ 2) = enuc -/ rfl
theorem attract (y : Space) : (nuclei.map fun n => n.1 / ‖y - n.2‖).sum = ∑ A ∈ range 3, NZ A / ‖y - nuc A‖ := by
  rw [nuclei_eq, sum_nucleiOf]; refine sc fun A _ => ?_
  --> A : ℕ;  x✝ : A < 3
  --> ⊢ (NZ A, !₂[NX A 0, NX A 1, NX A 2]).1 / ‖y - (NZ A, !₂[NX A 0, NX A 1, NX A 2]).2‖ = NZ A / ‖y - nuc A‖
  rw [show nuc A = !₂[NX A 0, NX A 1, NX A 2] by ext k; /-> k : Fin 3  ⊢ (nuc A).ofLp k = !₂[NX A 0, NX A 1, NX A 2].ofLp k -/ fin_cases k <;> rfl]
theorem SM_eq (p q) : SM p q = ov (ao p) (ao q) := by
  rw [SM, prod_range, ov, ao, Bas.g, Bas.g, gto_overlap (add_pos (BB.pos _) (BB.pos _))]; /-> ⊢ ∏ i, OV1 (↑i) (gp p) (gl p ↑i) (gp q) (gl q ↑i) = ∏ k, qm_overlap (BB.a (BB.s p)) ((pt (BB.X (BB.s p))).ofLp k) (BB.l p ↑k) (BB.a (BB.s q)) ((pt (BB.X (BB.s q))).ofLp k) (BB.l q ↑k) -/ rfl
theorem TM_eq (p q) : TM p q = kin (ao p) (ao q) := by
  rw [ao, BB.kin, TM]; simp only [prod_range, sum_range, Fin.val_inj]; /-> ⊢ (∑ x, ∏ x_1, if x_1 = x then SL1 (↑x_1) (gp p) (gl p ↑x_1) (gp q) (gl q ↑x_1) else OV1 (↑x_1) (gp p) (gl p ↑x_1) (gp q) (gl q ↑x_1)) / 2 = (∑ k, ∏ j, if j = k then qm_slopes (BB.a (BB.s p)) (BB.X (BB.s p) ↑j) (BB.l p ↑j) (BB.a (BB.s q)) (BB.X (BB.s q) ↑j) (BB.l q ↑j) else qm_overlap (BB.a (BB.s p)) (BB.X (BB.s p) ↑j) (BB.l p ↑j) (BB.a (BB.s q)) (BB.X (BB.s q) ↑j) (BB.l q ↑j)) / 2 -/ rfl
theorem sg_sq (b) : sg b * sg b = 1 := by unfold sg; split_ifs <;> simp
end W
end
end

-- Module Pot
def Pot.Facts : Prop :=
  (((0 : ℕ) < Numerics.«nmesh») ∧ (((Numerics.«mesh» (0 : ℕ)) = (0 : ℝ)) ∧ (((Numerics.«mesh» Numerics.«nmesh») = (0 : ℝ)) ∧ (((0 : ℝ) < Numerics.«del1») ∧ ((0 : ℝ) < Numerics.«del2»))))) ∧
  (∀ «k» : ℕ, «k» < Numerics.«nk» → (((0 : ℝ) ≤ (Numerics.«ka» «k»)) ∧ ((0 : ℝ) ≤ … (the rest restates the numerics in Lean)
section
set_option maxHeartbeats 150000
noncomputable section
namespace W
open Finset QM Numerics

def kf := gs nk kc ka
def Uf (A : ℕ) := gs nu (uc A) ua
def Wf (A : ℕ) := gs nu (wc A) ua
def Rf := gs nr rc ra
def Lf := gs nu lc ua
def Vf := gs nv vc va

structure Pots : Prop where
  ka : ∀ k < nk, 0 ≤ ka k
  kc : ∀ k < nk, 0 ≤ kc k
  ua : ∀ k < nu, 0 ≤ ua k
  uc : ∀ A < 3, ∀ k < nu, 0 ≤ uc A k
  ra : ∀ k < nr, 0 ≤ ra k
  va : ∀ k < nv, 0 ≤ va k
  d1 : 0 < del1
  d2 : 0 < del2
  U0 : ∀ A < 3, ∀ r, 0 ≤ Uf A r
  L0 : ∀ r, 0 ≤ Lf r
  U : ∀ A < 3, ∀ r > 0, NZ A / r ≤ del1 / r ^ 2 + Uf A r + chg A * kf r
  W : ∀ A < 3, ∀ r > 0, 1 ≤ Uf A r * Wf A r
  L : ∀ r > 0, Lf r + kf r - cst ≤ 1 / r
  R : ∀ r > 0, 1 ≤ Lf r * Rf r
  V : ∀ r > 0, 1 / r ≤ del2 / r ^ 2 + Vf r

theorem gs_mul (K c a K' c' a' r) : gs K c a r * gs K' c' a' r =
    ∑ j ∈ range K, ∑ m ∈ range K', c j * c' m * Real.exp (-(a j + a' m) * r ^ 2) := by
  rw [gs, gs, sum_mul_sum]; sums; rw [neg_add, add_mul, Real.exp_add]; ring
theorem gs_smul (K c a r) (t : ℝ) : ∑ j ∈ range K, t * c j * Real.exp (-a j * r ^ 2) = t * gs K c a r := by
  simp only [gs, mul_sum, mul_assoc]

theorem mg {r₀ a : ℝ} (c : ℝ) (ha : 0 ≤ a) : Minorant r₀ 9 (fun x => c * Real.exp (-a * x ^ 2))
    fun r R k => if a = 0 ∨ c = 0 then (if k = 0 then c else 0) else qm_below_gaussian c a 9 r R k := by
  by_cases h : a = 0 ∨ c = 0 <;> simp only [h, if_true, if_false]
  --> h : a = 0 ∨ c = 0
  --> ⊢ Minorant r₀ 9 (fun x => c * Real.exp (-a * x ^ 2)) fun r R k => if k = 0 then c else 0
  · intro r R x _ _ _ _ _; /-> r R x : ℝ;  a✝⁴ : 0 ≤ r₀;  a✝³ : r₀ ≤ r;  a✝² : 0 < x;  a✝¹ : r ≤ x;  a✝ : r < R → x ≤ R  ⊢ ∑ k ∈ range (9 + 1), (fun r R k => if k = 0 then c else 0) r R k * (if r < R then (x ^ 2 - r ^ 2) / (R ^ 2 - r ^ 2) else 0) ^ k ≤ … x -/ rcases h with h | h <;> simp [h]
  --> h : ¬(a = 0 ∨ c = 0)
  --> ⊢ Minorant r₀ 9 (fun x => c * Real.exp (-a * x ^ 2)) fun r R k => qm_below_gaussian c a 9 r R k
  · exact minorant_gaussian c ha

theorem pots (h : Pot.Facts) : Pots := by
  obtain ⟨⟨m0, g0, gm, d1, d2⟩, hk, hu, hr, hv, cU, cW, cL, cR, cV, -⟩ := h
  --> m0 : 0 < nmesh;  g0 : mesh 0 = 0;  gm : mesh nmesh = 0;  d1 : 0 < del1;  d2 : 0 < del2
  --> hk : ∀ k < nk, 0 ≤ ka k ∧ 0 ≤ kc k;  hu : ∀ k < nu, 0 ≤ ua k ∧ 0 ≤ lc k ∧ ∀ A < 3, 0 ≤ uc A k
  --> hr : ∀ k < nr, 0 ≤ ra k;  hv : ∀ k < nv, 0 ≤ va k
  --> cU : ∀ A < 3, ∀ i < nmesh, 0 ≤ PU A i 0 + ∑ k ∈ range 9, min 0 (PU A i (k + 1))
  --> cW : ∀ A < 3, ∀ i < nmesh, 1 ≤ PW A i 0 + ∑ k ∈ range 9, min 0 (PW A i (k + 1))
  --> cL : ∀ i < nmesh, -cst ≤ PL i 0 + ∑ k ∈ range 9, min 0 (PL i (k + 1))
  --> cR : ∀ i < nmesh, 1 ≤ PR i 0 + ∑ k ∈ range 9, min 0 (PR i (k + 1))
  --> cV : ∀ i < nmesh, 0 ≤ PV i 0 + ∑ k ∈ range 9, min 0 (PV i (k + 1))
  have b2 (a c i k) : bel2 a c (Real.exp (-a * mesh i ^ 2)) i k = below a c i k := by
    simp only [bel2, below, qm_below_gaussian, qm_cell, CFac, mul_div_assoc]
  have ee (a b s : ℝ) : Real.exp (-a * s) * Real.exp (-b * s) = Real.exp (-(a + b) * s) := by rw [← Real.exp_add]; /-> ⊢ Real.exp (-a * s + -b * s) = Real.exp (-(a + b) * s) -/ ring_nf
  simp only [PU, PW, PL, PR, PV, Eu, Ek, Er, Ev, ee, b2] at cU cW cL cR cV
  --> cU : ∀ A < 3, ∀ i < nmesh, 0 ≤ poles del1 (-NZ A) i 0 + ∑ j ∈ range nu, below (ua j) (uc A j) i 0 + ∑ j ∈ range nk, below (ka j) (chg A * kc j) i 0 + ∑ x ∈ range 9, min 0 (poles del1 (-NZ A) i (x + 1) + ∑ j ∈ range nu, below (ua j) (uc A j) i (x + 1) + ∑ j ∈ range nk, below (ka j) (chg A * kc j) i (x + 1))
  --> cW : ∀ A < 3, ∀ i < nmesh, 1 ≤ ∑ x ∈ range nu, ∑ x_1 ∈ range nu, below (ua x + ua x_1) (uc A x * wc A x_1) i 0 + ∑ x ∈ range 9, min 0 (∑ x_1 ∈ range nu, ∑ x_2 ∈ range nu, below (ua x_1 + ua x_2) (uc A x_1 * wc A x_2) i (x + 1))
  --> cL : ∀ i < nmesh, -cst ≤ poles 0 1 i 0 + ∑ j ∈ range nu, below (ua j) (-1 * lc j) i 0 + ∑ j ∈ range nk, below (ka j) (-1 * kc j) i 0 + ∑ x ∈ range 9, min 0 (poles 0 1 i (x + 1) + ∑ j ∈ range nu, below (ua j) (-1 * lc j) i (x + 1) + ∑ j ∈ range nk, below (ka j) (-1 * kc j) i (x + 1))
  --> cR : ∀ i < nmesh, 1 ≤ ∑ x ∈ range nu, ∑ x_1 ∈ range nr, below (ua x + ra x_1) (lc x * rc x_1) i 0 + ∑ x ∈ range 9, min 0 (∑ x_1 ∈ range nu, ∑ x_2 ∈ range nr, below (ua x_1 + ra x_2) (lc x_1 * rc x_2) i (x + 1))
  --> cV : ∀ i < nmesh, 0 ≤ poles del2 (-1) i 0 + ∑ j ∈ range nv, below (va j) (vc j) i 0 + ∑ x ∈ range 9, min 0 (poles del2 (-1) i (x + 1) + ∑ j ∈ range nv, below (va j) (vc j) i (x + 1))
  have le {f P B} (h : Minorant (mesh 0) 9 f P) (c) (r) (hr : r > 0) : B ≤ f r :=
    h.le (m := nmesh) c m0 g0.ge hr (g0.le.trans hr.le) (.inl gm)
  refine ⟨fun k h => (hk k h).1, fun k h => (hk k h).2, fun k h => (hu k h).1, fun A a k h => (hu k h).2.2 A a, hr, hv, d1, d2,
    fun A a r => sum_nonneg fun k h => mul_nonneg ((hu k (mem_range.1 h)).2.2 A a) (Real.exp_pos _).le,
    fun r => sum_nonneg fun k h => mul_nonneg (hu k (mem_range.1 h)).2.1 (Real.exp_pos _).le,
    fun A a r p => ?_, fun A a r p => ?_, fun r p => ?_, fun r p => ?_, fun r p => ?_⟩
  --> A : ℕ;  a : A < 3;  r : ℝ;  p : r > 0  ⊢ NZ A / r ≤ del1 / r ^ 2 + Uf A r + chg A * kf r
  · have := le (((minorant_poles del1 (-NZ A) (.inl d1)).add (.sum fun j hj => mg (uc A j) (hu j hj).1)).add
      (.sum fun j hj => mg (chg A * kc j) (hk j hj).1)) (cU A a) r p
    --> this : 0 ≤ del1 / r ^ 2 + -NZ A / r + ∑ j ∈ range nu, uc A j * Real.exp (-ua j * r ^ 2) + ∑ j ∈ range nk, chg A * kc j * Real.exp (-ka j * r ^ 2)
    simp only [gs_smul, neg_div] at this; simp only [Uf, kf, gs] at this ⊢; /-> this : 0 ≤ del1 / r ^ 2 + -(NZ A / r) + … + chg A * ∑ k ∈ range nk, kc k * Real.exp (-ka k * r ^ 2)  ⊢ NZ A / r ≤ del1 / r ^ 2 + ∑ k ∈ range nu, uc A k * Real.exp (-ua k * r ^ 2) + chg A * ∑ k ∈ range nk, kc k * Real.exp (-ka k * r ^ 2) -/ linarith
  --> A : ℕ;  a : A < 3;  r : ℝ;  p : r > 0  ⊢ 1 ≤ Uf A r * Wf A r
  · rw [Uf, Wf, gs_mul]
    --> ⊢ 1 ≤ ∑ j ∈ range nu, ∑ m ∈ range nu, uc A j * wc A m * Real.exp (-(ua j + ua m) * r ^ 2)
    exact le (.sum fun j hj => .sum fun m hm => mg (uc A j * wc A m) (add_nonneg (hu j hj).1 (hu m hm).1)) (cW A a) r p
  --> r : ℝ;  p : r > 0  ⊢ Lf r + kf r - cst ≤ 1 / r
  · have := le (((minorant_poles 0 1 (by simp)).add (.sum fun j hj => mg (-1 * lc j) (hu j hj).1)).add
      (.sum fun j hj => mg (-1 * kc j) (hk j hj).1)) cL r p
    --> this : -cst ≤ 0 / r ^ 2 + 1 / r + ∑ j ∈ range nu, -1 * lc j * Real.exp (-ua j * r ^ 2) + ∑ j ∈ range nk, -1 * kc j * Real.exp (-ka j * r ^ 2)
    simp only [gs_smul, zero_div] at this; simp only [Lf, kf]; /-> this : -cst ≤ 0 + 1 / r + -1 * gs nu lc ua r + -1 * gs nk kc ka r  ⊢ gs nu lc ua r + gs nk kc ka r - cst ≤ 1 / r -/ linarith
  --> r : ℝ;  p : r > 0  ⊢ 1 ≤ Lf r * Rf r
  · rw [Lf, Rf, gs_mul]
    --> ⊢ 1 ≤ ∑ j ∈ range nu, ∑ m ∈ range nr, lc j * rc m * Real.exp (-(ua j + ra m) * r ^ 2)
    exact le (.sum fun j hj => .sum fun m hm => mg (lc j * rc m) (add_nonneg (hu j hj).1 (hr m hm))) cR r p
  --> r : ℝ;  p : r > 0  ⊢ 1 / r ≤ del2 / r ^ 2 + Vf r
  · have := le ((minorant_poles del2 (-1) (.inl d2)).add (.sum fun j hj => mg (vc j) (hv j hj))) cV r p
    --> this : 0 ≤ del2 / r ^ 2 + -1 / r + ∑ j ∈ range nv, vc j * Real.exp (-va j * r ^ 2)
    simp only [neg_div] at this; simp only [Vf, gs]; /-> this : 0 ≤ del2 / r ^ 2 + -(1 / r) + ∑ j ∈ range nv, vc j * Real.exp (-va j * r ^ 2)  ⊢ 1 / r ≤ del2 / r ^ 2 + ∑ k ∈ range nv, vc k * Real.exp (-va k * r ^ 2) -/ linarith
end W
end
end

-- Module Cou
section
noncomputable section
namespace W
open Finset QM Real

theorem test_pd {f : Space → ℝ} (hf : Test f) (v) : Test (pd v f) :=
  ⟨(hf.1.fderiv_right (m := (⊤ : ℕ∞)) (by simp)).clm_apply contDiff_const, hf.2.fderiv_apply ℝ v⟩

theorem newton {f : Space → ℝ} (hf : Test f) (c : Space) : ∫ y, lap f y / ‖c - y‖ = -(4 * π * f c) := by
  have w (k : Fin 3) : Weight fun y : Space => -((y k - c k) / ‖y - c‖) / ‖y - c‖ ^ 2 := by
    refine Weight.mono (g := fun y => 1 / ‖y - c‖ ^ 2) (by fun_prop) (Measurable.aestronglyMeasurable (by fun_prop)) fun y => ?_
    --> y : Space  ⊢ |-((y.ofLp k - c.ofLp k) / ‖y - c‖) / ‖y - c‖ ^ 2| ≤ 1 / ‖y - c‖ ^ 2
    rw [abs_div, abs_neg, abs_div, abs_pow, abs_norm]
    --> ⊢ |y.ofLp k - c.ofLp k| / ‖y - c‖ / ‖y - c‖ ^ 2 ≤ 1 / ‖y - c‖ ^ 2
    gcongr; /-> ⊢ |y.ofLp k - c.ofLp k| / ‖y - c‖ ≤ 1 -/ exact div_le_one_of_le₀ (PiLp.norm_apply_le (y - c) k) (norm_nonneg _)
  have wd (k : Fin 3) : WeakDeriv (unit k) (fun y : Space => 1 / ‖y - c‖) fun y => -((y k - c k) / ‖y - c‖) / ‖y - c‖ ^ 2 := by
    refine WeakDeriv.of_lines (by fun_prop) (w k) ?_
    --> ⊢ ∀ᵐ (x : Space), (Continuous fun t => 1 / ‖x + t • unit k - c‖) ∧ {t | ¬HasDerivAt (fun t => 1 / ‖x + t • unit k - c‖) (-(((x + t • unit k).ofLp k - c.ofLp k) / ‖x + t • unit k - c‖) / ‖x + t • unit k - c‖ ^ 2) t}.Countable
    filter_upwards [ae_line_misses (.id ℝ Space) Function.surjective_id c (unit k)] with x hx
    --> x : Space;  hx : ∀ (t : ℝ), (ContinuousLinearMap.id ℝ Space) (x + t • unit k) ≠ c
    have d (t : ℝ) : HasDerivAt (fun t : ℝ => 1 / ‖x + t • unit k - c‖)
        (-(((x + t • unit k) k - c k) / ‖x + t • unit k - c‖) / ‖x + t • unit k - c‖ ^ 2) t := by
      have n : x + t • unit k ≠ c := hx t
      have a : DifferentiableAt ℝ (fun y => ‖y - c‖) (x + t • unit k) := (differentiableAt_id.sub_const c).norm ℝ (sub_ne_zero.2 n)
      have b := a.hasFDerivAt.comp_hasDerivAt t (((hasDerivAt_id' t).smul_const (unit k)).const_add x)
      --> b : HasDerivAt ((fun y => ‖y - c‖) ∘ fun x_1 => x + x_1 • unit k) ((fderiv ℝ (fun y => ‖y - c‖) (x + t • unit k)) (1 • unit k)) t
      rw [one_smul] at b
      --> b : HasDerivAt … (… (unit k)) t
      simp only [one_div]; rw [← pd_norm k n]
      --> ⊢ HasDerivAt (fun t => ‖x + t • unit k - c‖⁻¹) (-pd (unit k) (fun y => ‖y - c‖) (x + t • unit k) / ‖x + t • unit k - c‖ ^ 2) t
      exact b.inv (norm_ne_zero_iff.2 (sub_ne_zero.2 n))
    exact ⟨continuous_iff_continuousAt.2 fun t => (d t).continuousAt, by simp only [d]; /-> ⊢ {t | ¬True}.Countable -/ simp⟩
  have t1 (k) := test_pd hf (unit k)
  --> t1 : ∀ (k : Fin 3), Test (pd (unit k) f)
  have t2 (k) := test_pd (t1 k) (unit k)
  --> t2 : ∀ (k : Fin 3), Test (pd (unit k) (pd (unit k) f))
  have wi {V g : Space → ℝ} (hV : Weight V) (hg : Test g) : Integrable fun y => V y * g y := by fun_prop
  have e (y) : lap f y / ‖c - y‖ = ∑ k, 1 / ‖y - c‖ * pd (unit k) (pd (unit k) f) y := by
    rw [← mul_sum, lap, norm_sub_rev]; /-> ⊢ (∑ k, pd (unit k) (pd (unit k) f) y) / ‖y - c‖ = 1 / ‖y - c‖ * ∑ i, pd (unit i) (pd (unit i) f) y -/ ring
  have i := integrable_finsetSum univ fun k _ => wi (w k) (t1 k)
  --> i : Integrable (fun a => ∑ i, -((a.ofLp i - c.ofLp i) / ‖a - c‖) / ‖a - c‖ ^ 2 * pd (unit i) f a) volume
  simp only [e]
  --> ⊢ ∫ (y : Space), ∑ k, 1 / ‖y - c‖ * pd (unit k) (pd (unit k) f) y = -(4 * π * f c)
  rw [integral_finsetSum _ fun k _ => wi (wd k).1 (t2 k), sum_congr rfl fun k _ => (wd k).3 _ (t1 k), sum_neg_distrib,
    ← integral_finsetSum _ fun k _ => wi (w k) (t1 k), ← integral_add_left_eq_self _ c, integral_radius_solidAngle (i.comp_add_left c)]
  --> ⊢ -∫ (r : ℝ) in Set.Ioi 0, r ^ 2 * ∫ (ω : Space), ∑ i, -(((c + r • ω).ofLp i - c.ofLp i) / ‖c + r • ω - c‖) / ‖c + r • ω - c‖ ^ 2 * pd (unit i) f (c + r • ω) ∂solidAngle = -(4 * π * f c)
  congr 1
  --> ⊢ … = 4 * π * f c
  have cf := hf.1.continuous_fderiv (by simp)
  --> cf : Continuous (fderiv ℝ f)
  have fin : IsFiniteMeasure solidAngle := (integrable_const_iff_isFiniteMeasure (one_ne_zero (α := ℝ))).1 (integrable_solidAngle continuous_const)
  have sph : ∀ᵐ ω ∂solidAngle, ‖ω‖ = 1 := by
    have := solidAngle_congr (f := fun ω => |‖ω‖ - 1|) (g := fun _ => 0) fun ω h => by simp [h]
    --> this : ∫ (ω : Space), |‖ω‖ - 1| ∂solidAngle = ∫ (ω : Space), 0 ∂solidAngle
    rw [integral_zero, integral_eq_zero_iff_of_nonneg (fun _ => abs_nonneg _) (integrable_solidAngle (by fun_prop))] at this
    --> this : (fun x => |‖x‖ - 1|) =ᵐ[solidAngle] 0
    exact this.mono fun ω h => by simpa [sub_eq_zero] using h
  obtain ⟨b, b0, hb⟩ := hf.2.isBounded.subset_ball_lt 0 c
  --> b : ℝ;  b0 : 0 < b;  hb : tsupport f ⊆ Metric.ball c b
  have out (r) (hr : b ≤ r) (ω : Space) (h : ‖ω‖ = 1) : c + r • ω ∉ tsupport f := fun m => by
    --> r : ℝ;  hr : b ≤ r;  ω : Space;  h : ‖ω‖ = 1;  m : c + r • ω ∈ tsupport f  ⊢ False
    have := hb m; simp [norm_smul, h] at this; /-> this : |r| < b -/ linarith [le_abs_self r]
  trans ∫ r in Set.Ioi (0 : ℝ), (∫ ω, fderiv ℝ f (c + r • ω) ω ∂solidAngle) * -1
  --> ⊢ … = ∫ (r : ℝ) in Set.Ioi 0, (∫ (ω : Space), (fderiv ℝ f (c + r • ω)) ω ∂solidAngle) * -1
  · refine setIntegral_congr_fun measurableSet_Ioi fun r (hr : 0 < r) => ?_
    --> r : ℝ;  hr : 0 < r
    --> ⊢ r ^ 2 * ∫ (ω : Space), ∑ i, -(((c + r • ω).ofLp i - c.ofLp i) / ‖c + r • ω - c‖) / ‖c + r • ω - c‖ ^ 2 * pd (unit i) f (c + r • ω) ∂solidAngle = (∫ (ω : Space), (fderiv ℝ f (c + r • ω)) ω ∂solidAngle) * -1
    rw [← integral_const_mul, ← integral_mul_const]
    --> ⊢ ∫ (a : Space), r ^ 2 * ∑ i, -(((c + r • a).ofLp i - c.ofLp i) / ‖c + r • a - c‖) / ‖c + r • a - c‖ ^ 2 * pd (unit i) f (c + r • a) ∂solidAngle = ∫ (a : Space), (fderiv ℝ f (c + r • a)) a * -1 ∂solidAngle
    refine solidAngle_congr fun ω h => ?_
    --> ω : Space;  h : ‖ω‖ = 1
    --> ⊢ r ^ 2 * ∑ i, -(((c + r • ω).ofLp i - c.ofLp i) / ‖c + r • ω - c‖) / ‖c + r • ω - c‖ ^ 2 * pd (unit i) f (c + r • ω) = (fderiv ℝ f (c + r • ω)) ω * -1
    have : ω = ∑ k, ω k • unit k := by ext j; /-> j : Fin 3  ⊢ ω.ofLp j = (∑ k, ω.ofLp k • unit k).ofLp j -/ simp [unit, Pi.single_apply]
    rw [show fderiv ℝ f (c + r • ω) ω = fderiv ℝ f (c + r • ω) (∑ k, ω k • unit k) from congrArg _ this, map_sum, mul_sum, sum_mul]
    --> ⊢ ∑ i, r ^ 2 * (… * pd (unit i) f (c + r • ω)) = ∑ i, (fderiv ℝ f (c + r • ω)) (ω.ofLp i • unit i) * -1
    refine sum_congr rfl fun k _ => ?_
    --> k : Fin 3;  x✝ : k ∈ univ
    --> ⊢ r ^ 2 * (-(((c + r • ω).ofLp k - c.ofLp k) / ‖c + r • ω - c‖) / ‖c + r • ω - c‖ ^ 2 * pd (unit k) f (c + r • ω)) = (fderiv ℝ f (c + r • ω)) (ω.ofLp k • unit k) * -1
    simp [pd, norm_smul, h, abs_of_pos hr]; /-> ⊢ r ^ 2 * (-(r * ω.ofLp k / r) / r ^ 2 * (fderiv ℝ f (c + r • ω)) (unit k)) = -(ω.ofLp k * (fderiv ℝ f (c + r • ω)) (unit k)) -/ field_simp
  --> ⊢ ∫ (r : ℝ) in Set.Ioi 0, (∫ (ω : Space), (fderiv ℝ f (c + r • ω)) ω ∂solidAngle) * -1 = 4 * π * f c
  rw [integral_mul_const, setIntegral_eq_of_subset_of_forall_diff_eq_zero (s := Set.Ioc 0 b) measurableSet_Ioi Set.Ioc_subset_Ioi_self fun r hr => ?z]
  case z =>
    --> r : ℝ;  hr : r ∈ Set.Ioi 0 \ Set.Ioc 0 b  ⊢ ∫ (ω : Space), (fderiv ℝ f (c + r • ω)) ω ∂solidAngle = 0
    rw [solidAngle_congr (g := fun _ => 0) fun ω h => by simp [fderiv_of_notMem_tsupport ℝ (out r (by simp at hr; grind) ω h)]]; /-> ⊢ ∫ (ω : Space), 0 ∂solidAngle = 0 -/ simp
  --> ⊢ (∫ (x : ℝ) in Set.Ioc 0 b, ∫ (ω : Space), (fderiv ℝ f (c + x • ω)) ω ∂solidAngle ∂volume) * -1 = 4 * π * f c
  obtain ⟨M, hM⟩ := cf.bounded_above_of_compact_support (hf.2.fderiv ℝ)
  --> M : ℝ;  hM : ∀ (x : Space), ‖fderiv ℝ f x‖ ≤ M
  rw [integral_integral_swap, solidAngle_congr (g := fun _ => -f c), integral_solidAngle continuous_const]
  --> ⊢ (∫ (θ : ℝ) in 0..π, ∫ (φ : ℝ) in -π..π, sin θ * -f c) * -1 = 4 * π * f c
  · simp; /-> ⊢ (1 + 1) * ((π + π) * f c) = 4 * π * f c -/ ring
  --> ⊢ ∀ (ω : Space), ‖ω‖ = 1 → ∫ (x : ℝ) in Set.Ioc 0 b, (fderiv ℝ f (c + x • ω)) ω ∂volume = -f c
  · intro ω h
    --> ω : Space;  h : ‖ω‖ = 1
    rw [← intervalIntegral.integral_of_le b0.le, intervalIntegral.integral_eq_sub_of_hasDerivAt (f := fun r : ℝ => f (c + r • ω))]
    --> ⊢ f (c + b • ω) - f (c + 0 • ω) = -f c
    · simp [image_eq_zero_of_notMem_tsupport (out b le_rfl ω h)]
    --> ⊢ ∀ x ∈ Set.uIcc 0 b, HasDerivAt (fun r => f (c + r • ω)) ((fderiv ℝ f (c + x • ω)) ω) x
    · intro r _
      --> r : ℝ;  a✝ : r ∈ Set.uIcc 0 b  ⊢ HasDerivAt (fun r => f (c + r • ω)) ((fderiv ℝ f (c + r • ω)) ω) r
      simpa using! (hf.1.differentiable (by simp) _).hasFDerivAt.comp_hasDerivAt r (((hasDerivAt_id' r).smul_const ω).const_add c)
    --> ⊢ IntervalIntegrable (fun x => (fderiv ℝ f (c + x • ω)) ω) volume 0 b
    · exact Continuous.intervalIntegrable (by fun_prop) _ _
  --> ⊢ Integrable (Function.uncurry fun x ω => (fderiv ℝ f (c + x • ω)) ω) ((volume.restrict (Set.Ioc 0 b)).prod solidAngle)
  · refine Integrable.of_bound (C := M) (Continuous.aestronglyMeasurable (by fun_prop)) ?_
    --> ⊢ ∀ᵐ (x : ℝ × Space) ∂… solidAngle, ‖Function.uncurry (fun x ω => (fderiv ℝ f (c + x • ω)) ω) x‖ ≤ M
    filter_upwards [Measure.quasiMeasurePreserving_snd.ae sph] with z hz
    --> z : ℝ × Space;  hz : ‖z.2‖ = 1  ⊢ ‖Function.uncurry (fun x ω => (fderiv ℝ f (c + x • ω)) ω) z‖ ≤ M
    exact (ContinuousLinearMap.le_opNorm _ _).trans (by rw [hz, mul_one]; /-> ⊢ ‖fderiv ℝ f (c + z.1 • z.2)‖ ≤ M -/ exact hM _)

theorem dual_test {f b : Space → ℝ} (hf : Test f) (hb : Rapid b) : 2 * ov b f - cou b b / (2 * π) ≤ kin f f := by
  have t1 (k) := test_pd hf (unit k)
  --> t1 : ∀ (k : Fin 3), Test (pd (unit k) f)
  have t2 (k) := test_pd (t1 k) (unit k)
  --> t2 : ∀ (k : Fin 3), Test (pd (unit k) (pd (unit k) f))
  have hl : Rapid fun y => lap f y * (-1 / 2) := by unfold lap; /-> ⊢ Rapid fun y => (∑ k, pd (unit k) (pd (unit k) f) y) * (-1 / 2) -/ fun_prop
  have := coulomb_tangent_le hb hl
  --> this : (2 * ∫ (x : Space) (y : Space), b x * (lap f y * (-1 / 2)) / ‖x - y‖) - ∫ (x : Space) (y : Space), lap f x * (-1 / 2) * (lap f y * (-1 / 2)) / ‖x - y‖ ≤ ∫ (x : Space) (y : Space), b x * b y / ‖x - y‖
  have e (a : ℝ) (x) : ∫ y, a * (lap f y * (-1 / 2)) / ‖x - y‖ = 2 * π * (a * f x) := by
    have this (y) : a * (lap f y * (-1 / 2)) / ‖x - y‖ = -a / 2 * (lap f y / ‖x - y‖) := by ring
    simp only [this]; rw [integral_const_mul, newton hf]; /-> ⊢ -a / 2 * -(4 * π * f x) = 2 * π * (a * f x) -/ ring
  have k : ∫ x, lap f x * (-1 / 2) * f x = kin f f := by
    have this (x) : lap f x * (-1 / 2) * f x = ∑ k, -1 / 2 * (f x * pd (unit k) (pd (unit k) f) x) := by
      simp only [← mul_sum, lap]; /-> ⊢ (∑ k, pd (unit k) (pd (unit k) f) x) * (-1 / 2) * f x = -1 / 2 * (f x * ∑ k, pd (unit k) (pd (unit k) f) x) -/ ring
    simp only [this, kin, form₁, zero_mul, add_zero]
    --> ⊢ ∫ (x : Space), ∑ k, -1 / 2 * (f x * pd (unit k) (pd (unit k) f) x) = ∫ (x : Space), ∑ k, pd (unit k) f x * pd (unit k) f x / 2
    rw [integral_finsetSum _ fun _ _ => by fun_prop, integral_finsetSum _ fun _ _ => by fun_prop]
    --> ⊢ ∑ i, ∫ (a : Space), -1 / 2 * (f a * pd (unit i) (pd (unit i) f) a) = ∑ i, ∫ (a : Space), pd (unit i) f a * pd (unit i) f a / 2
    refine sum_congr rfl fun k _ => ?_
    --> k : Fin 3;  x✝ : k ∈ univ
    --> ⊢ ∫ (a : Space), -1 / 2 * (f a * pd (unit k) (pd (unit k) f) a) = ∫ (a : Space), pd (unit k) f a * pd (unit k) f a / 2
    rw [integral_const_mul, (t1 k).by_parts (hf.1.of_le (by simp)), integral_div]; /-> ⊢ -1 / 2 * -∫ (x : Space), pd (unit k) f x * pd (unit k) f x = (∫ (a : Space), pd (unit k) f a * pd (unit k) f a) / 2 -/ ring
  simp only [e, integral_const_mul, k] at this
  --> this : 2 * (2 * π * ∫ (a : Space), b a * f a) - 2 * π * kin f f ≤ ∫ (x : Space) (y : Space), b x * b y / ‖x - y‖
  rw [sub_le_comm, le_div_iff₀ (by positivity), cou, ov]; /-> ⊢ ((2 * ∫ (y : Space), b y * f y) - kin f f) * (2 * π) ≤ ∫ (x : Space) (y : Space), b x * b y / ‖x - y‖ -/ linarith

theorem dual {f b : Space → ℝ} (hf : Trial f) (hb : Rapid b) : 2 * ov b f - cou b b / (2 * π) ≤ kin f f := by
  obtain ⟨F, h⟩ := hf.exists_approximates
  --> F : ℕ → Space → ℝ;  h : Approximates F f
  exact le_of_tendsto_of_tendsto' (((h.value.integral_mul (V := b) (by fun_prop)).const_mul 2).sub_const _)
    (h.tendsto_form₁ h (by fun_prop)) fun n => dual_test (h.test n) hb

theorem cou_cmb {g : ℕ → Space → ℝ} (hg : ∀ i, Trial (g i)) {n A} (e : ∀ i < n, ∀ j < n, A i j = cou (g i) (g j)) (c d) :
    bil n n A c d = cou (cmb n g c) (cmb n g d) := by
  rw [bil_congr e]; unfold cmb cou
  --> ⊢ bil n n (fun i j => ∫ (x : Space) (y : Space), g i x * g j y / ‖x - y‖) c d = ∫ (x : Space) (y : Space), (fun y => ∑ i ∈ range n, c i * g i y) x * (fun y => ∑ i ∈ range n, d i * g i y) y / ‖x - y‖
  rw [repulsion_sum_sum _ _ _ _ (fun i _ => (hg i).rapid) fun i _ => (hg i).rapid]
  --> ⊢ … = ∑ i ∈ range n, c i * ∑ j ∈ range n, d j * ∫ (x : Space) (y : Space), g i x * g j y / ‖x - y‖
  simp only [bil, mul_sum]; sums; /-> x✝² : x✝³ < n;  x✝ : x✝¹ < n  ⊢ (c x✝³ * ∫ (x : Space) (y : Space), g x✝³ x * g x✝¹ y / ‖x - y‖) * d x✝¹ = c x✝³ * (d x✝¹ * ∫ (x : Space) (y : Space), g x✝³ x * g x✝¹ y / ‖x - y‖) -/ ring
end W
end
end

-- Module Rad
section
noncomputable section
namespace W
open Finset QM

/-- A Riccati inequality on one cell. -/
theorem cell {R v : ℝ → ℝ} (hR : Test R) (cv : Continuous v) {a b α y z v₀ c : ℝ} (ha : 0 ≤ a) (ab : a < b) (hα : 0 < α)
    (hv : ∀ r, a ≤ r → v₀ ≤ v r) {M : ℝ}
    (hM : M = max (((z - y) / (b - a) + 2 * max (y ^ 2) (z ^ 2) / α - v₀) * a) (((z - y) / (b - a) + 2 * max (y ^ 2) (z ^ 2) / α - v₀) * b) + 2 * max y z)
    (hc : 0 ≤ c) (h : b * M ≤ α * c / 2) :
    b ^ 2 * z * R b ^ 2 - a ^ 2 * y * R a ^ 2 ≤ ∫ r in a..b, α * ((r ^ 2 * deriv R r ^ 2 + c * R r ^ 2) / 2) + r ^ 2 * v r * R r ^ 2 := by
  have cR := hR.1.continuous
  --> cR : Continuous R
  have cD := hR.1.continuous_deriv (by simp)
  --> cD : Continuous (deriv R)
  have ba := sub_pos.2 ab
  --> ba : 0 < b - a
  obtain ⟨s, rfl⟩ : ∃ s, z = y + s * (b - a) := ⟨(z - y) / (b - a), by field_simp; /-> ⊢ z = y + (z - y) -/ ring⟩
  --> ⊢ b ^ 2 * (y + s * (b - a)) * R b ^ 2 - a ^ 2 * y * R a ^ 2 ≤ …
  rw [show (y + s * (b - a) - y) / (b - a) = s by field_simp; ring] at hM
  --> hM : M = max ((s + … - v₀) * a) ((s + … - v₀) * b) + 2 * max y (y + s * (b - a))
  have d (r : ℝ) : HasDerivAt (fun r => r ^ 2 * (y + s * (r - a)) * R r ^ 2)
      ((2 * r * (y + s * (r - a)) + r ^ 2 * s) * R r ^ 2 + 2 * r ^ 2 * (y + s * (r - a)) * R r * deriv R r) r := by
    refine ((((hasDerivAt_id' r).pow 2).mul ((((hasDerivAt_id' r).sub_const a).const_mul s).const_add y)).mul
      ((hR.1.differentiable (by simp) r).hasDerivAt.pow 2)).congr_deriv ?_
    --> ⊢ (↑2 * r ^ (2 - 1) * 1 * (y + s * (r - a)) + ((fun x => x) ^ 2) r * (s * 1)) * (R ^ 2) r + ((fun x => x) ^ 2 * fun x => y + s * (x - a)) r * (↑2 * R r ^ (2 - 1) * deriv R r) = … + …
    simp; /-> ⊢ r ^ 2 * (y + s * (r - a)) * (2 * R r * deriv R r) = 2 * r ^ 2 * (y + s * (r - a)) * R r * deriv R r -/ ring
  have e := intervalIntegral.integral_eq_sub_of_hasDerivAt (a := a) (b := b) (fun r _ => d r) (Continuous.intervalIntegrable (by fun_prop) _ _)
  --> e : ∫ (y_1 : ℝ) in a..b, (2 * y_1 * (y + s * (y_1 - a)) + y_1 ^ 2 * s) * R y_1 ^ 2 + 2 * y_1 ^ 2 * (y + s * (y_1 - a)) * R y_1 * deriv R y_1 = b ^ 2 * (y + s * (b - a)) * R b ^ 2 - a ^ 2 * (y + s * (a - a)) * R a ^ 2
  simp only [sub_self, mul_zero, add_zero] at e
  --> e : … = b ^ 2 * (y + s * (b - a)) * R b ^ 2 - a ^ 2 * y * R a ^ 2
  rw [← e]
  --> ⊢ ∫ (y_1 : ℝ) in a..b, (2 * y_1 * (y + s * (y_1 - a)) + y_1 ^ 2 * s) * R y_1 ^ 2 + 2 * y_1 ^ 2 * (y + s * (y_1 - a)) * R y_1 * deriv R y_1 ≤ …
  refine intervalIntegral.integral_mono_on ab.le (Continuous.intervalIntegrable (by fun_prop) _ _) (Continuous.intervalIntegrable (by fun_prop) _ _) ?_
  --> ⊢ ∀ x ∈ Set.Icc a b, (2 * x * (y + s * (x - a)) + x ^ 2 * s) * R x ^ 2 + 2 * x ^ 2 * (y + s * (x - a)) * R x * deriv R x ≤ α * ((x ^ 2 * deriv R x ^ 2 + c * R x ^ 2) / 2) + x ^ 2 * v x * R x ^ 2
  rintro r ⟨ar, rb⟩
  --> r : ℝ;  ar : a ≤ r;  rb : r ≤ b
  --> ⊢ (2 * r * (y + s * (r - a)) + r ^ 2 * s) * R r ^ 2 + 2 * r ^ 2 * (y + s * (r - a)) * R r * deriv R r ≤ α * ((r ^ 2 * deriv R r ^ 2 + c * R r ^ 2) / 2) + r ^ 2 * v r * R r ^ 2
  have btw : (y ≤ y + s * (r - a) ∧ y + s * (r - a) ≤ y + s * (b - a)) ∨ (y + s * (r - a) ≤ y ∧ y + s * (b - a) ≤ y + s * (r - a)) := by
    rcases le_total 0 s with h | h
    --> h : 0 ≤ s
    · left; /-> ⊢ y ≤ y + s * (r - a) ∧ y + s * (r - a) ≤ y + s * (b - a) -/ constructor <;> nlinarith
    --> h : s ≤ 0
    · right; /-> ⊢ y + s * (r - a) ≤ y ∧ y + s * (b - a) ≤ y + s * (r - a) -/ constructor <;> nlinarith
  clear e d
  generalize y + s * (r - a) = w at *
  --> w : ℝ;  btw : y ≤ w ∧ w ≤ y + s * (b - a) ∨ w ≤ y ∧ y + s * (b - a) ≤ w
  --> ⊢ (2 * r * w + r ^ 2 * s) * R r ^ 2 + 2 * r ^ 2 * w * R r * deriv R r ≤ …
  generalize y + s * (b - a) = z at *
  --> hM : M = max ((s + 2 * max (y ^ 2) (z ^ 2) / α - v₀) * a) ((s + 2 * max (y ^ 2) (z ^ 2) / α - v₀) * b) + 2 * max y z
  --> btw : y ≤ w ∧ w ≤ z ∨ w ≤ y ∧ z ≤ w
  have w1 : w ≤ max y z := by grind
  have w2 : w ^ 2 ≤ max (y ^ 2) (z ^ 2) := by
    rw [le_max_iff]
    --> ⊢ w ^ 2 ≤ y ^ 2 ∨ w ^ 2 ≤ z ^ 2
    rcases le_total 0 w with h | h <;> rcases btw with ⟨p, q⟩ | ⟨p, q⟩
    --> h : 0 ≤ w;  p : y ≤ w;  q : w ≤ z
    · right; /-> ⊢ w ^ 2 ≤ z ^ 2 -/ nlinarith only [h, q]
    --> h : 0 ≤ w;  p : w ≤ y;  q : z ≤ w
    · left; /-> ⊢ w ^ 2 ≤ y ^ 2 -/ nlinarith only [h, p]
    --> h : w ≤ 0;  p : y ≤ w;  q : w ≤ z
    · left; nlinarith only [h, p]
    --> h : w ≤ 0;  p : w ≤ y;  q : z ≤ w
    · right; nlinarith only [h, q]
  have A : s + 2 * w ^ 2 / α - v r ≤ s + 2 * max (y ^ 2) (z ^ 2) / α - v₀ := by gcongr; /-> ⊢ v₀ ≤ v r -/ exact hv r ar
  generalize s + 2 * max (y ^ 2) (z ^ 2) / α - v₀ = T at *
  --> T : ℝ;  hM : M = max (T * a) (T * b) + 2 * max y z;  A : s + 2 * w ^ 2 / α - v r ≤ T
  have r0 := ha.trans ar
  --> r0 : 0 ≤ r
  have w3 : T * r ≤ max (T * a) (T * b) := by
    rw [le_max_iff]; rcases le_total 0 T with h | h
    --> h : 0 ≤ T  ⊢ T * r ≤ T * a ∨ T * r ≤ T * b
    · right; /-> ⊢ T * r ≤ T * b -/ nlinarith only [h, rb]
    --> h : T ≤ 0  ⊢ T * r ≤ T * a ∨ T * r ≤ T * b
    · left; /-> ⊢ T * r ≤ T * a -/ nlinarith only [h, ar]
  have w4 : r * M ≤ α * c / 2 := by
    rcases le_total 0 M with g | g
    --> g : 0 ≤ M
    · nlinarith only [g, rb, h]
    --> g : M ≤ 0
    · nlinarith only [g, r0, hα, hc]
  have w5 : r ^ 2 * (s + 2 * w ^ 2 / α - v r) + 2 * r * w ≤ α * c / 2 := by
    nlinarith only [mul_le_mul_of_nonneg_left A (sq_nonneg r), w4, mul_le_mul_of_nonneg_left (show T * r + 2 * w ≤ M by linarith) r0]
  have sq : 2 * w * R r * deriv R r ≤ α * deriv R r ^ 2 / 2 + 2 * w ^ 2 / α * R r ^ 2 := by
    have : 0 ≤ (α * deriv R r - 2 * w * R r) ^ 2 / (2 * α) := by positivity
    refine sub_nonneg.1 (this.trans_eq ?_); field_simp; /-> ⊢ (α * deriv R r - 2 * w * R r) ^ 2 = α ^ 2 * deriv R r ^ 2 + 2 ^ 2 * w ^ 2 * R r ^ 2 - α * deriv R r * 2 ^ 2 * w * R r -/ ring
  linarith only [mul_le_mul_of_nonneg_left sq (sq_nonneg r), mul_le_mul_of_nonneg_left w5 (sq_nonneg (R r))]

def cellM (a b y z α v₀ : ℝ) : ℝ :=
  max (((z - y) / (b - a) + 2 * max (y ^ 2) (z ^ 2) / α - v₀) * a) (((z - y) / (b - a) + 2 * max (y ^ 2) (z ^ 2) / α - v₀) * b) + 2 * max y z

theorem channel {R v : ℝ → ℝ} (hR : Test R) (cv : Continuous v) (mono : ∀ a b, 0 ≤ a → a ≤ b → v a ≤ v b) {α : ℝ} (hα : 0 < α)
    {m l : ℕ} {r y z : ℕ → ℝ} (r0 : r 0 = 0) (inc : ∀ j < m, r j < r (j + 1))
    (h : ∀ j < m, r (j + 1) * cellM (r j) (r (j + 1)) (y j) (z j) α (v (r j)) ≤ α * (l * (l + 1)) / 2)
    (node : ∀ j < m, z j < y (j + 1) → R (r (j + 1)) = 0) (ym : 0 ≤ y m) (vm : 0 ≤ v (r m)) :
    0 ≤ radialEnergy (fun _ => α) v l R := by
  have cR := hR.1.continuous
  --> cR : Continuous R
  have cD := hR.1.continuous_deriv (by simp)
  --> cD : Continuous (deriv R)
  let F (r : ℝ) := α * ((r ^ 2 * deriv R r ^ 2 + l * (l + 1) * R r ^ 2) / 2) + r ^ 2 * v r * R r ^ 2
  have iF : Integrable F := Continuous.integrable_of_hasCompactSupport (by fun_prop) <|
    HasCompactSupport.intro (hR.2.union hR.2.deriv) fun x hx => by
      --> x : ℝ;  hx : x ∉ tsupport R ∪ tsupport (deriv R)  ⊢ F x = 0
      rw [Set.mem_union, not_or] at hx
      --> hx : x ∉ tsupport R ∧ x ∉ tsupport (deriv R)
      simp [F, image_eq_zero_of_notMem_tsupport hx.1, image_eq_zero_of_notMem_tsupport hx.2]
  have key (j) (hj : j ≤ m) : 0 ≤ r j ∧ r j ^ 2 * y j * R (r j) ^ 2 ≤ ∫ x in 0..r j, F x := by
    induction j with
    --> hj : 0 ≤ m  ⊢ 0 ≤ r 0 ∧ r 0 ^ 2 * y 0 * R (r 0) ^ 2 ≤ ∫ (x : ℝ) in 0..r 0, F x
    | zero => simp [r0]
    | succ j ih =>
      --> ih : j ≤ m → 0 ≤ r j ∧ r j ^ 2 * y j * R (r j) ^ 2 ≤ ∫ (x : ℝ) in 0..r j, F x;  hj : j + 1 ≤ m
      --> ⊢ 0 ≤ r (j + 1) ∧ r (j + 1) ^ 2 * y (j + 1) * R (r (j + 1)) ^ 2 ≤ ∫ (x : ℝ) in 0..r (j + 1), F x
      obtain ⟨p, q⟩ := ih (by omega)
      --> p : 0 ≤ r j;  q : r j ^ 2 * y j * R (r j) ^ 2 ≤ ∫ (x : ℝ) in 0..r j, F x
      refine ⟨p.trans (inc j hj).le, ?_⟩
      --> ⊢ r (j + 1) ^ 2 * y (j + 1) * R (r (j + 1)) ^ 2 ≤ ∫ (x : ℝ) in 0..r (j + 1), F x
      rw [← intervalIntegral.integral_add_adjacent_intervals (b := r j) iF.intervalIntegrable iF.intervalIntegrable]
      --> ⊢ r (j + 1) ^ 2 * y (j + 1) * R (r (j + 1)) ^ 2 ≤ (∫ (x : ℝ) in 0..r j, F x) + ∫ (x : ℝ) in r j..r (j + 1), F x
      have c : _ ≤ ∫ x in r j..r (j + 1), F x := cell hR cv p (inc j hj) hα (fun _ => mono _ _ p) rfl (by positivity) (h j hj)
      --> c : r (j + 1) ^ 2 * z j * R (r (j + 1)) ^ 2 - r j ^ 2 * y j * R (r j) ^ 2 ≤ ∫ (x : ℝ) in r j..r (j + 1), F x
      have : r (j + 1) ^ 2 * y (j + 1) * R (r (j + 1)) ^ 2 ≤ r (j + 1) ^ 2 * z j * R (r (j + 1)) ^ 2 := by
        rcases lt_or_ge (z j) (y (j + 1)) with n | n
        --> n : z j < y (j + 1)
        · simp [node j hj n]
        --> n : y (j + 1) ≤ z j
        · gcongr
      linarith
  obtain ⟨p, q⟩ := key m le_rfl
  --> p : 0 ≤ r m;  q : r m ^ 2 * y m * R (r m) ^ 2 ≤ ∫ (x : ℝ) in 0..r m, F x
  change 0 ≤ ∫ x in Set.Ioi 0, F x
  rw [← intervalIntegral.integral_interval_add_Ioi (b := r m) iF.integrableOn iF.integrableOn]
  --> ⊢ 0 ≤ (∫ (x : ℝ) in 0..r m, F x) + ∫ (x : ℝ) in Set.Ioi (r m), F x ∂volume
  refine add_nonneg (le_trans (by positivity) q) (setIntegral_nonneg measurableSet_Ioi fun x hx => ?_)
  --> x : ℝ;  hx : x ∈ Set.Ioi (r m)  ⊢ 0 ≤ F x
  have := vm.trans (mono _ _ p (le_of_lt hx))
  --> this : 0 ≤ v x
  positivity

/-- Counting negative directions by nodes. -/
theorem index {v : ℝ → ℝ} (cv : Continuous v) (mono : ∀ a b, 0 ≤ a → a ≤ b → v a ≤ v b) {α : ℝ} (hα : 0 < α) (C : Space)
    (wv : Weight fun x : Space => v ‖x - C‖)
    {m L k : ℕ} {r : ℕ → ℝ} {y z : ℕ → ℕ → ℝ} (r0 : r 0 = 0) (inc : ∀ j < m, r j < r (j + 1))
    (h : ∀ l < L + 1, ∀ j < m, r (j + 1) * cellM (r j) (r (j + 1)) (y l j) (z l j) α (v (r j)) ≤ α * (l * (l + 1)) / 2)
    (top : ∀ j < m, y L (j + 1) ≤ z L j) (ym : ∀ l < L + 1, 0 ≤ y l m) (vm : 0 ≤ v (r m))
    (cnt : ∑ l ∈ range L, (2 * l + 1) * ∑ j ∈ range m, (if z l j < y l (j + 1) then 1 else 0) ≤ k) :
    IndexLE Trial (fun f => α * kin f f + pot (fun x => v ‖x - C‖) f f) k := by
  have e {f} (hf : Trial f) : α * kin f f + pot (fun x => v ‖x - C‖) f f = α * form₁ (fun x => v ‖x - C‖ / α) f f := by
    rw [kin, form₁_self (by fun_prop) hf, form₁_self (wv.div_const α) hf]
    --> ⊢ α * ((∫ (x : Space), gradSq f x) / 2 + ∫ (x : Space), 0 * f x ^ 2) + pot (fun x => v ‖x - C‖) f f = α * ((∫ (x : Space), gradSq f x) / 2 + ∫ (x : Space), v ‖x - C‖ / α * f x ^ 2)
    simp only [pot, zero_mul, integral_zero, div_mul_eq_mul_div, integral_div, sq]; field_simp; /-> ⊢ α * ((∫ (x : Space), gradSq f x) + 2 * 0) + 2 * ∫ (y : Space), v ‖y - C‖ * f y ^ 2 = (α * ∫ (x : Space), gradSq f x) + 2 * ∫ (y : Space), v ‖y - C‖ * f y ^ 2 -/ ring
  suffices FewBelow Test (form₁ fun x => v ‖x - C‖ / α) 0 k from
    IndexLE.mono (fewBelow_trial (wv.div_const α) this) fun f hf => ⟨hf, fun p => by rw [e hf]; /-> this : FewBelow Test (form₁ fun x => v ‖x - C‖ / α) 0 k;  f : Space → ℝ;  hf : Trial f;  p : 0 ≤ form₁ (fun x => v ‖x - C‖ / α) f f - 0 * ∫ (x : Space), f x ^ 2  ⊢ 0 ≤ α * form₁ (fun x => v ‖x - C‖ / α) f f -/ exact mul_nonneg hα.le (by simpa using p)⟩
  refine IndexLE.of_conditions (isL2Form_form₁ wv).test.toIsSubspace
    ((range L).sigma fun l => Icc (-l : ℤ) l ×ˢ (range m).filter fun j => z l j < y l (j + 1))
    (fun a f => partialWave C a.1 a.2.1 f (r (a.2.2 + 1))) (fun a _ t f g hf hg => ?_) (le_of_eq_of_le ?_ cnt) fun f hf zero => ?_
  --> a : (_ : ℕ) × ℤ × ℕ
  --> x✝ : a ∈ (range L).sigma fun l => Icc (-↑l) ↑l ×ˢ {j ∈ range m | z l j < y l (j + 1)};  t : ℝ
  --> f g : Space → ℝ;  hf : Test f;  hg : Test g
  --> ⊢ (fun f => partialWave C a.fst a.snd.1 f (r (a.snd.2 + 1))) (t • f + g) = t * (fun f => partialWave C a.fst a.snd.1 f (r (a.snd.2 + 1))) f + (fun f => partialWave C a.fst a.snd.1 f (r (a.snd.2 + 1))) g
  · have := hf.1.continuous; have := hg.1.continuous
    --> this✝ : Continuous f;  this : Continuous g
    simp only [partialWave, Pi.add_apply, Pi.smul_apply, smul_eq_mul, mul_add, mul_left_comm _ t]
    --> ⊢ ∫ (ω : Space), t * (solidHarmonic a.fst a.snd.1 ω * f (C + r (a.snd.2 + 1) • ω)) + solidHarmonic a.fst a.snd.1 ω * g (C + r (a.snd.2 + 1) • ω) ∂solidAngle = t * ∫ (ω : Space), solidHarmonic a.fst a.snd.1 ω * f (C + r (a.snd.2 + 1) • ω) ∂solidAngle + ∫ (ω : Space), solidHarmonic a.fst a.snd.1 ω * g (C + r (a.snd.2 + 1) • ω) ∂solidAngle
    rw [integral_add (integrable_solidAngle (by fun_prop)) (integrable_solidAngle (by fun_prop)), integral_const_mul]
  --> ⊢ #((range L).sigma fun l => Icc (-↑l) ↑l ×ˢ {j ∈ range m | z l j < y l (j + 1)}) = ∑ l ∈ range L, (2 * l + 1) * ∑ j ∈ range m, if z l j < y l (j + 1) then 1 else 0
  · rw [card_sigma]; refine sc fun l _ => ?_
    --> l : ℕ;  x✝ : l < L  ⊢ #(Icc (-↑l) ↑l ×ˢ {j ∈ range m | z l j < y l (j + 1)}) = …
    rw [card_product, card_filter, Int.card_Icc]; congr 1; /-> ⊢ (↑l + 1 - -↑l).toNat = 2 * l + 1 -/ omega
  --> f : Space → ℝ;  hf : Test f
  --> zero : ∀ a ∈ (range L).sigma fun l => Icc (-↑l) ↑l ×ˢ {j ∈ range m | z l j < y l (j + 1)}, partialWave C a.fst a.snd.1 f (r (a.snd.2 + 1)) = 0
  --> ⊢ 0 ≤ form₁ (fun x => v ‖x - C‖ / α) f f - 0 * ∫ (x : Space), f x ^ 2
  have s := sum_radialEnergy_le (w := fun _ => α) (v := v) C L hf (fun _ _ => hα.le) continuous_const.locallyIntegrable
    (Continuous.locallyIntegrable (by fun_prop)) measurable_const cv.measurable fun R hR =>
      channel hR cv mono hα r0 inc (h L (by simp)) (fun j hj n => absurd (top j hj) n.not_ge) (ym L (by simp)) vm
  --> s : ∑ l ∈ range L, ∑ m ∈ Icc (-↑l) ↑l, radialEnergy (fun x => α) v l (partialWave C l m f) ≤ ∫ (x : Space), α * (gradSq f x / 2) + v ‖x - C‖ * f x ^ 2
  have s := le_trans (sum_nonneg fun l hl => sum_nonneg fun i hi =>
    channel (test_partialWave hf C l i) cv mono hα r0 inc (h l (by simp at hl; /-> l : ℕ;  i : ℤ;  hi : i ∈ Icc (-↑l) ↑l;  hl : l < L  ⊢ l < L + 1 -/ omega))
      (fun j hj n => zero ⟨l, i, j⟩ (mem_sigma.2 ⟨hl, mem_product.2 ⟨hi, by simp [hj, n]⟩⟩)) (ym l (by simp at hl; omega)) vm) s
  --> s : 0 ≤ ∫ (x : Space), α * (gradSq f x / 2) + v ‖x - C‖ * f x ^ 2
  rw [zero_mul, sub_zero, ← mul_nonneg_iff_of_pos_left hα, form₁, ← integral_const_mul]
  --> ⊢ 0 ≤ ∫ (a : Space), α * (∑ k, pd (unit k) f a * pd (unit k) f a / 2 + v ‖a - C‖ / α * (f a * f a))
  refine s.trans_eq ?_
  --> ⊢ ∫ (x : Space), α * (gradSq f x / 2) + v ‖x - C‖ * f x ^ 2 = …
  congr 1; funext x; simp only [gradSq, ← sum_div, sq]; /-> x : Space  ⊢ α * ((∑ x_1, pd (unit x_1) f x * pd (unit x_1) f x) / 2) + v ‖x - C‖ * (f x * f x) = α * ((∑ i, pd (unit i) f x * pd (unit i) f x) / 2 + v ‖x - C‖ / α * (f x * f x)) -/ field_simp
end W
end
end

-- Module One
def One.Facts : Prop :=
  (∀ «p» : ℕ, «p» < Numerics.«nao» → (∀ «d» : ℕ, «d» < (3 : ℕ) → (((Numerics.«fs» (Numerics.«gf» «p» «d»)) = (Numerics.«gp» «p»)) ∧ ((Numerics.«fl» (Numerics.«gf» «p» «d»)) = (Numerics.«gl» «p» «d»))))) ∧
  (((0 : ℝ) ≤ Numerics.«ee») ∧ (((0 : ℝ) < Numerics.«epU») ∧ (((0 : ℝ) … (the rest restates the numerics in Lean)
section
set_option maxHeartbeats 150000
noncomputable section
namespace W
open Finset QM Numerics

theorem surj_of_inj {n : ℕ} {A : ℕ → ℕ → ℝ} (h : ∀ x, (∀ i < n, mv n A x i = 0) → ∑ i ∈ range n, x i ^ 2 ≤ 0) (y : ℕ → ℝ) :
    ∃ x, ∀ i < n, mv n A x i = y i := …  -- left out, as it's proved elsewhere

theorem amgm {U V : ℝ} (h0 : 0 ≤ U) (h : 1 ≤ U * V) (s v : ℝ) : 2 * (s * v) ≤ U * (v * v) + V * (s * s) := by
  have p : 0 < U := h0.lt_of_ne (by rintro rfl; simp at h; linarith)
  refine le_of_mul_le_mul_left ?_ p
  nlinarith [sq_nonneg (U * v - s), mul_le_mul_of_nonneg_right h (mul_self_nonneg s)]

def UU (A : ℕ) (x : Space) := Uf A ‖x - nuc A‖
def WW (A : ℕ) (x : Space) := Wf A ‖x - nuc A‖
def DD (f g : Space → ℝ) := kin f g + ee * ov f g
theorem DF : IsForm Trial DD := kinF.add (ovF.mul ee)
def ph (c : ℕ → ℝ) := cmb nao ao c
theorem tph (c) : Trial (ph c) := trial_cmb tao _ _
def be (t : Space → ℝ) (p : ℕ) := ov (ao p) t
theorem ov_ph {t} (ht : Trial t) (c) : ov (ph c) t = dot nao (be t) c := (f_cmb ovF tao ht _ _).trans dot_comm
theorem SM_bil (c d) : bil nao nao SM c d = ov (ph c) (ph d) := f_cmb₂ ovF tao (fun _ _ _ _ => SM_eq ..) c d
theorem TM_bil (c d) : bil nao nao TM c d = kin (ph c) (ph d) := f_cmb₂ kinF tao (fun _ _ _ _ => TM_eq ..) c d
theorem CM_bil (c d) : bil nao nao CM c d = cou (ph c) (ph d) := cou_cmb tao (fun p _ q _ => by
  --> ⊢ CM p q = cou (ao p) (ao q)
  rw [ao, BB.cou, CM]; simp only [skip0, hermiteCoulomb_eq]; rfl) c d
theorem ov_nonneg (t : Space → ℝ) : 0 ≤ ov t t := integral_nonneg fun _ => mul_self_nonneg _

def Tail (t : Space → ℝ) : Prop := Trial t ∧ ∀ c, DD (ph c) t = 0
theorem Y_le {t} (h : Tail t) : bil nao nao YM (be t) (be t) ≤ kin t t := by
  have d := dual (f := ph (mv nao XE (be t)) + t) ((tph _).add h.1) (tph (mv nao XB (be t))).rapid
  --> d : 2 * ov (ph (mv nao XB (be t))) (ph (mv nao XE (be t)) + t) - cou (ph (mv nao XB (be t))) (ph (mv nao XB (be t))) / (2 * Real.pi) ≤ kin (ph (mv nao XE (be t)) + t) (ph (mv nao XE (be t)) + t)
  rw [f_sq kinF (tph _) h.1, f_add ovF (tph _) (tph _) h.1, ov_ph h.1, ← bil_dot] at d
  --> d : 2 * (ov (ph (mv nao XB (be t))) (ph (mv nao XE (be t))) + bil nao nao XB (be t) (be t)) - … ≤ kin (ph (mv nao XE (be t))) (ph (mv nao XE (be t))) + 2 * kin (ph (mv nao XE (be t))) t + kin t t
  have o := h.2 (mv nao XE (be t))
  --> o : DD (ph (mv nao XE (be t))) t = 0
  rw [DD, ov_ph h.1, ← bil_dot] at o
  --> o : kin (ph (mv nao XE (be t))) t + ee * bil nao nao XE (be t) (be t) = 0
  rw [show YM = fun i j => (Y3 i j + Y3 j i) / 2 from rfl, bil_div, bil_add, bil_tr (A := Y3),
    show Y3 = fun i j => 2 * XB i j + 2 * ee * XE i j + tm2 nao XB Y1 i j - tm2 nao XE (mx2 nao TM XE) i j from rfl,
    show Y1 = fun i j => 2 * mx2 nao SM XE i j - mx2 nao CM XB i j / (2 * Real.pi) from rfl]
  --> ⊢ (bil nao nao (fun i j => 2 * XB i j + 2 * ee * XE i j + tm2 nao XB (fun i j => 2 * mx2 nao SM XE i j - mx2 nao CM XB i j / (2 * Real.pi)) i j - tm2 nao XE (mx2 nao TM XE) i j) (be t) (be t) + bil nao nao (fun i j => 2 * XB i j + 2 * ee * XE i j + tm2 nao XB (fun i j => 2 * mx2 nao SM XE i j - mx2 nao CM XB i j / (2 * Real.pi)) i j - tm2 nao XE (mx2 nao TM XE) i j) (be t) (be t)) / 2 ≤ kin t t
  simp only [bil_add, bil_sub, bil_mul, bil_div, bil_tm2, bil_mx2, SM_bil, TM_bil, CM_bil]
  linarith

variable (P : Pots) (F : One.Facts)
include P
theorem wU (A) : Weight (UU A) := (slow_gs P.ua (by fun_prop : Continuous fun x : Space => ‖x - nuc A‖)).weight
theorem wW (A) : Weight (WW A) := (slow_gs P.ua (by fun_prop : Continuous fun x : Space => ‖x - nuc A‖)).weight
include F
theorem TR_eq (A) (c : ℕ → ℝ) (p) (hp : p < nao) (q) (hq : q < nao) :
    ∑ k ∈ range nu, c k * ∏ d ∈ range 3, TR A d (gf p d) (gf q d) k = pot (fun x => gs nu c ua ‖x - nuc A‖) (ao p) (ao q) := by
  rw [ao, nuc, BB.pot P.ua]; refine sc fun k _ => ?_
  --> k : ℕ;  x✝ : k < nu
  --> ⊢ … = c k * ∏ k_1, qm_triple (BB.a (BB.s p)) (BB.X (BB.s p) ↑k_1) (BB.l p ↑k_1) (BB.a (BB.s q)) (BB.X (BB.s q) ↑k_1) (BB.l q ↑k_1) (ua k) (NX A ↑k_1) 0
  rw [prod_range]; congr 1; refine prod_congr rfl fun d _ => ?_
  --> d : Fin 3;  x✝ : d ∈ univ
  --> ⊢ TR A (↑d) (gf p ↑d) (gf q ↑d) k = qm_triple (BB.a (BB.s p)) (BB.X (BB.s p) ↑d) (BB.l p ↑d) (BB.a (BB.s q)) (BB.X (BB.s q) ↑d) (BB.l q ↑d) (ua k) (NX A ↑d) 0
  rw [TR, (F.1 p hp d d.2).1, (F.1 p hp d d.2).2, (F.1 q hq d d.2).1, (F.1 q hq d d.2).2]; /-> ⊢ qm_triple (EX (gp p)) (PX (gp p) ↑d) (gl p ↑d) (EX (gp q)) (PX (gp q) ↑d) (gl q ↑d) (ua k) (NX A ↑d) 0 = … -/ rfl
theorem UM_bil (A c d) : bil nao nao (UM A) c d = pot (UU A) (ph c) (ph d) := f_cmb₂ (potF (wU P A)) tao (TR_eq P F A _) c d
theorem WM_bil (A c d) : bil nao nao (WM A) c d = pot (WW A) (ph c) (ph d) := f_cmb₂ (potF (wW P A)) tao (TR_eq P F A _) c d

theorem resid {A} (hA : A < 3) {t} (ht : Trial t) (c) (l : ℝ) :
    2 * l * (pot (UU A) (ph c) t - bil nao nao (XA A) (be t) c) ≤ bil nao nao (RS A) c c + l ^ 2 * pot (UU A) t t := by
  rw [show RS A = fun i j => UM A i j + tm2 nao (XA A) (fun i j => mx2 nao (WM A) (XA A) i j - 2 * SM i j) i j from rfl]
  --> ⊢ … ≤ bil nao nao (fun i j => UM A i j + tm2 nao (XA A) (fun i j => mx2 nao (WM A) (XA A) i j - 2 * SM i j) i j) c c + l ^ 2 * pot (UU A) t t
  simp only [bil_add, bil_sub, bil_mul, bil_tm2, bil_mx2, SM_bil, UM_bil P F, WM_bil P F]
  --> ⊢ … ≤ pot (UU A) (ph c) (ph c) + (pot (WW A) (ph (mv nao (XA A) c)) (ph (mv nao (XA A) c)) - 2 * ov (ph (mv nao (XA A) c)) (ph c)) + l ^ 2 * pot (UU A) t t
  rw [bil_dot, ← ov_ph ht]
  --> ⊢ 2 * l * (pot (UU A) (ph c) t - ov (ph (mv nao (XA A) c)) t) ≤ …
  have h1 := tph c; have h2 := tph (mv nao (XA A) c); have h3 := wU P A; have h4 := wW P A
  --> h1 : Trial (ph c);  h2 : Trial (ph (mv nao (XA A) c));  h3 : Weight (UU A);  h4 : Weight (WW A)
  generalize ph c = f at *; generalize ph (mv nao (XA A) c) = s at *
  --> f : Space → ℝ;  h1 : Trial f;  s : Space → ℝ;  h2 : Trial s
  --> ⊢ 2 * l * (pot (UU A) f t - ov s t) ≤ pot (UU A) f f + (pot (WW A) s s - 2 * ov s f) + l ^ 2 * pot (UU A) t t
  have : 0 ≤ ∫ x, UU A x * (f x * f x) + WW A x * (s x * s x) - 2 * (s x * f x) + l ^ 2 * (UU A x * (t x * t x))
      - 2 * l * (UU A x * (f x * t x)) + 2 * l * (s x * t x) := by
    refine integral_nonneg_of_ae ((volume.ae_ne (nuc A)).mono fun x hx => ?_)
    --> x : Space;  hx : x ≠ nuc A  ⊢ 0 x ≤ (fun x => …) x
    have := amgm (U := UU A x) (V := WW A x) (P.U0 A hA _) (P.W A hA _ (norm_pos_iff.2 (sub_ne_zero.2 hx))) (s x) (f x - l * t x)
    --> this : 2 * (s x * (f x - l * t x)) ≤ UU A x * ((f x - l * t x) * (f x - l * t x)) + WW A x * (s x * s x)
    simp only [Pi.zero_apply]; /-> ⊢ 0 ≤ UU A x * (f x * f x) + WW A x * (s x * s x) - 2 * (s x * f x) + l ^ 2 * (UU A x * (t x * t x)) - 2 * l * (UU A x * (f x * t x)) + 2 * l * (s x * t x) -/ linarith
  simp (disch := fun_prop) only [integral_add, integral_sub, integral_const_mul] at this
  --> this : 0 ≤ (((((∫ (a : Space), UU A a * (f a * f a)) + ∫ (a : Space), WW A a * (s a * s a)) - 2 * ∫ (a : Space), s a * f a) + l ^ 2 * ∫ (a : Space), UU A a * (t a * t a)) - 2 * l * ∫ (a : Space), UU A a * (f a * t a)) + 2 * l * ∫ (a : Space), s a * t a
  simp only [pot, ov]; /-> ⊢ 2 * l * ((∫ (y : Space), UU A y * (f y * t y)) - ∫ (y : Space), s y * t y) ≤ (∫ (y : Space), UU A y * (f y * f y)) + ((∫ (y : Space), WW A y * (s y * s y)) - 2 * ∫ (y : Space), s y * f y) + l ^ 2 * ∫ (y : Space), UU A y * (t y * t y) -/ linarith

theorem tail {A} (hA : A < 3) {t} (h : Tail t) : pot (UU A) t t ≤ (alp A + eta A) / (1 - rho A) * DD t t := by
  obtain ⟨-, ⟨e0, -, -, r0, -⟩, par, inc, rad, neg, -⟩ := id F
  --> e0 : 0 ≤ ee;  r0 : rr 0 = 0
  --> par : ∀ A < 3, 0 < alp A ∧ 0 ≤ eta A ∧ 0 < rho A ∧ rho A < 1 ∧ 0 ≤ rv A nrad
  --> inc : ∀ j < nrad, rr j < rr (j + 1)
  --> rad : ∀ A < 3, (∀ l < 7 + 1, ∀ j < nrad, rr (j + 1) * cellN (rr j) (rr (j + 1)) (ry A l j) (rz A l j) (alp A) (rv A j) ≤ alp A * (↑l * (↑l + 1)) / 2) ∧ (∀ j < nrad, ry A 7 (j + 1) ≤ rz A 7 j) ∧ (∀ l < 7 + 1, 0 ≤ ry A l nrad) ∧ (∑ l ∈ range 7, (2 * l + 1) * ∑ j ∈ range nrad, if rz A l j < ry A l (j + 1) then 1 else 0) ≤ nneg A
  --> neg : ∀ A < 3, psd (nneg A + nao) fun i j => if i < nneg A then if j < nneg A then N2 A i j else N3 A i (j - nneg A) else if j < nneg A then N3 A j (i - nneg A) else eta A * YM (i - nneg A) (j - nneg A)
  obtain ⟨a0, et0, p0, p1, vm⟩ := par A hA
  --> a0 : 0 < alp A;  et0 : 0 ≤ eta A;  p0 : 0 < rho A;  p1 : rho A < 1;  vm : 0 ≤ rv A nrad
  obtain ⟨c1, c2, c3, c4⟩ := rad A hA
  --> c1 : ∀ l < 7 + 1, ∀ j < nrad, rr (j + 1) * cellN (rr j) (rr (j + 1)) (ry A l j) (rz A l j) (alp A) (rv A j) ≤ alp A * (↑l * (↑l + 1)) / 2
  --> c2 : ∀ j < nrad, ry A 7 (j + 1) ≤ rz A 7 j;  c3 : ∀ l < 7 + 1, 0 ≤ ry A l nrad
  --> c4 : (∑ l ∈ range 7, (2 * l + 1) * ∑ j ∈ range nrad, if rz A l j < ry A l (j + 1) then 1 else 0) ≤ nneg A
  have w := wU P A
  --> w : Weight (UU A)
  obtain ⟨ℓ, hℓ⟩ := index (v := fun r => alp A * ee - Uf A r) (by unfold Uf; fun_prop) (fun a b h0 ab => sub_le_sub_left (sle fun k hk =>
    mul_le_mul_of_nonneg_left (Real.exp_le_exp.2 (by nlinarith [P.ua k hk, pow_le_pow_left₀ h0 ab 2])) (P.uc A hA k hk)) _) a0 (nuc A)
    (by change Weight fun x => alp A * ee - UU A x; fun_prop) (y := ry A) (z := rz A) (L := 7) r0 inc c1 c2 c3 vm c4
  --> ℓ : (Space → ℝ) →ₗ[ℝ] Fin (nneg A) → ℝ
  --> hℓ : ∀ (f : Space → ℝ), Trial f → ℓ f = 0 → 0 ≤ (fun f => alp A * kin f f + pot (fun x => alp A * ee - Uf A ‖x - nuc A‖) f f) f
  have key (z) {t} (h : Tail t) (o : ℓ (ph (mv (nneg A) (XN A) z) + t) = 0) :
      0.000000001 * ∑ i ∈ range (nneg A), z i ^ 2 ≤ (alp A + eta A) * DD t t - (1 - rho A) * pot (UU A) t t := by
    have s : 2 * bil (nneg A) nao (N3 A) z (be t) ≤ bil (nneg A) (nneg A) (N2 A) z z + bil nao nao (fun i j => eta A * YM i j) (be t) (be t) :=
      psd_schur (A := N2 A) (C := N3 A) (B := fun i j => eta A * YM i j) (neg A hA) z (be t)
    have s' : 2 * bil (nneg A) nao (N3 A) z (fun i => 0 - be t i) ≤ bil (nneg A) (nneg A) (N2 A) z z + bil nao nao (fun i j => eta A * YM i j) (fun i => 0 - be t i) (fun i => 0 - be t i) :=
      psd_schur (A := N2 A) (C := N3 A) (B := fun i j => eta A * YM i j) (neg A hA) z _
    have z1 (n m M x) : bil n m M x (fun _ => 0) = 0 := by simp [bil]
    --> z1 : ∀ (n m : ℕ) (M : ℕ → ℕ → ℝ) (x : ℕ → ℝ), (bil n m M x fun x => 0) = 0
    have z2 (n m M x) : bil n m M (fun _ => 0) x = 0 := by simp [bil]
    --> z2 : ∀ (n m : ℕ) (M : ℕ → ℕ → ℝ) (x : ℕ → ℝ), bil n m M (fun x => 0) x = 0
    rw [show N3 A = tm2 nao (XN A) (fun k j => XA A j k) from rfl, show N2 A = fun i j => tm2 nao (XN A) (mx2 nao (fun i k =>
      UM A i k - alp A * (TM i k + ee * SM i k) - RS A i k / rho A) (XN A)) i j - if i = j then 0.000000001 else 0 from rfl] at s'
    --> s' : (2 * bil (nneg A) nao (tm2 nao (XN A) fun k j => XA A j k) z fun i => 0 - be t i) ≤ bil (nneg A) (nneg A) (fun i j => tm2 nao (XN A) (mx2 nao (fun i k => UM A i k - alp A * (TM i k + ee * SM i k) - RS A i k / rho A) (XN A)) i j - if i = j then 1e-9 else 0) z z + …
    simp only [bil_subl, bil_subr, z1, z2] at s'
    --> s' : 2 * (0 - bil (nneg A) nao … z (be t)) ≤ … + (0 - (0 - bil nao nao (fun i j => eta A * YM i j) (be t) (be t)))
    simp only [bil_add, bil_sub, bil_mul, bil_div, bil_tm2, bil_mx2, SM_bil, TM_bil, UM_bil P F, bil_diag, ← mul_sum] at s'
    rw [bil_tr (A := XA A)] at s'
    generalize mv (nneg A) (XN A) z = c at *
    --> c : ℕ → ℝ;  o : ℓ (ph c + t) = 0
    --> s' : 2 * (0 - bil nao nao (XA A) (be t) c) ≤ pot (UU A) (ph c) (ph c) - alp A * (kin (ph c) (ph c) + ee * ov (ph c) (ph c)) - bil nao nao (RS A) c c / rho A - 1e-9 * ∑ i ∈ range (nneg A), z i ^ 2 + (0 - (0 - eta A * bil nao nao YM (be t) (be t)))
    have tr : Trial (ph c + t) := (tph c).add h.1
    have q := hℓ _ tr o
    --> q : 0 ≤ (fun f => alp A * kin f f + pot (fun x => alp A * ee - Uf A ‖x - nuc A‖) f f) (ph c + t)
    have e {f} (hf : Trial f) : pot (fun x => alp A * ee - Uf A ‖x - nuc A‖) f f = alp A * ee * ov f f - pot (UU A) f f := by
      change ∫ x, (alp A * ee - UU A x) * _ = _
      --> ⊢ ∫ (x : Space), (alp A * ee - UU A x) * (f x * f x) = alp A * ee * ov f f - pot (UU A) f f
      simp (disch := fun_prop) only [sub_mul, integral_sub, integral_const_mul, ov, pot]
    simp only [e tr] at q
    --> q : 0 ≤ alp A * kin (ph c + t) (ph c + t) + (alp A * ee * ov (ph c + t) (ph c + t) - pot (UU A) (ph c + t) (ph c + t))
    rw [f_sq kinF (tph c) h.1, f_sq ovF (tph c) h.1, f_sq (potF w) (tph c) h.1] at q
    --> q : 0 ≤ alp A * (kin (ph c) (ph c) + 2 * kin (ph c) t + kin t t) + (alp A * ee * (ov (ph c) (ph c) + 2 * ov (ph c) t + ov t t) - (pot (UU A) (ph c) (ph c) + 2 * pot (UU A) (ph c) t + pot (UU A) t t))
    have r : -2 * (pot (UU A) (ph c) t - bil nao nao (XA A) (be t) c) - rho A * pot (UU A) t t ≤ bil nao nao (RS A) c c / rho A := by
      rw [le_div_iff₀ p0]; /-> ⊢ (… - rho A * pot (UU A) t t) * rho A ≤ bil nao nao (RS A) c c -/ linarith [resid P F hA h.1 c (-rho A)]
    have o := congrArg (alp A * ·) (h.2 c)
    --> o : alp A * DD (ph c) t = alp A * 0
    simp only [DD] at o ⊢
    --> o : alp A * (kin (ph c) t + ee * ov (ph c) t) = alp A * 0
    --> ⊢ … ≤ (alp A + eta A) * (kin t t + ee * ov t t) - (1 - rho A) * pot (UU A) t t
    linarith [mul_le_mul_of_nonneg_left (Y_le h) et0, mul_nonneg et0 (mul_nonneg e0 (ov_nonneg t))]
  have lin (z) : ph (mv (nneg A) (XN A) z) = ∑ j ∈ range (nneg A), z j • ph fun i => XN A i j := by
    funext y; simp only [ph, cmb, mv, Finset.sum_apply, Pi.smul_apply, smul_eq_mul, mul_sum, sum_mul]
    --> y : Space
    --> ⊢ ∑ i ∈ range nao, ∑ i_1 ∈ range (nneg A), XN A i i_1 * z i_1 * ao i y = ∑ x ∈ range (nneg A), ∑ i ∈ range nao, z x * (XN A i x * ao i y)
    rw [sum_comm]; sums; /-> x✝² : x✝³ < nneg A;  x✝ : x✝¹ < nao  ⊢ XN A x✝¹ x✝³ * z x✝³ * ao x✝¹ y = z x✝³ * (XN A x✝¹ x✝³ * ao x✝¹ y) -/ ring
  let pad (x : Fin (nneg A) → ℝ) (i : ℕ) : ℝ := if h : i < nneg A then x ⟨i, h⟩ else 0
  have e (z) (i : Fin (nneg A)) : ℓ (ph (mv (nneg A) (XN A) z)) i = mv (nneg A) (fun i j => pad (ℓ (ph fun i => XN A i j)) i) z i := by
    rw [lin]; /-> ⊢ ℓ (∑ j ∈ range (nneg A), z j • ph fun i => XN A i j) i = … -/ simp [mv, pad, mul_comm]
  have z0 (f) : DD f 0 = 0 := by simp [DD, kin, ov, form₁, pd]
  obtain ⟨z, hz⟩ := surj_of_inj (n := nneg A) (A := fun i j => pad (ℓ (ph fun i => XN A i j)) i) (fun z hz => by
    --> z : ℕ → ℝ;  hz : ∀ i < nneg A, mv (nneg A) (fun i j => pad (ℓ (ph fun i => XN A i j)) i) z i = 0
    --> ⊢ ∑ i ∈ range (nneg A), z i ^ 2 ≤ 0
    have := key z (t := 0) ⟨kinF.zero, fun c => z0 _⟩ (funext fun i => by rw [add_zero, e, hz i i.2]; /-> i : Fin (nneg A)  ⊢ 0 = 0 i -/ rfl)
    --> this : 1e-9 * ∑ i ∈ range (nneg A), z i ^ 2 ≤ (alp A + eta A) * DD 0 0 - (1 - rho A) * pot (UU A) 0 0
    simp [z0, pot] at this; linarith) (pad (-ℓ t))
  --> z : ℕ → ℝ
  --> hz : ∀ i < nneg A, mv (nneg A) (fun i j => pad (ℓ (ph fun i => XN A i j)) i) z i = pad (-ℓ t) i
  have := key z h (funext fun i => by rw [map_add, Pi.add_apply, e, hz i i.2]; /-> i : Fin (nneg A)  ⊢ pad (-ℓ t) ↑i + ℓ t i = 0 i -/ simp [pad])
  --> this : 1e-9 * ∑ i ∈ range (nneg A), z i ^ 2 ≤ (alp A + eta A) * DD t t - (1 - rho A) * pot (UU A) t t
  rw [div_mul_eq_mul_div, le_div_iff₀ (by linarith)]
  --> ⊢ pot (UU A) t t * (1 - rho A) ≤ (alp A + eta A) * DD t t
  linarith [show 0 ≤ ∑ i ∈ range (nneg A), z i ^ 2 by positivity]

omit P in
theorem modes : ∃ e : ℕ → Space → ℝ, (∀ a, Trial (e a)) ∧ (∀ p < nao, ao p = cmb nao e (LM p)) ∧
    ∀ y, ov (cmb nao e y) (cmb nao e y) ≤ dot nao y y := by
  obtain ⟨-, -, -, -, -, -, -, h, -⟩ := F
  --> h : psd nao fun i j => ∑ k ∈ range nao, LM i k * LM j k - SM i j - if i = j then 1 / 10 ^ 60 else 0
  have key (x) : ov (ph x) (ph x) + 1 / 10 ^ 60 * ∑ i ∈ range nao, x i ^ 2 ≤
      dot nao (mv nao (fun a p => LM p a) x) (mv nao (fun a p => LM p a) x) := by
    have := psd_bil (A := fun i j => tm2 nao (fun a p => LM p a) (fun a p => LM p a) i j - SM i j - if i = j then 1 / 10 ^ 60 else 0) h x
    --> this : 0 ≤ bil nao nao (fun i j => tm2 nao (fun a p => LM p a) (fun a p => LM p a) i j - SM i j - if i = j then 1 / 10 ^ 60 else 0) x x
    rw [bil_sub, bil_sub, bil_tm2, SM_bil, bil_diag, ← mul_sum, bil_dot] at this; /-> this : 0 ≤ dot nao (mv nao (fun a p => LM p a) x) (mv nao (fun a p => LM p a) x) - ov (ph x) (ph x) - 1 / 10 ^ 60 * ∑ i ∈ range nao, x i ^ 2 -/ linarith
  have inj (x) (z : ∀ i < nao, mv nao (fun a p => LM p a) x i = 0) : ∑ i ∈ range nao, x i ^ 2 ≤ 0 := by
    have := key x
    --> this : ov (ph x) (ph x) + 1 / 10 ^ 60 * ∑ i ∈ range nao, x i ^ 2 ≤ dot nao (mv nao (fun a p => LM p a) x) (mv nao (fun a p => LM p a) x)
    rw [dot, sum_eq_zero (f := fun i => mv nao _ x i * _) fun i hi => by rw [z i (mem_range.1 hi), zero_mul]] at this
    --> this : ov (ph x) (ph x) + 1 / 10 ^ 60 * ∑ i ∈ range nao, x i ^ 2 ≤ 0
    linarith [ov_nonneg (ph x)]
  choose X hX using fun a => surj_of_inj inj fun b => if a = b then 1 else 0
  --> X : ℕ → ℕ → ℝ
  --> hX : ∀ (a i : ℕ), i < nao → mv nao (fun a p => LM p a) (X a) i = if a = i then 1 else 0
  have inv (y : ℕ → ℝ) (b) (hb : b < nao) : mv nao (fun a p => LM p a) (fun j => ∑ a ∈ range nao, y a * X a j) b = y b := by
    trans ∑ a ∈ range nao, y a * mv nao (fun a p => LM p a) (X a) b
    --> ⊢ … = ∑ a ∈ range nao, y a * mv nao (fun a p => LM p a) (X a) b
    · simp only [mv, mul_sum]; rw [sum_comm]; sums; /-> x✝² : x✝³ < nao;  x✝ : x✝¹ < nao  ⊢ LM x✝¹ b * (y x✝³ * X x✝³ x✝¹) = y x✝³ * (LM x✝¹ b * X x✝³ x✝¹) -/ ring
    --> ⊢ ∑ a ∈ range nao, y a * mv nao (fun a p => LM p a) (X a) b = y b
    · simp [hX _ b hb, hb]
  refine ⟨fun a => cmb nao ao (X a), fun a => tph _, fun p hp => ?_, fun y => ?_⟩
  --> p : ℕ;  hp : p < nao  ⊢ ao p = cmb nao (fun a => cmb nao ao (X a)) (LM p)
  · have := inj (fun j => (∑ a ∈ range nao, LM p a * X a j) - if j = p then 1 else 0) fun b hb => by
      --> b : ℕ;  hb : b < nao
      --> ⊢ mv nao (fun a p => LM p a) (fun j => ∑ a ∈ range nao, LM p a * X a j - if j = p then 1 else 0) b = 0
      have := inv (LM p) b hb
      --> this : mv nao (fun a p => LM p a) (fun j => ∑ a ∈ range nao, LM p a * X a j) b = LM p b
      simp only [mv, mul_sub, sum_sub_distrib] at this ⊢; rw [this]; /-> this : ∑ x ∈ range nao, LM x b * ∑ a ∈ range nao, LM p a * X a x = LM p b  ⊢ (LM p b - ∑ x ∈ range nao, LM x b * if x = p then 1 else 0) = 0 -/ simp [hp]
    --> this : ∑ i ∈ range nao, (∑ a ∈ range nao, LM p a * X a i - if i = p then 1 else 0) ^ 2 ≤ 0
    have z (j) (hj : j < nao) := sub_eq_zero.1 ((sq_nonpos_iff _).1 ((single_le_sum (fun _ _ => sq_nonneg _) (mem_range.2 hj)).trans this))
    --> z : ∀ j < nao, ∑ a ∈ range nao, LM p a * X a j = if j = p then 1 else 0
    rw [cmb_cmb]; funext y
    --> y : Space  ⊢ ao p y = cmb nao ao (fun j => ∑ i ∈ range nao, LM p i * X i j) y
    rw [cmb, sc fun j hj => by rw [z j hj]]; /-> ⊢ ao p y = ∑ i ∈ range nao, (if i = p then 1 else 0) * ao i y -/ simp [hp]
  --> y : ℕ → ℝ
  --> ⊢ ov (cmb nao (fun a => cmb nao ao (X a)) y) (cmb nao (fun a => cmb nao ao (X a)) y) ≤ dot nao y y
  · rw [cmb_cmb]
    --> ⊢ ov (cmb nao ao fun j => ∑ i ∈ range nao, y i * X i j) (cmb nao ao fun j => ∑ i ∈ range nao, y i * X i j) ≤ dot nao y y
    refine le_trans (le_add_of_nonneg_right (by positivity)) ((key _).trans_eq (sc fun b hb => by rw [inv y b hb]))

theorem one_body {e : ℕ → Space → ℝ} (te : ∀ a, Trial (e a)) (he : ∀ p < nao, ao p = cmb nao e (LM p)) {M : ℕ → ℕ → ℝ}
    (h : psd (nao + nao) fun i j => if i < nao then (if j < nao then OCC i j else OCL i (j - nao))
      else (if j < nao then OCL j (i - nao) else OLL (i - nao) (j - nao) + M (i - nao) (j - nao))) {u} (hu : Trial u) :
    0 ≤ (1 - 24 * del1) * DD u u - ∑ A ∈ range 3, pot (UU A) u u + bil nao nao M (fun a => ov (e a) u) fun a => ov (e a) u := by
  obtain ⟨-, ⟨e0, eU, eT, -, tot⟩, -, -, -, -, pd, -⟩ := id F
  --> e0 : 0 ≤ ee;  eU : 0 < epU;  eT : 0 ≤ epT
  --> tot : ∑ A ∈ range 3, (1 + epU) * ((alp A + eta A) / (1 - rho A)) + epT ≤ 1 - 24 * del1
  --> pd : psd nao fun i j => TM i j + ee * SM i j - if i = j then 1 / 10 ^ 60 else 0
  obtain ⟨c, hc⟩ := surj_of_inj (n := nao) (A := fun i j => TM i j + ee * SM i j) (fun x z => by
    --> x : ℕ → ℝ;  z : ∀ i < nao, mv nao (fun i j => TM i j + ee * SM i j) x i = 0
    --> ⊢ ∑ i ∈ range nao, x i ^ 2 ≤ 0
    have := psd_bil pd x
    --> this : 0 ≤ bil nao nao (fun i j => TM i j + ee * SM i j - if i = j then 1 / 10 ^ 60 else 0) x x
    rw [bil_sub, bil_diag, ← mul_sum, bil_dot, dot, sum_eq_zero fun i hi => by rw [z i (mem_range.1 hi), mul_zero]] at this
    --> this : 0 ≤ 0 - 1 / 10 ^ 60 * ∑ i ∈ range nao, x i ^ 2
    linarith) fun p => DD (ao p) u
  --> c : ℕ → ℝ;  hc : ∀ i < nao, mv nao (fun i j => TM i j + ee * SM i j) c i = DD (ao i) u
  obtain ⟨t, ht, rfl⟩ : ∃ t, Trial t ∧ u = ph c + t := ⟨u - ph c, hu.sub (tph c), by simp⟩
  --> ⊢ 0 ≤ (1 - 24 * del1) * DD (ph c + t) (ph c + t) - ∑ A ∈ range 3, pot (UU A) (ph c + t) (ph c + t) + bil nao nao M (fun a => ov (e a) (ph c + t)) fun a => ov (e a) (ph c + t)
  have T : Tail t := ⟨ht, fun d => by
    --> d : ℕ → ℝ  ⊢ DD (ph d) t = 0
    have a := f_cmb DF tao hu nao d
    --> a : DD (cmb nao ao d) (ph c + t) = dot nao d fun i => DD (ao i) (ph c + t)
    rw [dot, ← sc fun i hi => congrArg (d i * ·) (hc i hi), ← dot, ← bil_dot, bil_add, bil_mul, TM_bil, SM_bil, ← ph,
      f_add DF (tph d) (tph c) ht, DD] at a
    --> a : kin (ph d) (ph c) + ee * ov (ph d) (ph c) + DD (ph d) t = kin (ph d) (ph c) + ee * ov (ph d) (ph c)
    linarith⟩
  generalize hl : (fun a => ov (e a) (ph c + t)) = l
  --> l : ℕ → ℝ;  hl : (fun a => ov (e a) (ph c + t)) = l  ⊢ 0 ≤ … + bil nao nao M l l
  have b (p) (hp : p < nao) : be t p = mv nao LM l p - mv nao SM c p := by
    have a := f_cmb ovF te hu nao (LM p)
    --> a : ov (cmb nao e (LM p)) (ph c + t) = dot nao (LM p) fun i => ov (e i) (ph c + t)
    rw [← he p hp, hl, f_add ovF (tao p) (tph c) ht, ph, f_cmb' ovF tao (tao p), dot_comm] at a
    --> a : dot nao (fun i => ov (ao p) (ao i)) c + ov (ao p) t = dot nao (LM p) l
    simp only [← SM_eq] at a
    --> a : dot nao (fun i => SM p i) c + ov (ao p) t = dot nao (LM p) l
    simp only [be, mv, dot] at a ⊢; /-> a : ∑ x ∈ range nao, SM p x * c x + ov (ao p) t = ∑ i ∈ range nao, LM p i * l i  ⊢ ov (ao p) t = ∑ j ∈ range nao, LM p j * l j - ∑ j ∈ range nao, SM p j * c j -/ linarith
  have s := schur (A := OCC) (X := OCL) (B := fun i j => OLL i j + M i j) h c l
  --> s : 2 * bil nao nao OCL c l ≤ bil nao nao OCC c c + bil nao nao (fun i j => OLL i j + M i j) l l
  have g : GM = fun i j => (fun i j => XS j i) i j + epT * tm2 nao SM YM i j := rfl
  have o : OCC = fun i j => (1 - 24 * del1) * (TM i j + ee * SM i j) - ∑ A ∈ range 3, (UM A i j + RS A i j / epU) +
      mx2 nao (fun i k => XS k i + GM i k) SM i j := rfl
  have xs (y) : bil nao nao (fun i j => XS j i) c y = ∑ A ∈ range 3, bil nao nao (XA A) y c := bil_tr.trans (bil_sum XA)
  rw [o, show OCL = mx2 nao GM LM from rfl, show OLL = fun i j => epT * tm2 nao LM (mx2 nao YM LM) i j from rfl, g] at s
  --> s : 2 * bil nao nao (mx2 nao (fun i j => (fun i j => XS j i) i j + epT * tm2 nao SM YM i j) LM) c l ≤ bil nao nao (fun i j => (1 - 24 * del1) * (TM i j + ee * SM i j) - ∑ A ∈ range 3, (UM A i j + RS A i j / epU) + mx2 nao (fun i k => XS k i + (fun i j => (fun i j => XS j i) i j + epT * tm2 nao SM YM i j) i k) SM i j) c c + bil nao nao (fun i j => (fun i j => epT * tm2 nao LM (mx2 nao YM LM) i j) i j + M i j) l l
  simp only [bil_add, bil_sub, bil_mul, bil_div, bil_tm2, bil_mx2, bil_sum, xs] at s
  simp only [SM_bil, TM_bil, UM_bil P F] at s
  have y := Y_le T
  --> y : bil nao nao YM (be t) (be t) ≤ kin t t
  have sy (x y) : bil nao nao YM x y = bil nao nao YM y x := (bil_congr fun i _ j _ => by simp only [YM, add_comm]).trans bil_tr
  rw [bil_congr' b b, bil_subl, bil_subr, bil_subr, sy (mv nao LM l) (mv nao SM c)] at y
  --> y : bil nao nao YM (mv nao LM l) (mv nao LM l) - bil nao nao YM (mv nao SM c) (mv nao LM l) - (bil nao nao YM (mv nao SM c) (mv nao LM l) - bil nao nao YM (mv nao SM c) (mv nao SM c)) ≤ kin t t
  have k (A) (hA : A < 3) : pot (UU A) (ph c + t) (ph c + t) ≤ pot (UU A) (ph c) (ph c) + bil nao nao (RS A) c c / epU +
      2 * (bil nao nao (XA A) (mv nao LM l) c - bil nao nao (XA A) (mv nao SM c) c) + (1 + epU) * ((alp A + eta A) / (1 - rho A)) * DD t t := by
    have r : 2 * (pot (UU A) (ph c) t - bil nao nao (XA A) (be t) c) - epU * pot (UU A) t t ≤ bil nao nao (RS A) c c / epU := by
      rw [le_div_iff₀ eU]; /-> ⊢ (… - epU * pot (UU A) t t) * epU ≤ bil nao nao (RS A) c c -/ linarith [resid P F hA ht c epU]
    rw [bil_congr' b fun _ _ => rfl, bil_subl] at r
    --> r : 2 * (pot (UU A) (ph c) t - (bil nao nao (XA A) (mv nao LM l) c - bil nao nao (XA A) (mv nao SM c) c)) - epU * pot (UU A) t t ≤ bil nao nao (RS A) c c / epU
    rw [f_sq (potF (wU P A)) (tph c) ht]
    --> ⊢ pot (UU A) (ph c) (ph c) + 2 * pot (UU A) (ph c) t + pot (UU A) t t ≤ …
    linarith [mul_le_mul_of_nonneg_left (tail P F hA T) (show 0 ≤ 1 + epU by linarith)]
  have k := sle k
  --> k : ∑ i ∈ range 3, pot (UU i) (ph c + t) (ph c + t) ≤ ∑ i ∈ range 3, (pot (UU i) (ph c) (ph c) + bil nao nao (RS i) c c / epU + 2 * (bil nao nao (XA i) (mv nao LM l) c - bil nao nao (XA i) (mv nao SM c) c) + (1 + epU) * ((alp i + eta i) / (1 - rho i)) * DD t t)
  have k0 : 0 ≤ kin t t := integral_nonneg fun x => by simp only [zero_mul, add_zero, ← sq]; /-> x : Space  ⊢ 0 x ≤ ∑ x_1, QM.pd (unit x_1) t x ^ 2 / 2 -/ positivity
  have o0 := mul_nonneg e0 (ov_nonneg t)
  --> o0 : 0 ≤ ee * ov t t
  have tot := mul_le_mul_of_nonneg_right tot (add_nonneg k0 o0)
  --> tot : (… + epT) * (kin t t + ee * ov t t) ≤ (1 - 24 * del1) * (kin t t + ee * ov t t)
  rw [f_sq DF (tph c) ht, T.2 c]
  --> ⊢ 0 ≤ (1 - 24 * del1) * (DD (ph c) (ph c) + 2 * 0 + DD t t) - … + bil nao nao M l l
  simp only [sum_range_succ, sum_range_zero, DD] at k s tot ⊢
  --> tot : (0 + (1 + epU) * ((alp 0 + eta 0) / (1 - rho 0)) + (1 + epU) * ((alp 1 + eta 1) / (1 - rho 1)) + (1 + epU) * ((alp 2 + eta 2) / (1 - rho 2)) + epT) * (kin t t + ee * ov t t) ≤ …
  --> ⊢ 0 ≤ (1 - 24 * del1) * (kin (ph c) (ph c) + ee * ov (ph c) (ph c) + 2 * 0 + (kin t t + ee * ov t t)) - (0 + pot (UU 0) (ph c + t) (ph c + t) + pot (UU 1) (ph c + t) (ph c + t) + pot (UU 2) (ph c + t) (ph c + t)) + bil nao nao M l l
  linarith [mul_le_mul_of_nonneg_left y eT, mul_nonneg eT o0]
end W
end
end

-- Module EriR
def EriR.Facts : Prop :=
  (∀ «p» : ℕ, «p» < Numerics.«nR» → (∀ «q» : ℕ, «q» < Numerics.«nR» → (∀ «d» : ℕ, «d» < (3 : ℕ) → (((Numerics.«pidR» «p» «q» «d») < (Numerics.«dimR» (2 : ℕ))) ∧ (((Numerics.«rdR» (Numerics.«pidR» «p» «q» «d»)) = «d») ∧ ((((Numerics.«ksR» (Numerics.«rkR» (Numerics.«pidR» «p» … (the rest restates the numerics in Lean)
section
set_option maxHeartbeats 150000
noncomputable section
namespace W
open Finset QM Numerics QM.Gaussian

theorem gd_succR (k : ℕ) (p x : ℝ) : -2 * p * (x * qm_gauss_derivative k p x + k * qm_gauss_derivative (k - 1) p x) =
    qm_gauss_derivative (k + 1) p x := by
  refine mul_right_cancel₀ (Real.exp_pos (-p * x ^ 2)).ne' (Eq.trans ?_ (HermiteGaussian.D_succ k p x).symm)
  --> ⊢ … * Real.exp (-p * x ^ 2) = -2 * p * (x * HermiteGaussian.D k p x + ↑k * HermiteGaussian.D (k - 1) p x)
  unfold HermiteGaussian.D; /-> ⊢ … = -2 * p * (x * (qm_gauss_derivative k p x * Real.exp (-p * x ^ 2)) + ↑k * (qm_gauss_derivative (k - 1) p x * Real.exp (-p * x ^ 2))) -/ ring
theorem outR_eq (q r p x) (n) : ∀ t, outR q r n t x (-2 * p) (qm_gauss_derivative t p x) (qm_gauss_derivative (t - 1) p x) =
    ∑ i ∈ range (n + 1), qm_gauss_derivative (t + i) p x * cnvR q r (t + i) (t + i - (riR r + rjR r)) := by
  induction n with
  --> ⊢ ∀ (t : ℕ), outR q r 0 t x (-2 * p) (qm_gauss_derivative t p x) (qm_gauss_derivative (t - 1) p x) = ∑ i ∈ range (0 + 1), …
  | zero => intro t; rw [outR]; /-> t : ℕ  ⊢ (if 0 = 0 then qm_gauss_derivative t p x * cnvR q r t (t - (riR r + rjR r)) else qm_gauss_derivative t p x * cnvR q r t (t - (riR r + rjR r)) + outR q r (0 - 1) (t + 1) x (-2 * p) (-2 * p * (x * qm_gauss_derivative t p x + ↑t * qm_gauss_derivative (t - 1) p x)) (qm_gauss_derivative t p x)) = … -/ simp
  | succ n ih =>
    --> ih : ∀ (t : ℕ), outR q r n t x (-2 * p) (qm_gauss_derivative t p x) (qm_gauss_derivative (t - 1) p x) = ∑ i ∈ range (n + 1), qm_gauss_derivative (t + i) p x * cnvR q r (t + i) (t + i - (riR r + rjR r))
    --> ⊢ ∀ (t : ℕ), outR q r (n + 1) t x (-2 * p) (qm_gauss_derivative t p x) (qm_gauss_derivative (t - 1) p x) = ∑ i ∈ range (n + 1 + 1), …
    intro t
    --> t : ℕ
    have := ih (t + 1)
    --> this : outR q r n (t + 1) x (-2 * p) (qm_gauss_derivative (t + 1) p x) (qm_gauss_derivative (t + 1 - 1) p x) = ∑ i ∈ range (n + 1), qm_gauss_derivative (t + 1 + i) p x * cnvR q r (t + 1 + i) (t + 1 + i - (riR r + rjR r))
    rw [Nat.add_sub_cancel] at this
    --> this : outR q r n (t + 1) x (-2 * p) (qm_gauss_derivative (t + 1) p x) (qm_gauss_derivative t p x) = …
    rw [outR, if_neg (by omega), gd_succR, Nat.add_sub_cancel, this, sum_range_succ' _ (n + 1), add_comm]
    --> ⊢ ∑ i ∈ range (n + 1), qm_gauss_derivative (t + 1 + i) p x * cnvR q r (t + 1 + i) (t + 1 + i - (riR r + rjR r)) + qm_gauss_derivative t p x * cnvR q r t (t - (riR r + rjR r)) = ∑ k ∈ range (n + 1), qm_gauss_derivative (t + (k + 1)) p x * cnvR q r (t + (k + 1)) (t + (k + 1) - (riR r + rjR r)) + qm_gauss_derivative (t + 0) p x * cnvR q r (t + 0) (t + 0 - (riR r + rjR r))
    simp only [add_zero, add_assoc t 1, add_comm 1]
def exR (q r k : ℕ) := BB.t1 (ra k) (rdR q) (ksR (rkR q)) (riR q) (ktR (rkR q)) (rjR q) (ksR (rkR r)) (riR r) (ktR (rkR r)) (rjR r)
theorem valR_eq {q r k} (h : rdR q = rdR r) (g : 0 ≤ ra k) : valR q r k = (if rdR q = 2 then rc k else 1) * exR q r k := by
  have p (s t) : 0 < BB.a s + BB.a t := add_pos (EX_pos s) (EX_pos t)
  have o (p x) := outR_eq q r p x (riR q + rjR q + (riR r + rjR r)) 0
  --> o : ∀ (p x : ℝ), outR q r (riR q + rjR q + (riR r + rjR r)) 0 x (-2 * p) (qm_gauss_derivative 0 p x) (qm_gauss_derivative (0 - 1) p x) = ∑ i ∈ range (riR q + rjR q + (riR r + rjR r) + 1), qm_gauss_derivative (0 + i) p x * cnvR q r (0 + i) (0 + i - (riR r + rjR r))
  have z (p x) : qm_gauss_derivative 0 p x = 1 := by rw [qm_gauss_derivative]; /-> ⊢ (if 0 = 0 then 1 else -2 * p * if 0 = 1 then x else x * qm_gauss_derivative (0 - 1) p x + ↑(0 - 1) * qm_gauss_derivative (0 - 2) p x) = 1 -/ simp
  simp only [Nat.zero_sub, z, zero_add] at o
  --> o : ∀ (p x : ℝ), outR q r (riR q + rjR q + (riR r + rjR r)) 0 x (-2 * p) 1 1 = ∑ x_1 ∈ …, qm_gauss_derivative x_1 p x * cnvR q r x_1 (x_1 - (riR r + rjR r))
  replace o := fun p x => (o p x).trans (conv_sum (riR q + rjR q) (riR r + rjR r) (RER q) (RNR r) fun n => qm_gauss_derivative n p x)
  --> o : ∀ (p x : ℝ), … = ∑ i ∈ range (riR q + rjR q + 1), RER q i * ∑ j ∈ range (riR r + rjR r + 1), RNR r j * qm_gauss_derivative (i + j) p x
  simp only [valR, o, KFR, exR, Bas.t1, Bas.f, line_mul (p _ _).ne']
  rw [two1_sum (p _ _) (p _ _) g, mul_assoc]
  simp only [RNR, RER, ← h]; rfl
theorem JR_eq (P : Pots) (F : EriR.Facts) {p q r s} (hp : p < nR) (hq : q < nR) (hr : r < nR) (hs : s < nR) :
    JR p q r s = two Rf (ao (amR p) * ao (amR q)) (ao (amR r) * ao (amR s)) := by
  rw [Rf, ao, BB.two P.ra]; refine sc fun k hk => ?_
  --> k : ℕ;  hk : k < nr
  --> ⊢ T1R (posR (pidR p q 0) (pidR r s 0)) k * T1R (posR (pidR p q 1) (pidR r s 1)) k * T1R (posR (pidR p q 2) (pidR r s 2)) k = rc k * ∏ k_1, BB.t1 (ra k) (↑k_1) (BB.s (amR p)) (BB.l (amR p) ↑k_1) (BB.s (amR q)) (BB.l (amR q) ↑k_1) (BB.s (amR r)) (BB.l (amR r) ↑k_1) (BB.s (amR s)) (BB.l (amR s) ↑k_1)
  have key (d) (hd : d < 3) : T1R (posR (pidR p q d) (pidR r s d)) k = (if d = 2 then rc k else 1) * BB.t1 (ra k) d
      (gp (amR p)) (gl (amR p) d) (gp (amR q)) (gl (amR q) d) (gp (amR r)) (gl (amR r) d) (gp (amR s)) (gl (amR s) d) := by
    obtain ⟨a1, a2, a3⟩ := F.1 p hp q hq d hd
    --> a1 : pidR p q d < dimR 2;  a2 : rdR (pidR p q d) = d
    --> a3 : ksR (rkR (pidR p q d)) = gp (amR p) ∧ riR (pidR p q d) = gl (amR p) d ∧ ktR (rkR (pidR p q d)) = gp (amR q) ∧ rjR (pidR p q d) = gl (amR q) d ∨ ksR (rkR (pidR p q d)) = gp (amR q) ∧ riR (pidR p q d) = gl (amR q) d ∧ ktR (rkR (pidR p q d)) = gp (amR p) ∧ rjR (pidR p q d) = gl (amR p) d
    obtain ⟨b1, b2, b3⟩ := F.1 r hr s hs d hd
    --> b1 : pidR r s d < dimR 2;  b2 : rdR (pidR r s d) = d
    --> b3 : ksR (rkR (pidR r s d)) = gp (amR r) ∧ riR (pidR r s d) = gl (amR r) d ∧ ktR (rkR (pidR r s d)) = gp (amR s) ∧ rjR (pidR r s d) = gl (amR s) d ∨ ksR (rkR (pidR r s d)) = gp (amR s) ∧ riR (pidR r s d) = gl (amR s) d ∧ ktR (rkR (pidR r s d)) = gp (amR r) ∧ rjR (pidR r s d) = gl (amR r) d
    generalize pidR p q d = x at *; generalize pidR r s d = y at *
    --> x : ℕ;  a1 : x < dimR 2;  a2 : rdR x = d
    --> a3 : ksR (rkR x) = gp (amR p) ∧ riR x = gl (amR p) d ∧ ktR (rkR x) = gp (amR q) ∧ rjR x = gl (amR q) d ∨ ksR (rkR x) = gp (amR q) ∧ riR x = gl (amR q) d ∧ ktR (rkR x) = gp (amR p) ∧ rjR x = gl (amR p) d
    --> y : ℕ;  b1 : y < dimR 2;  b2 : rdR y = d
    --> b3 : ksR (rkR y) = gp (amR r) ∧ riR y = gl (amR r) d ∧ ktR (rkR y) = gp (amR s) ∧ rjR y = gl (amR s) d ∨ ksR (rkR y) = gp (amR s) ∧ riR y = gl (amR s) d ∧ ktR (rkR y) = gp (amR r) ∧ rjR y = gl (amR r) d
    --> ⊢ T1R (posR x y) k = …
    obtain ⟨c1, c2⟩ := (F.2.1 x a1 y b1).resolve_left (by simp [a2, b2])
    --> c1 : zrR (posR x y / 16) = max x y;  c2 : zsR (posR x y) = min x y
    have : T1R (posR x y) k = (if d = 2 then rc k else 1) * exR x y k := by
      rw [T1R, c1, c2]; rcases le_total x y with h | h
      --> h : x ≤ y  ⊢ valR (max x y) (min x y) k = (if d = 2 then rc k else 1) * exR x y k
      · rw [max_eq_right h, min_eq_left h, valR_eq (b2.trans a2.symm) (P.ra k hk), exR, exR, a2, b2, BB.t1_swap (P.ra k hk)]
      --> h : y ≤ x  ⊢ valR (max x y) (min x y) k = (if d = 2 then rc k else 1) * exR x y k
      · rw [max_eq_left h, min_eq_right h, valR_eq (a2.trans b2.symm) (P.ra k hk), a2]
    rw [this, exR, a2]; refine congrArg _ ?_
    --> ⊢ BB.t1 (ra k) d (ksR (rkR x)) (riR x) (ktR (rkR x)) (rjR x) (ksR (rkR y)) (riR y) (ktR (rkR y)) (rjR y) = …
    rcases a3 with ⟨e1, e2, e3, e4⟩ | ⟨e1, e2, e3, e4⟩ <;> rcases b3 with ⟨f1, f2, f3, f4⟩ | ⟨f1, f2, f3, f4⟩ <;> rw [e1, e2, e3, e4, f1, f2, f3, f4]
    --> e1 : ksR (rkR x) = gp (amR p);  e2 : riR x = gl (amR p) d;  e3 : ktR (rkR x) = gp (amR q)
    --> e4 : rjR x = gl (amR q) d;  f1 : ksR (rkR y) = gp (amR s);  f2 : riR y = gl (amR s) d
    --> f3 : ktR (rkR y) = gp (amR r);  f4 : rjR y = gl (amR r) d
    --> ⊢ BB.t1 (ra k) d (gp (amR p)) (gl (amR p) d) (gp (amR q)) (gl (amR q) d) (gp (amR s)) (gl (amR s) d) (gp (amR r)) (gl (amR r) d) = …
    · exact BB.t1_right ..
    --> e1 : ksR (rkR x) = gp (amR q);  e2 : riR x = gl (amR q) d;  e3 : ktR (rkR x) = gp (amR p)
    --> e4 : rjR x = gl (amR p) d;  f1 : ksR (rkR y) = gp (amR r);  f2 : riR y = gl (amR r) d
    --> f3 : ktR (rkR y) = gp (amR s);  f4 : rjR y = gl (amR s) d
    --> ⊢ BB.t1 (ra k) d (gp (amR q)) (gl (amR q) d) (gp (amR p)) (gl (amR p) d) (gp (amR r)) (gl (amR r) d) (gp (amR s)) (gl (amR s) d) = …
    · exact BB.t1_left ..
    --> e1 : ksR (rkR x) = gp (amR q);  e2 : riR x = gl (amR q) d;  e3 : ktR (rkR x) = gp (amR p)
    --> e4 : rjR x = gl (amR p) d;  f1 : ksR (rkR y) = gp (amR s);  f2 : riR y = gl (amR s) d
    --> f3 : ktR (rkR y) = gp (amR r);  f4 : rjR y = gl (amR r) d
    --> ⊢ BB.t1 (ra k) d (gp (amR q)) (gl (amR q) d) (gp (amR p)) (gl (amR p) d) (gp (amR s)) (gl (amR s) d) (gp (amR r)) (gl (amR r) d) = …
    · exact (BB.t1_left ..).trans (BB.t1_right ..)
  rw [key 0 (by simp), key 1 (by simp), key 2 (by simp), Fin.prod_univ_three]; simp [BB]; ring
end W
end
end

-- Module Rho
section
noncomputable section
namespace W
open Finset QM QM.Fock

def tn (f g : Space → ℝ) (y : Config 2) : ℝ := f (y 0) * g (y 1)
def sy (s : ℝ) (f g : Space → ℝ) (y : Config 2) : ℝ := f (y 0) * g (y 1) + s * (g (y 0) * f (y 1))
variable {f g f' g' : Space → ℝ} {N up : ℕ} {ψ : Config N → ℝ}
theorem ttn (hf : Trial f) (hg : Trial g) : Trial (tn f g) := by unfold tn; fun_prop
theorem tsy (s) (hf : Trial f) (hg : Trial g) : Trial (sy s f g) := (ttn hf hg).add ((ttn hg hf).const_mul s)
theorem sy_left (s n e c) : sy s (cmb n e c) g = cmb n (fun i => sy s (e i) g) c := by
  funext y; simp only [sy, cmb, sum_mul, mul_sum, ← sum_add_distrib]; sums; /-> y : Config 2;  x✝ : x✝¹ < n  ⊢ c x✝¹ * e x✝¹ (y 0) * g (y 1) + s * (g (y 0) * (c x✝¹ * e x✝¹ (y 1))) = c x✝¹ * (e x✝¹ (y 0) * g (y 1) + s * (g (y 0) * e x✝¹ (y 1))) -/ ring
theorem sy_right (s n e c) : sy s g (cmb n e c) = cmb n (fun i => sy s g (e i)) c := by
  funext y; simp only [sy, cmb, sum_mul, mul_sum, ← sum_add_distrib]; sums; /-> y : Config 2;  x✝ : x✝¹ < n  ⊢ g (y 0) * (c x✝¹ * e x✝¹ (y 1)) + s * (c x✝¹ * e x✝¹ (y 0) * g (y 1)) = c x✝¹ * (g (y 0) * e x✝¹ (y 1) + s * (e x✝¹ (y 0) * g (y 1))) -/ ring
theorem f_sy {Q} (h : IsForm Trial Q) {F : Config 2 → ℝ} (hF : Trial F) (s) (hf : Trial f) (hg : Trial g) :
    Q F (sy s f g) = Q F (tn f g) + s * Q F (tn g f) := by
  rw [add_comm, ← h.linear F hF s _ _ (ttn hg hf) (ttn hf hg)]; congr 1; funext y; /-> y : Config 2  ⊢ sy s f g y = (s • tn g f + tn f g) y -/ exact add_comm _ _

def rho1 (ψ : Config N → ℝ) (f g : Space → ℝ) : ℝ := ∑ i, rdm₁ ψ i f g
def rho2 (ψ : Config N → ℝ) (F G : Config 2 → ℝ) : ℝ := ∑ i, ∑ j ∈ Iio i, (rdm₂ ψ i j F G + rdm₂ ψ j i F G)
theorem rdmF {E : Type} [NormedAddCommGroup E] [NormedSpace ℝ E] [FiniteDimensional ℝ E] [MeasureSpace E] [BorelSpace E]
    [(volume : Measure E).IsAddHaarMeasure] (s : Slice E (Config N)) (hψ : Rapid ψ) : IsForm Trial (s.rdm ψ) := by
  refine ⟨isSubspace_trial, fun f g hf hg => s.rdm_comm hψ (by fun_prop) (by fun_prop), fun f hf t u v hu hv => ?_⟩
  --> f : E → ℝ;  hf : Trial f;  t : ℝ;  u v : E → ℝ;  hu : Trial u;  hv : Trial v
  --> ⊢ s.rdm ψ f (t • u + v) = t * s.rdm ψ f u + s.rdm ψ f v
  have w {f : E → ℝ} (h : Trial f) : Weight f := by fun_prop
  have := s.rdm_sum (t := univ) (f := ![u, v]) hψ (by simp [w hu, w hv]) (w hf) ![t, 1]
  --> this : s.rdm ψ (fun y => ∑ a, ![t, 1] a * ![u, v] a y) f = ∑ a, ![t, 1] a * s.rdm ψ (![u, v] a) f
  rw [s.rdm_comm hψ (w hf) (w hu), s.rdm_comm hψ (w hf) (w hv), s.rdm_comm hψ (w hf) (w (isSubspace_trial.closed t u v hu hv))]
  --> ⊢ s.rdm ψ (t • u + v) f = t * s.rdm ψ u f + s.rdm ψ v f
  simpa using! this
theorem rho1F (hψ : Rapid ψ) : IsForm Trial (rho1 ψ) := by
  have h (i) : IsForm Trial (rdm₁ ψ i) := by convert rdmF (Slice.one i) hψ; funext f g; /-> f g : Space → ℝ  ⊢ rdm₁ ψ i f g = (Slice.one i).rdm ψ f g -/ simp
  exact ⟨isSubspace_trial, fun f g hf hg => sum_congr rfl fun i _ => (h i).symm f g hf hg, fun f hf t u v hu hv => by
    --> f : Space → ℝ;  hf : Trial f;  t : ℝ;  u v : Space → ℝ;  hu : Trial u;  hv : Trial v
    --> ⊢ rho1 ψ f (t • u + v) = t * rho1 ψ f u + rho1 ψ f v
    simp only [rho1, (h _).linear f hf t u v hu hv, sum_add_distrib, mul_sum]⟩
theorem rho2F (hψ : Rapid ψ) : IsForm Trial (rho2 ψ) := by
  have h {i j} (n : i ≠ j) : IsForm Trial (rdm₂ ψ i j) := by convert rdmF (Slice.several _ (Slice.injective_pair n)) hψ; funext f g; /-> f g : Config 2 → ℝ  ⊢ rdm₂ ψ i j f g = (Slice.several ![i, j] ⋯).rdm ψ f g -/ simp
  refine ⟨isSubspace_trial, fun f g hf hg => sum_congr rfl fun i _ => sum_congr rfl fun j hj => ?_, fun f hf t u v hu hv => ?_⟩
  --> f g : Config 2 → ℝ;  hf : Trial f;  hg : Trial g;  i : Fin N;  x✝ : i ∈ univ;  j : Fin N
  --> hj : j ∈ Iio i  ⊢ rdm₂ ψ i j f g + rdm₂ ψ j i f g = rdm₂ ψ i j g f + rdm₂ ψ j i g f
  · rw [(h (mem_Iio.1 hj).ne).symm f g hf hg, (h (mem_Iio.1 hj).ne').symm f g hf hg]
  --> f : Config 2 → ℝ;  hf : Trial f;  t : ℝ;  u v : Config 2 → ℝ;  hu : Trial u;  hv : Trial v
  --> ⊢ rho2 ψ f (t • u + v) = t * rho2 ψ f u + rho2 ψ f v
  · simp only [rho2, mul_sum, ← sum_add_distrib]
    --> ⊢ ∑ i, ∑ j < i, (rdm₂ ψ i j f (t • u + v) + rdm₂ ψ j i f (t • u + v)) = ∑ x, ∑ x_1 < x, (t * (rdm₂ ψ x x_1 f u + rdm₂ ψ x_1 x f u) + (rdm₂ ψ x x_1 f v + rdm₂ ψ x_1 x f v))
    refine sum_congr rfl fun i _ => sum_congr rfl fun j hj => ?_
    --> i : Fin N;  x✝ : i ∈ univ;  j : Fin N;  hj : j ∈ Iio i
    --> ⊢ rdm₂ ψ i j f (t • u + v) + rdm₂ ψ j i f (t • u + v) = t * (rdm₂ ψ i j f u + rdm₂ ψ j i f u) + (rdm₂ ψ i j f v + rdm₂ ψ j i f v)
    rw [(h (mem_Iio.1 hj).ne).linear f hf t u v hu hv, (h (mem_Iio.1 hj).ne').linear f hf t u v hu hv]; /-> ⊢ t * rdm₂ ψ i j f u + rdm₂ ψ i j f v + (t * rdm₂ ψ j i f u + rdm₂ ψ j i f v) = … -/ ring

theorem lift_rho2 (hψ : Test ψ) {ι : Type} (s : Finset ι) (c : ι → ℝ) {F G : ι → Config 2 → ℝ} (hF : ∀ a, Trial (F a)) (hG : ∀ a, Trial (G a))
    {w : ℝ → ℝ} (hw : Weight fun y : Config 2 => w ‖y 0 - y 1‖)
    (h : ∀ u, Test u → ∑ a ∈ s, c a * (ov (F a) u * ov (G a) u) ≤ pot (fun y => w ‖y 0 - y 1‖) u u) :
    ∑ a ∈ s, c a * rho2 ψ (F a) (G a) ≤ 2 * ∑ i, ∑ j ∈ Iio i, ∫ x, w ‖x i - x j‖ * ψ x ^ 2 := by
  classical
  have k {i j} (n : i ≠ j) : ∑ a ∈ s, c a * rdm₂ ψ i j (F a) (G a) ≤ ∫ x, w ‖x i - x j‖ * ψ x ^ 2 := by
    have := lift₂ (t := s.disjSum s) (f := Sum.elim F G) (c := 0) (e := 0)
      (M := Sum.elim (fun a => Sum.elim 0 fun b => if a = b then -c a else 0) 0) hψ n hw
      (by rintro (a | a) _; exacts [(hF a).rapid.weight, (hG a).rapid.weight]) fun u hu _ => by
        --> u : (Fin 2 → Space) → ℝ;  hu : Test u
        --> x✝ : (∀ (x : Fin N → Space), ψ (x ∘ ⇑(Equiv.swap i j)) = -ψ x) → Pauli 2 u
        --> ⊢ 0 * ∫ (y : Fin 2 → Space), u y ^ 2 ≤ (0 * ((∫ (y : Config 2), gradSqOf 0 u y) + ∫ (y : Config 2), gradSqOf 1 u y) + ∫ (y : Config 2), w ‖y 0 - y 1‖ * u y ^ 2) + ∑ a ∈ s.disjSum s, ∑ b ∈ s.disjSum s, Sum.elim (fun a => Sum.elim 0 fun b => if a = b then -c a else 0) 0 a b * ((∫ (y : Config 2), Sum.elim F G a y * u y) * ∫ (y : Config 2), Sum.elim F G b y * u y)
        simpa +contextual [ov, pot, sq] using h u hu
    --> this : 0 * ∫ (x : Config N), ψ x ^ 2 ≤ (0 * ((∫ (x : Config N), gradSqOf i ψ x) + ∫ (x : Config N), gradSqOf j ψ x) + ∫ (x : Config N), w ‖![x i, x j] 0 - ![x i, x j] 1‖ * ψ x ^ 2) + ∑ a ∈ s.disjSum s, ∑ b ∈ s.disjSum s, Sum.elim (fun a => Sum.elim 0 fun b => if a = b then -c a else 0) 0 a b * rdm₂ ψ i j (Sum.elim F G a) (Sum.elim F G b)
    simpa +contextual using this
  simp only [rho2, mul_sum]
  --> ⊢ ∑ a ∈ s, ∑ x, ∑ i < x, c a * (rdm₂ ψ x i (F a) (G a) + rdm₂ ψ i x (F a) (G a)) ≤ ∑ x, ∑ i < x, 2 * ∫ (x_1 : Config N), w ‖x_1 x - x_1 i‖ * ψ x_1 ^ 2
  refine sum_comm.trans_le (sum_le_sum fun i _ => sum_comm.trans_le (sum_le_sum fun j hj => ?_))
  --> i : Fin N;  x✝ : i ∈ univ;  j : Fin N;  hj : j ∈ Iio i
  --> ⊢ ∑ x ∈ s, c x * (rdm₂ ψ i j (F x) (G x) + rdm₂ ψ j i (F x) (G x)) ≤ 2 * ∫ (x : Config N), w ‖x i - x j‖ * ψ x ^ 2
  have a := k (mem_Iio.1 hj).ne; have b := k (mem_Iio.1 hj).ne'
  --> a : ∑ a ∈ s, c a * rdm₂ ψ j i (F a) (G a) ≤ ∫ (x : Config N), w ‖x j - x i‖ * ψ x ^ 2
  --> b : ∑ a ∈ s, c a * rdm₂ ψ i j (F a) (G a) ≤ ∫ (x : Config N), w ‖x i - x j‖ * ψ x ^ 2
  simp only [fun x : Config N => norm_sub_rev (x j) (x i)] at a
  --> a : ∑ a ∈ s, c a * rdm₂ ψ j i (F a) (G a) ≤ ∫ (x : Config N), w ‖x i - x j‖ * ψ x ^ 2
  simp only [mul_add, sum_add_distrib]; /-> ⊢ ∑ x ∈ s, c x * rdm₂ ψ i j (F x) (G x) + ∑ x ∈ s, c x * rdm₂ ψ j i (F x) (G x) ≤ … -/ linarith

variable (hP : Pauli up ψ) (hψ : Rapid ψ)
include hP hψ
theorem rho1_eq (hf : Trial f) (hg : Trial g) :
    rho1 ψ f g = ∑ s ∈ range 2, inner ℝ (destroy s f (embed up ψ)) (destroy s g (embed up ψ)) := by
  simp only [inner_destroy₁ _ hP hψ hf.rapid hg.rapid]; /-> ⊢ rho1 ψ f g = ∑ x ∈ range 2, spinRdm₁ up ψ x f g -/ exact sum_by_spin up _
theorem rho2_eq (hf : Trial f) (hg : Trial g) (hf' : Trial f') (hg' : Trial g') : rho2 ψ (tn f g) (tn f' g') =
    ∑ s ∈ range 2, ∑ t ∈ range 2, inner ℝ (destroy t g (destroy s f (embed up ψ))) (destroy t g' (destroy s f' (embed up ψ))) := by
  simp only [inner_destroy₂ _ _ hP hψ hf.rapid hg.rapid hf'.rapid hg'.rapid]
  --> ⊢ rho2 ψ (tn f g) (tn f' g') = ∑ x ∈ range 2, ∑ x_1 ∈ range 2, spinRdm₂ up ψ x x_1 f g f' g'
  exact sum_pairs_by_spin up fun i j => rdm₂ ψ i j (tn f g) (tn f' g')
theorem rho2_swap (hf : Trial f) (hg : Trial g) (hf' : Trial f') (hg' : Trial g') :
    rho2 ψ (tn g f) (tn g' f') = rho2 ψ (tn f g) (tn f' g') := by
  rw [rho2_eq hP hψ hf hg hf' hg', rho2_eq hP hψ hg hf hg' hf', sum_comm]; sums
  --> x✝² : x✝³ < 2;  x✝ : x✝¹ < 2
  --> ⊢ inner ℝ ((destroy x✝³ f) ((destroy x✝¹ g) (embed up ψ))) ((destroy x✝³ f') ((destroy x✝¹ g') (embed up ψ))) = inner ℝ ((destroy x✝¹ g) ((destroy x✝³ f) (embed up ψ))) ((destroy x✝¹ g') ((destroy x✝³ f') (embed up ψ)))
  rw [destroy_destroy (f := f), destroy_destroy (f := f'), inner_neg_neg]
theorem rho2_flip {s} (ss : s * s = 1) (hf : Trial f) (hg : Trial g) (hf' : Trial f') (hg' : Trial g') :
    rho2 ψ (sy s f g) (tn g' f') = s * rho2 ψ (sy s f g) (tn f' g') := by
  have F := rho2F hψ
  --> F : IsForm Trial (rho2 ψ)
  rw [F.symm _ _ (tsy s hf hg) (ttn hg' hf'), F.symm _ _ (tsy s hf hg) (ttn hf' hg'), f_sy F (ttn hg' hf') s hf hg,
    f_sy F (ttn hf' hg') s hf hg, rho2_swap hP hψ hf' hg' hf hg, rho2_swap hP hψ hf' hg' hg hf]
  --> ⊢ rho2 ψ (tn f' g') (tn g f) + s * rho2 ψ (tn f' g') (tn f g) = s * (rho2 ψ (tn f' g') (tn f g) + s * rho2 ψ (tn f' g') (tn g f))
  linear_combination -rho2 ψ (tn f' g') (tn g f) * ss

omit hP hψ in
theorem inner_cc (hf : Trial f) (hg : Trial g) (s t) (u w : Fock) : inner ℝ (create s f u) (create t g w) =
    (if s = t then ov f g else 0) * inner ℝ u w - inner ℝ (destroy t g u) (destroy s f w) := by
  rw [inner_create, destroy_create _ _ _ hf.rapid hg.rapid, inner_sub_right, real_inner_smul_right, ← inner_destroy]; /-> ⊢ (if s = t then ∫ (y : Space), f y * g y else 0) * inner ℝ u w - … = (if s = t then ov f g else 0) * inner ℝ u w - inner ℝ ((destroy t g) u) ((destroy s f) w) -/ rfl

/-- The square that pays for pair excitations with one-body energy. -/
theorem t2 {ι : Type} (I : Finset ι) {e : Space → ℝ} (he : Trial e) {p q v : ι → Space → ℝ} {s l : ι → ℝ} (hp : ∀ a, Trial (p a))
    (hq : ∀ a, Trial (q a)) (hv : ∀ a, Trial (v a)) (ss : ∀ a, s a * s a = 1) (hl : ∀ a ∈ I, 0 < l a)
    (np : ∀ a ∈ I, ov (p a) (p a) ≤ 1 ∧ ov (q a) (q a) ≤ 1) :
    0 ≤ rho1 ψ e e + 2 * ∑ a ∈ I, rho2 ψ (sy (s a) (p a) (q a)) (tn e (v a)) +
      ∑ a ∈ I, ∑ b ∈ I, ov (v a) (v b) * rho2 ψ (sy (s a) (p a) (q a)) (sy (s b) (p b) (q b)) +
      16 * (∑ a ∈ I, l a) * ∑ b ∈ I, rho1 ψ (v b) (v b) / l b := by
  let A (a σ τ) (u : Fock) := destroy τ (q a) (destroy σ (p a) u) + s a • destroy τ (p a) (destroy σ (q a) u)
  have F := rho2F hψ
  --> F : IsForm Trial (rho2 ψ)
  have r1 (a) {f g} (hf : Trial f) (hg : Trial g) : rho2 ψ (sy (s a) (p a) (q a)) (tn f g) =
      ∑ σ ∈ range 2, ∑ τ ∈ range 2, inner ℝ (A a σ τ (embed up ψ)) (destroy τ g (destroy σ f (embed up ψ))) := by
    rw [F.symm _ _ (tsy _ (hp a) (hq a)) (ttn hf hg), f_sy F (ttn hf hg) _ (hp a) (hq a), rho2_eq hP hψ hf hg (hp a) (hq a), rho2_eq hP hψ hf hg (hq a) (hp a)]
    --> ⊢ ∑ s ∈ range 2, ∑ t ∈ range 2, inner ℝ ((destroy t g) ((destroy s f) (embed up ψ))) ((destroy t (q a)) ((destroy s (p a)) (embed up ψ))) + s a * ∑ s ∈ range 2, ∑ t ∈ range 2, inner ℝ ((destroy t g) ((destroy s f) (embed up ψ))) ((destroy t (p a)) ((destroy s (q a)) (embed up ψ))) = …
    simp only [mul_sum, ← sum_add_distrib]; sums
    --> x✝² : x✝³ < 2;  x✝ : x✝¹ < 2
    --> ⊢ inner ℝ ((destroy x✝¹ g) ((destroy x✝³ f) (embed up ψ))) ((destroy x✝¹ (q a)) ((destroy x✝³ (p a)) (embed up ψ))) + s a * inner ℝ ((destroy x✝¹ g) ((destroy x✝³ f) (embed up ψ))) ((destroy x✝¹ (p a)) ((destroy x✝³ (q a)) (embed up ψ))) = inner ℝ (A a x✝³ x✝¹ (embed up ψ)) ((destroy x✝¹ g) ((destroy x✝³ f) (embed up ψ)))
    rw [← real_inner_smul_right, ← inner_add_right, real_inner_comm]
  have r2 (a b) : rho2 ψ (sy (s a) (p a) (q a)) (sy (s b) (p b) (q b)) =
      ∑ σ ∈ range 2, ∑ τ ∈ range 2, inner ℝ (A a σ τ (embed up ψ)) (A b σ τ (embed up ψ)) := by
    rw [f_sy F (tsy _ (hp a) (hq a)) _ (hp b) (hq b), r1 a (hp b) (hq b), r1 a (hq b) (hp b)]
    --> ⊢ ∑ σ ∈ range 2, ∑ τ ∈ range 2, inner ℝ (A a σ τ (embed up ψ)) ((destroy τ (q b)) ((destroy σ (p b)) (embed up ψ))) + s b * ∑ σ ∈ range 2, ∑ τ ∈ range 2, inner ℝ (A a σ τ (embed up ψ)) ((destroy τ (p b)) ((destroy σ (q b)) (embed up ψ))) = …
    simp only [mul_sum, ← sum_add_distrib]; sums
    --> x✝² : x✝³ < 2;  x✝ : x✝¹ < 2
    --> ⊢ inner ℝ (A a x✝³ x✝¹ (embed up ψ)) ((destroy x✝¹ (q b)) ((destroy x✝³ (p b)) (embed up ψ))) + s b * inner ℝ (A a x✝³ x✝¹ (embed up ψ)) ((destroy x✝¹ (p b)) ((destroy x✝³ (q b)) (embed up ψ))) = inner ℝ (A a x✝³ x✝¹ (embed up ψ)) (A b x✝³ x✝¹ (embed up ψ))
    rw [← real_inner_smul_right, ← inner_add_right]
  have le1 {f} (hf : Trial f) (n : ov f f ≤ 1) (σ) (u : Fock) : inner ℝ (destroy σ f u) (destroy σ f u) ≤ inner ℝ u u := by
    have := inner_cc hf hf σ σ u u
    --> this : inner ℝ ((create σ f) u) ((create σ f) u) = (if σ = σ then ov f f else 0) * inner ℝ u u - inner ℝ ((destroy σ f) u) ((destroy σ f) u)
    rw [if_pos rfl] at this
    --> this : inner ℝ ((create σ f) u) ((create σ f) u) = ov f f * inner ℝ u u - inner ℝ ((destroy σ f) u) ((destroy σ f) u)
    nlinarith [real_inner_self_nonneg (x := create σ f u), real_inner_self_nonneg (x := u)]
  have le4 (a) (ha : a ∈ I) (σ τ τ' f) (u : Fock) :
      inner ℝ (destroy τ' f (A a σ τ u)) (destroy τ' f (A a σ τ u)) ≤ 4 * inner ℝ (destroy τ' f u) (destroy τ' f u) := by
    have : destroy τ' f (A a σ τ u) = A a σ τ (destroy τ' f u) := by
      simp only [A, map_add, map_smul, destroy_destroy τ' (f := f), map_neg, neg_neg]
    rw [this]; generalize destroy τ' f u = u
    --> this : (destroy τ' f) (A a σ τ u✝) = A a σ τ ((destroy τ' f) u✝)
    --> ⊢ inner ℝ (A a σ τ u) (A a σ τ u) ≤ 4 * inner ℝ u u
    have x := (le1 (hq a) (np a ha).2 τ _).trans (le1 (hp a) (np a ha).1 σ u)
    --> x : inner ℝ ((destroy τ (q a)) ((destroy σ (p a)) u)) ((destroy τ (q a)) ((destroy σ (p a)) u)) ≤ inner ℝ u u
    have y := (le1 (hp a) (np a ha).1 τ _).trans (le1 (hq a) (np a ha).2 σ u)
    --> y : inner ℝ ((destroy τ (p a)) ((destroy σ (q a)) u)) ((destroy τ (p a)) ((destroy σ (q a)) u)) ≤ inner ℝ u u
    simp only [A]
    --> ⊢ inner ℝ ((destroy τ (q a)) ((destroy σ (p a)) u) + s a • (destroy τ (p a)) ((destroy σ (q a)) u)) ((destroy τ (q a)) ((destroy σ (p a)) u) + s a • (destroy τ (p a)) ((destroy σ (q a)) u)) ≤ 4 * inner ℝ u u
    generalize destroy τ (q a) (destroy σ (p a) u) = X at *; generalize destroy τ (p a) (destroy σ (q a) u) = Y at *
    --> X : Fock;  x : inner ℝ X X ≤ inner ℝ u u;  Y : Fock;  y : inner ℝ Y Y ≤ inner ℝ u u
    --> ⊢ inner ℝ (X + s a • Y) (X + s a • Y) ≤ 4 * inner ℝ u u
    have z := real_inner_self_nonneg (x := X - s a • Y)
    --> z : 0 ≤ inner ℝ (X - s a • Y) (X - s a • Y)
    have w : inner ℝ (s a • Y) (s a • Y) = inner ℝ Y Y := by rw [real_inner_smul_left, real_inner_smul_right, ← mul_assoc, ss, one_mul]
    rw [real_inner_sub_sub_self] at z; rw [real_inner_add_add_self]; /-> z : 0 ≤ inner ℝ X X - 2 * inner ℝ X (s a • Y) + inner ℝ (s a • Y) (s a • Y)  ⊢ inner ℝ X X + 2 * inner ℝ X (s a • Y) + inner ℝ (s a • Y) (s a • Y) ≤ 4 * inner ℝ u u -/ linarith
  simp only [r1 _ he (hv _), r2, rho1_eq hP hψ he he]
  --> ⊢ 0 ≤ ∑ s ∈ range 2, inner ℝ ((destroy s e) (embed up ψ)) ((destroy s e) (embed up ψ)) + 2 * ∑ x ∈ I, ∑ σ ∈ range 2, ∑ τ ∈ range 2, inner ℝ (A x σ τ (embed up ψ)) ((destroy τ (v x)) ((destroy σ e) (embed up ψ))) + ∑ x ∈ I, ∑ x_1 ∈ I, ov (v x) (v x_1) * ∑ σ ∈ range 2, ∑ τ ∈ range 2, inner ℝ (A x σ τ (embed up ψ)) (A x_1 σ τ (embed up ψ)) + …
  have r3 (b) := rho1_eq hP hψ (hv b) (hv b)
  --> r3 : ∀ (b : ι), rho1 ψ (v b) (v b) = ∑ s ∈ range 2, inner ℝ ((destroy s (v b)) (embed up ψ)) ((destroy s (v b)) (embed up ψ))
  clear r1 r2
  generalize embed up ψ = Ψ at *
  --> Ψ : Fock
  --> r3 : ∀ (b : ι), rho1 ψ (v b) (v b) = ∑ s ∈ range 2, inner ℝ ((destroy s (v b)) Ψ) ((destroy s (v b)) Ψ)
  --> ⊢ 0 ≤ ∑ s ∈ range 2, inner ℝ ((destroy s e) Ψ) ((destroy s e) Ψ) + 2 * ∑ x ∈ I, ∑ σ ∈ range 2, ∑ τ ∈ range 2, inner ℝ (A x σ τ Ψ) ((destroy τ (v x)) ((destroy σ e) Ψ)) + ∑ x ∈ I, ∑ x_1 ∈ I, ov (v x) (v x_1) * ∑ σ ∈ range 2, ∑ τ ∈ range 2, inner ℝ (A x σ τ Ψ) (A x_1 σ τ Ψ) + …
  let C (σ a) := ∑ τ ∈ range 2, create τ (v a) (A a σ τ Ψ)
  have key (a) (ha : a ∈ I) (b) (hb : b ∈ I) (σ) : inner ℝ (C σ a) (C σ b) ≤
      ov (v a) (v b) * ∑ τ ∈ range 2, inner ℝ (A a σ τ Ψ) (A b σ τ Ψ) + 4 * (l a * (rho1 ψ (v b) (v b) / l b)) + 4 * (l b * (rho1 ψ (v a) (v a) / l a)) := by
    have la := hl a ha; have lb := hl b hb
    --> la : 0 < l a;  lb : 0 < l b
    have c (τ τ') : -inner ℝ (destroy τ' (v b) (A a σ τ Ψ)) (destroy τ (v a) (A b σ τ' Ψ)) ≤
        2 * (l a * (inner ℝ (destroy τ' (v b) Ψ) (destroy τ' (v b) Ψ) / l b)) + 2 * (l b * (inner ℝ (destroy τ (v a) Ψ) (destroy τ (v a) Ψ) / l a)) := by
      have z := real_inner_self_nonneg (x := l a • destroy τ' (v b) (A a σ τ Ψ) + l b • destroy τ (v a) (A b σ τ' Ψ))
      --> z : 0 ≤ inner ℝ (l a • (destroy τ' (v b)) (A a σ τ Ψ) + l b • (destroy τ (v a)) (A b σ τ' Ψ)) (l a • (destroy τ' (v b)) (A a σ τ Ψ) + l b • (destroy τ (v a)) (A b σ τ' Ψ))
      simp only [real_inner_add_add_self, real_inner_smul_left, real_inner_smul_right] at z
      --> z : 0 ≤ l a * (l a * inner ℝ ((destroy τ' (v b)) (A a σ τ Ψ)) ((destroy τ' (v b)) (A a σ τ Ψ))) + 2 * (l b * (l a * inner ℝ ((destroy τ' (v b)) (A a σ τ Ψ)) ((destroy τ (v a)) (A b σ τ' Ψ)))) + l b * (l b * inner ℝ ((destroy τ (v a)) (A b σ τ' Ψ)) ((destroy τ (v a)) (A b σ τ' Ψ)))
      field_simp
      --> ⊢ -(… * l a * l b) ≤ 2 * (l a ^ 2 * … + l b ^ 2 * …)
      linarith [mul_le_mul_of_nonneg_left (le4 a ha σ τ τ' (v b) Ψ) (sq_nonneg (l a)), mul_le_mul_of_nonneg_left (le4 b hb σ τ' τ (v a) Ψ) (sq_nonneg (l b))]
    simp only [C, r3, sum_range_succ, sum_range_zero, zero_add, inner_add_left, inner_add_right, inner_cc (hv _) (hv _), add_div,
      if_true, zero_ne_one, one_ne_zero, if_false]
    linarith [c 0 0, c 0 1, c 1 0, c 1 1]
  have sq (σ) : 0 ≤ inner ℝ (destroy σ e Ψ) (destroy σ e Ψ) + 2 * ∑ a ∈ I, ∑ τ ∈ range 2, inner ℝ (A a σ τ Ψ) (destroy τ (v a) (destroy σ e Ψ)) +
      ∑ a ∈ I, ∑ b ∈ I, ov (v a) (v b) * ∑ τ ∈ range 2, inner ℝ (A a σ τ Ψ) (A b σ τ Ψ) + 8 * (∑ a ∈ I, l a) * ∑ b ∈ I, rho1 ψ (v b) (v b) / l b := by
    have z := real_inner_self_nonneg (x := ∑ a ∈ I, C σ a + destroy σ e Ψ)
    --> z : 0 ≤ inner ℝ (∑ a ∈ I, C σ a + (destroy σ e) Ψ) (∑ a ∈ I, C σ a + (destroy σ e) Ψ)
    have k := sum_le_sum fun a ha => sum_le_sum fun b hb => key a ha b hb σ
    --> k : ∑ i ∈ I, ∑ i_1 ∈ I, inner ℝ (C σ i) (C σ i_1) ≤ ∑ i ∈ I, ∑ i_1 ∈ I, (ov (v i) (v i_1) * ∑ τ ∈ range 2, inner ℝ (A i σ τ Ψ) (A i_1 σ τ Ψ) + 4 * (l i * (rho1 ψ (v i_1) (v i_1) / l i_1)) + 4 * (l i_1 * (rho1 ψ (v i) (v i) / l i)))
    have o (a) : inner ℝ (C σ a) (destroy σ e Ψ) = ∑ τ ∈ range 2, inner ℝ (A a σ τ Ψ) (destroy τ (v a) (destroy σ e Ψ)) := by
      simp only [C, sum_inner, inner_create]
    simp only [real_inner_add_add_self, sum_inner, o] at z
    --> z : 0 ≤ ∑ i ∈ I, inner ℝ (C σ i) (∑ a ∈ I, C σ a) + 2 * ∑ x ∈ I, ∑ τ ∈ range 2, inner ℝ (A x σ τ Ψ) ((destroy τ (v x)) ((destroy σ e) Ψ)) + inner ℝ ((destroy σ e) Ψ) ((destroy σ e) Ψ)
    simp only [inner_sum] at z
    --> z : 0 ≤ ∑ x ∈ I, ∑ i ∈ I, inner ℝ (C σ x) (C σ i) + … + …
    simp only [sum_add_distrib, ← mul_sum, ← sum_mul] at k
    --> k : … ≤ ∑ x ∈ I, ∑ x_1 ∈ I, ov (v x) (v x_1) * ∑ τ ∈ range 2, inner ℝ (A x σ τ Ψ) (A x_1 σ τ Ψ) + 4 * ((∑ i ∈ I, l i) * ∑ i ∈ I, rho1 ψ (v i) (v i) / l i) + 4 * ((∑ i ∈ I, l i) * ∑ i ∈ I, rho1 ψ (v i) (v i) / l i)
    linarith
  have a := sq 0; have b := sq 1
  --> a : 0 ≤ inner ℝ ((destroy 0 e) Ψ) ((destroy 0 e) Ψ) + 2 * ∑ a ∈ I, ∑ τ ∈ range 2, inner ℝ (A a 0 τ Ψ) ((destroy τ (v a)) ((destroy 0 e) Ψ)) + ∑ a ∈ I, ∑ b ∈ I, ov (v a) (v b) * ∑ τ ∈ range 2, inner ℝ (A a 0 τ Ψ) (A b 0 τ Ψ) + (8 * ∑ a ∈ I, l a) * ∑ b ∈ I, rho1 ψ (v b) (v b) / l b
  --> b : 0 ≤ inner ℝ ((destroy 1 e) Ψ) ((destroy 1 e) Ψ) + 2 * ∑ a ∈ I, ∑ τ ∈ range 2, inner ℝ (A a 1 τ Ψ) ((destroy τ (v a)) ((destroy 1 e) Ψ)) + ∑ a ∈ I, ∑ b ∈ I, ov (v a) (v b) * ∑ τ ∈ range 2, inner ℝ (A a 1 τ Ψ) (A b 1 τ Ψ) + (8 * ∑ a ∈ I, l a) * ∑ b ∈ I, rho1 ψ (v b) (v b) / l b
  simp only [sum_range_succ, sum_range_zero, zero_add, mul_add, sum_add_distrib] at a b ⊢
  --> a : 0 ≤ … + (2 * ∑ x ∈ I, inner ℝ (A x 0 0 Ψ) ((destroy 0 (v x)) ((destroy 0 e) Ψ)) + 2 * ∑ x ∈ I, inner ℝ (A x 0 1 Ψ) ((destroy 1 (v x)) ((destroy 0 e) Ψ))) + (∑ x ∈ I, ∑ x_1 ∈ I, ov (v x) (v x_1) * inner ℝ (A x 0 0 Ψ) (A x_1 0 0 Ψ) + ∑ x ∈ I, ∑ x_1 ∈ I, ov (v x) (v x_1) * inner ℝ (A x 0 1 Ψ) (A x_1 0 1 Ψ)) + …
  --> b : 0 ≤ … + (2 * ∑ x ∈ I, inner ℝ (A x 1 0 Ψ) ((destroy 0 (v x)) ((destroy 1 e) Ψ)) + 2 * ∑ x ∈ I, inner ℝ (A x 1 1 Ψ) ((destroy 1 (v x)) ((destroy 1 e) Ψ))) + (∑ x ∈ I, ∑ x_1 ∈ I, ov (v x) (v x_1) * inner ℝ (A x 1 0 Ψ) (A x_1 1 0 Ψ) + ∑ x ∈ I, ∑ x_1 ∈ I, ov (v x) (v x_1) * inner ℝ (A x 1 1 Ψ) (A x_1 1 1 Ψ)) + …
  --> ⊢ (long)
  linarith
end W
end
end

-- Module Baz
def Baz.Facts : Prop :=
  (∀ «p» : ℕ, «p» < Numerics.«nR» → ((Numerics.«amR» «p») = «p»)) ∧
  (∀ «b» : ℕ, «b» < (4 : ℕ) → (∀ «t» : ℕ, «t» < (Numerics.«nt» «b») → (((Numerics.«ta» «b» «t») < Numerics.«nR») ∧ (((Numerics.«tc» «b» «t») < Numerics.«nR») ∧ ((((Numerics.«gl» (Numerics.«ta» «b» «t») (2 : … (the rest restates the numerics in Lean)
section
set_option maxHeartbeats 150000
noncomputable section
namespace W
open Finset QM Numerics

def RF : (Config 2 → ℝ) → (Config 2 → ℝ) → ℝ := pot fun y => Rf ‖y 0 - y 1‖
def mode (p : ℕ) := cmb (cl p) (fun j => ao (ci p j)) (cv p)
theorem tmode (p) : Trial (mode p) := trial_cmb (fun _ => tao _) _ _
def PairU (b k : ℕ) := sy (sg b) (mode (Numerics.lp b k)) (mode (lq b k))
def PairX (b k : ℕ) := cmb (xn b k) (fun a => cmb (xl b k a) (fun j => sy (sg b) (ao a) (ao (xi (xo b k a + j)))) fun j => xv (xo b k a + j)) fun _ => 1
theorem tPU (b k) : Trial (PairU b k) := tsy _ (tmode _) (tmode _)
theorem tPX (b k) : Trial (PairX b k) := trial_cmb (fun _ => trial_cmb (fun _ => tsy _ (tao _) (tao _)) _ _) _ _
def term (b t : ℕ) := sy (sg b) (ao (ta b t)) (ao (tc b t))
theorem tterm (b t) : Trial (term b t) := tsy _ (tao _) (tao _)
def mirror : Space ≃ₗᵢ[ℝ] Space := .piLpCongrRight 2 fun k => if k = 2 then .neg ℝ else .refl ℝ ℝ
theorem ao_mirror (p x) : ao p (mirror x) = (-1) ^ gl p 2 * ao p x := by
  simp only [ao, BB.prod, Fin.prod_univ_three]
  --> ⊢ BB.f (↑0) (BB.s p) (BB.l p ↑0) ((mirror x).ofLp 0) * BB.f (↑1) (BB.s p) (BB.l p ↑1) ((mirror x).ofLp 1) * BB.f (↑2) (BB.s p) (BB.l p ↑2) ((mirror x).ofLp 2) = (-1) ^ gl p 2 * (BB.f (↑0) (BB.s p) (BB.l p ↑0) (x.ofLp 0) * BB.f (↑1) (BB.s p) (BB.l p ↑1) (x.ofLp 1) * BB.f (↑2) (BB.s p) (BB.l p ↑2) (x.ofLp 2))
  have z : BB.X (BB.s p) 2 = 0 := rfl
  simp [mirror, Bas.f, Gaussian.line, z]; rw [neg_pow]; simp only [BB]; ring

def Cls (b : ℕ) (F : Config 2 → ℝ) : Prop :=
  Trial F ∧ (∀ y, F (y ∘ Equiv.swap 0 1) = sg b * F y) ∧ ∀ y : Config 2, F (fun i => mirror (y i)) = (-1) ^ (b / 2) * F y
theorem cls_cmb {b n F} (h : ∀ j < n, Cls b (F j)) (c) : Cls b (cmb n F c) := by
  refine ⟨?_, fun y => ?_, fun y => ?_⟩
  --> ⊢ Trial (cmb n F c)
  · convert isSubspace_trial.sum (fun j hj => (h j (mem_range.1 hj)).1) c; funext y; /-> y : Config 2  ⊢ cmb n F c y = (∑ a ∈ range n, c a • F a) y -/ simp [cmb]
  --> y : Fin 2 → Space  ⊢ cmb n F c (y ∘ ⇑(Equiv.swap 0 1)) = sg b * cmb n F c y
  · simp only [cmb, mul_sum]; /-> ⊢ ∑ i ∈ range n, c i * F i (y ∘ ⇑(Equiv.swap 0 1)) = ∑ i ∈ range n, sg b * (c i * F i y) -/ exact sc fun j hj => by rw [(h j hj).2.1]; /-> j : ℕ;  hj : j < n  ⊢ c j * (sg b * F j y) = sg b * (c j * F j y) -/ ring
  --> y : Config 2  ⊢ (cmb n F c fun i => mirror (y i)) = (-1) ^ (b / 2) * cmb n F c y
  · simp only [cmb, mul_sum]; /-> ⊢ (∑ i ∈ range n, c i * F i fun i => mirror (y i)) = ∑ i ∈ range n, (-1) ^ (b / 2) * (c i * F i y) -/ exact sc fun j hj => by rw [(h j hj).2.2]; /-> j : ℕ;  hj : j < n  ⊢ c j * ((-1) ^ (b / 2) * F j y) = (-1) ^ (b / 2) * (c j * F j y) -/ ring
theorem cls_orth {b c F G} (hb : b < 4) (hc : c < 4) (n : b ≠ c) (hF : Cls b F) (hG : Cls c G) : RF F G = 0 := by
  have x : sg b * sg c * RF F G = RF F G := by
    refine Eq.trans ?_ (integral_relabel (Equiv.swap 0 1) _)
    --> ⊢ sg b * sg c * RF F G = ∫ (x : Config 2), (fun y => Rf ‖y 0 - y 1‖) (x ∘ ⇑(Equiv.swap 0 1)) * (F (x ∘ ⇑(Equiv.swap 0 1)) * G (x ∘ ⇑(Equiv.swap 0 1)))
    rw [RF, pot, ← integral_const_mul]; congr 1; funext y
    --> y : Config 2
    --> ⊢ sg b * sg c * (Rf ‖y 0 - y 1‖ * (F y * G y)) = (fun y => Rf ‖y 0 - y 1‖) (y ∘ ⇑(Equiv.swap 0 1)) * (F (y ∘ ⇑(Equiv.swap 0 1)) * G (y ∘ ⇑(Equiv.swap 0 1)))
    rw [hF.2.1, hG.2.1]; simp [norm_sub_rev]; /-> ⊢ sg b * sg c * (Rf ‖y 0 - y 1‖ * (F y * G y)) = Rf ‖y 0 - y 1‖ * (sg b * F y * (sg c * G y)) -/ ring
  have y : (-1) ^ (b / 2) * (-1) ^ (c / 2) * RF F G = RF F G := by
    have := (similarity mirror 0 one_pos fun y : Config 2 => Rf ‖y 0 - y 1‖ * (F y * G y)).1
    --> this : ∫ (x : Config 2), Rf ‖(fun i => 1 • mirror (x i) + 0) 0 - (fun i => 1 • mirror (x i) + 0) 1‖ * ((F fun i => 1 • mirror (x i) + 0) * G fun i => 1 • mirror (x i) + 0) = (∫ (x : Config 2), Rf ‖x 0 - x 1‖ * (F x * G x)) / 1 ^ (2 * 3)
    simp only [one_smul, add_zero, one_pow, div_one, hF.2.2, hG.2.2, ← map_sub, LinearIsometryEquiv.norm_map] at this
    --> this : ∫ (x : Config 2), Rf ‖x 0 - x 1‖ * ((-1) ^ (b / 2) * F x * ((-1) ^ (c / 2) * G x)) = ∫ (x : Config 2), Rf ‖x 0 - x 1‖ * (F x * G x)
    refine Eq.trans ?_ this
    --> ⊢ … = ∫ (x : Config 2), Rf ‖x 0 - x 1‖ * ((-1) ^ (b / 2) * F x * ((-1) ^ (c / 2) * G x))
    rw [RF, pot, ← integral_const_mul]; congr 1; funext y; /-> y : Config 2  ⊢ (-1) ^ (b / 2) * (-1) ^ (c / 2) * (Rf ‖y 0 - y 1‖ * (F y * G y)) = Rf ‖y 0 - y 1‖ * ((-1) ^ (b / 2) * F y * ((-1) ^ (c / 2) * G y)) -/ ring
  generalize RF F G = r at x y
  --> r : ℝ;  x : sg b * sg c * r = r;  y : (-1) ^ (b / 2) * (-1) ^ (c / 2) * r = r  ⊢ r = 0
  interval_cases b <;> interval_cases c <;> first | omega | (norm_num [sg] at x y; linarith)

def In (b : ℕ) (F : Config 2 → ℝ) (ev : (ℕ → ℝ) → ℝ) : Prop :=
  Cls b F ∧ ∀ X, Trial X → ∀ col : ℕ → ℝ, (∀ t < nt b, col t = RF X (term b t)) → ev col = RF X F
def TG (b t u : ℕ) := TT (tbase b (max t u) + min t u)
theorem bil_padr {n m k A x y} (h : k ≤ m) : bil n m (fun i j => if j < k then A i j else 0) x y = bil n k A x y :=
  sc fun i _ => (cut h fun j _ hj => by simp [hj.not_gt]).trans (sc fun j hj => by simp [hj])
theorem bil_padl {n m k A x y} (h : k ≤ n) : bil n m (fun i j => if i < k then A i j else 0) x y = bil k m A x y :=
  (cut h fun j _ hj => by simp [hj.not_gt]).trans (sc fun j hj => by simp [hj])

variable (P : Pots) (E : EriR.Facts) (F : Baz.Facts)
include P
theorem wR : Weight fun y : Config 2 => Rf ‖y 0 - y 1‖ := (slow_gs P.ra (by fun_prop : Continuous fun y : Config 2 => ‖y 0 - y 1‖)).weight
theorem wL : Weight fun y : Config 2 => Lf ‖y 0 - y 1‖ := (slow_gs P.ua (by fun_prop : Continuous fun y : Config 2 => ‖y 0 - y 1‖)).weight
theorem RFF : IsForm Trial RF := potF (wR P)
theorem in_cmb {b n G} {ev : ℕ → (ℕ → ℝ) → ℝ} (t : ∀ j, Trial (G j)) (h : ∀ j < n, In b (G j) (ev j)) (c) :
    In b (cmb n G c) fun col => ∑ j ∈ range n, c j * ev j col :=
  ⟨cls_cmb (fun j hj => (h j hj).1) c, fun X hX col e => by
    --> ⊢ (fun col => ∑ j ∈ range n, c j * ev j col) col = RF X (cmb n G c)
    rw [f_cmb' (RFF P) t hX]; /-> ⊢ (fun col => ∑ j ∈ range n, c j * ev j col) col = dot n c fun i => RF X (G i) -/ exact sc fun j hj => by rw [(h j hj).2 X hX col e]⟩
include F
theorem in_sy {b p q} (hb : b < 4) (h : okt b p q = 1) : In b (sy (sg b) (ao p) (ao q)) fun col => tsg b p q * col (tix b p q) := by
  obtain ⟨h1, h2, h3⟩ : _ ∧ _ ∧ _ := (Ne.ite_eq_left_iff one_ne_zero).1 h
  --> h1 : tix b p q < nt b;  h2 : ta b (tix b p q) = max p q;  h3 : tc b (tix b p q) = min p q
  have par := (F.2.1 b hb _ h1).2.2
  --> par : (gl (ta b (tix b p q)) 2 + gl (tc b (tix b p q)) 2) % 2 = b / 2
  have : In b (term b (tix b p q)) fun col => col (tix b p q) := by
    refine ⟨⟨tterm _ _, fun y => ?_, fun y => ?_⟩, fun X _ col e => e _ h1⟩
    --> y : Fin 2 → Space  ⊢ term b (tix b p q) (y ∘ ⇑(Equiv.swap 0 1)) = sg b * term b (tix b p q) y
    · simp [term, sy, mul_add, ← mul_assoc (sg b) (sg b), sg_sq]; /-> ⊢ ao (ta b (tix b p q)) (y 1) * ao (tc b (tix b p q)) (y 0) + sg b * (ao (tc b (tix b p q)) (y 1) * ao (ta b (tix b p q)) (y 0)) = sg b * (ao (ta b (tix b p q)) (y 0) * ao (tc b (tix b p q)) (y 1)) + ao (tc b (tix b p q)) (y 0) * ao (ta b (tix b p q)) (y 1) -/ ring
    --> y : Config 2  ⊢ (term b (tix b p q) fun i => mirror (y i)) = (-1) ^ (b / 2) * term b (tix b p q) y
    · rw [← par, ← neg_one_pow_eq_pow_mod_two]; simp only [term, sy, ao_mirror]; ring
  have := in_cmb P (n := 1) (fun _ => tterm b (tix b p q)) (fun _ _ => this) fun _ => tsg b p q
  --> this : In b (cmb 1 (fun x => term b (tix b p q)) fun x => tsg b p q) fun col => ∑ j ∈ range 1, tsg b p q * col (tix b p q)
  simp only [sum_range_one] at this
  --> this : In b (cmb 1 (fun x => term b (tix b p q)) fun x => tsg b p q) fun col => tsg b p q * col (tix b p q)
  convert this using 1
  --> ⊢ sy (sg b) (ao p) (ao q) = cmb 1 (fun x => term b (tix b p q)) fun x => tsg b p q
  funext y; simp only [cmb, sum_range_one, term, h2, h3, tsg]
  --> y : Config 2
  --> ⊢ sy (sg b) (ao p) (ao q) y = (if q ≤ p then 1 else sg b) * sy (sg b) (ao (max p q)) (ao (min p q)) y
  split_ifs with l
  --> l : q ≤ p  ⊢ sy (sg b) (ao p) (ao q) y = 1 * sy (sg b) (ao (max p q)) (ao (min p q)) y
  · simp [l]
  --> l : ¬q ≤ p  ⊢ sy (sg b) (ao p) (ao q) y = sg b * sy (sg b) (ao (max p q)) (ao (min p q)) y
  · rw [max_eq_right (by omega), min_eq_left (by omega)]; simp only [sy, mul_add, ← mul_assoc (sg b) (sg b), sg_sq]; /-> ⊢ ao p (y 0) * ao q (y 1) + sg b * (ao q (y 0) * ao p (y 1)) = sg b * (ao q (y 0) * ao p (y 1)) + 1 * (ao p (y 0) * ao q (y 1)) -/ ring
theorem in_U {b k} (hb : b < 4) (hk : k < nl b) : In b (PairU b k) fun col => ∑ j ∈ range (klen b k), cv (lq b k) j *
    ∑ i ∈ range (hlen b (KI b k j)), HV b (KI b k j) i * col (HI b (KI b k j) i) := by
  obtain ⟨e, h⟩ := F.2.2.2.1 b hb k hk
  --> e : klen b k = cl (lq b k)
  --> h : ∀ j < cl (lq b k), hmode b (KI b k j) = Numerics.lp b k ∧ hao b (KI b k j) = ci (lq b k) j ∧ hlen b (KI b k j) = cl (Numerics.lp b k) ∧ ∀ i < cl (Numerics.lp b k), okt b (ci (Numerics.lp b k) i) (ci (lq b k) j) = 1
  rw [e, PairU, mode.eq_1 (lq b k), sy_right]
  --> ⊢ In b (cmb (cl (lq b k)) (fun i => sy (sg b) (mode (Numerics.lp b k)) (ao (ci (lq b k) i))) (cv (lq b k))) fun col => ∑ j ∈ range (cl (lq b k)), …
  refine in_cmb P (fun _ => tsy _ (tmode _) (tao _)) (fun j hj => ?_) _
  --> j : ℕ;  hj : j < cl (lq b k)
  --> ⊢ In b (sy (sg b) (mode (Numerics.lp b k)) (ao (ci (lq b k) j))) fun col => …
  obtain ⟨h1, h2, h3, h4⟩ := h j hj
  --> h1 : hmode b (KI b k j) = Numerics.lp b k;  h2 : hao b (KI b k j) = ci (lq b k) j
  --> h3 : hlen b (KI b k j) = cl (Numerics.lp b k)
  --> h4 : ∀ i < cl (Numerics.lp b k), okt b (ci (Numerics.lp b k) i) (ci (lq b k) j) = 1
  simp only [HV, HI, h1, h2, h3, mul_assoc]
  --> ⊢ In b … fun col => ∑ x ∈ range (cl (Numerics.lp b k)), cv (Numerics.lp b k) x * (tsg b (ci (Numerics.lp b k) x) (ci (lq b k) j) * col (tix b (ci (Numerics.lp b k) x) (ci (lq b k) j)))
  rw [mode, sy_left]
  --> ⊢ In b (cmb (cl (Numerics.lp b k)) (fun i => sy (sg b) (ao (ci (Numerics.lp b k) i)) (ao (ci (lq b k) j))) (cv (Numerics.lp b k))) …
  exact in_cmb P (fun _ => tsy _ (tao _) (tao _)) (fun i hi => in_sy P F hb (h4 i hi)) _
theorem in_X {b k} (hb : b < 4) (hk : k < nx b) : In b (PairX b k) fun col => ∑ a ∈ range (xn b k),
    ∑ j ∈ range (xl b k a), xv (xo b k a + j) * col (XI b k a j) := by
  have := in_cmb P (b := b) (n := xn b k) (fun _ => trial_cmb (fun _ => tsy _ (tao _) (tao _)) _ _) (fun a ha =>
    in_cmb P (n := xl b k a) (ev := fun j col => col (XI b k a j)) (fun j => tsy (sg b) (tao a) (tao (xi (xo b k a + j)))) (fun j hj => by
      --> a : ℕ;  ha : a < xn b k;  j : ℕ;  hj : j < xl b k a
      --> ⊢ In b (sy (sg b) (ao a) (ao (xi (xo b k a + j)))) fun col => col (XI b k a j)
      obtain ⟨l, -, o⟩ := (F.2.2.2.2.1 b hb).2 k hk a ha j hj
      --> l : xi (xo b k a + j) ≤ a;  o : okt b a (xi (xo b k a + j)) = 1
      simpa only [tsg, l, if_true, one_mul, XI] using in_sy P F hb o) fun j => xv (xo b k a + j)) fun _ => 1
  --> this : In b (cmb (xn b k) (fun x => cmb (xl b k x) (fun x_1 => sy (sg b) (ao x) (ao (xi (xo b k x + x_1)))) fun j => xv (xo b k x + j)) fun x => 1) fun col => ∑ j ∈ range (xn b k), 1 * ∑ j_1 ∈ range (xl b k j), xv (xo b k j + j_1) * col (XI b k j j_1)
  simpa only [one_mul, PairX] using this
include E
theorem TG_eq {b t u} (hb : b < 4) (ht : t < nt b) (hu : u < nt b) : TG b t u = RF (term b t) (term b u) := by
  wlog l : u ≤ t generalizing t u
  --> this : ∀ {t u : ℕ}, t < nt b → u < nt b → u ≤ t → TG b t u = RF (term b t) (term b u);  l : ¬u ≤ t
  · rw [(RFF P).symm _ _ (tterm ..) (tterm ..), ← this hu ht (by omega), TG, TG, max_comm, min_comm]
  --> l : u ≤ t
  obtain ⟨h1, h2, h3⟩ := F.2.2.1 b hb t ht u (by omega)
  --> h1 : rowb ((tbase b t + u) / 256) = b;  h2 : rowt ((tbase b t + u) / 256) = t
  --> h3 : rowu (tbase b t + u) = u
  obtain ⟨a1, a2, -⟩ := F.2.1 b hb t ht
  --> a1 : ta b t < nR;  a2 : tc b t < nR
  obtain ⟨b1, b2, -⟩ := F.2.1 b hb u hu
  --> b1 : ta b u < nR;  b2 : tc b u < nR
  have j {p q r s} (hp : p < nR) (hq : q < nR) (hr : r < nR) (hs : s < nR) : JR p q r s = RF (tn (ao q) (ao s)) (tn (ao p) (ao r)) := by
    rw [JR_eq P E hp hq hr hs, F.1 p hp, F.1 q hq, F.1 r hr, F.1 s hs, RF, pot, (integral_two_particles ?_).1, two]
    --> ⊢ ∫ (x : Space) (y : Space), (ao p * ao q) x * (ao r * ao s) y * Rf ‖x - y‖ = ∫ (y : Space) (z : Space), Rf ‖![y, z] 0 - ![y, z] 1‖ * (tn (ao q) (ao s) ![y, z] * tn (ao p) (ao r) ![y, z])
    · congr 1; funext x; congr 1; funext y; simp [tn]; /-> x y : Space  ⊢ ao p x * ao q x * (ao r y * ao s y) * Rf ‖x - y‖ = Rf ‖x - y‖ * (ao q x * ao s y * (ao p x * ao r y)) -/ ring
    --> ⊢ Integrable (fun y => Rf ‖y 0 - y 1‖ * (tn (ao q) (ao s) y * tn (ao p) (ao r) y)) volume
    have i {V f g : Config 2 → ℝ} (a : Weight V) (b : Trial f) (c : Trial g) : Integrable fun y => V y * (f y * g y) := by fun_prop
    exact i (wR P) (ttn (tao _) (tao _)) (ttn (tao _) (tao _))
  have sw (f g f' g') : RF (tn g f) (tn g' f') = RF (tn f g) (tn f' g') := by
    refine Eq.trans ?_ (integral_relabel (Equiv.swap 0 1) _)
    --> ⊢ RF (tn g f) (tn g' f') = ∫ (x : Config 2), (fun y => Rf ‖y 0 - y 1‖) (x ∘ ⇑(Equiv.swap 0 1)) * (tn f g (x ∘ ⇑(Equiv.swap 0 1)) * tn f' g' (x ∘ ⇑(Equiv.swap 0 1)))
    rw [RF, pot]; congr 1; funext y; simp only [tn, Function.comp_apply, Equiv.swap_apply_left, Equiv.swap_apply_right, norm_sub_rev]; /-> y : Config 2  ⊢ Rf ‖y 0 - y 1‖ * (g (y 0) * f (y 1) * (g' (y 0) * f' (y 1))) = Rf ‖y 0 - y 1‖ * (f (y 1) * g (y 0) * (f' (y 1) * g' (y 0))) -/ ring
  rw [TG, max_eq_left l, min_eq_right l, TT, h1, h2, h3, GG, j a1 b1 a2 b2, j a1 b2 a2 b1, term.eq_1 b u, f_sy (RFF P) (tterm ..) _ (tao _) (tao _)]
  --> ⊢ 2 * (RF (tn (ao (ta b u)) (ao (tc b u))) (tn (ao (ta b t)) (ao (tc b t))) + sg b * RF (tn (ao (tc b u)) (ao (ta b u))) (tn (ao (ta b t)) (ao (tc b t)))) = RF (term b t) (tn (ao (ta b u)) (ao (tc b u))) + sg b * RF (term b t) (tn (ao (tc b u)) (ao (ta b u)))
  simp only [(RFF P).symm _ _ (tterm ..) (ttn (tao _) (tao _))]
  --> ⊢ … = RF (tn (ao (ta b u)) (ao (tc b u))) (term b t) + sg b * RF (tn (ao (tc b u)) (ao (ta b u))) (term b t)
  simp only [term, f_sy (RFF P) (ttn (tao _) (tao _)) _ (tao _) (tao _), sw _ _ (ao (ta b t)) (ao (tc b t))]
  --> ⊢ … = RF (tn (ao (ta b u)) (ao (tc b u))) (tn (ao (ta b t)) (ao (tc b t))) + sg b * RF (tn (ao (tc b u)) (ao (ta b u))) (tn (ao (ta b t)) (ao (tc b t))) + sg b * (RF (tn (ao (tc b u)) (ao (ta b u))) (tn (ao (ta b t)) (ao (tc b t))) + sg b * RF (tn (ao (ta b u)) (ao (tc b u))) (tn (ao (ta b t)) (ao (tc b t))))
  linear_combination -RF (tn (ao (ta b u)) (ao (tc b u))) (tn (ao (ta b t)) (ao (tc b t))) * sg_sq b
theorem col_eq {b G ev} (hb : b < 4) (h : In b G ev) (t) (ht : t < nt b) : ev (TG b t) = RF G (term b t) :=
  (h.2 _ (tterm b t) _ fun _ hu => TG_eq P E F hb ht hu).trans ((RFF P).symm _ _ (tterm ..) h.1.1)

theorem baz_pair {u : Config 2 → ℝ} (hu : Trial u) : ∑ b ∈ range 4, (bil (nl b) (nl b) (MB b) (fun k => ov (PairU b k) u) (fun k => ov (PairU b k) u)
    + 2 * dot (nx b) (fun k => ov (PairU b k) u) fun k => ov (PairX b k) u) ≤ pot (fun y => Lf ‖y 0 - y 1‖) u u := by
  let x (b k) := ov (PairU b k) u
  let g (b) := cmb (nx b) (PairX b) (x b) + cmb (nl b) (PairU b) (mv (nl b) (XG b) (x b))
  have tg (b) : Trial (g b) := (trial_cmb (tPX b) _ _).add (trial_cmb (tPU b) _ _)
  have cg (b) (hb : b < 4) : Cls b (g b) := by
    have a := cls_cmb (fun k hk => (in_X P F hb hk).1) (x b)
    --> a : Cls b (cmb (nx b) (PairX b) (x b))
    have c := cls_cmb (fun k hk => (in_U P F hb hk).1) (mv (nl b) (XG b) (x b))
    --> c : Cls b (cmb (nl b) (PairU b) (mv (nl b) (XG b) (x b)))
    exact ⟨tg b, fun y => by simp only [g, Pi.add_apply, a.2.1, c.2.1, mul_add], fun y => by simp only [g, Pi.add_apply, a.2.2, c.2.2, mul_add]⟩
  have main {G} (hG : Trial G) : 2 * ov G u - RF G G ≤ pot (fun y => Lf ‖y 0 - y 1‖) u u := by
    have i {V f g : Config 2 → ℝ} (a : Weight V) (b : Trial f) (c : Trial g) : Integrable fun y => V y * (f y * g y) := by fun_prop
    rw [sub_le_iff_le_add, ov, RF, pot, pot, ← integral_const_mul, ← integral_add (i (wL P) hu hu) (i (wR P) hG hG)]
    --> ⊢ ∫ (a : Config 2), 2 * (G a * u a) ≤ ∫ (a : Config 2), Lf ‖a 0 - a 1‖ * (u a * u a) + Rf ‖a 0 - a 1‖ * (G a * G a)
    refine integral_mono_ae (by fun_prop) ((i (wL P) hu hu).add (i (wR P) hG hG)) (ae_distinct.mono fun y hy => ?_)
    --> y : Config 2;  hy : ∀ (i j : Fin 2), i ≠ j → y i ≠ y j
    --> ⊢ (fun a => 2 * (G a * u a)) y ≤ (fun a => Lf ‖a 0 - a 1‖ * (u a * u a) + Rf ‖a 0 - a 1‖ * (G a * G a)) y
    have h := P.R ‖y 0 - y 1‖ (norm_pos_iff.2 (sub_ne_zero.2 (hy 0 1 (by simp))))
    --> h : 1 ≤ Lf ‖y 0 - y 1‖ * Rf ‖y 0 - y 1‖
    have p : 0 < Lf ‖y 0 - y 1‖ := (P.L0 _).lt_of_ne fun z => by rw [← z] at h; /-> h : 1 ≤ 0 * Rf ‖y 0 - y 1‖;  z : 0 = Lf ‖y 0 - y 1‖  ⊢ False -/ linarith
    refine le_of_mul_le_mul_left ?_ p
    --> ⊢ Lf ‖y 0 - y 1‖ * (fun a => 2 * (G a * u a)) y ≤ Lf ‖y 0 - y 1‖ * …
    dsimp only
    --> ⊢ Lf ‖y 0 - y 1‖ * (2 * (G y * u y)) ≤ Lf ‖y 0 - y 1‖ * (Lf ‖y 0 - y 1‖ * (u y * u y) + Rf ‖y 0 - y 1‖ * (G y * G y))
    linarith [sq_nonneg (Lf ‖y 0 - y 1‖ * u y - G y), mul_le_mul_of_nonneg_right h (mul_self_nonneg (G y))]
  refine le_of_eq_of_le ?_ (main (trial_cmb tg 4 fun _ => 1))
  --> ⊢ … = 2 * ov (cmb 4 g fun x => 1) u - RF (cmb 4 g fun x => 1) (cmb 4 g fun x => 1)
  rw [f_cmb ovF tg hu, f_cmb₃ (RFF P) tg tg, dot.eq_1 4, bil.eq_1 4, mul_sum, ← sum_sub_distrib]
  --> ⊢ … = ∑ x ∈ range 4, (2 * (1 * ov (g x) u) - ∑ j ∈ range 4, 1 * RF (g x) (g j) * 1)
  refine sc fun b hb => ?_
  --> b : ℕ;  hb : b < 4  ⊢ … = 2 * (1 * ov (g b) u) - ∑ j ∈ range 4, 1 * RF (g b) (g j) * 1
  rw [sum_eq_single_of_mem b (mem_range.2 hb) fun c hc n => by rw [cls_orth hb (mem_range.1 hc) n.symm (cg b hb) (cg c (mem_range.1 hc))]; /-> c : ℕ;  hc : c ∈ range 4;  n : c ≠ b  ⊢ 1 * 0 * 1 = 0 -/ ring]
  --> ⊢ … = 2 * (1 * ov (g b) u) - 1 * RF (g b) (g b) * 1
  have cx (k) (hk : k < nx b) (t) (ht : t < nt b) : B1 b t k = RF (PairX b k) (term b t) := (if_pos ht).trans (col_eq P E F hb (in_X P F hb hk) t ht)
  have ll (k) (hk : k < nl b) (l) (hl : l < nl b) : RLL b k l = RF (PairU b k) (PairU b l) :=
    (in_U P F hb hl).2 _ (tPU b k) (fun t => A2 b t k) (col_eq P E F hb (in_U P F hb hk))
  have xl (k) (hk : k < nx b) (l) (hl : l < nl b) : RXL b k l = RF (PairX b k) (PairU b l) := (in_U P F hb hl).2 _ (tPX b k) (fun t => B1 b t k) (cx k hk)
  have xx (k) (hk : k < nx b) (l) (hl : l < nx b) : RXX b k l = RF (PairX b k) (PairX b l) := (in_X P F hb hl).2 _ (tPX b k) (fun t => B1 b t k) (cx k hk)
  have le := (F.2.2.2.2.1 b hb).1
  --> le : nx b ≤ nl b
  rw [ovF.symm _ _ (tg b) hu, show MB b = fun k l => 2 * XG b k l - tm2 (nl b) (XG b) (fun k l => mx2 (nl b) (RLL b) (XG b) k l + 2 * if l < nx b then RXL b l k else 0) k l
    - if l < nx b then if k < nx b then RXX b k l else 0 else 0 from rfl]
  --> ⊢ ((bil (nl b) (nl b) (fun k l => 2 * XG b k l - tm2 (nl b) (XG b) (fun k l => mx2 (nl b) (RLL b) (XG b) k l + 2 * if l < nx b then RXL b l k else 0) k l - if l < nx b then if k < nx b then RXX b k l else 0 else 0) (fun k => ov (PairU b k) u) fun k => ov (PairU b k) u) + …) = 2 * (1 * ov u (g b)) - 1 * RF (g b) (g b) * 1
  simp only [g, f_sq (RFF P) (trial_cmb (tPX b) _ _) (trial_cmb (tPU b) _ _), f_add ovF hu (trial_cmb (tPX b) _ _) (trial_cmb (tPU b) _ _),
    f_cmb₃ (RFF P) (tPX b) (tPX b), f_cmb₃ (RFF P) (tPX b) (tPU b), f_cmb₃ (RFF P) (tPU b) (tPU b),
    f_cmb' ovF (tPX b) hu, f_cmb' ovF (tPU b) hu, ovF.symm u _ hu (tPX b _), ovF.symm u _ hu (tPU b _),
    bil_add, bil_sub, bil_mul, bil_tm2, bil_mx2, bil_padr le, bil_padl le]
  rw [bil_tr (A := RXL b), bil_congr ll, bil_congr xl, bil_congr xx, bil_dot (A := XG b), dot_comm]
  simp only [x]; ring

theorem baz {N} {ψ : Config N → ℝ} (hψ : Test ψ) : ∑ b ∈ range 4, ∑ k ∈ range (nl b), ∑ l ∈ range (nl b), MB b k l * rho2 ψ (PairU b k) (PairU b l)
    + ∑ b ∈ range 4, ∑ k ∈ range (nx b), 2 * rho2 ψ (PairU b k) (PairX b k) ≤ 2 * ∑ i, ∑ j ∈ Iio i, ∫ x, Lf ‖x i - x j‖ * ψ x ^ 2 := by
  have := lift_rho2 hψ (((range 4).sigma fun b => range (nl b) ×ˢ range (nl b)).disjSum ((range 4).sigma fun b => range (nx b)))
    (Sum.elim (fun a => MB a.1 a.2.1 a.2.2) fun _ => 2) (F := Sum.elim (fun a => PairU a.1 a.2.1) fun a => PairU a.1 a.2)
    (G := Sum.elim (fun a => PairU a.1 a.2.2) fun a => PairX a.1 a.2) (by rintro (a | a) <;> exact tPU ..)
    (by rintro (a | a); exacts [tPU .., tPX ..]) (wL P) fun u hu => le_of_eq_of_le (by
      --> u : Config 2 → ℝ;  hu : Test u  ⊢ (long)
      simp only [sum_disjSum, sum_sigma, sum_product, Sum.elim_inl, Sum.elim_inr, sum_add_distrib, bil, dot, mul_sum]
      --> ⊢ ∑ x ∈ range 4, ∑ x_1 ∈ range (nl x), ∑ x_2 ∈ range (nl x), MB x x_1 x_2 * (ov (PairU x x_1) u * ov (PairU x x_2) u) + ∑ x ∈ range 4, ∑ x_1 ∈ range (nx x), 2 * (ov (PairU x x_1) u * ov (PairX x x_1) u) = ∑ x ∈ range 4, ∑ x_1 ∈ range (nl x), ∑ x_2 ∈ range (nl x), ov (PairU x x_1) u * MB x x_1 x_2 * ov (PairU x x_2) u + ∑ x ∈ range 4, ∑ i ∈ range (nx x), 2 * (ov (PairU x i) u * ov (PairX x i) u)
      congr 1; sums; ring) (baz_pair P E F hu.trial)
  --> this : ∑ a ∈ ((range 4).sigma fun b => range (nl b) ×ˢ range (nl b)).disjSum ((range 4).sigma fun b => range (nx b)), Sum.elim (fun a => MB a.fst a.snd.1 a.snd.2) (fun x => 2) a * rho2 ψ (Sum.elim (fun a => PairU a.fst a.snd.1) (fun a => PairU a.fst a.snd) a) (Sum.elim (fun a => PairU a.fst a.snd.2) (fun a => PairX a.fst a.snd) a) ≤ 2 * ∑ i, ∑ j < i, ∫ (x : Config N), Lf ‖x i - x j‖ * ψ x ^ 2
  simpa only [sum_disjSum, sum_sigma, sum_product, Sum.elim_inl, Sum.elim_inr] using this
end W
end
end

-- Module Car
section
set_option maxHeartbeats 150000
noncomputable section
namespace W
open Finset QM QM.SpinOrbitals

abbrev Mo (count : ℕ → ℕ) := SpinOrbitals (· % 2) count
variable {count : ℕ → ℕ} (m : Mo count)
def ix (p : ℕ) (s : Fin 2) : ℕ := 2 * p + s
theorem δ_ix (p q s t) : δ (ix p s) (ix q t) = if s = t then δ p q else 0 := by
  have : ix p s = ix q t ↔ s = t ∧ p = q := by unfold ix; omega
  simp only [δ, this, ite_and]
theorem sum_ix {α} [AddCommMonoid α] (n) (f : ℕ → α) : ∑ i ∈ range (2 * n), f i = ∑ p ∈ range n, ∑ s, f (ix p s) := by
  induction n with
  --> ⊢ ∑ i ∈ range (2 * 0), f i = ∑ p ∈ range 0, ∑ s, f (ix p s)
  | zero => simp
  --> ih : ∑ i ∈ range (2 * n), f i = ∑ p ∈ range n, ∑ s, f (ix p s)
  --> ⊢ ∑ i ∈ range (2 * (n + 1)), f i = ∑ p ∈ range (n + 1), ∑ s, f (ix p s)
  | succ n ih => rw [mul_add, sum_range_succ, sum_range_succ, ih, sum_range_succ]; /-> ⊢ ∑ p ∈ range n, ∑ s, f (ix p s) + f (2 * n) + f (2 * n + 1) = ∑ x ∈ range n, ∑ s, f (ix x s) + ∑ s, f (ix n s) -/ simp [ix, add_assoc]
def G (p q : ℕ) : ℝ := ∑ s, m.γ (ix p s) (ix q s)
def D (p q r t : ℕ) : ℝ := ∑ s, ∑ u, m.Γ (ix p s) (ix q u) (ix r s) (ix t u)
theorem adj (p u w) : inner ℝ u (m.c p w) = inner ℝ (m.a p u) w := by rw [real_inner_comm, m.adjoint, real_inner_comm]
theorem swR (a b p q s u) : m.Γ a b (ix p s) (ix q u) = -m.Γ a b (ix q u) (ix p s) := by
  simp only [SpinOrbitals.Γ]; /-> ⊢ inner ℝ ((m.a b) ((m.a a) m.Ψ)) ((m.a (ix q u)) ((m.a (ix p s)) m.Ψ)) = -inner ℝ ((m.a b) ((m.a a) m.Ψ)) ((m.a (ix p s)) ((m.a (ix q u)) m.Ψ)) -/ rw [m.aa (ix q u), inner_neg_right]
theorem swL (a b p q s u) : m.Γ (ix p s) (ix q u) a b = -m.Γ (ix q u) (ix p s) a b := by
  simp only [SpinOrbitals.Γ]; /-> ⊢ inner ℝ ((m.a (ix q u)) ((m.a (ix p s)) m.Ψ)) ((m.a b) ((m.a a) m.Ψ)) = -inner ℝ ((m.a (ix p s)) ((m.a (ix q u)) m.Ψ)) ((m.a b) ((m.a a) m.Ψ)) -/ rw [m.aa (ix q u), inner_neg_left]
theorem D_swap (p q r t) : D m q p t r = D m p q r t := by
  rw [D, sum_comm]; refine sum_congr rfl fun _ _ => sum_congr rfl fun _ _ => ?_
  --> x✝³ : Fin 2;  x✝² : x✝³ ∈ univ;  x✝¹ : Fin 2;  x✝ : x✝¹ ∈ univ
  --> ⊢ Γ m (ix q x✝¹) (ix p x✝³) (ix t x✝¹) (ix r x✝³) = Γ m (ix p x✝³) (ix q x✝¹) (ix r x✝³) (ix t x✝¹)
  rw [swR, swL, neg_neg]
theorem a_le (p u) : inner ℝ (m.a p u) (m.a p u) ≤ inner ℝ u u := …  -- left out, as it's much like another proof
theorem abs_D (p q r t) : |D m p q r t| ≤ 4 := by
  have h (a b c d) : |m.Γ a b c d| ≤ 1 := by
    have x := ((a_le m b _).trans (a_le m a m.Ψ)).trans m.normal.le
    --> x : inner ℝ ((m.a b) ((m.a a) m.Ψ)) ((m.a b) ((m.a a) m.Ψ)) ≤ 1
    have y := ((a_le m d _).trans (a_le m c m.Ψ)).trans m.normal.le
    --> y : inner ℝ ((m.a d) ((m.a c) m.Ψ)) ((m.a d) ((m.a c) m.Ψ)) ≤ 1
    exact abs_le_one_iff_mul_self_le_one.2 ((real_inner_mul_inner_self_le _ _).trans (mul_le_one₀ x real_inner_self_nonneg y))
  simp only [D, Fin.sum_univ_two]
  --> ⊢ |Γ m (ix p 0) (ix q 0) (ix r 0) (ix t 0) + Γ m (ix p 0) (ix q 1) (ix r 0) (ix t 1) + (Γ m (ix p 1) (ix q 0) (ix r 1) (ix t 0) + Γ m (ix p 1) (ix q 1) (ix r 1) (ix t 1))| ≤ 4
  grw [abs_add_le, abs_add_le, abs_add_le, h, h, h, h]; /-> ⊢ 1 + 1 + (1 + 1) ≤ 4 -/ norm_num

def NN (b : ℕ) : Module.End ℝ Fock := ∑ i ∈ range (2 * b), m.c i * m.a i
theorem NN_apply (b u) : NN m b u = ∑ i ∈ range (2 * b), m.c i (m.a i u) := by simp [NN]
theorem inner_NN (b u w) : inner ℝ u (NN m b w) = ∑ i ∈ range (2 * b), inner ℝ (m.a i u) (m.a i w) := by
  simp only [NN_apply, inner_sum, adj]
theorem NN_symm (b u w) : inner ℝ (NN m b u) w = inner ℝ u (NN m b w) := by
  rw [real_inner_comm, inner_NN, inner_NN]; /-> ⊢ ∑ i ∈ range (2 * b), inner ℝ ((m.a i) w) ((m.a i) u) = ∑ i ∈ range (2 * b), inner ℝ ((m.a i) u) ((m.a i) w) -/ simp only [real_inner_comm]
theorem NN_c {b p} (h : p < 2 * b) (u) : NN m b (m.c p u) = m.c p (NN m b u) + m.c p u := by
  simp [NN_apply, m.ac _ p, m.cc _ p, δ, sum_add_distrib, apply_ite, h, add_comm]
theorem NN_a {b p} (h : 2 * b ≤ p) (u) : NN m b (m.a p u) = m.a p (NN m b u) := by
  simp only [NN_apply, map_sum]; refine sc fun i hi => ?_
  --> i : ℕ;  hi : i < 2 * b  ⊢ (m.c i) ((m.a i) ((m.a p) u)) = (m.a p) ((m.c i) ((m.a i) u))
  rw [m.ac p, m.aa p, δ, if_neg (by omega)]; /-> ⊢ (m.c i) ((m.a i) ((m.a p) u)) = 0 • (m.a i) u - (m.c i) (-(m.a i) ((m.a p) u)) -/ simp
def NT : Module.End ℝ Fock := m.total 0 + m.total 1
theorem two_δ (p : ℕ) : δ (p % 2) 0 + δ (p % 2) 1 = 1 := by rcases Nat.mod_two_eq_zero_or_one p with h | h <;> simp [δ, h]
theorem NT_a (p u) : NT m (m.a p u) = m.a p (NT m u) - m.a p u := by
  simp only [NT, LinearMap.add_apply, m.total_a, map_add]; rw [eq_sub_of_add_eq (two_δ p)]; /-> ⊢ (m.a p) ((m.total 0) u) - (1 - δ (p % 2) 1) • (m.a p) u + ((m.a p) ((m.total 1) u) - δ (p % 2) 1 • (m.a p) u) = (m.a p) ((m.total 0) u) + (m.a p) ((m.total 1) u) - (m.a p) u -/ module
theorem NT_c (p u) : NT m (m.c p u) = m.c p (NT m u) + m.c p u := by
  simp only [NT, LinearMap.add_apply, m.total_c, map_add]; rw [eq_sub_of_add_eq (two_δ p)]; /-> ⊢ (m.c p) ((m.total 0) u) + (1 - δ (p % 2) 1) • (m.c p) u + ((m.c p) ((m.total 1) u) + δ (p % 2) 1 • (m.c p) u) = (m.c p) ((m.total 0) u) + (m.c p) ((m.total 1) u) + (m.c p) u -/ module
theorem NT_Ψ {N : ℝ} (h : (count 0 : ℝ) + count 1 = N) : NT m m.Ψ = N • m.Ψ := by
  simp only [NT, LinearMap.add_apply, m.total_Ψ, ← h, add_smul]
theorem out_pos (b u) : 0 ≤ inner ℝ u ((NT m - NN m b) u) := by
  have h (s : Fin 2) := m.le_total s ((range b).image (ix · s)) u (by simp [ix]; /-> s : Fin 2  ⊢ ∀ a < b, ↑s ≤ 1 -/ omega)
  --> h : ∀ (s : Fin 2), ∑ p ∈ image (fun x => ix x s) (range b), inner ℝ ((m.a p) u) ((m.a p) u) ≤ inner ℝ u ((m.total ↑s) u)
  have inj (s : Fin 2) : Set.InjOn (ix · s) (range b) := fun a _ b _ e => by simpa [ix] using e
  simp only [sum_image (inj _)] at h
  --> h : ∀ (s : Fin 2), ∑ x ∈ range b, inner ℝ ((m.a (ix x s)) u) ((m.a (ix x s)) u) ≤ inner ℝ u ((m.total ↑s) u)
  simp only [NT, LinearMap.sub_apply, LinearMap.add_apply, inner_sub_right, inner_add_right, inner_NN, sum_ix, Fin.sum_univ_two, sum_add_distrib]
  --> ⊢ 0 ≤ inner ℝ u ((m.total 0) u) + inner ℝ u ((m.total 1) u) - (∑ x ∈ range b, inner ℝ ((m.a (ix x 0)) u) ((m.a (ix x 0)) u) + ∑ x ∈ range b, inner ℝ ((m.a (ix x 1)) u) ((m.a (ix x 1)) u))
  have a := h 0; have b := h 1
  --> inj : ∀ (s : Fin 2), Set.InjOn (fun x => ix x s) ↑(range b✝)
  --> h : ∀ (s : Fin 2), ∑ x ∈ range b✝, inner ℝ ((m.a (ix x s)) u) ((m.a (ix x s)) u) ≤ inner ℝ u ((m.total ↑s) u)
  --> a : ∑ x ∈ range b✝, inner ℝ ((m.a (ix x 0)) u) ((m.a (ix x 0)) u) ≤ inner ℝ u ((m.total ↑0) u)
  --> b : ∑ x ∈ range b✝, inner ℝ ((m.a (ix x 1)) u) ((m.a (ix x 1)) u) ≤ inner ℝ u ((m.total ↑1) u)
  --> ⊢ 0 ≤ … - (∑ x ∈ range b✝, … + ∑ x ∈ range b✝, …)
  simp only [Fin.val_zero, Fin.val_one] at a b; /-> a : ∑ x ∈ range b✝, inner ℝ ((m.a (ix x 0)) u) ((m.a (ix x 0)) u) ≤ inner ℝ u ((m.total 0) u);  b : ∑ x ∈ range b✝, inner ℝ ((m.a (ix x 1)) u) ((m.a (ix x 1)) u) ≤ inner ℝ u ((m.total 1) u) -/ linarith

/-- Fewer than `k` electrons in the first six orbitals. -/
def Few : ℕ → Submodule ℝ Fock
  | 0 => ⊥
  | k + 1 => ⨅ i < 12, (Few k).comap (m.a i)
theorem few_succ {k u} : u ∈ Few m (k + 1) ↔ ∀ i < 12, m.a i u ∈ Few m k := by simp [Few]
theorem few_zero {u} : u ∈ Few m 0 ↔ u = 0 := by simp [Few]
theorem few_a (p) : ∀ {k u}, u ∈ Few m k → m.a p u ∈ Few m k
  | 0, u, h => by simp [(few_zero m).1 h]
  | k + 1, u, h => (few_succ m).2 fun i hi => by rw [m.aa]; /-> ⊢ -(m.a p) ((m.a i) u) ∈ Few m k -/ exact neg_mem (few_a p ((few_succ m).1 h i hi))
theorem few_mono {k u} (h : u ∈ Few m k) : u ∈ Few m (k + 1) := (few_succ m).2 fun i _ => few_a m i h
theorem few_c (p) : ∀ {k u}, u ∈ Few m k → m.c p u ∈ Few m (k + 1)
  | 0, u, h => by simp [(few_zero m).1 h]
  | k + 1, u, h => (few_succ m).2 fun i hi => by
    --> ⊢ (m.a i) ((m.c p) u) ∈ Few m (k + 1)
    rw [m.ac]; /-> ⊢ δ i p • u - (m.c p) ((m.a i) u) ∈ Few m (k + 1) -/ exact sub_mem (Submodule.smul_mem _ _ h) (few_c p ((few_succ m).1 h i hi))
theorem few_split : ∀ {k u}, u ∈ Few m k → ∃ v : ℕ → Fock, (∀ j : ℕ, NN m 6 (v j) = (j : ℝ) • v j) ∧ u = ∑ j ∈ range k, v j
  | 0, u, h => ⟨0, by simp, by simp [(few_zero m).1 h]⟩
  | k + 1, u, h => by
    --> ⊢ ∃ v, (∀ (j : ℕ), (NN m 6) (v j) = ↑j • v j) ∧ u = ∑ j ∈ range (k + 1), v j
    choose! v ev e using fun i hi => few_split ((few_succ m).1 h i hi)
    --> v : ℕ → ℕ → Fock;  ev : ∀ i < 12, ∀ (j : ℕ), (NN m 6) (v i j) = ↑j • v i j
    --> e : ∀ i < 12, (m.a i) u = ∑ j ∈ range k, v i j
    let w (j : ℕ) : Fock := ((j : ℝ) + 1)⁻¹ • ∑ i ∈ range 12, m.c i (v i j)
    have hw (j) : NN m 6 (w j) = ∑ i ∈ range 12, m.c i (v i j) := by
      simp only [w, map_sum, map_smul, smul_sum]; refine sc fun i hi => ?_
      --> i : ℕ;  hi : i < 12  ⊢ (↑j + 1)⁻¹ • (NN m 6) ((m.c i) (v i j)) = (m.c i) (v i j)
      rw [NN_c m (b := 6) hi, ev i hi, map_smul]; match_scalars; /-> ⊢ (↑j + 1)⁻¹ * (↑j * 1 + 1) = 1 -/ field_simp
    refine ⟨fun j => Nat.casesOn j (u - ∑ j ∈ range k, w j) w, ?_, by simp [sum_range_succ']⟩
    --> ⊢ ∀ (j : ℕ), (NN m 6) ((fun j => Nat.casesOn j (u - ∑ j ∈ range k, w j) w) j) = ↑j • (fun j => Nat.casesOn j (u - ∑ j ∈ range k, w j) w) j
    rintro (_ | j)
    --> ⊢ (NN m 6) (… 0) = ↑0 • … 0
    · simp only [Nat.rec_zero, map_sub, map_sum, hw, Nat.cast_zero, zero_smul]
      --> ⊢ (NN m 6) u - ∑ x ∈ range k, ∑ i ∈ range 12, (m.c i) (v i x) = 0
      rw [sub_eq_zero, sum_comm, NN_apply]; /-> ⊢ ∑ i ∈ range (2 * 6), (m.c i) ((m.a i) u) = ∑ y ∈ range 12, ∑ x ∈ range k, (m.c y) (v y x) -/ exact sc fun i hi => by rw [← map_sum, ← e i hi]
    --> j : ℕ  ⊢ (NN m 6) (… (j + 1)) = ↑(j + 1) • … (j + 1)
    · simp only [hw]; simp only [w, Nat.cast_succ]; /-> ⊢ ∑ i ∈ range 12, (m.c i) (v i j) = (↑j + 1) • (↑j + 1)⁻¹ • ∑ i ∈ range 12, (m.c i) (v i j) -/ rw [smul_inv_smul₀ (by positivity)]
theorem few_pos {k : ℕ} {T : Module.End ℝ Fock} (t : ℕ → ℝ) (e : ∀ j < k, ∀ v, NN m 6 v = (j : ℝ) • v → T v = t j • v) (pos : ∀ j < k, 0 ≤ t j)
    (u) (h : u ∈ Few m k) : 0 ≤ inner ℝ u (T u) := by
  obtain ⟨v, ev, rfl⟩ := few_split m h
  --> v : ℕ → Fock;  ev : ∀ (j : ℕ), (NN m 6) (v j) = ↑j • v j;  h : ∑ j ∈ range k, v j ∈ Few m k
  --> ⊢ 0 ≤ inner ℝ (∑ j ∈ range k, v j) (T (∑ j ∈ range k, v j))
  rw [map_sum, inner_sum]; refine sum_nonneg fun j hj => ?_
  --> j : ℕ;  hj : j ∈ range k  ⊢ 0 ≤ inner ℝ (∑ j ∈ range k, v j) (T (v j))
  rw [mem_range] at hj
  --> hj : j < k
  rw [e j hj _ (ev j), real_inner_smul_right, sum_inner]
  --> ⊢ 0 ≤ t j * ∑ i ∈ range k, inner ℝ (v i) (v j)
  refine mul_nonneg (pos j hj) (sum_nonneg fun i _ => ?_)
  --> i : ℕ;  x✝ : i ∈ range k  ⊢ 0 ≤ inner ℝ (v i) (v j)
  have := NN_symm m 6 (v i) (v j)
  --> this : inner ℝ ((NN m 6) (v i)) (v j) = inner ℝ (v i) ((NN m 6) (v j))
  rw [ev, ev, real_inner_smul_left, real_inner_smul_right, mul_eq_mul_right_iff, Nat.cast_inj] at this
  --> this : i = j ∨ inner ℝ (v i) (v j) = 0
  rcases this with rfl | z
  --> hj : i < k  ⊢ 0 ≤ inner ℝ (v i) (v i)
  exacts [real_inner_self_nonneg, z.ge]

def Ch : ℕ → Module.End ℝ Fock
  | 0 => 1
  | k + 1 => ((k : ℝ) + 1)⁻¹ • (NN m 6 * Ch k - (k : ℝ) • Ch k)
theorem Ch_comm {T : Module.End ℝ Fock} (h : ∀ u, NN m 6 (T u) = T (NN m 6 u)) (k u) : Ch m k (T u) = T (Ch m k u) := by
  induction k with
  --> ⊢ (Ch m 0) (T u) = T ((Ch m 0) u)
  | zero => rfl
  --> ih : (Ch m k) (T u) = T ((Ch m k) u)  ⊢ (Ch m (k + 1)) (T u) = T ((Ch m (k + 1)) u)
  | succ k ih => simp [Ch, ih, h]
theorem Ch_symm (k) : ∀ u w, inner ℝ (Ch m k u) w = inner ℝ u (Ch m k w) := by
  induction k with
  --> ⊢ ∀ (u w : Fock), inner ℝ ((Ch m 0) u) w = inner ℝ u ((Ch m 0) w)
  | zero => exact fun _ _ => rfl
  | succ k ih =>
    --> ih : ∀ (u w : Fock), inner ℝ ((Ch m k) u) w = inner ℝ u ((Ch m k) w)
    --> ⊢ ∀ (u w : Fock), inner ℝ ((Ch m (k + 1)) u) w = inner ℝ u ((Ch m (k + 1)) w)
    intro u w
    --> u w : Fock
    simp only [Ch, LinearMap.smul_apply, LinearMap.sub_apply, Module.End.mul_apply, real_inner_smul_left, real_inner_smul_right,
      inner_sub_left, inner_sub_right, NN_symm, ih, Ch_comm m (T := NN m 6) fun _ => rfl]
irreducible_def Pr : Module.End ℝ Fock := Ch m 8
theorem Pr_eig {j : ℕ} (hj : j < 9) {v} (h : NN m 6 v = (j : ℝ) • v) : Pr m v = δ j 8 • v := by
  have e (k) : Ch m k v = (∏ i ∈ range k, ((j : ℝ) - i) / (i + 1)) • v := by
    induction k with
    --> ⊢ (Ch m 0) v = (∏ i ∈ range 0, (↑j - ↑i) / (↑i + 1)) • v
    | zero => simp [Ch]
    --> ih : (Ch m k) v = (∏ i ∈ range k, (↑j - ↑i) / (↑i + 1)) • v
    --> ⊢ (Ch m (k + 1)) v = (∏ i ∈ range (k + 1), (↑j - ↑i) / (↑i + 1)) • v
    | succ k ih => simp only [Ch, LinearMap.smul_apply, LinearMap.sub_apply, Module.End.mul_apply, ih, map_smul, h, prod_range_succ]; /-> ⊢ (↑k + 1)⁻¹ • ((∏ i ∈ range k, (↑j - ↑i) / (↑i + 1)) • ↑j • v - ↑k • (∏ i ∈ range k, (↑j - ↑i) / (↑i + 1)) • v) = ((∏ i ∈ range k, (↑j - ↑i) / (↑i + 1)) * ((↑j - ↑k) / (↑k + 1))) • v -/ module
  rw [Pr_def, e]; congr 1
  --> ⊢ ∏ i ∈ range 8, (↑j - ↑i) / (↑i + 1) = δ j 8
  interval_cases j <;> norm_num [prod_range_succ, δ]
theorem Pr_few {u} (h : u ∈ Few m 8) : Pr m u = 0 := by
  obtain ⟨v, ev, rfl⟩ := few_split m h
  --> v : ℕ → Fock;  ev : ∀ (j : ℕ), (NN m 6) (v j) = ↑j • v j;  h : ∑ j ∈ range 8, v j ∈ Few m 8
  --> ⊢ (Pr m) (∑ j ∈ range 8, v j) = 0
  rw [map_sum]; exact sum_eq_zero fun j hj => by
    --> j : ℕ;  hj : j ∈ range 8  ⊢ (Pr m) (v j) = 0
    rw [mem_range] at hj; /-> hj : j < 8 -/ rw [Pr_eig m (by omega) (ev j), δ, if_neg (by omega), zero_smul]
theorem Pr_Pr {u} (h : u ∈ Few m 9) : Pr m (Pr m u) = Pr m u := by
  obtain ⟨v, ev, rfl⟩ := few_split m h
  --> v : ℕ → Fock;  ev : ∀ (j : ℕ), (NN m 6) (v j) = ↑j • v j;  h : ∑ j ∈ range 9, v j ∈ Few m 9
  --> ⊢ (Pr m) ((Pr m) (∑ j ∈ range 9, v j)) = (Pr m) (∑ j ∈ range 9, v j)
  simp only [map_sum]; /-> ⊢ ∑ x ∈ range 9, (Pr m) ((Pr m) (v x)) = ∑ x ∈ range 9, (Pr m) (v x) -/ exact sc fun j hj => by simp only [Pr_eig m hj (ev j), map_smul, δ]; /-> j : ℕ;  hj : j < 9  ⊢ (if j = 8 then 1 else 0) • (if j = 8 then 1 else 0) • v j = (if j = 8 then 1 else 0) • v j -/ split_ifs <;> simp
theorem Pr_symm (u w) : inner ℝ (Pr m u) w = inner ℝ u (Pr m w) := by rw [Pr_def, Ch_symm]
def G1 (p q : ℕ) : ℝ := ∑ s, inner ℝ (m.a (ix p s) m.Ψ) (Pr m (m.a (ix q s) m.Ψ))

def FB (n : ℕ) (T : Module.End ℝ Fock) : (Fin n → Fock) →ₗ[ℝ] (Fin n → Fock) →ₗ[ℝ] ℝ :=
  LinearMap.mk₂ ℝ (fun u w => ∑ k, inner ℝ (u k) (T (w k))) (by simp [inner_add_left, sum_add_distrib])
    (by simp [real_inner_smul_left, mul_sum]) (by simp [inner_add_right, sum_add_distrib]) (by simp [real_inner_smul_right, mul_sum])
theorem FB_apply (n T u w) : FB n T u w = ∑ k, inner ℝ (u k) (T (w k)) := rfl
theorem FB_one (n u w) : FB n 1 u w = ∑ k, inner ℝ (u k) (w k) := rfl
theorem FB_symm (n u w) : FB n 1 u w = FB n 1 w u := by simp only [FB_one, real_inner_comm]
def All (n : ℕ) (S : Submodule ℝ Fock) : Submodule ℝ (Fin n → Fock) := Submodule.pi Set.univ fun _ => S
theorem FB_pos {n T} {S : Submodule ℝ Fock} (h : ∀ u ∈ S, 0 ≤ inner ℝ u ((T : Module.End ℝ Fock) u)) : ∀ u ∈ All n S, 0 ≤ FB n T u u :=
  fun _ hu => by rw [FB_apply]; /-> ⊢ 0 ≤ ∑ k, inner ℝ (x✝ k) (T (x✝ k)) -/ exact sum_nonneg fun k _ => h _ (hu k trivial)
theorem pos_one {n} : ∀ u ∈ All n ⊤, 0 ≤ FB n 1 u u := FB_pos fun _ _ => real_inner_self_nonneg
theorem pos_out (b) : ∀ u ∈ All 2 ⊤, 0 ≤ FB 2 (NT m - NN m b) u u := FB_pos fun u _ => out_pos m b u
theorem top_mem {n} (u : Fin n → Fock) : u ∈ All n ⊤ := fun _ _ => trivial

def vQ (p q : ℕ) : Fin 4 → Fock :=
  ![m.c (ix p 0) (m.c (ix q 0) m.Ψ), m.c (ix p 0) (m.c (ix q 1) m.Ψ), m.c (ix p 1) (m.c (ix q 0) m.Ψ), m.c (ix p 1) (m.c (ix q 1) m.Ψ)]
def ca (p q : ℕ) (s t : Fin 2) := m.c (ix p s) (m.a (ix q t) m.Ψ)
def vT (p q : ℕ) : Fin 5 → Fock := ![ca m p q 0 0 - ca m p q 1 1, ca m p q 0 1, ca m p q 0 1, ca m p q 1 0, ca m p q 1 0]
def vS (p q : ℕ) : Fin 1 → Fock := fun _ => ca m p q 0 0 + ca m p q 1 1
def v1 (_ : ℕ) : Fin 1 → Fock := fun _ => m.Ψ
def vA (p : ℕ) : Fin 2 → Fock := fun s => m.a (ix p s) m.Ψ
def vC (p : ℕ) : Fin 2 → Fock := fun s => m.c (ix p s) m.Ψ
def caa (p q r : ℕ) (s t : Fin 2) := m.c (ix r t) (m.a (ix q t) (m.a (ix p s) m.Ψ))
def cca (p q r : ℕ) (s t : Fin 2) := m.c (ix p s) (m.c (ix q t) (m.a (ix r t) m.Ψ))
def vX (p q r : ℕ) : Fin 4 → Fock := ![caa m p q r 0 0 + caa m p q r 0 1, caa m p q r 1 0 + caa m p q r 1 1,
  cca m p q r 0 0 + cca m p q r 0 1, cca m p q r 1 0 + cca m p q r 1 1]
def vY (p : ℕ) : Fin 4 → Fock := ![vA m p 0 - Pr m (vA m p 0), vA m p 1 - Pr m (vA m p 1), 0, 0]
def vZ (p : ℕ) : Fin 4 → Fock := ![0, 0, vC m p 0, vC m p 1]

macro "spin" "[" l:Lean.Parser.Tactic.simpLemma,* "]" : tactic =>
  `(tactic| simp only [FB_one, G, D, Fin.sum_univ_one, Fin.sum_univ_two, Fin.sum_univ_four, Fin.sum_univ_five, Matrix.cons_val, inner_add_left, inner_add_right,
    inner_sub_left, inner_sub_right, inner_zero_left, inner_zero_right, δ_ix, Fin.reduceEq, Fin.isValue, if_true, if_false, $l,*])
variable (p q r v t u : ℕ)
theorem eQ : FB 4 1 (vQ m p q) (vQ m r t) = 4 * δ p r * δ q t - 2 * δ p t * δ q r - 2 * δ p r * G m t q - 2 * δ q t * G m r p
    + δ p t * G m r q + δ q r * G m t p + D m r t p q := by spin [vQ, m.Q]; ring
theorem eT : FB 5 1 (vT m p q) (vT m r t) = 3 * δ p r * G m q t - 2 * D m q r t p - D m q r p t := by
  spin [vT, ca, m.G, swR m _ _ t p]; ring
theorem eS : FB 1 1 (vS m p q) (vS m r t) = δ p r * G m q t + D m q r p t := by spin [vS, ca, m.G, swR m _ _ t p]; ring
theorem e1S : FB 1 1 (v1 m p) (vS m r t) = G m r t := by spin [vS, v1, ca, adj, SpinOrbitals.γ]
theorem eS1 : FB 1 1 (vS m r t) (v1 m p) = G m r t := by rw [FB_symm, e1S]
theorem e11 : FB 1 1 (v1 m p) (v1 m q) = 1 := by spin [v1, m.normal]
theorem eX : FB 4 1 (vX m p q r) (vX m v t u) = δ r u * D m p q v t + (2 * δ p v * δ q t - δ p t * δ q v) * G m r u
    + 2 * δ p v * D m r t q u - δ q t * D m r v u p - δ p t * D m r v q u - δ q v * D m r t p u := by
  have h (p q r s t u) := eq_sub_of_add_eq (m.T2 p q r s t u)
  --> h : ∀ (p q r s t u : ℕ), inner ℝ ((m.c r) ((m.a q) ((m.a p) m.Ψ))) ((m.c u) ((m.a t) ((m.a s) m.Ψ))) = δ r u * Γ m p q s t + (δ p s * δ q t - δ p t * δ q s) * γ m r u - δ p s * Γ m r t u q - δ q t * Γ m r s u p + δ p t * Γ m r s u q + δ q s * Γ m r t u p - inner ℝ ((m.c p) ((m.c q) ((m.a r) m.Ψ))) ((m.c s) ((m.c t) ((m.a u) m.Ψ)))
  spin [vX, caa, cca, h, swR m _ _ u p, swR m _ _ u q]; ring
theorem eZX : FB 4 1 (vZ m p) (vX m v t u) = 2 * δ p v * G m t u - δ p t * G m v u - D m v t p u := by
  have h (p v t u) : inner ℝ (m.c p m.Ψ) (m.c v (m.c t (m.a u m.Ψ))) = δ p v * m.γ t u - δ p t * m.γ v u + m.Γ v t u p := by
    rw [m.inner_c, m.ac]; simp only [inner_sub_right, real_inner_smul_right, adj, SpinOrbitals.γ, SpinOrbitals.Γ]; /-> ⊢ δ p v * inner ℝ ((m.a t) m.Ψ) ((m.a u) m.Ψ) - (δ p t * inner ℝ ((m.a v) m.Ψ) ((m.a u) m.Ψ) - inner ℝ ((m.a t) ((m.a v) m.Ψ)) ((m.a p) ((m.a u) m.Ψ))) = δ p v * inner ℝ ((m.a t) m.Ψ) ((m.a u) m.Ψ) - δ p t * inner ℝ ((m.a v) m.Ψ) ((m.a u) m.Ψ) + inner ℝ ((m.a t) ((m.a v) m.Ψ)) ((m.a p) ((m.a u) m.Ψ)) -/ ring
  spin [vX, vZ, vC, cca, h, swR m _ _ u p]; ring
theorem eXZ : FB 4 1 (vX m v t u) (vZ m p) = 2 * δ p v * G m t u - δ p t * G m v u - D m v t p u := by rw [FB_symm, eZX]
theorem eZ : FB 4 1 (vZ m p) (vZ m q) = 2 * δ p q - G m q p := by spin [vZ, vC, m.inner_c, m.normal, SpinOrbitals.γ]; /-> ⊢ 0 + 0 + (δ p q * 1 - inner ℝ ((m.a (ix q 0)) m.Ψ) ((m.a (ix p 0)) m.Ψ)) + (δ p q * 1 - inner ℝ ((m.a (ix q 1)) m.Ψ) ((m.a (ix p 1)) m.Ψ)) = 2 * δ p q - (inner ℝ ((m.a (ix q 0)) m.Ψ) ((m.a (ix p 0)) m.Ψ) + inner ℝ ((m.a (ix q 1)) m.Ψ) ((m.a (ix p 1)) m.Ψ)) -/ ring
theorem eh : FB 2 1 (vC m p) (vC m q) = 2 * δ p q - G m q p := by spin [vC, m.inner_c, m.normal, SpinOrbitals.γ]; /-> ⊢ δ p q * 1 - inner ℝ ((m.a (ix q 0)) m.Ψ) ((m.a (ix p 0)) m.Ψ) + (δ p q * 1 - inner ℝ ((m.a (ix q 1)) m.Ψ) ((m.a (ix p 1)) m.Ψ)) = 2 * δ p q - (inner ℝ ((m.a (ix q 0)) m.Ψ) ((m.a (ix p 0)) m.Ψ) + inner ℝ ((m.a (ix q 1)) m.Ψ) ((m.a (ix p 1)) m.Ψ)) -/ ring
theorem eYZ : FB 4 1 (vY m p) (vZ m q) = 0 := by spin [vZ, vY]; /-> ⊢ 0 + 0 + 0 + 0 = 0 -/ ring
theorem eZY : FB 4 1 (vZ m q) (vY m p) = 0 := by rw [FB_symm, eYZ]
theorem FB_sub (n) (S T : Module.End ℝ Fock) (u w) : FB n (S - T) u w = FB n S u w - FB n T u w := by simp [FB_apply, inner_sub_right]
theorem FB_add (n) (S T : Module.End ℝ Fock) (u w) : FB n (S + T) u w = FB n S u w + FB n T u w := by simp [FB_apply, inner_add_right, sum_add_distrib]
theorem FB_smul (n) (c : ℝ) (u w) : FB n (c • 1) u w = c * FB n 1 u w := by simp [FB_apply, real_inner_smul_right, mul_sum]
theorem eAN (b) : FB 2 (NN m b) (vA m p) (vA m q) = ∑ r ∈ range b, D m p r q r := by
  simp only [FB_apply, inner_NN, sum_ix]; rw [sum_comm]; /-> ⊢ ∑ y ∈ range b, ∑ x, ∑ s, inner ℝ ((m.a (ix y s)) (vA m p x)) ((m.a (ix y s)) (vA m q x)) = ∑ r ∈ range b, D m p r q r -/ rfl
theorem Ψ_NN (b) : inner ℝ m.Ψ (NN m b m.Ψ) = ∑ r ∈ range b, G m r r := by rw [inner_NN, sum_ix]; /-> ⊢ ∑ p ∈ range b, ∑ s, inner ℝ ((m.a (ix p s)) m.Ψ) ((m.a (ix p s)) m.Ψ) = ∑ r ∈ range b, G m r r -/ rfl
theorem eCN {b} (h : q < b) : FB 2 (NN m b) (vC m p) (vC m q) =
    2 * δ p q * ∑ r ∈ range b, G m r r + 2 * δ p q - 2 * G m q p - ∑ r ∈ range b, D m q r p r ∨ ¬p < b := by
  refine or_iff_not_imp_right.2 fun hp => ?_
  --> hp : ¬¬p < b
  --> ⊢ ((FB 2 (NN m b)) (vC m p)) (vC m q) = 2 * δ p q * ∑ r ∈ range b, G m r r + 2 * δ p q - 2 * G m q p - ∑ r ∈ range b, D m q r p r
  have k (s) : m.a (ix p s) (NN m b m.Ψ) = NN m b (m.a (ix p s) m.Ψ) + m.a (ix p s) m.Ψ := by
    simp [NN_apply, m.ac (ix p s), m.aa (ix p s), δ, sum_add_distrib, show ix p s < 2 * b by unfold ix; omega, add_comm]
  have l (s) := NN_c m (b := b) (p := ix q s) (by unfold ix; omega) m.Ψ
  --> l : ∀ (s : Fin 2), (NN m b) ((m.c (ix q s)) m.Ψ) = (m.c (ix q s)) ((NN m b) m.Ψ) + (m.c (ix q s)) m.Ψ
  rw [← eAN, ← Ψ_NN]; simp only [FB_apply, vC, vA, l]
  --> ⊢ ∑ k, inner ℝ ((m.c (ix p k)) m.Ψ) ((m.c (ix q k)) ((NN m b) m.Ψ) + (m.c (ix q k)) m.Ψ) = 2 * δ p q * inner ℝ m.Ψ ((NN m b) m.Ψ) + 2 * δ p q - 2 * G m q p - ∑ k, inner ℝ ((m.a (ix q k)) m.Ψ) ((NN m b) ((m.a (ix p k)) m.Ψ))
  spin [m.inner_c, k, m.normal, SpinOrbitals.γ]; ring
section
variable {N : ℝ} (hN : (count 0 : ℝ) + count 1 = N)
include hN
theorem eC (b) : FB 2 (NT m - NN m b) (vA m p) (vA m q) = (N - 1) * G m p q - ∑ r ∈ range b, D m p r q r := by
  rw [FB_sub, eAN, FB_apply]; spin [vA, NT_a, NT_Ψ m hN, map_smul, real_inner_smul_right, SpinOrbitals.γ]; ring
theorem eH {b} (hp : p < b) (hq : q < b) : FB 2 (NT m - NN m b) (vC m p) (vC m q) =
    2 * N * δ p q + (1 - N) * G m q p - 2 * δ p q * ∑ r ∈ range b, G m r r + ∑ r ∈ range b, D m q r p r := by
  rw [FB_sub, (eCN m p q hq).neg_resolve_right hp, FB_apply]
  --> ⊢ ∑ k, inner ℝ (vC m p k) ((NT m) (vC m q k)) - (2 * δ p q * ∑ r ∈ range b, G m r r + 2 * δ p q - 2 * G m q p - ∑ r ∈ range b, D m q r p r) = …
  spin [vC, NT_c, NT_Ψ m hN, map_smul, real_inner_smul_right, m.inner_c, m.normal, SpinOrbitals.γ]; ring
theorem sN (b) : 0 ≤ N - ∑ r ∈ range b, G m r r := by
  simpa only [LinearMap.sub_apply, inner_sub_right, NT_Ψ m hN, real_inner_smul_right, m.normal, mul_one, Ψ_NN] using out_pos m b m.Ψ
end
theorem eC' : FB 2 ((7 : ℝ) • 1 - NN m 6 + Pr m) (vA m p) (vA m q) = 7 * G m p q - ∑ r ∈ range 6, D m p r q r + G1 m p q := by
  rw [FB_add, FB_sub, FB_smul, eAN, FB_one, FB_apply]; /-> ⊢ 7 * ∑ k, inner ℝ (vA m p k) (vA m q k) - ∑ r ∈ range 6, D m p r q r + ∑ k, inner ℝ (vA m p k) ((Pr m) (vA m q k)) = … -/ simp only [vA, G, G1, SpinOrbitals.γ]
theorem eH' (hp : p < 6) (hq : q < 6) : FB 2 ((9 : ℝ) • 1 - NN m 6) (vC m p) (vC m q) =
    16 * δ p q - 7 * G m q p - 2 * δ p q * ∑ r ∈ range 6, G m r r + ∑ r ∈ range 6, D m q r p r := by
  rw [FB_sub, FB_smul, eh, (eCN m p q hq).neg_resolve_right hp]; /-> ⊢ 9 * (2 * δ p q - G m q p) - (2 * δ p q * ∑ r ∈ range 6, G m r r + 2 * δ p q - 2 * G m q p - ∑ r ∈ range 6, D m q r p r) = … -/ ring
theorem eG1 : FB 2 (Pr m) (vA m p) (vA m q) = G1 m p q := by simp only [FB_apply, vA, G1]
theorem pos_C' : ∀ u ∈ All 2 (Few m 9), 0 ≤ FB 2 ((7 : ℝ) • 1 - NN m 6 + Pr m) u u :=
  FB_pos <| few_pos m (fun j => 7 - j + δ j 8) (fun j hj v h => by simp [h, Pr_eig m hj h, add_smul, sub_smul])
    fun j hj => by interval_cases j <;> norm_num [δ]
theorem pos_H' : ∀ u ∈ All 2 (Few m 10), 0 ≤ FB 2 ((9 : ℝ) • 1 - NN m 6) u u :=
  FB_pos <| few_pos m (fun j => 9 - j) (fun j hj v h => by simp [h, sub_smul]) fun j hj => by interval_cases j <;> norm_num
theorem pos_G1 : ∀ u ∈ All 2 (Few m 9), 0 ≤ FB 2 (Pr m) u u :=
  FB_pos <| few_pos m (fun j => δ j 8) (fun j hj v h => Pr_eig m hj h) fun j _ => by unfold δ; /-> ⊢ 0 ≤ if j = 8 then 1 else 0 -/ positivity
theorem down_le (b) : ∑ r ∈ range b, m.γ (ix r 1) (ix r 1) ≤ count 1 := by
  have := m.trace_le 1 (I := (range b).image (ix · 1)) (by simp [ix])
  --> this : ∑ r ∈ image (fun x => ix x 1) (range b), γ m r r ≤ ↑(count 1)
  rwa [sum_image fun a _ b _ e => by simpa [ix] using e] at this
theorem sK {d : ℝ} (hd : count 1 ≤ d) (b : ℕ) : 0 ≤ b + d - ∑ r ∈ range b, G m r r := by
  have : ∑ r ∈ range b, m.γ (ix r 0) (ix r 0) ≤ _ := sle fun r _ => (a_le m _ _).trans m.normal.le
  --> this : ∑ r ∈ range b, γ m (ix r 0) (ix r 0) ≤ ∑ i ∈ range b, 1
  simp only [G, Fin.sum_univ_two, sum_add_distrib]
  --> ⊢ 0 ≤ ↑b + d - (∑ x ∈ range b, γ m (ix x 0) (ix x 0) + ∑ x ∈ range b, γ m (ix x 1) (ix x 1))
  simp only [sum_const, card_range, nsmul_eq_mul] at this; /-> this : ∑ r ∈ range b, γ m (ix r 0) (ix r 0) ≤ ↑b * 1 -/ linarith [down_le m b]
theorem sS {d : ℝ} (hd : count 1 ≤ d) (b : ℕ) : 0 ≤ 16 + 20 * d - 7 * ∑ r ∈ range b, G m r r
    - ∑ r ∈ range b, ∑ t ∈ range b, D m r t r t - 2 * ∑ r ∈ range b, ∑ t ∈ range b, D m r t t r := by
  have x := real_inner_self_nonneg (x := ∑ r ∈ range b, (ca m r r 0 0 - ca m r r 1 1) - (4 : ℝ) • m.Ψ)
  --> x : 0 ≤ inner ℝ (∑ r ∈ range b, (ca m r r 0 0 - ca m r r 1 1) - 4 • m.Ψ) (∑ r ∈ range b, (ca m r r 0 0 - ca m r r 1 1) - 4 • m.Ψ)
  have y := real_inner_self_nonneg (x := ∑ r ∈ range b, ca m r r 0 1)
  --> y : 0 ≤ inner ℝ (∑ r ∈ range b, ca m r r 0 1) (∑ r ∈ range b, ca m r r 0 1)
  have sym : ∑ r ∈ range b, ∑ t ∈ range b, m.Γ (ix r 0) (ix t 1) (ix t 0) (ix r 1) = ∑ r ∈ range b, ∑ t ∈ range b, m.Γ (ix r 1) (ix t 0) (ix t 1) (ix r 0) := by
    rw [sum_comm]; sums; /-> x✝² : x✝³ < b;  x✝ : x✝¹ < b  ⊢ Γ m (ix x✝¹ 0) (ix x✝³ 1) (ix x✝³ 0) (ix x✝¹ 1) = Γ m (ix x✝³ 1) (ix x✝¹ 0) (ix x✝¹ 1) (ix x✝³ 0) -/ rw [swR, swL, neg_neg]
  have z (r) : inner ℝ m.Ψ (ca m r r 0 0 - ca m r r 1 1) = G m r r - 2 * m.γ (ix r 1) (ix r 1) := by spin [ca, adj, SpinOrbitals.γ]; /-> ⊢ inner ℝ ((m.a (ix r 0)) m.Ψ) ((m.a (ix r 0)) m.Ψ) - inner ℝ ((m.a (ix r 1)) m.Ψ) ((m.a (ix r 1)) m.Ψ) = inner ℝ ((m.a (ix r 0)) m.Ψ) ((m.a (ix r 0)) m.Ψ) + inner ℝ ((m.a (ix r 1)) m.Ψ) ((m.a (ix r 1)) m.Ψ) - 2 * inner ℝ ((m.a (ix r 1)) m.Ψ) ((m.a (ix r 1)) m.Ψ) -/ ring
  have e (r t) : inner ℝ (ca m r r 0 0 - ca m r r 1 1) (ca m t t 0 0 - ca m t t 1 1) = δ r t * (G m r t + 4 * m.γ (ix r 1) (ix t 1))
      - D m r t r t - 2 * D m r t t r - 4 * inner ℝ (ca m r r 0 1) (ca m t t 0 1)
      + 2 * m.Γ (ix r 0) (ix t 1) (ix t 0) (ix r 1) - 2 * m.Γ (ix r 1) (ix t 0) (ix t 1) (ix r 0) := by
    spin [ca, m.G, swR m _ _ t r]; ring
  have dd (f : ℕ → ℕ → ℝ) : ∑ r ∈ range b, ∑ t ∈ range b, δ r t * f r t = ∑ r ∈ range b, f r r := sc fun r h => by simp [δ, h]
  rw [real_inner_sub_sub_self, real_inner_comm ((4 : ℝ) • m.Ψ) (∑ _ ∈ _, _)] at x
  --> x : 0 ≤ inner ℝ (∑ r ∈ range b, (ca m r r 0 0 - ca m r r 1 1)) (∑ r ∈ range b, (ca m r r 0 0 - ca m r r 1 1)) - 2 * inner ℝ (4 • m.Ψ) (∑ x ∈ range b, (ca m x x 0 0 - ca m x x 1 1)) + inner ℝ (4 • m.Ψ) (4 • m.Ψ)
  simp only [real_inner_smul_left, real_inner_smul_right, m.normal, sum_inner] at x y
  --> x : 0 ≤ ∑ i ∈ range b, inner ℝ (ca m i i 0 0 - ca m i i 1 1) … - 2 * (4 * inner ℝ m.Ψ …) + 4 * (4 * 1)
  --> y : 0 ≤ ∑ i ∈ range b, inner ℝ (ca m i i 0 1) (∑ r ∈ range b, ca m r r 0 1)
  simp only [inner_sum, e, z] at x y
  --> x : 0 ≤ ∑ x ∈ range b, ∑ x_1 ∈ range b, (δ x x_1 * (G m x x_1 + 4 * γ m (ix x 1) (ix x_1 1)) - D m x x_1 x x_1 - 2 * D m x x_1 x_1 x - 4 * inner ℝ (ca m x x 0 1) (ca m x_1 x_1 0 1) + 2 * Γ m (ix x 0) (ix x_1 1) (ix x_1 0) (ix x 1) - 2 * Γ m (ix x 1) (ix x_1 0) (ix x_1 1) (ix x 0)) - 2 * (4 * ∑ x ∈ range b, (G m x x - 2 * γ m (ix x 1) (ix x 1))) + 4 * (4 * 1)
  --> y : 0 ≤ ∑ x ∈ range b, ∑ i ∈ range b, inner ℝ (ca m x x 0 1) (ca m i i 0 1)
  simp only [sum_add_distrib, sum_sub_distrib, ← mul_sum, dd] at x
  linarith [down_le m b]

variable (few : m.Ψ ∈ Few m 9)
include few
theorem mem_A : vA m p ∈ All 2 (Few m 9) := fun _ _ => few_a m _ few
theorem mem_C : vC m p ∈ All 2 (Few m 10) := fun _ _ => few_c m _ few
theorem eY : FB 4 1 (vY m p) (vY m q) = G m p q - G1 m p q := by
  spin [vY, vA, G1, Pr_symm, Pr_Pr m (few_a m _ few), SpinOrbitals.γ]; ring
theorem eYX (hv : v < 6) (ht : t < 6) : FB 4 1 (vY m p) (vX m v t u) = D m p u v t := by
  have z (s s') : Pr m (caa m v t u s s') = 0 :=
    Pr_few m (few_c m _ ((few_succ m).1 ((few_succ m).1 few _ (by unfold ix; omega)) _ (by unfold ix; /-> s s' : Fin 2  ⊢ 2 * t + ↑s' < 12 -/ omega)))
  spin [vY, vX, Pr_symm, z]; simp only [vA, caa, adj, SpinOrbitals.Γ]; ring
theorem eXY (hv : v < 6) (ht : t < 6) : FB 4 1 (vX m v t u) (vY m p) = D m p u v t := by rw [FB_symm, eYX m _ _ _ _ few hv ht]
theorem sTr {N : ℝ} (hN : (count 0 : ℝ) + count 1 = N) (le : N ≤ 9) {b} (hb : 6 ≤ b) :
    0 ≤ 16 - ∑ r ∈ range 6, G m r r - ∑ r ∈ range b, G m r r + ∑ r ∈ range b, G1 m r r := by
  have x := out_pos m b (m.Ψ - Pr m m.Ψ)
  --> x : 0 ≤ inner ℝ (m.Ψ - (Pr m) m.Ψ) ((NT m - NN m b) (m.Ψ - (Pr m) m.Ψ))
  have y := few_pos m (T := (16 : ℝ) • 1 - (2 : ℝ) • NN m 6 - (1 - Pr m) * (N • 1 - NN m 6) * (1 - Pr m))
    (fun j => 16 - 2 * j - (1 - δ j 8) * (N - j) * (1 - δ j 8))
    (fun j hj v h => by
      --> j : ℕ;  hj : j < 9;  v : Fock;  h : (NN m 6) v = ↑j • v
      --> ⊢ (16 • 1 - 2 • NN m 6 - (1 - Pr m) * (N • 1 - NN m 6) * (1 - Pr m)) v = (16 - 2 * ↑j - (1 - δ j 8) * (N - ↑j) * (1 - δ j 8)) • v
      simp only [LinearMap.smul_apply, LinearMap.sub_apply, Module.End.mul_apply, Module.End.one_apply, map_sub, map_smul, h, Pr_eig m hj h]; /-> ⊢ 16 • v - 2 • ↑j • v - (N • (v - δ j 8 • v) - ↑j • (v - δ j 8 • v) - δ j 8 • (N • (v - δ j 8 • v) - ↑j • (v - δ j 8 • v))) = … -/ module)
    (fun j hj => by interval_cases j <;> norm_num [δ] <;> linarith) _ few
  --> y : 0 ≤ inner ℝ m.Ψ ((16 • 1 - 2 • NN m 6 - (1 - Pr m) * (N • 1 - NN m 6) * (1 - Pr m)) m.Ψ)
  have nt : NT m (m.Ψ - Pr m m.Ψ) = N • (m.Ψ - Pr m m.Ψ) := by
    rw [map_sub, Pr_def, ← Ch_comm m (T := NT m) fun u => by simp [NN_apply, NT_c, NT_a], NT_Ψ m hN, map_smul, smul_sub]
  have sp (f : ℕ → ℝ) := (sum_range_add_sum_Ico f (show 2 * 6 ≤ 2 * b by omega)).symm
  --> sp : ∀ (f : ℕ → ℝ), ∑ k ∈ range (2 * b), f k = ∑ k ∈ range (2 * 6), f k + ∑ k ∈ Ico (2 * 6) (2 * b), f k
  have g1 : ∑ r ∈ range b, G1 m r r = ∑ i ∈ Ico (2 * 6) (2 * b), inner ℝ (m.a i m.Ψ) (Pr m (m.a i m.Ψ)) := by
    simp only [G1]
    --> ⊢ ∑ r ∈ range b, ∑ s, inner ℝ ((m.a (ix r s)) m.Ψ) ((Pr m) ((m.a (ix r s)) m.Ψ)) = …
    rw [← sum_ix b fun i => inner ℝ (m.a i m.Ψ) (Pr m (m.a i m.Ψ)), sp, sum_eq_zero, zero_add]
    --> ⊢ ∀ x ∈ range (2 * 6), inner ℝ ((m.a x) m.Ψ) ((Pr m) ((m.a x) m.Ψ)) = 0
    intro i hi; /-> i : ℕ;  hi : i ∈ range (2 * 6)  ⊢ inner ℝ ((m.a i) m.Ψ) ((Pr m) ((m.a i) m.Ψ)) = 0 -/ rw [Pr_few m ((few_succ m).1 few i (mem_range.1 hi)), inner_zero_right]
  have g2 : ∑ i ∈ Ico (2 * 6) (2 * b), inner ℝ (m.a i (m.Ψ - Pr m m.Ψ)) (m.a i (m.Ψ - Pr m m.Ψ)) =
      ∑ i ∈ Ico (2 * 6) (2 * b), (inner ℝ (m.a i m.Ψ) (m.a i m.Ψ) - inner ℝ (m.a i m.Ψ) (Pr m (m.a i m.Ψ))) := sum_congr rfl fun i hi => by
    --> i : ℕ;  hi : i ∈ Ico (2 * 6) (2 * b)
    --> ⊢ inner ℝ ((m.a i) (m.Ψ - (Pr m) m.Ψ)) ((m.a i) (m.Ψ - (Pr m) m.Ψ)) = inner ℝ ((m.a i) m.Ψ) ((m.a i) m.Ψ) - inner ℝ ((m.a i) m.Ψ) ((Pr m) ((m.a i) m.Ψ))
    rw [map_sub, show m.a i (Pr m m.Ψ) = Pr m (m.a i m.Ψ) by rw [Pr_def, Ch_comm m (NN_a m (mem_Ico.1 hi).1)]]
    --> ⊢ inner ℝ ((m.a i) m.Ψ - (Pr m) ((m.a i) m.Ψ)) ((m.a i) m.Ψ - (Pr m) ((m.a i) m.Ψ)) = …
    simp only [inner_sub_left, inner_sub_right, Pr_symm, Pr_Pr m (few_a m _ few)]; /-> ⊢ … - (inner ℝ ((m.a i) m.Ψ) ((Pr m) ((m.a i) m.Ψ)) - inner ℝ ((m.a i) m.Ψ) ((Pr m) ((m.a i) m.Ψ))) = inner ℝ ((m.a i) m.Ψ) ((m.a i) m.Ψ) - inner ℝ ((m.a i) m.Ψ) ((Pr m) ((m.a i) m.Ψ)) -/ ring
  rw [LinearMap.sub_apply, inner_sub_right, nt, inner_NN, sp, g2, ← inner_NN, sum_sub_distrib] at x
  --> x : 0 ≤ inner ℝ (m.Ψ - (Pr m) m.Ψ) (N • (m.Ψ - (Pr m) m.Ψ)) - (inner ℝ (m.Ψ - (Pr m) m.Ψ) ((NN m 6) (m.Ψ - (Pr m) m.Ψ)) + (∑ x ∈ Ico (2 * 6) (2 * b), inner ℝ ((m.a x) m.Ψ) ((m.a x) m.Ψ) - ∑ x ∈ Ico (2 * 6) (2 * b), inner ℝ ((m.a x) m.Ψ) ((Pr m) ((m.a x) m.Ψ))))
  rw [g1, ← Ψ_NN, ← Ψ_NN, inner_NN m b, sp, ← inner_NN]
  --> ⊢ 0 ≤ 16 - inner ℝ m.Ψ ((NN m 6) m.Ψ) - (inner ℝ m.Ψ ((NN m 6) m.Ψ) + ∑ k ∈ Ico (2 * 6) (2 * b), inner ℝ ((m.a k) m.Ψ) ((m.a k) m.Ψ)) + ∑ i ∈ Ico (2 * 6) (2 * b), inner ℝ ((m.a i) m.Ψ) ((Pr m) ((m.a i) m.Ψ))
  simp only [LinearMap.smul_apply, LinearMap.sub_apply, Module.End.mul_apply, Module.End.one_apply, map_sub, map_smul,
    inner_sub_left, inner_sub_right, Pr_symm, real_inner_smul_right, m.normal] at x y
  --> x : 0 ≤ N * (1 - inner ℝ m.Ψ ((Pr m) m.Ψ)) - N * (inner ℝ m.Ψ ((Pr m) m.Ψ) - inner ℝ m.Ψ ((Pr m) ((Pr m) m.Ψ))) - (inner ℝ m.Ψ ((NN m 6) m.Ψ) - inner ℝ m.Ψ ((Pr m) ((NN m 6) m.Ψ)) - (inner ℝ m.Ψ ((NN m 6) ((Pr m) m.Ψ)) - inner ℝ m.Ψ ((Pr m) ((NN m 6) ((Pr m) m.Ψ)))) + …)
  --> y : 0 ≤ 16 * 1 - 2 * inner ℝ m.Ψ ((NN m 6) m.Ψ) - (N * (1 - inner ℝ m.Ψ ((Pr m) m.Ψ)) - (inner ℝ m.Ψ ((NN m 6) m.Ψ) - inner ℝ m.Ψ ((Pr m) ((NN m 6) m.Ψ))) - (N * (inner ℝ m.Ψ ((Pr m) m.Ψ) - inner ℝ m.Ψ ((Pr m) ((Pr m) m.Ψ))) - (inner ℝ m.Ψ ((NN m 6) ((Pr m) m.Ψ)) - inner ℝ m.Ψ ((Pr m) ((NN m 6) ((Pr m) m.Ψ))))))
  linarith
end W
end
end

-- Module Tau
section

end

-- Module Sos
def Sos.Facts : Prop :=
  (((7 : ℕ) ≤ Numerics.«mi») ∧ ((Numerics.«mi» ≤ Numerics.«mm») ∧ ((Numerics.«mq» ≤ Numerics.«mm») ∧ (Numerics.«mx6» ≤ Numerics.«mm»)))) ∧
  True
section
set_option maxHeartbeats 400000
noncomputable section
namespace W
open Finset QM QM.SpinOrbitals Numerics

def Ev4 (M : ℕ) (X K : ℕ → ℕ → ℕ → ℕ → ℝ) : ℝ := ∑ a ∈ range M, ∑ b ∈ range M, ∑ e ∈ range M, ∑ d ∈ range M, K a b e d * X a b e d
def Ev2 (M : ℕ) (X K : ℕ → ℕ → ℝ) : ℝ := ∑ a ∈ range M, ∑ b ∈ range M, K a b * X a b
theorem Ev4_add (M X K L) : Ev4 M X (fun a b e d => K a b e d + L a b e d) = Ev4 M X K + Ev4 M X L := by simp only [Ev4, add_mul, sum_add_distrib]
theorem Ev2_add (M X K L) : Ev2 M X (fun a b => K a b + L a b) = Ev2 M X K + Ev2 M X L := by simp only [Ev2, add_mul, sum_add_distrib]
theorem Ev4_sum {M X n} {f : ℕ → ℝ} {K : ℕ → ℕ → ℕ → ℕ → ℕ → ℝ} (h : ∀ p < n, f p = Ev4 M X (K p)) :
    ∑ p ∈ range n, f p = Ev4 M X fun a b e d => ∑ p ∈ range n, K p a b e d := by
  rw [sc h]; clear h; induction n with
  --> ⊢ ∑ i ∈ range 0, Ev4 M X (K i) = Ev4 M X fun a b e d => ∑ p ∈ range 0, K p a b e d
  | zero => simp [Ev4]
  --> ih : ∑ i ∈ range n, Ev4 M X (K i) = Ev4 M X fun a b e d => ∑ p ∈ range n, K p a b e d
  --> ⊢ ∑ i ∈ range (n + 1), Ev4 M X (K i) = Ev4 M X fun a b e d => ∑ p ∈ range (n + 1), K p a b e d
  | succ n ih => simp only [sum_range_succ, Ev4_add, ih]
theorem Ev2_sum {M X n} {f : ℕ → ℝ} {K : ℕ → ℕ → ℕ → ℝ} (h : ∀ p < n, f p = Ev2 M X (K p)) :
    ∑ p ∈ range n, f p = Ev2 M X fun a b => ∑ p ∈ range n, K p a b := by
  rw [sc h]; clear h; induction n with
  --> ⊢ ∑ i ∈ range 0, Ev2 M X (K i) = Ev2 M X fun a b => ∑ p ∈ range 0, K p a b
  | zero => simp [Ev2]
  --> ih : ∑ i ∈ range n, Ev2 M X (K i) = Ev2 M X fun a b => ∑ p ∈ range n, K p a b
  --> ⊢ ∑ i ∈ range (n + 1), Ev2 M X (K i) = Ev2 M X fun a b => ∑ p ∈ range (n + 1), K p a b
  | succ n ih => simp only [sum_range_succ, Ev2_add, ih]
theorem short (F : ℕ → ℕ → ℝ) (l : ℕ → ℕ) (k i j : ℕ) : (∑ a ∈ range (min k (min (l i) (l j))), if F i a = 0 then 0 else F i a * F j a) =
    ∑ a ∈ range k, if (fun i a => if a < l i then F i a else 0) i a = 0 then 0 else (fun i a => if a < l i then F i a else 0) i a * (fun i a => if a < l i then F i a else 0) j a := by
  simp only [skip0]
  --> ⊢ ∑ x ∈ range (min k (min (l i) (l j))), F i x * F j x = ∑ x ∈ range k, (if x < l i then F i x else 0) * if x < l j then F j x else 0
  refine ((cut (min_le_left _ _) fun a h h' => ?_).trans (sc fun a h => ?_)).symm <;> split_ifs <;> first | omega | simp
theorem Ev4_one {M X K i j k l} {y : ℝ} (hi : i < M) (hj : j < M) (hk : k < M) (hl : l < M)
    (h : ∀ a b e d, K a b e d = if l = d then if k = e then if j = b then if i = a then y else 0 else 0 else 0 else 0) : y * X i j k l = Ev4 M X K := by
  simp [Ev4, *]
theorem Ev2_one {M X K i j} {y : ℝ} (hi : i < M) (hj : j < M)
    (h : ∀ a b, K a b = if j = b then if i = a then y else 0 else 0) : y * X i j = Ev2 M X K := by
  simp [Ev2, *]
theorem shape0 (np nq nv nt : ℕ) (z : ℕ → ℕ → ℕ → ℕ → ℝ) : (∑ p ∈ range np, ∑ q ∈ range nq, ∑ v ∈ range nv, ∑ t ∈ range nt, z p q v t * δ p v * δ q t) = (∑ p ∈ range np, (∑ q ∈ range nq, (if p < nv then (if q < nt then z p q p q else 0) else 0))) := by
  trans ∑ p ∈ range np, ∑ q ∈ range nq, ∑ v ∈ range nv, ∑ t ∈ range nt, if v = p then if t = q then z p q v t else 0 else 0
  --> ⊢ … = ∑ p ∈ range np, ∑ q ∈ range nq, ∑ v ∈ range nv, ∑ t ∈ range nt, if v = p then if t = q then z p q v t else 0 else 0
  · sums; simp only [δ]; /-> x✝⁶ : x✝⁷ < np;  x✝⁴ : x✝⁵ < nq;  x✝² : x✝³ < nv;  x✝ : x✝¹ < nt  ⊢ ((z x✝⁷ x✝⁵ x✝³ x✝¹ * if x✝⁷ = x✝³ then 1 else 0) * if x✝⁵ = x✝¹ then 1 else 0) = if x✝³ = x✝⁷ then if x✝¹ = x✝⁵ then z x✝⁷ x✝⁵ x✝³ x✝¹ else 0 else 0 -/ grind
  --> ⊢ (∑ p ∈ range np, ∑ q ∈ range nq, ∑ v ∈ range nv, ∑ t ∈ range nt, if v = p then if t = q then z p q v t else 0 else 0) = …
  · simp only [sum_ite_irrel, sum_const_zero, sum_ite_eq', mem_range]
theorem shape1 (np nq nv nt : ℕ) (z : ℕ → ℕ → ℕ → ℕ → ℝ) : (∑ p ∈ range np, ∑ q ∈ range nq, ∑ v ∈ range nv, ∑ t ∈ range nt, z p q v t * δ p t * δ q v) = (∑ p ∈ range np, (∑ q ∈ range nq, (if q < nv then (if p < nt then z p q q p else 0) else 0))) := by
  trans ∑ p ∈ range np, ∑ q ∈ range nq, ∑ v ∈ range nv, ∑ t ∈ range nt, if v = q then if t = p then z p q v t else 0 else 0
  --> ⊢ … = ∑ p ∈ range np, ∑ q ∈ range nq, ∑ v ∈ range nv, ∑ t ∈ range nt, if v = q then if t = p then z p q v t else 0 else 0
  · sums; simp only [δ]; /-> x✝⁶ : x✝⁷ < np;  x✝⁴ : x✝⁵ < nq;  x✝² : x✝³ < nv;  x✝ : x✝¹ < nt  ⊢ ((z x✝⁷ x✝⁵ x✝³ x✝¹ * if x✝⁷ = x✝¹ then 1 else 0) * if x✝⁵ = x✝³ then 1 else 0) = if x✝³ = x✝⁵ then if x✝¹ = x✝⁷ then z x✝⁷ x✝⁵ x✝³ x✝¹ else 0 else 0 -/ grind
  --> ⊢ (∑ p ∈ range np, ∑ q ∈ range nq, ∑ v ∈ range nv, ∑ t ∈ range nt, if v = q then if t = p then z p q v t else 0 else 0) = …
  · simp only [sum_ite_irrel, sum_const_zero, sum_ite_eq', mem_range]
theorem shape2 (np nq nv nt : ℕ) (z : ℕ → ℕ → ℕ → ℕ → ℝ) (M X) (lt : nt ≤ M) (lq : nq ≤ M) : (∑ p ∈ range np, ∑ q ∈ range nq, ∑ v ∈ range nv, ∑ t ∈ range nt, z p q v t * δ p v * X t q) = Ev2 M X fun a b => (∑ p ∈ range np, (if b < nq then (if p < nv then (if a < nt then z p b p a else 0) else 0) else 0)) := by
  trans Ev2 M X fun a b => ∑ p ∈ range np, ∑ q ∈ range nq, ∑ v ∈ range nv, ∑ t ∈ range nt, if q = b then if v = p then if t = a then z p q v t else 0 else 0 else 0
  --> ⊢ … = Ev2 M X fun a b => ∑ p ∈ range np, ∑ q ∈ range nq, ∑ v ∈ range nv, ∑ t ∈ range nt, if q = b then if v = p then if t = a then z p q v t else 0 else 0 else 0
  · refine Ev2_sum fun p hp => Ev2_sum fun q hq => Ev2_sum fun v hv => Ev2_sum fun t ht => Ev2_one (ht.trans_le lt) (hq.trans_le lq) fun a b => ?_
    --> p : ℕ;  hp : p < np;  q : ℕ;  hq : q < nq;  v : ℕ;  hv : v < nv;  t : ℕ;  ht : t < nt;  a b : ℕ
    --> ⊢ (if q = b then … else 0) = if q = b then if t = a then z p q v t * δ p v else 0 else 0
    clear * -; simp only [δ]; /-> ⊢ … = if q = b then if t = a then z p q v t * if p = v then 1 else 0 else 0 else 0 -/ grind (splits := 30)
  --> ⊢ (Ev2 M X fun a b => ∑ p ∈ range np, ∑ q ∈ range nq, ∑ v ∈ range nv, ∑ t ∈ range nt, if q = b then if v = p then if t = a then z p q v t else 0 else 0 else 0) = …
  · simp only [sum_ite_irrel, sum_const_zero, sum_ite_eq', mem_range]
theorem shape3 (np nq nv nt : ℕ) (z : ℕ → ℕ → ℕ → ℕ → ℝ) (M X) (lv : nv ≤ M) (lp : np ≤ M) : (∑ p ∈ range np, ∑ q ∈ range nq, ∑ v ∈ range nv, ∑ t ∈ range nt, z p q v t * δ q t * X v p) = Ev2 M X fun a b => (if b < np then (∑ q ∈ range nq, (if a < nv then (if q < nt then z b q a q else 0) else 0)) else 0) := by
  trans Ev2 M X fun a b => ∑ p ∈ range np, ∑ q ∈ range nq, ∑ v ∈ range nv, ∑ t ∈ range nt, if p = b then if v = a then if t = q then z p q v t else 0 else 0 else 0
  --> ⊢ … = Ev2 M X fun a b => ∑ p ∈ range np, ∑ q ∈ range nq, ∑ v ∈ range nv, ∑ t ∈ range nt, if p = b then if v = a then if t = q then z p q v t else 0 else 0 else 0
  · refine Ev2_sum fun p hp => Ev2_sum fun q hq => Ev2_sum fun v hv => Ev2_sum fun t ht => Ev2_one (hv.trans_le lv) (hp.trans_le lp) fun a b => ?_
    --> p : ℕ;  hp : p < np;  q : ℕ;  hq : q < nq;  v : ℕ;  hv : v < nv;  t : ℕ;  ht : t < nt;  a b : ℕ
    --> ⊢ (if p = b then … else 0) = if p = b then if v = a then z p q v t * δ q t else 0 else 0
    clear * -; simp only [δ]; /-> ⊢ … = if p = b then if v = a then z p q v t * if q = t then 1 else 0 else 0 else 0 -/ grind (splits := 30)
  --> ⊢ (Ev2 M X fun a b => ∑ p ∈ range np, ∑ q ∈ range nq, ∑ v ∈ range nv, ∑ t ∈ range nt, if p = b then if v = a then if t = q then z p q v t else 0 else 0 else 0) = …
  · simp only [sum_ite_irrel, sum_const_zero, sum_ite_eq', mem_range]
theorem shape4 (np nq nv nt : ℕ) (z : ℕ → ℕ → ℕ → ℕ → ℝ) (M X) (lv : nv ≤ M) (lq : nq ≤ M) : (∑ p ∈ range np, ∑ q ∈ range nq, ∑ v ∈ range nv, ∑ t ∈ range nt, z p q v t * δ p t * X v q) = Ev2 M X fun a b => (∑ p ∈ range np, (if b < nq then (if a < nv then (if p < nt then z p b a p else 0) else 0) else 0)) := by
  trans Ev2 M X fun a b => ∑ p ∈ range np, ∑ q ∈ range nq, ∑ v ∈ range nv, ∑ t ∈ range nt, if q = b then if v = a then if t = p then z p q v t else 0 else 0 else 0
  --> ⊢ … = Ev2 M X fun a b => ∑ p ∈ range np, ∑ q ∈ range nq, ∑ v ∈ range nv, ∑ t ∈ range nt, if q = b then if v = a then if t = p then z p q v t else 0 else 0 else 0
  · refine Ev2_sum fun p hp => Ev2_sum fun q hq => Ev2_sum fun v hv => Ev2_sum fun t ht => Ev2_one (hv.trans_le lv) (hq.trans_le lq) fun a b => ?_
    --> p : ℕ;  hp : p < np;  q : ℕ;  hq : q < nq;  v : ℕ;  hv : v < nv;  t : ℕ;  ht : t < nt;  a b : ℕ
    --> ⊢ (if q = b then … else 0) = if q = b then if v = a then z p q v t * δ p t else 0 else 0
    clear * -; simp only [δ]; /-> ⊢ … = if q = b then if v = a then z p q v t * if p = t then 1 else 0 else 0 else 0 -/ grind (splits := 30)
  --> ⊢ (Ev2 M X fun a b => ∑ p ∈ range np, ∑ q ∈ range nq, ∑ v ∈ range nv, ∑ t ∈ range nt, if q = b then if v = a then if t = p then z p q v t else 0 else 0 else 0) = …
  · simp only [sum_ite_irrel, sum_const_zero, sum_ite_eq', mem_range]
theorem shape5 (np nq nv nt : ℕ) (z : ℕ → ℕ → ℕ → ℕ → ℝ) (M X) (lt : nt ≤ M) (lp : np ≤ M) : (∑ p ∈ range np, ∑ q ∈ range nq, ∑ v ∈ range nv, ∑ t ∈ range nt, z p q v t * δ q v * X t p) = Ev2 M X fun a b => (if b < np then (∑ q ∈ range nq, (if q < nv then (if a < nt then z b q q a else 0) else 0)) else 0) := by
  trans Ev2 M X fun a b => ∑ p ∈ range np, ∑ q ∈ range nq, ∑ v ∈ range nv, ∑ t ∈ range nt, if p = b then if v = q then if t = a then z p q v t else 0 else 0 else 0
  --> ⊢ … = Ev2 M X fun a b => ∑ p ∈ range np, ∑ q ∈ range nq, ∑ v ∈ range nv, ∑ t ∈ range nt, if p = b then if v = q then if t = a then z p q v t else 0 else 0 else 0
  · refine Ev2_sum fun p hp => Ev2_sum fun q hq => Ev2_sum fun v hv => Ev2_sum fun t ht => Ev2_one (ht.trans_le lt) (hp.trans_le lp) fun a b => ?_
    --> p : ℕ;  hp : p < np;  q : ℕ;  hq : q < nq;  v : ℕ;  hv : v < nv;  t : ℕ;  ht : t < nt;  a b : ℕ
    --> ⊢ (if p = b then … else 0) = if p = b then if t = a then z p q v t * δ q v else 0 else 0
    clear * -; simp only [δ]; /-> ⊢ … = if p = b then if t = a then z p q v t * if q = v then 1 else 0 else 0 else 0 -/ grind (splits := 30)
  --> ⊢ (Ev2 M X fun a b => ∑ p ∈ range np, ∑ q ∈ range nq, ∑ v ∈ range nv, ∑ t ∈ range nt, if p = b then if v = q then if t = a then z p q v t else 0 else 0 else 0) = …
  · simp only [sum_ite_irrel, sum_const_zero, sum_ite_eq', mem_range]
theorem shape6 (np nq nv nt : ℕ) (z : ℕ → ℕ → ℕ → ℕ → ℝ) (M X) (lv : nv ≤ M) (lt : nt ≤ M) (lp : np ≤ M) (lq : nq ≤ M) : (∑ p ∈ range np, ∑ q ∈ range nq, ∑ v ∈ range nv, ∑ t ∈ range nt, z p q v t * X v t p q) = Ev4 M X fun a b e d => (if e < np then (if d < nq then (if a < nv then (if b < nt then z e d a b else 0) else 0) else 0) else 0) := by
  trans Ev4 M X fun a b e d => ∑ p ∈ range np, ∑ q ∈ range nq, ∑ v ∈ range nv, ∑ t ∈ range nt, if p = e then if q = d then if v = a then if t = b then z p q v t else 0 else 0 else 0 else 0
  --> ⊢ … = Ev4 M X fun a b e d => ∑ p ∈ range np, ∑ q ∈ range nq, ∑ v ∈ range nv, ∑ t ∈ range nt, if p = e then if q = d then if v = a then if t = b then z p q v t else 0 else 0 else 0 else 0
  · refine Ev4_sum fun p hp => Ev4_sum fun q hq => Ev4_sum fun v hv => Ev4_sum fun t ht => Ev4_one (hv.trans_le lv) (ht.trans_le lt) (hp.trans_le lp) (hq.trans_le lq) fun a b e d => ?_
    --> p : ℕ;  hp : p < np;  q : ℕ;  hq : q < nq;  v : ℕ;  hv : v < nv;  t : ℕ;  ht : t < nt;  a b e d : ℕ
    --> ⊢ (if p = e then … else 0) = if q = d then if p = e then if t = b then if v = a then z p q v t else 0 else 0 else 0 else 0
    clear * -; grind (splits := 30)
  --> ⊢ (Ev4 M X fun a b e d => ∑ p ∈ range np, ∑ q ∈ range nq, ∑ v ∈ range nv, ∑ t ∈ range nt, if p = e then if q = d then if v = a then if t = b then z p q v t else 0 else 0 else 0 else 0) = …
  · simp only [sum_ite_irrel, sum_const_zero, sum_ite_eq', mem_range]
theorem gram2 {V : Type} [AddCommGroup V] [Module ℝ V] (B : V →ₗ[ℝ] V →ₗ[ℝ] ℝ) {S : Submodule ℝ V} (pos : ∀ u ∈ S, 0 ≤ B u u) (Z F : ℕ → ℕ → ℝ) (k : ℕ)
    (hZ : ∀ i j, Z i j = ∑ a ∈ range k, if F i a = 0 then 0 else F i a * F j a)
    (n00 n01 : ℕ) (i0 : ℕ → ℕ → ℕ) (w0 : ℕ → ℕ → V) (m0 : ∀ p q, w0 p q ∈ S) :
    0 ≤ (∑ p ∈ range n00, ∑ q ∈ range n01, ∑ v ∈ range n00, ∑ t ∈ range n01, Z (i0 p q) (i0 v t) * B (w0 p q) (w0 v t)) := by
  simp only [hZ, skip0]; clear hZ
  --> ⊢ 0 ≤ ∑ x ∈ range n00, ∑ x_1 ∈ range n01, ∑ x_2 ∈ range n00, ∑ x_3 ∈ range n01, (∑ x_4 ∈ range k, F (i0 x x_1) x_4 * F (i0 x_2 x_3) x_4) * (B (w0 x x_1)) (w0 x_2 x_3)
  induction k with
  --> ⊢ 0 ≤ ∑ x ∈ range n00, ∑ x_1 ∈ range n01, ∑ x_2 ∈ range n00, ∑ x_3 ∈ range n01, (∑ x_4 ∈ range 0, …) * (B (w0 x x_1)) (w0 x_2 x_3)
  | zero => simp
  | succ k ih =>
    --> ih : 0 ≤ ∑ x ∈ range n00, ∑ x_1 ∈ range n01, ∑ x_2 ∈ range n00, ∑ x_3 ∈ range n01, (∑ x_4 ∈ range k, F (i0 x x_1) x_4 * F (i0 x_2 x_3) x_4) * (B (w0 x x_1)) (w0 x_2 x_3)
    --> ⊢ 0 ≤ ∑ x ∈ range n00, ∑ x_1 ∈ range n01, ∑ x_2 ∈ range n00, ∑ x_3 ∈ range n01, (∑ x_4 ∈ range (k + 1), …) * (B (w0 x x_1)) (w0 x_2 x_3)
    have := pos ((∑ p ∈ range n00, ∑ q ∈ range n01, F (i0 p q) k • w0 p q)) (by
      --> ⊢ ∑ p ∈ range n00, ∑ q ∈ range n01, F (i0 p q) k • w0 p q ∈ S
      repeat' first | exact m0 .. | refine S.smul_mem _ ?_ | refine S.add_mem ?_ ?_ | refine S.sum_mem fun _ _ => ?_)
    --> this : 0 ≤ (B (∑ p ∈ range n00, ∑ q ∈ range n01, F (i0 p q) k • w0 p q)) (∑ p ∈ range n00, ∑ q ∈ range n01, F (i0 p q) k • w0 p q)
    simp only [LinearMap.map_add₂, LinearMap.map_sum₂, LinearMap.map_smul₂] at this
    --> this : 0 ≤ ∑ x ∈ range n00, ∑ x_1 ∈ range n01, F (i0 x x_1) k • (B (w0 x x_1)) …
    simp only [map_add, map_sum, map_smul, smul_eq_mul, mul_add, mul_sum, sum_add_distrib, ← mul_assoc] at this
    --> this : 0 ≤ ∑ x ∈ range n00, ∑ x_1 ∈ range n01, ∑ x_2 ∈ range n00, ∑ x_3 ∈ range n01, F (i0 x x_1) k * F (i0 x_2 x_3) k * (B (w0 x x_1)) (w0 x_2 x_3)
    simp only [sum_range_succ, add_mul, sum_add_distrib]
    --> ⊢ 0 ≤ ∑ x ∈ range n00, ∑ x_1 ∈ range n01, ∑ x_2 ∈ range n00, ∑ x_3 ∈ range n01, (∑ x_4 ∈ range k, …) * (B (w0 x x_1)) (w0 x_2 x_3) + ∑ x ∈ range n00, ∑ x_1 ∈ range n01, ∑ x_2 ∈ range n00, ∑ x_3 ∈ range n01, F (i0 x x_1) k * F (i0 x_2 x_3) k * (B (w0 x x_1)) (w0 x_2 x_3)
    linarith
theorem shape7 (np nq nv nt : ℕ) (z : ℕ → ℕ → ℕ → ℕ → ℝ) (M X) (lq : nq ≤ M) (lt : nt ≤ M) : (∑ p ∈ range np, ∑ q ∈ range nq, ∑ v ∈ range nv, ∑ t ∈ range nt, z p q v t * δ p v * X q t) = Ev2 M X fun a b => (∑ p ∈ range np, (if a < nq then (if p < nv then (if b < nt then z p a p b else 0) else 0) else 0)) := by
  trans Ev2 M X fun a b => ∑ p ∈ range np, ∑ q ∈ range nq, ∑ v ∈ range nv, ∑ t ∈ range nt, if q = a then if v = p then if t = b then z p q v t else 0 else 0 else 0
  --> ⊢ … = Ev2 M X fun a b => ∑ p ∈ range np, ∑ q ∈ range nq, ∑ v ∈ range nv, ∑ t ∈ range nt, if q = a then if v = p then if t = b then z p q v t else 0 else 0 else 0
  · refine Ev2_sum fun p hp => Ev2_sum fun q hq => Ev2_sum fun v hv => Ev2_sum fun t ht => Ev2_one (hq.trans_le lq) (ht.trans_le lt) fun a b => ?_
    --> p : ℕ;  hp : p < np;  q : ℕ;  hq : q < nq;  v : ℕ;  hv : v < nv;  t : ℕ;  ht : t < nt;  a b : ℕ
    --> ⊢ (if q = a then … else 0) = if t = b then if q = a then z p q v t * δ p v else 0 else 0
    clear * -; simp only [δ]; /-> ⊢ … = if t = b then if q = a then z p q v t * if p = v then 1 else 0 else 0 else 0 -/ grind (splits := 30)
  --> ⊢ (Ev2 M X fun a b => ∑ p ∈ range np, ∑ q ∈ range nq, ∑ v ∈ range nv, ∑ t ∈ range nt, if q = a then if v = p then if t = b then z p q v t else 0 else 0 else 0) = …
  · simp only [sum_ite_irrel, sum_const_zero, sum_ite_eq', mem_range]
theorem shape8 (np nq nv nt : ℕ) (z : ℕ → ℕ → ℕ → ℕ → ℝ) (M X) (lq : nq ≤ M) (lv : nv ≤ M) (lt : nt ≤ M) (lp : np ≤ M) : (∑ p ∈ range np, ∑ q ∈ range nq, ∑ v ∈ range nv, ∑ t ∈ range nt, z p q v t * X q v t p) = Ev4 M X fun a b e d => (if d < np then (if a < nq then (if b < nv then (if e < nt then z d a b e else 0) else 0) else 0) else 0) := by
  trans Ev4 M X fun a b e d => ∑ p ∈ range np, ∑ q ∈ range nq, ∑ v ∈ range nv, ∑ t ∈ range nt, if p = d then if q = a then if v = b then if t = e then z p q v t else 0 else 0 else 0 else 0
  --> ⊢ … = Ev4 M X fun a b e d => ∑ p ∈ range np, ∑ q ∈ range nq, ∑ v ∈ range nv, ∑ t ∈ range nt, if p = d then if q = a then if v = b then if t = e then z p q v t else 0 else 0 else 0 else 0
  · refine Ev4_sum fun p hp => Ev4_sum fun q hq => Ev4_sum fun v hv => Ev4_sum fun t ht => Ev4_one (hq.trans_le lq) (hv.trans_le lv) (ht.trans_le lt) (hp.trans_le lp) fun a b e d => ?_
    --> p : ℕ;  hp : p < np;  q : ℕ;  hq : q < nq;  v : ℕ;  hv : v < nv;  t : ℕ;  ht : t < nt;  a b e d : ℕ
    --> ⊢ (if p = d then … else 0) = if p = d then if t = e then if v = b then if q = a then z p q v t else 0 else 0 else 0 else 0
    clear * -; grind (splits := 30)
  --> ⊢ (Ev4 M X fun a b e d => ∑ p ∈ range np, ∑ q ∈ range nq, ∑ v ∈ range nv, ∑ t ∈ range nt, if p = d then if q = a then if v = b then if t = e then z p q v t else 0 else 0 else 0 else 0) = …
  · simp only [sum_ite_irrel, sum_const_zero, sum_ite_eq', mem_range]
theorem shape9 (np nq nv nt : ℕ) (z : ℕ → ℕ → ℕ → ℕ → ℝ) (M X) (lq : nq ≤ M) (lv : nv ≤ M) (lp : np ≤ M) (lt : nt ≤ M) : (∑ p ∈ range np, ∑ q ∈ range nq, ∑ v ∈ range nv, ∑ t ∈ range nt, z p q v t * X q v p t) = Ev4 M X fun a b e d => (if e < np then (if a < nq then (if b < nv then (if d < nt then z e a b d else 0) else 0) else 0) else 0) := by
  trans Ev4 M X fun a b e d => ∑ p ∈ range np, ∑ q ∈ range nq, ∑ v ∈ range nv, ∑ t ∈ range nt, if p = e then if q = a then if v = b then if t = d then z p q v t else 0 else 0 else 0 else 0
  --> ⊢ … = Ev4 M X fun a b e d => ∑ p ∈ range np, ∑ q ∈ range nq, ∑ v ∈ range nv, ∑ t ∈ range nt, if p = e then if q = a then if v = b then if t = d then z p q v t else 0 else 0 else 0 else 0
  · refine Ev4_sum fun p hp => Ev4_sum fun q hq => Ev4_sum fun v hv => Ev4_sum fun t ht => Ev4_one (hq.trans_le lq) (hv.trans_le lv) (hp.trans_le lp) (ht.trans_le lt) fun a b e d => ?_
    --> p : ℕ;  hp : p < np;  q : ℕ;  hq : q < nq;  v : ℕ;  hv : v < nv;  t : ℕ;  ht : t < nt;  a b e d : ℕ
    --> ⊢ (if p = e then … else 0) = if t = d then if p = e then if v = b then if q = a then z p q v t else 0 else 0 else 0 else 0
    clear * -; grind (splits := 30)
  --> ⊢ (Ev4 M X fun a b e d => ∑ p ∈ range np, ∑ q ∈ range nq, ∑ v ∈ range nv, ∑ t ∈ range nt, if p = e then if q = a then if v = b then if t = d then z p q v t else 0 else 0 else 0 else 0) = …
  · simp only [sum_ite_irrel, sum_const_zero, sum_ite_eq', mem_range]
theorem shape10 (np nq nv : ℕ) (z : ℕ → ℕ → ℕ → ℝ) (M X) (lp : np ≤ M) (lq : nq ≤ M) : (∑ p ∈ range np, ∑ q ∈ range nq, ∑ v ∈ range nv, z p q v * X p q) = Ev2 M X fun a b => (if a < np then (if b < nq then (∑ v ∈ range nv, z a b v) else 0) else 0) := by
  trans Ev2 M X fun a b => ∑ p ∈ range np, ∑ q ∈ range nq, ∑ v ∈ range nv, if p = a then if q = b then z p q v else 0 else 0
  --> ⊢ … = Ev2 M X fun a b => ∑ p ∈ range np, ∑ q ∈ range nq, ∑ v ∈ range nv, if p = a then if q = b then z p q v else 0 else 0
  · refine Ev2_sum fun p hp => Ev2_sum fun q hq => Ev2_sum fun v hv => Ev2_one (hp.trans_le lp) (hq.trans_le lq) fun a b => ?_
    --> p : ℕ;  hp : p < np;  q : ℕ;  hq : q < nq;  v : ℕ;  hv : v < nv;  a b : ℕ
    --> ⊢ (if p = a then if q = b then z p q v else 0 else 0) = if q = b then if p = a then z p q v else 0 else 0
    clear * -; grind (splits := 30)
  --> ⊢ (Ev2 M X fun a b => ∑ p ∈ range np, ∑ q ∈ range nq, ∑ v ∈ range nv, if p = a then if q = b then z p q v else 0 else 0) = …
  · simp only [sum_ite_irrel, sum_const_zero, sum_ite_eq', mem_range]
theorem shape11 (np nv nt : ℕ) (z : ℕ → ℕ → ℕ → ℝ) (M X) (lv : nv ≤ M) (lt : nt ≤ M) : (∑ p ∈ range np, ∑ v ∈ range nv, ∑ t ∈ range nt, z p v t * X v t) = Ev2 M X fun a b => (∑ p ∈ range np, (if a < nv then (if b < nt then z p a b else 0) else 0)) := by
  trans Ev2 M X fun a b => ∑ p ∈ range np, ∑ v ∈ range nv, ∑ t ∈ range nt, if v = a then if t = b then z p v t else 0 else 0
  --> ⊢ … = Ev2 M X fun a b => ∑ p ∈ range np, ∑ v ∈ range nv, ∑ t ∈ range nt, if v = a then if t = b then z p v t else 0 else 0
  · refine Ev2_sum fun p hp => Ev2_sum fun v hv => Ev2_sum fun t ht => Ev2_one (hv.trans_le lv) (ht.trans_le lt) fun a b => ?_
    --> p : ℕ;  hp : p < np;  v : ℕ;  hv : v < nv;  t : ℕ;  ht : t < nt;  a b : ℕ
    --> ⊢ (if v = a then if t = b then z p v t else 0 else 0) = if t = b then if v = a then z p v t else 0 else 0
    clear * -; grind (splits := 30)
  --> ⊢ (Ev2 M X fun a b => ∑ p ∈ range np, ∑ v ∈ range nv, ∑ t ∈ range nt, if v = a then if t = b then z p v t else 0 else 0) = …
  · simp only [sum_ite_irrel, sum_const_zero, sum_ite_eq', mem_range]
theorem shape12 (np nv : ℕ) (z : ℕ → ℕ → ℝ) : (∑ p ∈ range np, ∑ v ∈ range nv, z p v) = (∑ p ∈ range np, (∑ v ∈ range nv, z p v)) := rfl
theorem gram21 {V : Type} [AddCommGroup V] [Module ℝ V] (B : V →ₗ[ℝ] V →ₗ[ℝ] ℝ) {S : Submodule ℝ V} (pos : ∀ u ∈ S, 0 ≤ B u u) (Z F : ℕ → ℕ → ℝ) (k : ℕ)
    (hZ : ∀ i j, Z i j = ∑ a ∈ range k, if F i a = 0 then 0 else F i a * F j a)
    (n00 n01 : ℕ) (i0 : ℕ → ℕ → ℕ) (w0 : ℕ → ℕ → V) (m0 : ∀ p q, w0 p q ∈ S)
    (n10 : ℕ) (i1 : ℕ → ℕ) (w1 : ℕ → V) (m1 : ∀ p, w1 p ∈ S) :
    0 ≤ (∑ p ∈ range n00, ∑ q ∈ range n01, ∑ v ∈ range n00, ∑ t ∈ range n01, Z (i0 p q) (i0 v t) * B (w0 p q) (w0 v t)) + (∑ p ∈ range n00, ∑ q ∈ range n01, ∑ v ∈ range n10, Z (i0 p q) (i1 v) * B (w0 p q) (w1 v)) + (∑ p ∈ range n10, ∑ v ∈ range n00, ∑ t ∈ range n01, Z (i1 p) (i0 v t) * B (w1 p) (w0 v t)) + (∑ p ∈ range n10, ∑ v ∈ range n10, Z (i1 p) (i1 v) * B (w1 p) (w1 v)) := by
  simp only [hZ, skip0]; clear hZ
  induction k with
  | zero => simp
  | succ k ih =>
    have := pos ((∑ p ∈ range n00, ∑ q ∈ range n01, F (i0 p q) k • w0 p q) + (∑ p ∈ range n10, F (i1 p) k • w1 p)) (by
      --> ⊢ ∑ p ∈ range n00, ∑ q ∈ range n01, F (i0 p q) k • w0 p q + ∑ p ∈ range n10, F (i1 p) k • w1 p ∈ S
      repeat' first | exact m0 .. | exact m1 .. | refine S.smul_mem _ ?_ | refine S.add_mem ?_ ?_ | refine S.sum_mem fun _ _ => ?_)
    --> this : 0 ≤ (B (∑ p ∈ range n00, ∑ q ∈ range n01, F (i0 p q) k • w0 p q + ∑ p ∈ range n10, F (i1 p) k • w1 p)) (∑ p ∈ range n00, ∑ q ∈ range n01, F (i0 p q) k • w0 p q + ∑ p ∈ range n10, F (i1 p) k • w1 p)
    --> ⊢ (long)
    simp only [LinearMap.map_add₂, LinearMap.map_sum₂, LinearMap.map_smul₂] at this
    --> this : 0 ≤ ∑ x ∈ range n00, ∑ x_1 ∈ range n01, F (i0 x x_1) k • (B (w0 x x_1)) … + ∑ x ∈ range n10, F (i1 x) k • (B (w1 x)) …
    --> ⊢ (long)
    simp only [map_add, map_sum, map_smul, smul_eq_mul, mul_add, mul_sum, sum_add_distrib, ← mul_assoc] at this
    simp only [sum_range_succ, add_mul, sum_add_distrib]
    linarith
theorem shape13 (np nv : ℕ) (z : ℕ → ℕ → ℝ) (M X) (lp : np ≤ M) (lv : nv ≤ M) : (∑ p ∈ range np, ∑ v ∈ range nv, z p v * X p v) = Ev2 M X fun a b => (if a < np then (if b < nv then z a b else 0) else 0) := by
  trans Ev2 M X fun a b => ∑ p ∈ range np, ∑ v ∈ range nv, if p = a then if v = b then z p v else 0 else 0
  --> ⊢ … = Ev2 M X fun a b => ∑ p ∈ range np, ∑ v ∈ range nv, if p = a then if v = b then z p v else 0 else 0
  · refine Ev2_sum fun p hp => Ev2_sum fun v hv => Ev2_one (hp.trans_le lp) (hv.trans_le lv) fun a b => ?_
    --> p : ℕ;  hp : p < np;  v : ℕ;  hv : v < nv;  a b : ℕ
    --> ⊢ (if p = a then if v = b then z p v else 0 else 0) = if v = b then if p = a then z p v else 0 else 0
    clear * -; grind (splits := 30)
  --> ⊢ (Ev2 M X fun a b => ∑ p ∈ range np, ∑ v ∈ range nv, if p = a then if v = b then z p v else 0 else 0) = …
  · simp only [sum_ite_irrel, sum_const_zero, sum_ite_eq', mem_range]
theorem shape14 (np nv nw : ℕ) (z : ℕ → ℕ → ℝ) (M X) (lp : np ≤ M) (lw : nw ≤ M) (lv : nv ≤ M) : (∑ p ∈ range np, ∑ v ∈ range nv, z p v * ∑ w ∈ range nw, X p w v w) = Ev4 M X fun a b e d => (if a < np then (if e < nv then (if b < nw then (if b = d then z a e else 0) else 0) else 0) else 0) := by
  trans Ev4 M X fun a b e d => ∑ p ∈ range np, ∑ v ∈ range nv, ∑ w ∈ range nw, if p = a then if v = e then if w = b then if w = d then z p v else 0 else 0 else 0 else 0
  --> ⊢ … = Ev4 M X fun a b e d => ∑ p ∈ range np, ∑ v ∈ range nv, ∑ w ∈ range nw, if p = a then if v = e then if w = b then if w = d then z p v else 0 else 0 else 0 else 0
  · simp only [mul_sum]
    --> ⊢ ∑ x ∈ range np, ∑ x_1 ∈ range nv, ∑ i ∈ range nw, z x x_1 * X x i x_1 i = …
    refine Ev4_sum fun p hp => Ev4_sum fun v hv => Ev4_sum fun w hw => Ev4_one (hp.trans_le lp) (hw.trans_le lw) (hv.trans_le lv) (hw.trans_le lw) fun a b e d => ?_
    --> p : ℕ;  hp : p < np;  v : ℕ;  hv : v < nv;  w : ℕ;  hw : w < nw;  a b e d : ℕ
    --> ⊢ (if p = a then … else 0) = if w = d then if v = e then if w = b then if p = a then z p v else 0 else 0 else 0 else 0
    clear * -; grind (splits := 30)
  --> ⊢ (Ev4 M X fun a b e d => ∑ p ∈ range np, ∑ v ∈ range nv, ∑ w ∈ range nw, if p = a then if v = e then if w = b then if w = d then z p v else 0 else 0 else 0 else 0) = …
  · simp only [sum_ite_irrel, sum_const_zero, sum_ite_eq', mem_range]
theorem gram1 {V : Type} [AddCommGroup V] [Module ℝ V] (B : V →ₗ[ℝ] V →ₗ[ℝ] ℝ) {S : Submodule ℝ V} (pos : ∀ u ∈ S, 0 ≤ B u u) (Z F : ℕ → ℕ → ℝ) (k : ℕ)
    (hZ : ∀ i j, Z i j = ∑ a ∈ range k, if F i a = 0 then 0 else F i a * F j a)
    (n00 : ℕ) (i0 : ℕ → ℕ) (w0 : ℕ → V) (m0 : ∀ p, w0 p ∈ S) :
    0 ≤ (∑ p ∈ range n00, ∑ v ∈ range n00, Z (i0 p) (i0 v) * B (w0 p) (w0 v)) := …  -- left out, as it's much like another proof
theorem shape15 (np nv : ℕ) (z : ℕ → ℕ → ℝ) : (∑ p ∈ range np, ∑ v ∈ range nv, z p v * δ p v) = (∑ p ∈ range np, (if p < nv then z p p else 0)) := by
  trans ∑ p ∈ range np, ∑ v ∈ range nv, if v = p then z p v else 0
  --> ⊢ ∑ p ∈ range np, ∑ v ∈ range nv, z p v * δ p v = ∑ p ∈ range np, ∑ v ∈ range nv, if v = p then z p v else 0
  · sums; simp only [δ]; /-> x✝² : x✝³ < np;  x✝ : x✝¹ < nv  ⊢ (z x✝³ x✝¹ * if x✝³ = x✝¹ then 1 else 0) = if x✝¹ = x✝³ then z x✝³ x✝¹ else 0 -/ grind
  --> ⊢ (∑ p ∈ range np, ∑ v ∈ range nv, if v = p then z p v else 0) = ∑ p ∈ range np, if p < nv then z p p else 0
  · simp only [sum_ite_irrel, sum_const_zero, sum_ite_eq', mem_range]
theorem shape16 (np nv : ℕ) (z : ℕ → ℕ → ℝ) (M X) (lv : nv ≤ M) (lp : np ≤ M) : (∑ p ∈ range np, ∑ v ∈ range nv, z p v * X v p) = Ev2 M X fun a b => (if b < np then (if a < nv then z b a else 0) else 0) := by
  trans Ev2 M X fun a b => ∑ p ∈ range np, ∑ v ∈ range nv, if p = b then if v = a then z p v else 0 else 0
  --> ⊢ … = Ev2 M X fun a b => ∑ p ∈ range np, ∑ v ∈ range nv, if p = b then if v = a then z p v else 0 else 0
  · refine Ev2_sum fun p hp => Ev2_sum fun v hv => Ev2_one (hv.trans_le lv) (hp.trans_le lp) fun a b => ?_
    --> p : ℕ;  hp : p < np;  v : ℕ;  hv : v < nv;  a b : ℕ
    --> ⊢ (if p = b then if v = a then z p v else 0 else 0) = if p = b then if v = a then z p v else 0 else 0
    clear * -; grind (splits := 30)
  --> ⊢ (Ev2 M X fun a b => ∑ p ∈ range np, ∑ v ∈ range nv, if p = b then if v = a then z p v else 0 else 0) = …
  · simp only [sum_ite_irrel, sum_const_zero, sum_ite_eq', mem_range]
theorem shape17 (np nv nw : ℕ) (z : ℕ → ℕ → ℝ) (M X) (lw : nw ≤ M) : (∑ p ∈ range np, ∑ v ∈ range nv, z p v * δ p v * ∑ w ∈ range nw, X w w) = Ev2 M X fun a b => (∑ p ∈ range np, (if p < nv then (if a < nw then (if a = b then z p p else 0) else 0) else 0)) := by
  trans Ev2 M X fun a b => ∑ p ∈ range np, ∑ v ∈ range nv, ∑ w ∈ range nw, if v = p then if w = a then if w = b then z p v else 0 else 0 else 0
  --> ⊢ … = Ev2 M X fun a b => ∑ p ∈ range np, ∑ v ∈ range nv, ∑ w ∈ range nw, if v = p then if w = a then if w = b then z p v else 0 else 0 else 0
  · simp only [mul_sum]
    --> ⊢ ∑ x ∈ range np, ∑ x_1 ∈ range nv, ∑ i ∈ range nw, z x x_1 * δ x x_1 * X i i = …
    refine Ev2_sum fun p hp => Ev2_sum fun v hv => Ev2_sum fun w hw => Ev2_one (hw.trans_le lw) (hw.trans_le lw) fun a b => ?_
    --> p : ℕ;  hp : p < np;  v : ℕ;  hv : v < nv;  w : ℕ;  hw : w < nw;  a b : ℕ
    --> ⊢ (if v = p then … else 0) = if w = b then if w = a then z p v * δ p v else 0 else 0
    clear * -; simp only [δ]; /-> ⊢ … = if w = b then if w = a then z p v * if p = v then 1 else 0 else 0 else 0 -/ grind (splits := 30)
  --> ⊢ (Ev2 M X fun a b => ∑ p ∈ range np, ∑ v ∈ range nv, ∑ w ∈ range nw, if v = p then if w = a then if w = b then z p v else 0 else 0 else 0) = …
  · simp only [sum_ite_irrel, sum_const_zero, sum_ite_eq', mem_range]
theorem shape18 (np nv nw : ℕ) (z : ℕ → ℕ → ℝ) (M X) (lv : nv ≤ M) (lw : nw ≤ M) (lp : np ≤ M) : (∑ p ∈ range np, ∑ v ∈ range nv, z p v * ∑ w ∈ range nw, X v w p w) = Ev4 M X fun a b e d => (if e < np then (if a < nv then (if b < nw then (if b = d then z e a else 0) else 0) else 0) else 0) := by
  trans Ev4 M X fun a b e d => ∑ p ∈ range np, ∑ v ∈ range nv, ∑ w ∈ range nw, if p = e then if v = a then if w = b then if w = d then z p v else 0 else 0 else 0 else 0
  --> ⊢ … = Ev4 M X fun a b e d => ∑ p ∈ range np, ∑ v ∈ range nv, ∑ w ∈ range nw, if p = e then if v = a then if w = b then if w = d then z p v else 0 else 0 else 0 else 0
  · simp only [mul_sum]
    --> ⊢ ∑ x ∈ range np, ∑ x_1 ∈ range nv, ∑ i ∈ range nw, z x x_1 * X x_1 i x i = …
    refine Ev4_sum fun p hp => Ev4_sum fun v hv => Ev4_sum fun w hw => Ev4_one (hv.trans_le lv) (hw.trans_le lw) (hp.trans_le lp) (hw.trans_le lw) fun a b e d => ?_
    --> p : ℕ;  hp : p < np;  v : ℕ;  hv : v < nv;  w : ℕ;  hw : w < nw;  a b e d : ℕ
    --> ⊢ (if p = e then … else 0) = if w = d then if p = e then if w = b then if v = a then z p v else 0 else 0 else 0 else 0
    clear * -; grind (splits := 30)
  --> ⊢ (Ev4 M X fun a b e d => ∑ p ∈ range np, ∑ v ∈ range nv, ∑ w ∈ range nw, if p = e then if v = a then if w = b then if w = d then z p v else 0 else 0 else 0 else 0) = …
  · simp only [sum_ite_irrel, sum_const_zero, sum_ite_eq', mem_range]
theorem shape19 (np nq nr nv nt nu : ℕ) (z : ℕ → ℕ → ℕ → ℕ → ℕ → ℕ → ℝ) (M X) (lp : np ≤ M) (lq : nq ≤ M) (lv : nv ≤ M) (lt : nt ≤ M) : (∑ p ∈ range np, ∑ q ∈ range nq, ∑ r ∈ range nr, ∑ v ∈ range nv, ∑ t ∈ range nt, ∑ u ∈ range nu, z p q r v t u * δ r u * X p q v t) = Ev4 M X fun a b e d => (if a < np then (if b < nq then (∑ r ∈ range nr, (if e < nv then (if d < nt then (if r < nu then z a b r e d r else 0) else 0) else 0)) else 0) else 0) := by
  trans Ev4 M X fun a b e d => ∑ p ∈ range np, ∑ q ∈ range nq, ∑ r ∈ range nr, ∑ v ∈ range nv, ∑ t ∈ range nt, ∑ u ∈ range nu, if p = a then if q = b then if v = e then if t = d then if u = r then z p q r v t u else 0 else 0 else 0 else 0 else 0
  --> ⊢ … = Ev4 M X fun a b e d => ∑ p ∈ range np, ∑ q ∈ range nq, ∑ r ∈ range nr, ∑ v ∈ range nv, ∑ t ∈ range nt, ∑ u ∈ range nu, if p = a then if q = b then if v = e then if t = d then if u = r then z p q r v t u else 0 else 0 else 0 else 0 else 0
  · refine Ev4_sum fun p hp => Ev4_sum fun q hq => Ev4_sum fun r hr => Ev4_sum fun v hv => Ev4_sum fun t ht => Ev4_sum fun u hu => Ev4_one (hp.trans_le lp) (hq.trans_le lq) (hv.trans_le lv) (ht.trans_le lt) fun a b e d => ?_
    --> p : ℕ;  hp : p < np;  q : ℕ;  hq : q < nq;  r : ℕ;  hr : r < nr;  v : ℕ;  hv : v < nv;  t : ℕ
    --> ht : t < nt;  u : ℕ;  hu : u < nu;  a b e d : ℕ
    --> ⊢ (if p = a then … else 0) = if t = d then if v = e then if q = b then if p = a then z p q r v t u * δ r u else 0 else 0 else 0 else 0
    clear * -; simp only [δ]; /-> ⊢ … = if t = d then if v = e then if q = b then if p = a then z p q r v t u * if r = u then 1 else 0 else 0 else 0 else 0 else 0 -/ grind (splits := 30)
  --> ⊢ (Ev4 M X fun a b e d => ∑ p ∈ range np, ∑ q ∈ range nq, ∑ r ∈ range nr, ∑ v ∈ range nv, ∑ t ∈ range nt, ∑ u ∈ range nu, if p = a then if q = b then if v = e then if t = d then if u = r then z p q r v t u else 0 else 0 else 0 else 0 else 0) = …
  · simp only [sum_ite_irrel, sum_const_zero, sum_ite_eq', mem_range]
theorem shape20 (np nq nr nv nt nu : ℕ) (z : ℕ → ℕ → ℕ → ℕ → ℕ → ℕ → ℝ) (M X) (lr : nr ≤ M) (lu : nu ≤ M) : (∑ p ∈ range np, ∑ q ∈ range nq, ∑ r ∈ range nr, ∑ v ∈ range nv, ∑ t ∈ range nt, ∑ u ∈ range nu, z p q r v t u * δ p v * δ q t * X r u) = Ev2 M X fun a b => (∑ p ∈ range np, (∑ q ∈ range nq, (if a < nr then (if p < nv then (if q < nt then (if b < nu then z p q a p q b else 0) else 0) else 0) else 0))) := by
  trans Ev2 M X fun a b => ∑ p ∈ range np, ∑ q ∈ range nq, ∑ r ∈ range nr, ∑ v ∈ range nv, ∑ t ∈ range nt, ∑ u ∈ range nu, if r = a then if v = p then if t = q then if u = b then z p q r v t u else 0 else 0 else 0 else 0
  --> ⊢ … = Ev2 M X fun a b => ∑ p ∈ range np, ∑ q ∈ range nq, ∑ r ∈ range nr, ∑ v ∈ range nv, ∑ t ∈ range nt, ∑ u ∈ range nu, if r = a then if v = p then if t = q then if u = b then z p q r v t u else 0 else 0 else 0 else 0
  · refine Ev2_sum fun p hp => Ev2_sum fun q hq => Ev2_sum fun r hr => Ev2_sum fun v hv => Ev2_sum fun t ht => Ev2_sum fun u hu => Ev2_one (hr.trans_le lr) (hu.trans_le lu) fun a b => ?_
    --> p : ℕ;  hp : p < np;  q : ℕ;  hq : q < nq;  r : ℕ;  hr : r < nr;  v : ℕ;  hv : v < nv;  t : ℕ
    --> ht : t < nt;  u : ℕ;  hu : u < nu;  a b : ℕ
    --> ⊢ (if r = a then … else 0) = if u = b then if r = a then z p q r v t u * δ p v * δ q t else 0 else 0
    clear * -; simp only [δ]; /-> ⊢ … = if u = b then if r = a then (z p q r v t u * if p = v then 1 else 0) * if q = t then 1 else 0 else 0 else 0 -/ grind (splits := 30)
  --> ⊢ (Ev2 M X fun a b => ∑ p ∈ range np, ∑ q ∈ range nq, ∑ r ∈ range nr, ∑ v ∈ range nv, ∑ t ∈ range nt, ∑ u ∈ range nu, if r = a then if v = p then if t = q then if u = b then z p q r v t u else 0 else 0 else 0 else 0) = …
  · simp only [sum_ite_irrel, sum_const_zero, sum_ite_eq', mem_range]
theorem shape21 (np nq nr nv nt nu : ℕ) (z : ℕ → ℕ → ℕ → ℕ → ℕ → ℕ → ℝ) (M X) (lr : nr ≤ M) (lu : nu ≤ M) : (∑ p ∈ range np, ∑ q ∈ range nq, ∑ r ∈ range nr, ∑ v ∈ range nv, ∑ t ∈ range nt, ∑ u ∈ range nu, z p q r v t u * δ p t * δ q v * X r u) = Ev2 M X fun a b => (∑ p ∈ range np, (∑ q ∈ range nq, (if a < nr then (if q < nv then (if p < nt then (if b < nu then z p q a q p b else 0) else 0) else 0) else 0))) := …  -- left out, as it's much like another proof
theorem shape22 (np nq nr nv nt nu : ℕ) (z : ℕ → ℕ → ℕ → ℕ → ℕ → ℕ → ℝ) (M X) (lr : nr ≤ M) (lt : nt ≤ M) (lq : nq ≤ M) (lu : nu ≤ M) : (∑ p ∈ range np, ∑ q ∈ range nq, ∑ r ∈ range nr, ∑ v ∈ range nv, ∑ t ∈ range nt, ∑ u ∈ range nu, z p q r v t u * δ p v * X r t q u) = Ev4 M X fun a b e d => (∑ p ∈ range np, (if e < nq then (if a < nr then (if p < nv then (if b < nt then (if d < nu then z p e a p b d else 0) else 0) else 0) else 0) else 0)) := by
  trans Ev4 M X fun a b e d => ∑ p ∈ range np, ∑ q ∈ range nq, ∑ r ∈ range nr, ∑ v ∈ range nv, ∑ t ∈ range nt, ∑ u ∈ range nu, if q = e then if r = a then if v = p then if t = b then if u = d then z p q r v t u else 0 else 0 else 0 else 0 else 0
  --> ⊢ … = Ev4 M X fun a b e d => ∑ p ∈ range np, ∑ q ∈ range nq, ∑ r ∈ range nr, ∑ v ∈ range nv, ∑ t ∈ range nt, ∑ u ∈ range nu, if q = e then if r = a then if v = p then if t = b then if u = d then z p q r v t u else 0 else 0 else 0 else 0 else 0
  · refine Ev4_sum fun p hp => Ev4_sum fun q hq => Ev4_sum fun r hr => Ev4_sum fun v hv => Ev4_sum fun t ht => Ev4_sum fun u hu => Ev4_one (hr.trans_le lr) (ht.trans_le lt) (hq.trans_le lq) (hu.trans_le lu) fun a b e d => ?_
    --> p : ℕ;  hp : p < np;  q : ℕ;  hq : q < nq;  r : ℕ;  hr : r < nr;  v : ℕ;  hv : v < nv;  t : ℕ
    --> ht : t < nt;  u : ℕ;  hu : u < nu;  a b e d : ℕ
    --> ⊢ (if q = e then … else 0) = if u = d then if q = e then if t = b then if r = a then z p q r v t u * δ p v else 0 else 0 else 0 else 0
    clear * -; simp only [δ]; /-> ⊢ … = if u = d then if q = e then if t = b then if r = a then z p q r v t u * if p = v then 1 else 0 else 0 else 0 else 0 else 0 -/ grind (splits := 30)
  --> ⊢ (Ev4 M X fun a b e d => ∑ p ∈ range np, ∑ q ∈ range nq, ∑ r ∈ range nr, ∑ v ∈ range nv, ∑ t ∈ range nt, ∑ u ∈ range nu, if q = e then if r = a then if v = p then if t = b then if u = d then z p q r v t u else 0 else 0 else 0 else 0 else 0) = …
  · simp only [sum_ite_irrel, sum_const_zero, sum_ite_eq', mem_range]
theorem shape23 (np nq nr nv nt nu : ℕ) (z : ℕ → ℕ → ℕ → ℕ → ℕ → ℕ → ℝ) (M X) (lr : nr ≤ M) (lv : nv ≤ M) (lu : nu ≤ M) (lp : np ≤ M) : (∑ p ∈ range np, ∑ q ∈ range nq, ∑ r ∈ range nr, ∑ v ∈ range nv, ∑ t ∈ range nt, ∑ u ∈ range nu, z p q r v t u * δ q t * X r v u p) = Ev4 M X fun a b e d => (if d < np then (∑ q ∈ range nq, (if a < nr then (if b < nv then (if q < nt then (if e < nu then z d q a b q e else 0) else 0) else 0) else 0)) else 0) := by
  trans Ev4 M X fun a b e d => ∑ p ∈ range np, ∑ q ∈ range nq, ∑ r ∈ range nr, ∑ v ∈ range nv, ∑ t ∈ range nt, ∑ u ∈ range nu, if p = d then if r = a then if v = b then if t = q then if u = e then z p q r v t u else 0 else 0 else 0 else 0 else 0
  --> ⊢ … = Ev4 M X fun a b e d => ∑ p ∈ range np, ∑ q ∈ range nq, ∑ r ∈ range nr, ∑ v ∈ range nv, ∑ t ∈ range nt, ∑ u ∈ range nu, if p = d then if r = a then if v = b then if t = q then if u = e then z p q r v t u else 0 else 0 else 0 else 0 else 0
  · refine Ev4_sum fun p hp => Ev4_sum fun q hq => Ev4_sum fun r hr => Ev4_sum fun v hv => Ev4_sum fun t ht => Ev4_sum fun u hu => Ev4_one (hr.trans_le lr) (hv.trans_le lv) (hu.trans_le lu) (hp.trans_le lp) fun a b e d => ?_
    --> p : ℕ;  hp : p < np;  q : ℕ;  hq : q < nq;  r : ℕ;  hr : r < nr;  v : ℕ;  hv : v < nv;  t : ℕ
    --> ht : t < nt;  u : ℕ;  hu : u < nu;  a b e d : ℕ
    --> ⊢ (if p = d then … else 0) = if p = d then if u = e then if v = b then if r = a then z p q r v t u * δ q t else 0 else 0 else 0 else 0
    clear * -; simp only [δ]; /-> ⊢ … = if p = d then if u = e then if v = b then if r = a then z p q r v t u * if q = t then 1 else 0 else 0 else 0 else 0 else 0 -/ grind (splits := 30)
  --> ⊢ (Ev4 M X fun a b e d => ∑ p ∈ range np, ∑ q ∈ range nq, ∑ r ∈ range nr, ∑ v ∈ range nv, ∑ t ∈ range nt, ∑ u ∈ range nu, if p = d then if r = a then if v = b then if t = q then if u = e then z p q r v t u else 0 else 0 else 0 else 0 else 0) = …
  · simp only [sum_ite_irrel, sum_const_zero, sum_ite_eq', mem_range]
theorem shape24 (np nq nr nv nt nu : ℕ) (z : ℕ → ℕ → ℕ → ℕ → ℕ → ℕ → ℝ) (M X) (lr : nr ≤ M) (lv : nv ≤ M) (lq : nq ≤ M) (lu : nu ≤ M) : (∑ p ∈ range np, ∑ q ∈ range nq, ∑ r ∈ range nr, ∑ v ∈ range nv, ∑ t ∈ range nt, ∑ u ∈ range nu, z p q r v t u * δ p t * X r v q u) = Ev4 M X fun a b e d => (∑ p ∈ range np, (if e < nq then (if a < nr then (if b < nv then (if p < nt then (if d < nu then z p e a b p d else 0) else 0) else 0) else 0) else 0)) := by
  trans Ev4 M X fun a b e d => ∑ p ∈ range np, ∑ q ∈ range nq, ∑ r ∈ range nr, ∑ v ∈ range nv, ∑ t ∈ range nt, ∑ u ∈ range nu, if q = e then if r = a then if v = b then if t = p then if u = d then z p q r v t u else 0 else 0 else 0 else 0 else 0
  --> ⊢ … = Ev4 M X fun a b e d => ∑ p ∈ range np, ∑ q ∈ range nq, ∑ r ∈ range nr, ∑ v ∈ range nv, ∑ t ∈ range nt, ∑ u ∈ range nu, if q = e then if r = a then if v = b then if t = p then if u = d then z p q r v t u else 0 else 0 else 0 else 0 else 0
  · refine Ev4_sum fun p hp => Ev4_sum fun q hq => Ev4_sum fun r hr => Ev4_sum fun v hv => Ev4_sum fun t ht => Ev4_sum fun u hu => Ev4_one (hr.trans_le lr) (hv.trans_le lv) (hq.trans_le lq) (hu.trans_le lu) fun a b e d => ?_
    --> p : ℕ;  hp : p < np;  q : ℕ;  hq : q < nq;  r : ℕ;  hr : r < nr;  v : ℕ;  hv : v < nv;  t : ℕ
    --> ht : t < nt;  u : ℕ;  hu : u < nu;  a b e d : ℕ
    --> ⊢ (if q = e then … else 0) = if u = d then if q = e then if v = b then if r = a then z p q r v t u * δ p t else 0 else 0 else 0 else 0
    clear * -; simp only [δ]; /-> ⊢ … = if u = d then if q = e then if v = b then if r = a then z p q r v t u * if p = t then 1 else 0 else 0 else 0 else 0 else 0 -/ grind (splits := 30)
  --> ⊢ (Ev4 M X fun a b e d => ∑ p ∈ range np, ∑ q ∈ range nq, ∑ r ∈ range nr, ∑ v ∈ range nv, ∑ t ∈ range nt, ∑ u ∈ range nu, if q = e then if r = a then if v = b then if t = p then if u = d then z p q r v t u else 0 else 0 else 0 else 0 else 0) = …
  · simp only [sum_ite_irrel, sum_const_zero, sum_ite_eq', mem_range]
theorem shape25 (np nq nr nv nt nu : ℕ) (z : ℕ → ℕ → ℕ → ℕ → ℕ → ℕ → ℝ) (M X) (lr : nr ≤ M) (lt : nt ≤ M) (lp : np ≤ M) (lu : nu ≤ M) : (∑ p ∈ range np, ∑ q ∈ range nq, ∑ r ∈ range nr, ∑ v ∈ range nv, ∑ t ∈ range nt, ∑ u ∈ range nu, z p q r v t u * δ q v * X r t p u) = Ev4 M X fun a b e d => (if e < np then (∑ q ∈ range nq, (if a < nr then (if q < nv then (if b < nt then (if d < nu then z e q a q b d else 0) else 0) else 0) else 0)) else 0) := by
  trans Ev4 M X fun a b e d => ∑ p ∈ range np, ∑ q ∈ range nq, ∑ r ∈ range nr, ∑ v ∈ range nv, ∑ t ∈ range nt, ∑ u ∈ range nu, if p = e then if r = a then if v = q then if t = b then if u = d then z p q r v t u else 0 else 0 else 0 else 0 else 0
  --> ⊢ … = Ev4 M X fun a b e d => ∑ p ∈ range np, ∑ q ∈ range nq, ∑ r ∈ range nr, ∑ v ∈ range nv, ∑ t ∈ range nt, ∑ u ∈ range nu, if p = e then if r = a then if v = q then if t = b then if u = d then z p q r v t u else 0 else 0 else 0 else 0 else 0
  · refine Ev4_sum fun p hp => Ev4_sum fun q hq => Ev4_sum fun r hr => Ev4_sum fun v hv => Ev4_sum fun t ht => Ev4_sum fun u hu => Ev4_one (hr.trans_le lr) (ht.trans_le lt) (hp.trans_le lp) (hu.trans_le lu) fun a b e d => ?_
    --> p : ℕ;  hp : p < np;  q : ℕ;  hq : q < nq;  r : ℕ;  hr : r < nr;  v : ℕ;  hv : v < nv;  t : ℕ
    --> ht : t < nt;  u : ℕ;  hu : u < nu;  a b e d : ℕ
    --> ⊢ (if p = e then … else 0) = if u = d then if p = e then if t = b then if r = a then z p q r v t u * δ q v else 0 else 0 else 0 else 0
    clear * -; simp only [δ]; /-> ⊢ … = if u = d then if p = e then if t = b then if r = a then z p q r v t u * if q = v then 1 else 0 else 0 else 0 else 0 else 0 -/ grind (splits := 30)
  --> ⊢ (Ev4 M X fun a b e d => ∑ p ∈ range np, ∑ q ∈ range nq, ∑ r ∈ range nr, ∑ v ∈ range nv, ∑ t ∈ range nt, ∑ u ∈ range nu, if p = e then if r = a then if v = q then if t = b then if u = d then z p q r v t u else 0 else 0 else 0 else 0 else 0) = …
  · simp only [sum_ite_irrel, sum_const_zero, sum_ite_eq', mem_range]
theorem shape26 (np nv nt nu : ℕ) (z : ℕ → ℕ → ℕ → ℕ → ℝ) (M X) (lp : np ≤ M) (lu : nu ≤ M) (lv : nv ≤ M) (lt : nt ≤ M) : (∑ p ∈ range np, ∑ v ∈ range nv, ∑ t ∈ range nt, ∑ u ∈ range nu, z p v t u * X p u v t) = Ev4 M X fun a b e d => (if a < np then (if e < nv then (if d < nt then (if b < nu then z a e d b else 0) else 0) else 0) else 0) := by
  trans Ev4 M X fun a b e d => ∑ p ∈ range np, ∑ v ∈ range nv, ∑ t ∈ range nt, ∑ u ∈ range nu, if p = a then if v = e then if t = d then if u = b then z p v t u else 0 else 0 else 0 else 0
  --> ⊢ … = Ev4 M X fun a b e d => ∑ p ∈ range np, ∑ v ∈ range nv, ∑ t ∈ range nt, ∑ u ∈ range nu, if p = a then if v = e then if t = d then if u = b then z p v t u else 0 else 0 else 0 else 0
  · refine Ev4_sum fun p hp => Ev4_sum fun v hv => Ev4_sum fun t ht => Ev4_sum fun u hu => Ev4_one (hp.trans_le lp) (hu.trans_le lu) (hv.trans_le lv) (ht.trans_le lt) fun a b e d => ?_
    --> p : ℕ;  hp : p < np;  v : ℕ;  hv : v < nv;  t : ℕ;  ht : t < nt;  u : ℕ;  hu : u < nu;  a b e d : ℕ
    --> ⊢ (if p = a then … else 0) = if t = d then if v = e then if u = b then if p = a then z p v t u else 0 else 0 else 0 else 0
    clear * -; grind (splits := 30)
  --> ⊢ (Ev4 M X fun a b e d => ∑ p ∈ range np, ∑ v ∈ range nv, ∑ t ∈ range nt, ∑ u ∈ range nu, if p = a then if v = e then if t = d then if u = b then z p v t u else 0 else 0 else 0 else 0) = …
  · simp only [sum_ite_irrel, sum_const_zero, sum_ite_eq', mem_range]
theorem shape27 (np nq nr nv : ℕ) (z : ℕ → ℕ → ℕ → ℕ → ℝ) (M X) (lv : nv ≤ M) (lr : nr ≤ M) (lp : np ≤ M) (lq : nq ≤ M) : (∑ p ∈ range np, ∑ q ∈ range nq, ∑ r ∈ range nr, ∑ v ∈ range nv, z p q r v * X v r p q) = Ev4 M X fun a b e d => (if e < np then (if d < nq then (if b < nr then (if a < nv then z e d b a else 0) else 0) else 0) else 0) := by
  trans Ev4 M X fun a b e d => ∑ p ∈ range np, ∑ q ∈ range nq, ∑ r ∈ range nr, ∑ v ∈ range nv, if p = e then if q = d then if r = b then if v = a then z p q r v else 0 else 0 else 0 else 0
  --> ⊢ … = Ev4 M X fun a b e d => ∑ p ∈ range np, ∑ q ∈ range nq, ∑ r ∈ range nr, ∑ v ∈ range nv, if p = e then if q = d then if r = b then if v = a then z p q r v else 0 else 0 else 0 else 0
  · refine Ev4_sum fun p hp => Ev4_sum fun q hq => Ev4_sum fun r hr => Ev4_sum fun v hv => Ev4_one (hv.trans_le lv) (hr.trans_le lr) (hp.trans_le lp) (hq.trans_le lq) fun a b e d => ?_
    --> p : ℕ;  hp : p < np;  q : ℕ;  hq : q < nq;  r : ℕ;  hr : r < nr;  v : ℕ;  hv : v < nv;  a b e d : ℕ
    --> ⊢ (if p = e then … else 0) = if q = d then if p = e then if r = b then if v = a then z p q r v else 0 else 0 else 0 else 0
    clear * -; grind (splits := 30)
  --> ⊢ (Ev4 M X fun a b e d => ∑ p ∈ range np, ∑ q ∈ range nq, ∑ r ∈ range nr, ∑ v ∈ range nv, if p = e then if q = d then if r = b then if v = a then z p q r v else 0 else 0 else 0 else 0) = …
  · simp only [sum_ite_irrel, sum_const_zero, sum_ite_eq', mem_range]
theorem shape28 (np nv nt nu : ℕ) (z : ℕ → ℕ → ℕ → ℕ → ℝ) (M X) (lt : nt ≤ M) (lu : nu ≤ M) : (∑ p ∈ range np, ∑ v ∈ range nv, ∑ t ∈ range nt, ∑ u ∈ range nu, z p v t u * δ p v * X t u) = Ev2 M X fun a b => (∑ p ∈ range np, (if p < nv then (if a < nt then (if b < nu then z p p a b else 0) else 0) else 0)) := by
  trans Ev2 M X fun a b => ∑ p ∈ range np, ∑ v ∈ range nv, ∑ t ∈ range nt, ∑ u ∈ range nu, if v = p then if t = a then if u = b then z p v t u else 0 else 0 else 0
  --> ⊢ … = Ev2 M X fun a b => ∑ p ∈ range np, ∑ v ∈ range nv, ∑ t ∈ range nt, ∑ u ∈ range nu, if v = p then if t = a then if u = b then z p v t u else 0 else 0 else 0
  · refine Ev2_sum fun p hp => Ev2_sum fun v hv => Ev2_sum fun t ht => Ev2_sum fun u hu => Ev2_one (ht.trans_le lt) (hu.trans_le lu) fun a b => ?_
    --> p : ℕ;  hp : p < np;  v : ℕ;  hv : v < nv;  t : ℕ;  ht : t < nt;  u : ℕ;  hu : u < nu;  a b : ℕ
    --> ⊢ (if v = p then … else 0) = if u = b then if t = a then z p v t u * δ p v else 0 else 0
    clear * -; simp only [δ]; /-> ⊢ … = if u = b then if t = a then z p v t u * if p = v then 1 else 0 else 0 else 0 -/ grind (splits := 30)
  --> ⊢ (Ev2 M X fun a b => ∑ p ∈ range np, ∑ v ∈ range nv, ∑ t ∈ range nt, ∑ u ∈ range nu, if v = p then if t = a then if u = b then z p v t u else 0 else 0 else 0) = …
  · simp only [sum_ite_irrel, sum_const_zero, sum_ite_eq', mem_range]
theorem shape29 (np nv nt nu : ℕ) (z : ℕ → ℕ → ℕ → ℕ → ℝ) (M X) (lv : nv ≤ M) (lu : nu ≤ M) : (∑ p ∈ range np, ∑ v ∈ range nv, ∑ t ∈ range nt, ∑ u ∈ range nu, z p v t u * δ p t * X v u) = Ev2 M X fun a b => (∑ p ∈ range np, (if a < nv then (if p < nt then (if b < nu then z p a p b else 0) else 0) else 0)) := …  -- left out, as it's proved elsewhere
theorem shape30 (np nv nt nu : ℕ) (z : ℕ → ℕ → ℕ → ℕ → ℝ) (M X) (lv : nv ≤ M) (lt : nt ≤ M) (lp : np ≤ M) (lu : nu ≤ M) : (∑ p ∈ range np, ∑ v ∈ range nv, ∑ t ∈ range nt, ∑ u ∈ range nu, z p v t u * X v t p u) = Ev4 M X fun a b e d => (if e < np then (if a < nv then (if b < nt then (if d < nu then z e a b d else 0) else 0) else 0) else 0) := …  -- left out, as it's proved elsewhere
theorem shape31 (np nq nr nv : ℕ) (z : ℕ → ℕ → ℕ → ℕ → ℝ) (M X) (lq : nq ≤ M) (lr : nr ≤ M) : (∑ p ∈ range np, ∑ q ∈ range nq, ∑ r ∈ range nr, ∑ v ∈ range nv, z p q r v * δ p v * X q r) = Ev2 M X fun a b => (∑ p ∈ range np, (if a < nq then (if b < nr then (if p < nv then z p a b p else 0) else 0) else 0)) := by
  trans Ev2 M X fun a b => ∑ p ∈ range np, ∑ q ∈ range nq, ∑ r ∈ range nr, ∑ v ∈ range nv, if q = a then if r = b then if v = p then z p q r v else 0 else 0 else 0
  --> ⊢ … = Ev2 M X fun a b => ∑ p ∈ range np, ∑ q ∈ range nq, ∑ r ∈ range nr, ∑ v ∈ range nv, if q = a then if r = b then if v = p then z p q r v else 0 else 0 else 0
  · refine Ev2_sum fun p hp => Ev2_sum fun q hq => Ev2_sum fun r hr => Ev2_sum fun v hv => Ev2_one (hq.trans_le lq) (hr.trans_le lr) fun a b => ?_
    --> p : ℕ;  hp : p < np;  q : ℕ;  hq : q < nq;  r : ℕ;  hr : r < nr;  v : ℕ;  hv : v < nv;  a b : ℕ
    --> ⊢ (if q = a then … else 0) = if r = b then if q = a then z p q r v * δ p v else 0 else 0
    clear * -; simp only [δ]; /-> ⊢ … = if r = b then if q = a then z p q r v * if p = v then 1 else 0 else 0 else 0 -/ grind (splits := 30)
  --> ⊢ (Ev2 M X fun a b => ∑ p ∈ range np, ∑ q ∈ range nq, ∑ r ∈ range nr, ∑ v ∈ range nv, if q = a then if r = b then if v = p then z p q r v else 0 else 0 else 0) = …
  · simp only [sum_ite_irrel, sum_const_zero, sum_ite_eq', mem_range]
theorem shape32 (np nq nr nv : ℕ) (z : ℕ → ℕ → ℕ → ℕ → ℝ) (M X) (lp : np ≤ M) (lr : nr ≤ M) : (∑ p ∈ range np, ∑ q ∈ range nq, ∑ r ∈ range nr, ∑ v ∈ range nv, z p q r v * δ q v * X p r) = Ev2 M X fun a b => (if a < np then (∑ q ∈ range nq, (if b < nr then (if q < nv then z a q b q else 0) else 0)) else 0) := by
  trans Ev2 M X fun a b => ∑ p ∈ range np, ∑ q ∈ range nq, ∑ r ∈ range nr, ∑ v ∈ range nv, if p = a then if r = b then if v = q then z p q r v else 0 else 0 else 0
  --> ⊢ … = Ev2 M X fun a b => ∑ p ∈ range np, ∑ q ∈ range nq, ∑ r ∈ range nr, ∑ v ∈ range nv, if p = a then if r = b then if v = q then z p q r v else 0 else 0 else 0
  · refine Ev2_sum fun p hp => Ev2_sum fun q hq => Ev2_sum fun r hr => Ev2_sum fun v hv => Ev2_one (hp.trans_le lp) (hr.trans_le lr) fun a b => ?_
    --> p : ℕ;  hp : p < np;  q : ℕ;  hq : q < nq;  r : ℕ;  hr : r < nr;  v : ℕ;  hv : v < nv;  a b : ℕ
    --> ⊢ (if p = a then … else 0) = if r = b then if p = a then z p q r v * δ q v else 0 else 0
    clear * -; simp only [δ]; /-> ⊢ … = if r = b then if p = a then z p q r v * if q = v then 1 else 0 else 0 else 0 -/ grind (splits := 30)
  --> ⊢ (Ev2 M X fun a b => ∑ p ∈ range np, ∑ q ∈ range nq, ∑ r ∈ range nr, ∑ v ∈ range nv, if p = a then if r = b then if v = q then z p q r v else 0 else 0 else 0) = …
  · simp only [sum_ite_irrel, sum_const_zero, sum_ite_eq', mem_range]
theorem shape33 (np nq nr nv : ℕ) (z : ℕ → ℕ → ℕ → ℕ → ℝ) (M X) (lp : np ≤ M) (lq : nq ≤ M) (lv : nv ≤ M) (lr : nr ≤ M) : (∑ p ∈ range np, ∑ q ∈ range nq, ∑ r ∈ range nr, ∑ v ∈ range nv, z p q r v * X p q v r) = Ev4 M X fun a b e d => (if a < np then (if b < nq then (if d < nr then (if e < nv then z a b d e else 0) else 0) else 0) else 0) := by
  trans Ev4 M X fun a b e d => ∑ p ∈ range np, ∑ q ∈ range nq, ∑ r ∈ range nr, ∑ v ∈ range nv, if p = a then if q = b then if r = d then if v = e then z p q r v else 0 else 0 else 0 else 0
  --> ⊢ … = Ev4 M X fun a b e d => ∑ p ∈ range np, ∑ q ∈ range nq, ∑ r ∈ range nr, ∑ v ∈ range nv, if p = a then if q = b then if r = d then if v = e then z p q r v else 0 else 0 else 0 else 0
  · refine Ev4_sum fun p hp => Ev4_sum fun q hq => Ev4_sum fun r hr => Ev4_sum fun v hv => Ev4_one (hp.trans_le lp) (hq.trans_le lq) (hv.trans_le lv) (hr.trans_le lr) fun a b e d => ?_
    --> p : ℕ;  hp : p < np;  q : ℕ;  hq : q < nq;  r : ℕ;  hr : r < nr;  v : ℕ;  hv : v < nv;  a b e d : ℕ
    --> ⊢ (if p = a then … else 0) = if r = d then if v = e then if q = b then if p = a then z p q r v else 0 else 0 else 0 else 0
    clear * -; grind (splits := 30)
  --> ⊢ (Ev4 M X fun a b e d => ∑ p ∈ range np, ∑ q ∈ range nq, ∑ r ∈ range nr, ∑ v ∈ range nv, if p = a then if q = b then if r = d then if v = e then z p q r v else 0 else 0 else 0 else 0) = …
  · simp only [sum_ite_irrel, sum_const_zero, sum_ite_eq', mem_range]
theorem gram311 {V : Type} [AddCommGroup V] [Module ℝ V] (B : V →ₗ[ℝ] V →ₗ[ℝ] ℝ) {S : Submodule ℝ V} (pos : ∀ u ∈ S, 0 ≤ B u u) (Z F : ℕ → ℕ → ℝ) (k : ℕ)
    (hZ : ∀ i j, Z i j = ∑ a ∈ range k, if F i a = 0 then 0 else F i a * F j a)
    (n00 n01 n02 : ℕ) (i0 : ℕ → ℕ → ℕ → ℕ) (w0 : ℕ → ℕ → ℕ → V) (m0 : ∀ p q r, w0 p q r ∈ S)
    (n10 : ℕ) (i1 : ℕ → ℕ) (w1 : ℕ → V) (m1 : ∀ p, w1 p ∈ S)
    (n20 : ℕ) (i2 : ℕ → ℕ) (w2 : ℕ → V) (m2 : ∀ p, w2 p ∈ S) :
    0 ≤ (∑ p ∈ range n00, ∑ q ∈ range n01, ∑ r ∈ range n02, ∑ v ∈ range n00, ∑ t ∈ range n01, ∑ u ∈ range n02, Z (i0 p q r) (i0 v t u) * B (w0 p q r) (w0 v t u)) + (∑ p ∈ range n00, ∑ q ∈ range n01, ∑ r ∈ range n02, ∑ v ∈ range n10, Z (i0 p q r) (i1 v) * B (w0 p q r) (w1 v)) + (∑ p ∈ range n00, ∑ q ∈ range n01, ∑ r ∈ range n02, ∑ v ∈ range n20, Z (i0 p q r) (i2 v) * B (w0 p q r) (w2 v)) + (∑ p ∈ range n10, ∑ v ∈ range n00, ∑ t ∈ range n01, ∑ u ∈ range n02, Z (i1 p) (i0 v t u) * B (w1 p) (w0 v t u)) + (∑ p ∈ range n10, ∑ v ∈ range n10, Z (i1 p) (i1 v) * B (w1 p) (w1 v)) + (∑ p ∈ range n10, ∑ v ∈ range n20, Z (i1 p) (i2 v) * B (w1 p) (w2 v)) + (∑ p ∈ range n20, ∑ v ∈ range n00, ∑ t ∈ range n01, ∑ u ∈ range n02, Z (i2 p) (i0 v t u) * B (w2 p) (w0 v t u)) + (∑ p ∈ range n20, ∑ v ∈ range n10, Z (i2 p) (i1 v) * B (w2 p) (w1 v)) + (∑ p ∈ range n20, ∑ v ∈ range n20, Z (i2 p) (i2 v) * B (w2 p) (w2 v)) := by
  simp only [hZ, skip0]; clear hZ
  induction k with
  | zero => simp
  | succ k ih =>
    have := pos ((∑ p ∈ range n00, ∑ q ∈ range n01, ∑ r ∈ range n02, F (i0 p q r) k • w0 p q r) + (∑ p ∈ range n10, F (i1 p) k • w1 p) + (∑ p ∈ range n20, F (i2 p) k • w2 p)) (by
      --> ⊢ ∑ p ∈ range n00, ∑ q ∈ range n01, ∑ r ∈ range n02, F (i0 p q r) k • w0 p q r + ∑ p ∈ range n10, F (i1 p) k • w1 p + ∑ p ∈ range n20, F (i2 p) k • w2 p ∈ S
      repeat' first | exact m0 .. | exact m1 .. | exact m2 .. | refine S.smul_mem _ ?_ | refine S.add_mem ?_ ?_ | refine S.sum_mem fun _ _ => ?_)
    --> this : 0 ≤ (B (∑ p ∈ range n00, ∑ q ∈ range n01, ∑ r ∈ range n02, F (i0 p q r) k • w0 p q r + ∑ p ∈ range n10, F (i1 p) k • w1 p + ∑ p ∈ range n20, F (i2 p) k • w2 p)) (∑ p ∈ range n00, ∑ q ∈ range n01, ∑ r ∈ range n02, F (i0 p q r) k • w0 p q r + ∑ p ∈ range n10, F (i1 p) k • w1 p + ∑ p ∈ range n20, F (i2 p) k • w2 p)
    --> ⊢ (long)
    simp only [LinearMap.map_add₂, LinearMap.map_sum₂, LinearMap.map_smul₂] at this
    --> this : 0 ≤ ∑ x ∈ range n00, ∑ x_1 ∈ range n01, ∑ x_2 ∈ range n02, F (i0 x x_1 x_2) k • (B (w0 x x_1 x_2)) … + ∑ x ∈ range n10, F (i1 x) k • (B (w1 x)) … + ∑ x ∈ range n20, F (i2 x) k • (B (w2 x)) (∑ p ∈ range n00, ∑ q ∈ range n01, ∑ r ∈ range n02, F (i0 p q r) k • w0 p q r + ∑ p ∈ range n10, F (i1 p) k • w1 p + ∑ p ∈ range n20, F (i2 p) k • w2 p)
    --> ⊢ (long)
    simp only [map_add, map_sum, map_smul, smul_eq_mul, mul_add, mul_sum, sum_add_distrib, ← mul_assoc] at this
    simp only [sum_range_succ, add_mul, sum_add_distrib]
    linarith
theorem shape34 (np nv nw : ℕ) (z : ℕ → ℕ → ℝ) (M X) (lw : nw ≤ M) : (∑ p ∈ range np, ∑ v ∈ range nv, z p v * ∑ w ∈ range nw, X w w) = Ev2 M X fun a b => (∑ p ∈ range np, (∑ v ∈ range nv, (if a < nw then (if a = b then z p v else 0) else 0))) := by
  trans Ev2 M X fun a b => ∑ p ∈ range np, ∑ v ∈ range nv, ∑ w ∈ range nw, if w = a then if w = b then z p v else 0 else 0
  --> ⊢ … = Ev2 M X fun a b => ∑ p ∈ range np, ∑ v ∈ range nv, ∑ w ∈ range nw, if w = a then if w = b then z p v else 0 else 0
  · simp only [mul_sum]
    --> ⊢ ∑ x ∈ range np, ∑ x_1 ∈ range nv, ∑ i ∈ range nw, z x x_1 * X i i = …
    refine Ev2_sum fun p hp => Ev2_sum fun v hv => Ev2_sum fun w hw => Ev2_one (hw.trans_le lw) (hw.trans_le lw) fun a b => ?_
    --> p : ℕ;  hp : p < np;  v : ℕ;  hv : v < nv;  w : ℕ;  hw : w < nw;  a b : ℕ
    --> ⊢ (if w = a then if w = b then z p v else 0 else 0) = if w = b then if w = a then z p v else 0 else 0
    clear * -; grind (splits := 30)
  --> ⊢ (Ev2 M X fun a b => ∑ p ∈ range np, ∑ v ∈ range nv, ∑ w ∈ range nw, if w = a then if w = b then z p v else 0 else 0) = …
  · simp only [sum_ite_irrel, sum_const_zero, sum_ite_eq', mem_range]
theorem shape35 (np nv nw ny : ℕ) (z : ℕ → ℕ → ℝ) (M X) (lw : nw ≤ M) (ly : ny ≤ M) : (∑ p ∈ range np, ∑ v ∈ range nv, z p v * ∑ w ∈ range nw, ∑ y ∈ range ny, X w y w y) = Ev4 M X fun a b e d => (∑ p ∈ range np, (∑ v ∈ range nv, (if a < nw then (if a = e then (if b < ny then (if b = d then z p v else 0) else 0) else 0) else 0))) := by
  trans Ev4 M X fun a b e d => ∑ p ∈ range np, ∑ v ∈ range nv, ∑ w ∈ range nw, ∑ y ∈ range ny, if w = a then if w = e then if y = b then if y = d then z p v else 0 else 0 else 0 else 0
  --> ⊢ … = Ev4 M X fun a b e d => ∑ p ∈ range np, ∑ v ∈ range nv, ∑ w ∈ range nw, ∑ y ∈ range ny, if w = a then if w = e then if y = b then if y = d then z p v else 0 else 0 else 0 else 0
  · simp only [mul_sum]
    --> ⊢ ∑ x ∈ range np, ∑ x_1 ∈ range nv, ∑ x_2 ∈ range nw, ∑ i ∈ range ny, z x x_1 * X x_2 i x_2 i = …
    refine Ev4_sum fun p hp => Ev4_sum fun v hv => Ev4_sum fun w hw => Ev4_sum fun y hy => Ev4_one (hw.trans_le lw) (hy.trans_le ly) (hw.trans_le lw) (hy.trans_le ly) fun a b e d => ?_
    --> p : ℕ;  hp : p < np;  v : ℕ;  hv : v < nv;  w : ℕ;  hw : w < nw;  y : ℕ;  hy : y < ny;  a b e d : ℕ
    --> ⊢ (if w = a then … else 0) = if y = d then if w = e then if y = b then if w = a then z p v else 0 else 0 else 0 else 0
    clear * -; grind (splits := 30)
  --> ⊢ (Ev4 M X fun a b e d => ∑ p ∈ range np, ∑ v ∈ range nv, ∑ w ∈ range nw, ∑ y ∈ range ny, if w = a then if w = e then if y = b then if y = d then z p v else 0 else 0 else 0 else 0) = …
  · simp only [sum_ite_irrel, sum_const_zero, sum_ite_eq', mem_range]
theorem shape36 (np nv nw ny : ℕ) (z : ℕ → ℕ → ℝ) (M X) (lw : nw ≤ M) (ly : ny ≤ M) : (∑ p ∈ range np, ∑ v ∈ range nv, z p v * ∑ w ∈ range nw, ∑ y ∈ range ny, X w y y w) = Ev4 M X fun a b e d => (∑ p ∈ range np, (∑ v ∈ range nv, (if a < nw then (if a = d then (if b < ny then (if b = e then z p v else 0) else 0) else 0) else 0))) := by
  trans Ev4 M X fun a b e d => ∑ p ∈ range np, ∑ v ∈ range nv, ∑ w ∈ range nw, ∑ y ∈ range ny, if w = a then if w = d then if y = b then if y = e then z p v else 0 else 0 else 0 else 0
  --> ⊢ … = Ev4 M X fun a b e d => ∑ p ∈ range np, ∑ v ∈ range nv, ∑ w ∈ range nw, ∑ y ∈ range ny, if w = a then if w = d then if y = b then if y = e then z p v else 0 else 0 else 0 else 0
  · simp only [mul_sum]
    --> ⊢ ∑ x ∈ range np, ∑ x_1 ∈ range nv, ∑ x_2 ∈ range nw, ∑ i ∈ range ny, z x x_1 * X x_2 i i x_2 = …
    refine Ev4_sum fun p hp => Ev4_sum fun v hv => Ev4_sum fun w hw => Ev4_sum fun y hy => Ev4_one (hw.trans_le lw) (hy.trans_le ly) (hy.trans_le ly) (hw.trans_le lw) fun a b e d => ?_
    --> p : ℕ;  hp : p < np;  v : ℕ;  hv : v < nv;  w : ℕ;  hw : w < nw;  y : ℕ;  hy : y < ny;  a b e d : ℕ
    --> ⊢ (if w = a then … else 0) = if w = d then if y = e then if y = b then if w = a then z p v else 0 else 0 else 0 else 0
    clear * -; grind (splits := 30)
  --> ⊢ (Ev4 M X fun a b e d => ∑ p ∈ range np, ∑ v ∈ range nv, ∑ w ∈ range nw, ∑ y ∈ range ny, if w = a then if w = d then if y = b then if y = e then z p v else 0 else 0 else 0 else 0) = …
  · simp only [sum_ite_irrel, sum_const_zero, sum_ite_eq', mem_range]
variable {count : ℕ → ℕ} (m : Mo count) (c : ℕ) (few : m.Ψ ∈ Few m 9) (hN : (count 0 : ℝ) + count 1 = Nel c) (le : Nel c ≤ 9)
  (hd : count 1 ≤ Ndn c) (F : 7 ≤ mi ∧ mi ≤ mm ∧ mq ≤ mm ∧ mx6 ≤ mm)
include few hN le hd F
theorem famQ : 0 ≤ Kt1 c + Kt2 c + Ev2 mm (G m) (Kt3 c) + Ev2 mm (G m) (Kt4 c) + Ev2 mm (G m) (Kt5 c) + Ev2 mm (G m) (Kt6 c) + Ev4 mm (D m) (Kt7 c) := by
  have t1 : (∑ p ∈ range mq, ∑ q ∈ range mq, ∑ v ∈ range mq, ∑ t ∈ range mq, ((4 : ℝ)) * ZsQ c (p * mq + q) (v * mq + t) * δ p v * δ q t) = Kt1 c :=
    shape0 mq mq mq mq (fun p q v t => ((4 : ℝ)) * ZsQ c (p * mq + q) (v * mq + t))
  have t2 : (∑ p ∈ range mq, ∑ q ∈ range mq, ∑ v ∈ range mq, ∑ t ∈ range mq, (-(2 : ℝ)) * ZsQ c (p * mq + q) (v * mq + t) * δ p t * δ q v) = Kt2 c :=
    shape1 mq mq mq mq (fun p q v t => (-(2 : ℝ)) * ZsQ c (p * mq + q) (v * mq + t))
  have t3 : (∑ p ∈ range mq, ∑ q ∈ range mq, ∑ v ∈ range mq, ∑ t ∈ range mq, (-(2 : ℝ)) * ZsQ c (p * mq + q) (v * mq + t) * δ p v * (G m) t q) = Ev2 mm (G m) (Kt3 c) :=
    shape2 mq mq mq mq (fun p q v t => (-(2 : ℝ)) * ZsQ c (p * mq + q) (v * mq + t)) mm _ (by omega) (by omega)
  have t4 : (∑ p ∈ range mq, ∑ q ∈ range mq, ∑ v ∈ range mq, ∑ t ∈ range mq, (-(2 : ℝ)) * ZsQ c (p * mq + q) (v * mq + t) * δ q t * (G m) v p) = Ev2 mm (G m) (Kt4 c) :=
    shape3 mq mq mq mq (fun p q v t => (-(2 : ℝ)) * ZsQ c (p * mq + q) (v * mq + t)) mm _ (by omega) (by omega)
  have t5 : (∑ p ∈ range mq, ∑ q ∈ range mq, ∑ v ∈ range mq, ∑ t ∈ range mq, ((1 : ℝ)) * ZsQ c (p * mq + q) (v * mq + t) * δ p t * (G m) v q) = Ev2 mm (G m) (Kt5 c) :=
    shape4 mq mq mq mq (fun p q v t => ((1 : ℝ)) * ZsQ c (p * mq + q) (v * mq + t)) mm _ (by omega) (by omega)
  have t6 : (∑ p ∈ range mq, ∑ q ∈ range mq, ∑ v ∈ range mq, ∑ t ∈ range mq, ((1 : ℝ)) * ZsQ c (p * mq + q) (v * mq + t) * δ q v * (G m) t p) = Ev2 mm (G m) (Kt6 c) :=
    shape5 mq mq mq mq (fun p q v t => ((1 : ℝ)) * ZsQ c (p * mq + q) (v * mq + t)) mm _ (by omega) (by omega)
  have t7 : (∑ p ∈ range mq, ∑ q ∈ range mq, ∑ v ∈ range mq, ∑ t ∈ range mq, ((1 : ℝ)) * ZsQ c (p * mq + q) (v * mq + t) * (D m) v t p q) = Ev4 mm (D m) (Kt7 c) :=
    shape6 mq mq mq mq (fun p q v t => ((1 : ℝ)) * ZsQ c (p * mq + q) (v * mq + t)) mm _ (by omega) (by omega) (by omega) (by omega)
  have e00 : (∑ p ∈ range mq, ∑ q ∈ range mq, ∑ v ∈ range mq, ∑ t ∈ range mq, ZsQ c (p * mq + q) (v * mq + t) * FB 4 1 (vQ m p q) (vQ m v t)) = (∑ p ∈ range mq, ∑ q ∈ range mq, ∑ v ∈ range mq, ∑ t ∈ range mq, ((4 : ℝ)) * ZsQ c (p * mq + q) (v * mq + t) * δ p v * δ q t) + (∑ p ∈ range mq, ∑ q ∈ range mq, ∑ v ∈ range mq, ∑ t ∈ range mq, (-(2 : ℝ)) * ZsQ c (p * mq + q) (v * mq + t) * δ p t * δ q v) + (∑ p ∈ range mq, ∑ q ∈ range mq, ∑ v ∈ range mq, ∑ t ∈ range mq, (-(2 : ℝ)) * ZsQ c (p * mq + q) (v * mq + t) * δ p v * (G m) t q) + (∑ p ∈ range mq, ∑ q ∈ range mq, ∑ v ∈ range mq, ∑ t ∈ range mq, (-(2 : ℝ)) * ZsQ c (p * mq + q) (v * mq + t) * δ q t * (G m) v p) + (∑ p ∈ range mq, ∑ q ∈ range mq, ∑ v ∈ range mq, ∑ t ∈ range mq, ((1 : ℝ)) * ZsQ c (p * mq + q) (v * mq + t) * δ p t * (G m) v q) + (∑ p ∈ range mq, ∑ q ∈ range mq, ∑ v ∈ range mq, ∑ t ∈ range mq, ((1 : ℝ)) * ZsQ c (p * mq + q) (v * mq + t) * δ q v * (G m) t p) + (∑ p ∈ range mq, ∑ q ∈ range mq, ∑ v ∈ range mq, ∑ t ∈ range mq, ((1 : ℝ)) * ZsQ c (p * mq + q) (v * mq + t) * (D m) v t p q) := by
    simp only [← sum_add_distrib]
    refine sc fun p hp => sc fun q hq => sc fun v hv => sc fun t ht => ?_
    --> p : ℕ;  hp : p < mq;  q : ℕ;  hq : q < mq;  v : ℕ;  hv : v < mq;  t : ℕ;  ht : t < mq
    --> ⊢ … = … + … + … + … + … + … + …
    rw [eQ]; /-> ⊢ ZsQ c (p * mq + q) (v * mq + t) * (4 * δ p v * δ q t - 2 * δ p t * δ q v - 2 * δ p v * G m t q - 2 * δ q t * G m v p + δ p t * G m v q + δ q v * G m t p + D m v t p q) = … -/ ring
  have g := gram2 (FB 4 1) (pos_one) (ZsQ c) (fun i a => if a < FlQ c i then FsQ c i a else 0) (dimS 4) (short (FsQ c) (FlQ c) _) mq mq (fun p q => (p * mq + q)) (vQ m) (fun p q => top_mem _)
  --> g : 0 ≤ ∑ p ∈ range mq, ∑ q ∈ range mq, ∑ v ∈ range mq, ∑ t ∈ range mq, ZsQ c (p * mq + q) (v * mq + t) * ((FB 4 1) (vQ m p q)) (vQ m v t)
  beta_reduce at g
  linarith
theorem famT0 : 0 ≤ Ev2 mm (G m) (Kt8 c) + Ev4 mm (D m) (Kt9 c) + Ev4 mm (D m) (Kt10 c) := by
  have t8 : (∑ p ∈ range mi, ∑ q ∈ range mi, ∑ v ∈ range mi, ∑ t ∈ range mi, ((3 : ℝ)) * ZsT0 c (p * mi + q) (v * mi + t) * δ p v * (G m) q t) = Ev2 mm (G m) (Kt8 c) :=
    shape7 mi mi mi mi (fun p q v t => ((3 : ℝ)) * ZsT0 c (p * mi + q) (v * mi + t)) mm _ (by omega) (by omega)
  have t9 : (∑ p ∈ range mi, ∑ q ∈ range mi, ∑ v ∈ range mi, ∑ t ∈ range mi, (-(2 : ℝ)) * ZsT0 c (p * mi + q) (v * mi + t) * (D m) q v t p) = Ev4 mm (D m) (Kt9 c) :=
    shape8 mi mi mi mi (fun p q v t => (-(2 : ℝ)) * ZsT0 c (p * mi + q) (v * mi + t)) mm _ (by omega) (by omega) (by omega) (by omega)
  have t10 : (∑ p ∈ range mi, ∑ q ∈ range mi, ∑ v ∈ range mi, ∑ t ∈ range mi, (-(1 : ℝ)) * ZsT0 c (p * mi + q) (v * mi + t) * (D m) q v p t) = Ev4 mm (D m) (Kt10 c) :=
    shape9 mi mi mi mi (fun p q v t => (-(1 : ℝ)) * ZsT0 c (p * mi + q) (v * mi + t)) mm _ (by omega) (by omega) (by omega) (by omega)
  have e00 : (∑ p ∈ range mi, ∑ q ∈ range mi, ∑ v ∈ range mi, ∑ t ∈ range mi, ZsT0 c (p * mi + q) (v * mi + t) * FB 5 1 (vT m p q) (vT m v t)) = (∑ p ∈ range mi, ∑ q ∈ range mi, ∑ v ∈ range mi, ∑ t ∈ range mi, ((3 : ℝ)) * ZsT0 c (p * mi + q) (v * mi + t) * δ p v * (G m) q t) + (∑ p ∈ range mi, ∑ q ∈ range mi, ∑ v ∈ range mi, ∑ t ∈ range mi, (-(2 : ℝ)) * ZsT0 c (p * mi + q) (v * mi + t) * (D m) q v t p) + (∑ p ∈ range mi, ∑ q ∈ range mi, ∑ v ∈ range mi, ∑ t ∈ range mi, (-(1 : ℝ)) * ZsT0 c (p * mi + q) (v * mi + t) * (D m) q v p t) := by
    simp only [← sum_add_distrib]
    --> ⊢ … = ∑ x ∈ range mi, ∑ x_1 ∈ range mi, ∑ x_2 ∈ range mi, ∑ x_3 ∈ range mi, (3 * ZsT0 c (x * mi + x_1) (x_2 * mi + x_3) * δ x x_2 * G m x_1 x_3 + -2 * ZsT0 c (x * mi + x_1) (x_2 * mi + x_3) * D m x_1 x_2 x_3 x + -1 * ZsT0 c (x * mi + x_1) (x_2 * mi + x_3) * D m x_1 x_2 x x_3)
    refine sc fun p hp => sc fun q hq => sc fun v hv => sc fun t ht => ?_
    --> p : ℕ;  hp : p < mi;  q : ℕ;  hq : q < mi;  v : ℕ;  hv : v < mi;  t : ℕ;  ht : t < mi
    --> ⊢ … = 3 * ZsT0 c (p * mi + q) (v * mi + t) * δ p v * G m q t + -2 * ZsT0 c (p * mi + q) (v * mi + t) * D m q v t p + -1 * ZsT0 c (p * mi + q) (v * mi + t) * D m q v p t
    rw [eT]; /-> ⊢ ZsT0 c (p * mi + q) (v * mi + t) * (3 * δ p v * G m q t - 2 * D m q v t p - D m q v p t) = … -/ ring
  have g := gram2 (FB 5 1) (pos_one) (ZsT0 c) (fun i a => if a < FlT0 c i then FsT0 c i a else 0) (dimS 5) (short (FsT0 c) (FlT0 c) _) mi mi (fun p q => (p * mi + q)) (vT m) (fun p q => top_mem _)
  --> g : 0 ≤ ∑ p ∈ range mi, ∑ q ∈ range mi, ∑ v ∈ range mi, ∑ t ∈ range mi, ZsT0 c (p * mi + q) (v * mi + t) * ((FB 5 1) (vT m p q)) (vT m v t)
  beta_reduce at g
  linarith
theorem famS0 : 0 ≤ Ev2 mm (G m) (Kt11 c) + Ev4 mm (D m) (Kt12 c) + Ev2 mm (G m) (Kt13 c) + Ev2 mm (G m) (Kt14 c) + Kt15 c := by
  have t11 : (∑ p ∈ range mi, ∑ q ∈ range mi, ∑ v ∈ range mi, ∑ t ∈ range mi, ((1 : ℝ)) * ZsS0 c (p * mi + q) (v * mi + t) * δ p v * (G m) q t) = Ev2 mm (G m) (Kt11 c) :=
    shape7 mi mi mi mi (fun p q v t => ((1 : ℝ)) * ZsS0 c (p * mi + q) (v * mi + t)) mm _ (by omega) (by omega)
  have t12 : (∑ p ∈ range mi, ∑ q ∈ range mi, ∑ v ∈ range mi, ∑ t ∈ range mi, ((1 : ℝ)) * ZsS0 c (p * mi + q) (v * mi + t) * (D m) q v p t) = Ev4 mm (D m) (Kt12 c) :=
    shape9 mi mi mi mi (fun p q v t => ((1 : ℝ)) * ZsS0 c (p * mi + q) (v * mi + t)) mm _ (by omega) (by omega) (by omega) (by omega)
  have e00 : (∑ p ∈ range mi, ∑ q ∈ range mi, ∑ v ∈ range mi, ∑ t ∈ range mi, ZsS0 c (p * mi + q) (v * mi + t) * FB 1 1 (vS m p q) (vS m v t)) = (∑ p ∈ range mi, ∑ q ∈ range mi, ∑ v ∈ range mi, ∑ t ∈ range mi, ((1 : ℝ)) * ZsS0 c (p * mi + q) (v * mi + t) * δ p v * (G m) q t) + (∑ p ∈ range mi, ∑ q ∈ range mi, ∑ v ∈ range mi, ∑ t ∈ range mi, ((1 : ℝ)) * ZsS0 c (p * mi + q) (v * mi + t) * (D m) q v p t) := by
    simp only [← sum_add_distrib]
    --> ⊢ … = ∑ x ∈ range mi, ∑ x_1 ∈ range mi, ∑ x_2 ∈ range mi, ∑ x_3 ∈ range mi, (1 * ZsS0 c (x * mi + x_1) (x_2 * mi + x_3) * δ x x_2 * G m x_1 x_3 + 1 * ZsS0 c (x * mi + x_1) (x_2 * mi + x_3) * D m x_1 x_2 x x_3)
    refine sc fun p hp => sc fun q hq => sc fun v hv => sc fun t ht => ?_
    --> p : ℕ;  hp : p < mi;  q : ℕ;  hq : q < mi;  v : ℕ;  hv : v < mi;  t : ℕ;  ht : t < mi
    --> ⊢ … = 1 * ZsS0 c (p * mi + q) (v * mi + t) * δ p v * G m q t + 1 * ZsS0 c (p * mi + q) (v * mi + t) * D m q v p t
    rw [eS]; /-> ⊢ ZsS0 c (p * mi + q) (v * mi + t) * (δ p v * G m q t + D m q v p t) = … -/ ring
  have t13 : (∑ p ∈ range mi, ∑ q ∈ range mi, ∑ v ∈ range 1, ((1 : ℝ)) * ZsS0 c (p * mi + q) (mi * mi + v) * (G m) p q) = Ev2 mm (G m) (Kt13 c) :=
    shape10 mi mi 1 (fun p q v => ((1 : ℝ)) * ZsS0 c (p * mi + q) (mi * mi + v)) mm _ (by omega) (by omega)
  have e01 : (∑ p ∈ range mi, ∑ q ∈ range mi, ∑ v ∈ range 1, ZsS0 c (p * mi + q) (mi * mi + v) * FB 1 1 (vS m p q) (v1 m v)) = (∑ p ∈ range mi, ∑ q ∈ range mi, ∑ v ∈ range 1, ((1 : ℝ)) * ZsS0 c (p * mi + q) (mi * mi + v) * (G m) p q) := by
    refine sc fun p hp => sc fun q hq => sc fun v hv => ?_
    --> p : ℕ;  hp : p < mi;  q : ℕ;  hq : q < mi;  v : ℕ;  hv : v < 1
    --> ⊢ ZsS0 c (p * mi + q) (mi * mi + v) * ((FB 1 1) (vS m p q)) (v1 m v) = 1 * ZsS0 c (p * mi + q) (mi * mi + v) * G m p q
    rw [eS1]; /-> ⊢ ZsS0 c (p * mi + q) (mi * mi + v) * G m p q = 1 * ZsS0 c (p * mi + q) (mi * mi + v) * G m p q -/ ring
  have t14 : (∑ p ∈ range 1, ∑ v ∈ range mi, ∑ t ∈ range mi, ((1 : ℝ)) * ZsS0 c (mi * mi + p) (v * mi + t) * (G m) v t) = Ev2 mm (G m) (Kt14 c) :=
    shape11 1 mi mi (fun p v t => ((1 : ℝ)) * ZsS0 c (mi * mi + p) (v * mi + t)) mm _ (by omega) (by omega)
  have e10 : (∑ p ∈ range 1, ∑ v ∈ range mi, ∑ t ∈ range mi, ZsS0 c (mi * mi + p) (v * mi + t) * FB 1 1 (v1 m p) (vS m v t)) = (∑ p ∈ range 1, ∑ v ∈ range mi, ∑ t ∈ range mi, ((1 : ℝ)) * ZsS0 c (mi * mi + p) (v * mi + t) * (G m) v t) := by
    refine sc fun p hp => sc fun v hv => sc fun t ht => ?_
    --> p : ℕ;  hp : p < 1;  v : ℕ;  hv : v < mi;  t : ℕ;  ht : t < mi
    --> ⊢ ZsS0 c (mi * mi + p) (v * mi + t) * ((FB 1 1) (v1 m p)) (vS m v t) = 1 * ZsS0 c (mi * mi + p) (v * mi + t) * G m v t
    rw [e1S]; /-> ⊢ ZsS0 c (mi * mi + p) (v * mi + t) * G m v t = 1 * ZsS0 c (mi * mi + p) (v * mi + t) * G m v t -/ ring
  have t15 : (∑ p ∈ range 1, ∑ v ∈ range 1, ((1 : ℝ)) * ZsS0 c (mi * mi + p) (mi * mi + v)) = Kt15 c :=
    shape12 1 1 (fun p v => ((1 : ℝ)) * ZsS0 c (mi * mi + p) (mi * mi + v))
  have e11 : (∑ p ∈ range 1, ∑ v ∈ range 1, ZsS0 c (mi * mi + p) (mi * mi + v) * FB 1 1 (v1 m p) (v1 m v)) = (∑ p ∈ range 1, ∑ v ∈ range 1, ((1 : ℝ)) * ZsS0 c (mi * mi + p) (mi * mi + v)) := by
    refine sc fun p hp => sc fun v hv => ?_
    --> p : ℕ;  hp : p < 1;  v : ℕ;  hv : v < 1
    --> ⊢ ZsS0 c (mi * mi + p) (mi * mi + v) * ((FB 1 1) (v1 m p)) (v1 m v) = 1 * ZsS0 c (mi * mi + p) (mi * mi + v)
    rw [e11]; /-> ⊢ ZsS0 c (mi * mi + p) (mi * mi + v) * 1 = 1 * ZsS0 c (mi * mi + p) (mi * mi + v) -/ ring
  have g := gram21 (FB 1 1) (pos_one) (ZsS0 c) (fun i a => if a < FlS0 c i then FsS0 c i a else 0) (dimS 6) (short (FsS0 c) (FlS0 c) _) mi mi (fun p q => (p * mi + q)) (vS m) (fun p q => top_mem _) 1 (fun p => (mi * mi + p)) (v1 m) (fun p => top_mem _)
  beta_reduce at g
  linarith
theorem famT1 : 0 ≤ Ev2 mm (G m) (Kt16 c) + Ev4 mm (D m) (Kt17 c) + Ev4 mm (D m) (Kt18 c) := by
  have t16 : (∑ p ∈ range 7, ∑ q ∈ range mm, ∑ v ∈ range 7, ∑ t ∈ range mm, ((3 : ℝ)) * ZsT1 c (p * mm + q) (v * mm + t) * δ p v * (G m) q t) = Ev2 mm (G m) (Kt16 c) :=
    shape7 7 mm 7 mm (fun p q v t => ((3 : ℝ)) * ZsT1 c (p * mm + q) (v * mm + t)) mm _ (by omega) (by omega)
  have t17 : (∑ p ∈ range 7, ∑ q ∈ range mm, ∑ v ∈ range 7, ∑ t ∈ range mm, (-(2 : ℝ)) * ZsT1 c (p * mm + q) (v * mm + t) * (D m) q v t p) = Ev4 mm (D m) (Kt17 c) :=
    shape8 7 mm 7 mm (fun p q v t => (-(2 : ℝ)) * ZsT1 c (p * mm + q) (v * mm + t)) mm _ (by omega) (by omega) (by omega) (by omega)
  have t18 : (∑ p ∈ range 7, ∑ q ∈ range mm, ∑ v ∈ range 7, ∑ t ∈ range mm, (-(1 : ℝ)) * ZsT1 c (p * mm + q) (v * mm + t) * (D m) q v p t) = Ev4 mm (D m) (Kt18 c) :=
    shape9 7 mm 7 mm (fun p q v t => (-(1 : ℝ)) * ZsT1 c (p * mm + q) (v * mm + t)) mm _ (by omega) (by omega) (by omega) (by omega)
  have e00 : (∑ p ∈ range 7, ∑ q ∈ range mm, ∑ v ∈ range 7, ∑ t ∈ range mm, ZsT1 c (p * mm + q) (v * mm + t) * FB 5 1 (vT m p q) (vT m v t)) = (∑ p ∈ range 7, ∑ q ∈ range mm, ∑ v ∈ range 7, ∑ t ∈ range mm, ((3 : ℝ)) * ZsT1 c (p * mm + q) (v * mm + t) * δ p v * (G m) q t) + (∑ p ∈ range 7, ∑ q ∈ range mm, ∑ v ∈ range 7, ∑ t ∈ range mm, (-(2 : ℝ)) * ZsT1 c (p * mm + q) (v * mm + t) * (D m) q v t p) + (∑ p ∈ range 7, ∑ q ∈ range mm, ∑ v ∈ range 7, ∑ t ∈ range mm, (-(1 : ℝ)) * ZsT1 c (p * mm + q) (v * mm + t) * (D m) q v p t) := by
    simp only [← sum_add_distrib]
    --> ⊢ … = ∑ x ∈ range 7, ∑ x_1 ∈ range mm, ∑ x_2 ∈ range 7, ∑ x_3 ∈ range mm, (3 * ZsT1 c (x * mm + x_1) (x_2 * mm + x_3) * δ x x_2 * G m x_1 x_3 + -2 * ZsT1 c (x * mm + x_1) (x_2 * mm + x_3) * D m x_1 x_2 x_3 x + -1 * ZsT1 c (x * mm + x_1) (x_2 * mm + x_3) * D m x_1 x_2 x x_3)
    refine sc fun p hp => sc fun q hq => sc fun v hv => sc fun t ht => ?_
    --> p : ℕ;  hp : p < 7;  q : ℕ;  hq : q < mm;  v : ℕ;  hv : v < 7;  t : ℕ;  ht : t < mm
    --> ⊢ … = 3 * ZsT1 c (p * mm + q) (v * mm + t) * δ p v * G m q t + -2 * ZsT1 c (p * mm + q) (v * mm + t) * D m q v t p + -1 * ZsT1 c (p * mm + q) (v * mm + t) * D m q v p t
    rw [eT]; /-> ⊢ ZsT1 c (p * mm + q) (v * mm + t) * (3 * δ p v * G m q t - 2 * D m q v t p - D m q v p t) = … -/ ring
  have g := gram2 (FB 5 1) (pos_one) (ZsT1 c) (fun i a => if a < FlT1 c i then FsT1 c i a else 0) (dimS 7) (short (FsT1 c) (FlT1 c) _) 7 mm (fun p q => (p * mm + q)) (vT m) (fun p q => top_mem _)
  --> g : 0 ≤ ∑ p ∈ range 7, ∑ q ∈ range mm, ∑ v ∈ range 7, ∑ t ∈ range mm, ZsT1 c (p * mm + q) (v * mm + t) * ((FB 5 1) (vT m p q)) (vT m v t)
  beta_reduce at g
  linarith
theorem famS1 : 0 ≤ Ev2 mm (G m) (Kt19 c) + Ev4 mm (D m) (Kt20 c) + Ev2 mm (G m) (Kt21 c) + Ev2 mm (G m) (Kt22 c) + Kt23 c := by
  have t19 : (∑ p ∈ range 7, ∑ q ∈ range mm, ∑ v ∈ range 7, ∑ t ∈ range mm, ((1 : ℝ)) * ZsS1 c (p * mm + q) (v * mm + t) * δ p v * (G m) q t) = Ev2 mm (G m) (Kt19 c) :=
    shape7 7 mm 7 mm (fun p q v t => ((1 : ℝ)) * ZsS1 c (p * mm + q) (v * mm + t)) mm _ (by omega) (by omega)
  have t20 : (∑ p ∈ range 7, ∑ q ∈ range mm, ∑ v ∈ range 7, ∑ t ∈ range mm, ((1 : ℝ)) * ZsS1 c (p * mm + q) (v * mm + t) * (D m) q v p t) = Ev4 mm (D m) (Kt20 c) :=
    shape9 7 mm 7 mm (fun p q v t => ((1 : ℝ)) * ZsS1 c (p * mm + q) (v * mm + t)) mm _ (by omega) (by omega) (by omega) (by omega)
  have e00 : (∑ p ∈ range 7, ∑ q ∈ range mm, ∑ v ∈ range 7, ∑ t ∈ range mm, ZsS1 c (p * mm + q) (v * mm + t) * FB 1 1 (vS m p q) (vS m v t)) = (∑ p ∈ range 7, ∑ q ∈ range mm, ∑ v ∈ range 7, ∑ t ∈ range mm, ((1 : ℝ)) * ZsS1 c (p * mm + q) (v * mm + t) * δ p v * (G m) q t) + (∑ p ∈ range 7, ∑ q ∈ range mm, ∑ v ∈ range 7, ∑ t ∈ range mm, ((1 : ℝ)) * ZsS1 c (p * mm + q) (v * mm + t) * (D m) q v p t) := by
    simp only [← sum_add_distrib]
    --> ⊢ … = ∑ x ∈ range 7, ∑ x_1 ∈ range mm, ∑ x_2 ∈ range 7, ∑ x_3 ∈ range mm, (1 * ZsS1 c (x * mm + x_1) (x_2 * mm + x_3) * δ x x_2 * G m x_1 x_3 + 1 * ZsS1 c (x * mm + x_1) (x_2 * mm + x_3) * D m x_1 x_2 x x_3)
    refine sc fun p hp => sc fun q hq => sc fun v hv => sc fun t ht => ?_
    --> p : ℕ;  hp : p < 7;  q : ℕ;  hq : q < mm;  v : ℕ;  hv : v < 7;  t : ℕ;  ht : t < mm
    --> ⊢ … = 1 * ZsS1 c (p * mm + q) (v * mm + t) * δ p v * G m q t + 1 * ZsS1 c (p * mm + q) (v * mm + t) * D m q v p t
    rw [eS]; /-> ⊢ ZsS1 c (p * mm + q) (v * mm + t) * (δ p v * G m q t + D m q v p t) = … -/ ring
  have t21 : (∑ p ∈ range 7, ∑ q ∈ range mm, ∑ v ∈ range 1, ((1 : ℝ)) * ZsS1 c (p * mm + q) (7 * mm + v) * (G m) p q) = Ev2 mm (G m) (Kt21 c) :=
    shape10 7 mm 1 (fun p q v => ((1 : ℝ)) * ZsS1 c (p * mm + q) (7 * mm + v)) mm _ (by omega) (by omega)
  have e01 : (∑ p ∈ range 7, ∑ q ∈ range mm, ∑ v ∈ range 1, ZsS1 c (p * mm + q) (7 * mm + v) * FB 1 1 (vS m p q) (v1 m v)) = (∑ p ∈ range 7, ∑ q ∈ range mm, ∑ v ∈ range 1, ((1 : ℝ)) * ZsS1 c (p * mm + q) (7 * mm + v) * (G m) p q) := by
    refine sc fun p hp => sc fun q hq => sc fun v hv => ?_
    --> p : ℕ;  hp : p < 7;  q : ℕ;  hq : q < mm;  v : ℕ;  hv : v < 1
    --> ⊢ ZsS1 c (p * mm + q) (7 * mm + v) * ((FB 1 1) (vS m p q)) (v1 m v) = 1 * ZsS1 c (p * mm + q) (7 * mm + v) * G m p q
    rw [eS1]; /-> ⊢ ZsS1 c (p * mm + q) (7 * mm + v) * G m p q = 1 * ZsS1 c (p * mm + q) (7 * mm + v) * G m p q -/ ring
  have t22 : (∑ p ∈ range 1, ∑ v ∈ range 7, ∑ t ∈ range mm, ((1 : ℝ)) * ZsS1 c (7 * mm + p) (v * mm + t) * (G m) v t) = Ev2 mm (G m) (Kt22 c) :=
    shape11 1 7 mm (fun p v t => ((1 : ℝ)) * ZsS1 c (7 * mm + p) (v * mm + t)) mm _ (by omega) (by omega)
  have e10 : (∑ p ∈ range 1, ∑ v ∈ range 7, ∑ t ∈ range mm, ZsS1 c (7 * mm + p) (v * mm + t) * FB 1 1 (v1 m p) (vS m v t)) = (∑ p ∈ range 1, ∑ v ∈ range 7, ∑ t ∈ range mm, ((1 : ℝ)) * ZsS1 c (7 * mm + p) (v * mm + t) * (G m) v t) := by
    refine sc fun p hp => sc fun v hv => sc fun t ht => ?_
    --> p : ℕ;  hp : p < 1;  v : ℕ;  hv : v < 7;  t : ℕ;  ht : t < mm
    --> ⊢ ZsS1 c (7 * mm + p) (v * mm + t) * ((FB 1 1) (v1 m p)) (vS m v t) = 1 * ZsS1 c (7 * mm + p) (v * mm + t) * G m v t
    rw [e1S]; /-> ⊢ ZsS1 c (7 * mm + p) (v * mm + t) * G m v t = 1 * ZsS1 c (7 * mm + p) (v * mm + t) * G m v t -/ ring
  have t23 : (∑ p ∈ range 1, ∑ v ∈ range 1, ((1 : ℝ)) * ZsS1 c (7 * mm + p) (7 * mm + v)) = Kt23 c :=
    shape12 1 1 (fun p v => ((1 : ℝ)) * ZsS1 c (7 * mm + p) (7 * mm + v))
  have e11 : (∑ p ∈ range 1, ∑ v ∈ range 1, ZsS1 c (7 * mm + p) (7 * mm + v) * FB 1 1 (v1 m p) (v1 m v)) = (∑ p ∈ range 1, ∑ v ∈ range 1, ((1 : ℝ)) * ZsS1 c (7 * mm + p) (7 * mm + v)) := by
    refine sc fun p hp => sc fun v hv => ?_
    --> p : ℕ;  hp : p < 1;  v : ℕ;  hv : v < 1
    --> ⊢ ZsS1 c (7 * mm + p) (7 * mm + v) * ((FB 1 1) (v1 m p)) (v1 m v) = 1 * ZsS1 c (7 * mm + p) (7 * mm + v)
    rw [e11]; /-> ⊢ ZsS1 c (7 * mm + p) (7 * mm + v) * 1 = 1 * ZsS1 c (7 * mm + p) (7 * mm + v) -/ ring
  have g := gram21 (FB 1 1) (pos_one) (ZsS1 c) (fun i a => if a < FlS1 c i then FsS1 c i a else 0) (dimS 8) (short (FsS1 c) (FlS1 c) _) 7 mm (fun p q => (p * mm + q)) (vS m) (fun p q => top_mem _) 1 (fun p => (7 * mm + p)) (v1 m) (fun p => top_mem _)
  beta_reduce at g
  linarith
theorem famC0 : 0 ≤ Ev2 mm (G m) (Kt24 c) + Ev4 mm (D m) (Kt25 c) := by
  have t24 : (∑ p ∈ range 7, ∑ v ∈ range 7, ( Nel c -(1 : ℝ)) * ZsC0 c p v * (G m) p v) = Ev2 mm (G m) (Kt24 c) :=
    shape13 7 7 (fun p v => ( Nel c -(1 : ℝ)) * ZsC0 c p v) mm _ (by omega) (by omega)
  have t25 : (∑ p ∈ range 7, ∑ v ∈ range 7, (-(1 : ℝ)) * ZsC0 c p v * ∑ w ∈ range mm, (D m) p w v w) = Ev4 mm (D m) (Kt25 c) :=
    shape14 7 7 mm (fun p v => (-(1 : ℝ)) * ZsC0 c p v) mm _ (by omega) (by omega) (by omega)
  have e00 : (∑ p ∈ range 7, ∑ v ∈ range 7, ZsC0 c p v * FB 2 (NT m - NN m mm) (vA m p) (vA m v)) = (∑ p ∈ range 7, ∑ v ∈ range 7, ( Nel c -(1 : ℝ)) * ZsC0 c p v * (G m) p v) + (∑ p ∈ range 7, ∑ v ∈ range 7, (-(1 : ℝ)) * ZsC0 c p v * ∑ w ∈ range mm, (D m) p w v w) := by
    simp only [← sum_add_distrib]
    --> ⊢ … = ∑ x ∈ range 7, ∑ x_1 ∈ range 7, ((Nel c - 1) * ZsC0 c x x_1 * G m x x_1 + -1 * ZsC0 c x x_1 * ∑ w ∈ range mm, D m x w x_1 w)
    refine sc fun p hp => sc fun v hv => ?_
    --> p : ℕ;  hp : p < 7;  v : ℕ;  hv : v < 7
    --> ⊢ … = (Nel c - 1) * ZsC0 c p v * G m p v + -1 * ZsC0 c p v * ∑ w ∈ range mm, D m p w v w
    rw [eC m _ _ hN]; /-> ⊢ ZsC0 c p v * ((Nel c - 1) * G m p v - ∑ r ∈ range mm, D m p r v r) = … -/ ring
  have g := gram1 (FB 2 (NT m - NN m mm)) (pos_out m _) (ZsC0 c) (fun i a => if a < FlC0 c i then FsC0 c i a else 0) (dimS 9) (short (FsC0 c) (FlC0 c) _) 7 (fun p => p) (vA m) (fun p => top_mem _)
  --> g : 0 ≤ ∑ p ∈ range 7, ∑ v ∈ range 7, ZsC0 c p v * ((FB 2 (NT m - NN m mm)) (vA m p)) (vA m v)
  beta_reduce at g
  linarith
theorem famH0 : 0 ≤ Kt26 c + Ev2 mm (G m) (Kt27 c) + Ev2 mm (G m) (Kt28 c) + Ev4 mm (D m) (Kt29 c) := by
  have t26 : (∑ p ∈ range 7, ∑ v ∈ range 7, ((2 : ℝ)* Nel c ) * ZsH0 c p v * δ p v) = Kt26 c :=
    shape15 7 7 (fun p v => ((2 : ℝ)* Nel c ) * ZsH0 c p v)
  have t27 : (∑ p ∈ range 7, ∑ v ∈ range 7, ((1 : ℝ)- Nel c ) * ZsH0 c p v * (G m) v p) = Ev2 mm (G m) (Kt27 c) :=
    shape16 7 7 (fun p v => ((1 : ℝ)- Nel c ) * ZsH0 c p v) mm _ (by omega) (by omega)
  have t28 : (∑ p ∈ range 7, ∑ v ∈ range 7, (-(2 : ℝ)) * ZsH0 c p v * δ p v * ∑ w ∈ range mm, (G m) w w) = Ev2 mm (G m) (Kt28 c) :=
    shape17 7 7 mm (fun p v => (-(2 : ℝ)) * ZsH0 c p v) mm _ (by omega)
  have t29 : (∑ p ∈ range 7, ∑ v ∈ range 7, ((1 : ℝ)) * ZsH0 c p v * ∑ w ∈ range mm, (D m) v w p w) = Ev4 mm (D m) (Kt29 c) :=
    shape18 7 7 mm (fun p v => ((1 : ℝ)) * ZsH0 c p v) mm _ (by omega) (by omega) (by omega)
  have e00 : (∑ p ∈ range 7, ∑ v ∈ range 7, ZsH0 c p v * FB 2 (NT m - NN m mm) (vC m p) (vC m v)) = (∑ p ∈ range 7, ∑ v ∈ range 7, ((2 : ℝ)* Nel c ) * ZsH0 c p v * δ p v) + (∑ p ∈ range 7, ∑ v ∈ range 7, ((1 : ℝ)- Nel c ) * ZsH0 c p v * (G m) v p) + (∑ p ∈ range 7, ∑ v ∈ range 7, (-(2 : ℝ)) * ZsH0 c p v * δ p v * ∑ w ∈ range mm, (G m) w w) + (∑ p ∈ range 7, ∑ v ∈ range 7, ((1 : ℝ)) * ZsH0 c p v * ∑ w ∈ range mm, (D m) v w p w) := by
    simp only [← sum_add_distrib]
    --> ⊢ … = ∑ x ∈ range 7, ∑ x_1 ∈ range 7, (2 * Nel c * ZsH0 c x x_1 * δ x x_1 + (1 - Nel c) * ZsH0 c x x_1 * G m x_1 x + -2 * ZsH0 c x x_1 * δ x x_1 * ∑ w ∈ range mm, G m w w + 1 * ZsH0 c x x_1 * ∑ w ∈ range mm, D m x_1 w x w)
    refine sc fun p hp => sc fun v hv => ?_
    --> p : ℕ;  hp : p < 7;  v : ℕ;  hv : v < 7
    --> ⊢ … = 2 * Nel c * ZsH0 c p v * δ p v + (1 - Nel c) * ZsH0 c p v * G m v p + -2 * ZsH0 c p v * δ p v * ∑ w ∈ range mm, G m w w + 1 * ZsH0 c p v * ∑ w ∈ range mm, D m v w p w
    rw [eH m _ _ hN (by omega) (by omega)]; /-> ⊢ ZsH0 c p v * (2 * Nel c * δ p v + (1 - Nel c) * G m v p - 2 * δ p v * ∑ r ∈ range mm, G m r r + ∑ r ∈ range mm, D m v r p r) = … -/ ring
  have g := gram1 (FB 2 (NT m - NN m mm)) (pos_out m _) (ZsH0 c) (fun i a => if a < FlH0 c i then FsH0 c i a else 0) (dimS 10) (short (FsH0 c) (FlH0 c) _) 7 (fun p => p) (vC m) (fun p => top_mem _)
  --> g : 0 ≤ ∑ p ∈ range 7, ∑ v ∈ range 7, ZsH0 c p v * ((FB 2 (NT m - NN m mm)) (vC m p)) (vC m v)
  beta_reduce at g
  linarith
theorem famC1 : 0 ≤ Ev2 mm (G m) (Kt30 c) + Ev4 mm (D m) (Kt31 c) := by
  have t30 : (∑ p ∈ range mi, ∑ v ∈ range mi, ( Nel c -(1 : ℝ)) * ZsC1 c p v * (G m) p v) = Ev2 mm (G m) (Kt30 c) :=
    shape13 mi mi (fun p v => ( Nel c -(1 : ℝ)) * ZsC1 c p v) mm _ (by omega) (by omega)
  have t31 : (∑ p ∈ range mi, ∑ v ∈ range mi, (-(1 : ℝ)) * ZsC1 c p v * ∑ w ∈ range mi, (D m) p w v w) = Ev4 mm (D m) (Kt31 c) :=
    shape14 mi mi mi (fun p v => (-(1 : ℝ)) * ZsC1 c p v) mm _ (by omega) (by omega) (by omega)
  have e00 : (∑ p ∈ range mi, ∑ v ∈ range mi, ZsC1 c p v * FB 2 (NT m - NN m mi) (vA m p) (vA m v)) = (∑ p ∈ range mi, ∑ v ∈ range mi, ( Nel c -(1 : ℝ)) * ZsC1 c p v * (G m) p v) + (∑ p ∈ range mi, ∑ v ∈ range mi, (-(1 : ℝ)) * ZsC1 c p v * ∑ w ∈ range mi, (D m) p w v w) := by
    simp only [← sum_add_distrib]
    --> ⊢ … = ∑ x ∈ range mi, ∑ x_1 ∈ range mi, ((Nel c - 1) * ZsC1 c x x_1 * G m x x_1 + -1 * ZsC1 c x x_1 * ∑ w ∈ range mi, D m x w x_1 w)
    refine sc fun p hp => sc fun v hv => ?_
    --> p : ℕ;  hp : p < mi;  v : ℕ;  hv : v < mi
    --> ⊢ … = (Nel c - 1) * ZsC1 c p v * G m p v + -1 * ZsC1 c p v * ∑ w ∈ range mi, D m p w v w
    rw [eC m _ _ hN]; /-> ⊢ ZsC1 c p v * ((Nel c - 1) * G m p v - ∑ r ∈ range mi, D m p r v r) = … -/ ring
  have g := gram1 (FB 2 (NT m - NN m mi)) (pos_out m _) (ZsC1 c) (fun i a => if a < FlC1 c i then FsC1 c i a else 0) (dimS 11) (short (FsC1 c) (FlC1 c) _) mi (fun p => p) (vA m) (fun p => top_mem _)
  --> g : 0 ≤ ∑ p ∈ range mi, ∑ v ∈ range mi, ZsC1 c p v * ((FB 2 (NT m - NN m mi)) (vA m p)) (vA m v)
  beta_reduce at g
  linarith
theorem famH1 : 0 ≤ Kt32 c + Ev2 mm (G m) (Kt33 c) + Ev2 mm (G m) (Kt34 c) + Ev4 mm (D m) (Kt35 c) := by
  have t32 : (∑ p ∈ range mi, ∑ v ∈ range mi, ((2 : ℝ)* Nel c ) * ZsH1 c p v * δ p v) = Kt32 c :=
    shape15 mi mi (fun p v => ((2 : ℝ)* Nel c ) * ZsH1 c p v)
  have t33 : (∑ p ∈ range mi, ∑ v ∈ range mi, ((1 : ℝ)- Nel c ) * ZsH1 c p v * (G m) v p) = Ev2 mm (G m) (Kt33 c) :=
    shape16 mi mi (fun p v => ((1 : ℝ)- Nel c ) * ZsH1 c p v) mm _ (by omega) (by omega)
  have t34 : (∑ p ∈ range mi, ∑ v ∈ range mi, (-(2 : ℝ)) * ZsH1 c p v * δ p v * ∑ w ∈ range mi, (G m) w w) = Ev2 mm (G m) (Kt34 c) :=
    shape17 mi mi mi (fun p v => (-(2 : ℝ)) * ZsH1 c p v) mm _ (by omega)
  have t35 : (∑ p ∈ range mi, ∑ v ∈ range mi, ((1 : ℝ)) * ZsH1 c p v * ∑ w ∈ range mi, (D m) v w p w) = Ev4 mm (D m) (Kt35 c) :=
    shape18 mi mi mi (fun p v => ((1 : ℝ)) * ZsH1 c p v) mm _ (by omega) (by omega) (by omega)
  have e00 : (∑ p ∈ range mi, ∑ v ∈ range mi, ZsH1 c p v * FB 2 (NT m - NN m mi) (vC m p) (vC m v)) = (∑ p ∈ range mi, ∑ v ∈ range mi, ((2 : ℝ)* Nel c ) * ZsH1 c p v * δ p v) + (∑ p ∈ range mi, ∑ v ∈ range mi, ((1 : ℝ)- Nel c ) * ZsH1 c p v * (G m) v p) + (∑ p ∈ range mi, ∑ v ∈ range mi, (-(2 : ℝ)) * ZsH1 c p v * δ p v * ∑ w ∈ range mi, (G m) w w) + (∑ p ∈ range mi, ∑ v ∈ range mi, ((1 : ℝ)) * ZsH1 c p v * ∑ w ∈ range mi, (D m) v w p w) := by
    simp only [← sum_add_distrib]
    --> ⊢ … = ∑ x ∈ range mi, ∑ x_1 ∈ range mi, (2 * Nel c * ZsH1 c x x_1 * δ x x_1 + (1 - Nel c) * ZsH1 c x x_1 * G m x_1 x + -2 * ZsH1 c x x_1 * δ x x_1 * ∑ w ∈ range mi, G m w w + 1 * ZsH1 c x x_1 * ∑ w ∈ range mi, D m x_1 w x w)
    refine sc fun p hp => sc fun v hv => ?_
    --> p : ℕ;  hp : p < mi;  v : ℕ;  hv : v < mi
    --> ⊢ … = 2 * Nel c * ZsH1 c p v * δ p v + (1 - Nel c) * ZsH1 c p v * G m v p + -2 * ZsH1 c p v * δ p v * ∑ w ∈ range mi, G m w w + 1 * ZsH1 c p v * ∑ w ∈ range mi, D m v w p w
    rw [eH m _ _ hN (by omega) (by omega)]; /-> ⊢ ZsH1 c p v * (2 * Nel c * δ p v + (1 - Nel c) * G m v p - 2 * δ p v * ∑ r ∈ range mi, G m r r + ∑ r ∈ range mi, D m v r p r) = … -/ ring
  have g := gram1 (FB 2 (NT m - NN m mi)) (pos_out m _) (ZsH1 c) (fun i a => if a < FlH1 c i then FsH1 c i a else 0) (dimS 12) (short (FsH1 c) (FlH1 c) _) mi (fun p => p) (vC m) (fun p => top_mem _)
  --> g : 0 ≤ ∑ p ∈ range mi, ∑ v ∈ range mi, ZsH1 c p v * ((FB 2 (NT m - NN m mi)) (vC m p)) (vC m v)
  beta_reduce at g
  linarith
theorem famC2 : 0 ≤ Ev2 mm (G m) (Kt36 c) + Ev4 mm (D m) (Kt37 c) := by
  have t36 : (∑ p ∈ range mm, ∑ v ∈ range mm, ( Nel c -(1 : ℝ)) * ZsC2 c p v * (G m) p v) = Ev2 mm (G m) (Kt36 c) :=
    shape13 mm mm (fun p v => ( Nel c -(1 : ℝ)) * ZsC2 c p v) mm _ (by omega) (by omega)
  have t37 : (∑ p ∈ range mm, ∑ v ∈ range mm, (-(1 : ℝ)) * ZsC2 c p v * ∑ w ∈ range 7, (D m) p w v w) = Ev4 mm (D m) (Kt37 c) :=
    shape14 mm mm 7 (fun p v => (-(1 : ℝ)) * ZsC2 c p v) mm _ (by omega) (by omega) (by omega)
  have e00 : (∑ p ∈ range mm, ∑ v ∈ range mm, ZsC2 c p v * FB 2 (NT m - NN m 7) (vA m p) (vA m v)) = (∑ p ∈ range mm, ∑ v ∈ range mm, ( Nel c -(1 : ℝ)) * ZsC2 c p v * (G m) p v) + (∑ p ∈ range mm, ∑ v ∈ range mm, (-(1 : ℝ)) * ZsC2 c p v * ∑ w ∈ range 7, (D m) p w v w) := by
    simp only [← sum_add_distrib]
    --> ⊢ … = ∑ x ∈ range mm, ∑ x_1 ∈ range mm, ((Nel c - 1) * ZsC2 c x x_1 * G m x x_1 + -1 * ZsC2 c x x_1 * ∑ w ∈ range 7, D m x w x_1 w)
    refine sc fun p hp => sc fun v hv => ?_
    --> p : ℕ;  hp : p < mm;  v : ℕ;  hv : v < mm
    --> ⊢ … = (Nel c - 1) * ZsC2 c p v * G m p v + -1 * ZsC2 c p v * ∑ w ∈ range 7, D m p w v w
    rw [eC m _ _ hN]; /-> ⊢ ZsC2 c p v * ((Nel c - 1) * G m p v - ∑ r ∈ range 7, D m p r v r) = … -/ ring
  have g := gram1 (FB 2 (NT m - NN m 7)) (pos_out m _) (ZsC2 c) (fun i a => if a < FlC2 c i then FsC2 c i a else 0) (dimS 13) (short (FsC2 c) (FlC2 c) _) mm (fun p => p) (vA m) (fun p => top_mem _)
  --> g : 0 ≤ ∑ p ∈ range mm, ∑ v ∈ range mm, ZsC2 c p v * ((FB 2 (NT m - NN m 7)) (vA m p)) (vA m v)
  beta_reduce at g
  linarith
theorem famh : 0 ≤ Kt38 c + Ev2 mm (G m) (Kt39 c) := by
  have t38 : (∑ p ∈ range mm, ∑ v ∈ range mm, ((2 : ℝ)) * Zsh c p v * δ p v) = Kt38 c :=
    shape15 mm mm (fun p v => ((2 : ℝ)) * Zsh c p v)
  have t39 : (∑ p ∈ range mm, ∑ v ∈ range mm, (-(1 : ℝ)) * Zsh c p v * (G m) v p) = Ev2 mm (G m) (Kt39 c) :=
    shape16 mm mm (fun p v => (-(1 : ℝ)) * Zsh c p v) mm _ (by omega) (by omega)
  have e00 : (∑ p ∈ range mm, ∑ v ∈ range mm, Zsh c p v * FB 2 1 (vC m p) (vC m v)) = (∑ p ∈ range mm, ∑ v ∈ range mm, ((2 : ℝ)) * Zsh c p v * δ p v) + (∑ p ∈ range mm, ∑ v ∈ range mm, (-(1 : ℝ)) * Zsh c p v * (G m) v p) := by
    simp only [← sum_add_distrib]
    --> ⊢ … = ∑ x ∈ range mm, ∑ x_1 ∈ range mm, (2 * Zsh c x x_1 * δ x x_1 + -1 * Zsh c x x_1 * G m x_1 x)
    refine sc fun p hp => sc fun v hv => ?_
    --> p : ℕ;  hp : p < mm;  v : ℕ;  hv : v < mm
    --> ⊢ Zsh c p v * ((FB 2 1) (vC m p)) (vC m v) = 2 * Zsh c p v * δ p v + -1 * Zsh c p v * G m v p
    rw [eh]; /-> ⊢ Zsh c p v * (2 * δ p v - G m v p) = 2 * Zsh c p v * δ p v + -1 * Zsh c p v * G m v p -/ ring
  have g := gram1 (FB 2 1) (pos_one) (Zsh c) (fun i a => if a < Flh c i then Fsh c i a else 0) (dimS 14) (short (Fsh c) (Flh c) _) mm (fun p => p) (vC m) (fun p => top_mem _)
  --> g : 0 ≤ ∑ p ∈ range mm, ∑ v ∈ range mm, Zsh c p v * ((FB 2 1) (vC m p)) (vC m v)
  beta_reduce at g
  linarith
theorem famX0 : 0 ≤ Ev4 mm (D m) (Kt40 c) + Ev2 mm (G m) (Kt41 c) + Ev2 mm (G m) (Kt42 c) + Ev4 mm (D m) (Kt43 c) + Ev4 mm (D m) (Kt44 c) + Ev4 mm (D m) (Kt45 c) + Ev4 mm (D m) (Kt46 c) + Ev4 mm (D m) (Kt47 c) + Ev4 mm (D m) (Kt48 c) + Ev2 mm (G m) (Kt49 c) + Ev2 mm (G1 m) (Kt50 c) + Ev2 mm (G m) (Kt51 c) + Ev2 mm (G m) (Kt52 c) + Ev4 mm (D m) (Kt53 c) + Ev2 mm (G m) (Kt54 c) + Ev2 mm (G m) (Kt55 c) + Ev4 mm (D m) (Kt56 c) + Kt57 c + Ev2 mm (G m) (Kt58 c) := by
  have t40 : (∑ p ∈ range 6, ∑ q ∈ range 6, ∑ r ∈ range mx6, ∑ v ∈ range 6, ∑ t ∈ range 6, ∑ u ∈ range mx6, ((1 : ℝ)) * ZsX0 c ((p * 6 + q) * mx6 + r) ((v * 6 + t) * mx6 + u) * δ r u * (D m) p q v t) = Ev4 mm (D m) (Kt40 c) :=
    shape19 6 6 mx6 6 6 mx6 (fun p q r v t u => ((1 : ℝ)) * ZsX0 c ((p * 6 + q) * mx6 + r) ((v * 6 + t) * mx6 + u)) mm _ (by omega) (by omega) (by omega) (by omega)
  have t41 : (∑ p ∈ range 6, ∑ q ∈ range 6, ∑ r ∈ range mx6, ∑ v ∈ range 6, ∑ t ∈ range 6, ∑ u ∈ range mx6, ((2 : ℝ)) * ZsX0 c ((p * 6 + q) * mx6 + r) ((v * 6 + t) * mx6 + u) * δ p v * δ q t * (G m) r u) = Ev2 mm (G m) (Kt41 c) :=
    shape20 6 6 mx6 6 6 mx6 (fun p q r v t u => ((2 : ℝ)) * ZsX0 c ((p * 6 + q) * mx6 + r) ((v * 6 + t) * mx6 + u)) mm _ (by omega) (by omega)
  have t42 : (∑ p ∈ range 6, ∑ q ∈ range 6, ∑ r ∈ range mx6, ∑ v ∈ range 6, ∑ t ∈ range 6, ∑ u ∈ range mx6, (-(1 : ℝ)) * ZsX0 c ((p * 6 + q) * mx6 + r) ((v * 6 + t) * mx6 + u) * δ p t * δ q v * (G m) r u) = Ev2 mm (G m) (Kt42 c) :=
    shape21 6 6 mx6 6 6 mx6 (fun p q r v t u => (-(1 : ℝ)) * ZsX0 c ((p * 6 + q) * mx6 + r) ((v * 6 + t) * mx6 + u)) mm _ (by omega) (by omega)
  have t43 : (∑ p ∈ range 6, ∑ q ∈ range 6, ∑ r ∈ range mx6, ∑ v ∈ range 6, ∑ t ∈ range 6, ∑ u ∈ range mx6, ((2 : ℝ)) * ZsX0 c ((p * 6 + q) * mx6 + r) ((v * 6 + t) * mx6 + u) * δ p v * (D m) r t q u) = Ev4 mm (D m) (Kt43 c) :=
    shape22 6 6 mx6 6 6 mx6 (fun p q r v t u => ((2 : ℝ)) * ZsX0 c ((p * 6 + q) * mx6 + r) ((v * 6 + t) * mx6 + u)) mm _ (by omega) (by omega) (by omega) (by omega)
  have t44 : (∑ p ∈ range 6, ∑ q ∈ range 6, ∑ r ∈ range mx6, ∑ v ∈ range 6, ∑ t ∈ range 6, ∑ u ∈ range mx6, (-(1 : ℝ)) * ZsX0 c ((p * 6 + q) * mx6 + r) ((v * 6 + t) * mx6 + u) * δ q t * (D m) r v u p) = Ev4 mm (D m) (Kt44 c) :=
    shape23 6 6 mx6 6 6 mx6 (fun p q r v t u => (-(1 : ℝ)) * ZsX0 c ((p * 6 + q) * mx6 + r) ((v * 6 + t) * mx6 + u)) mm _ (by omega) (by omega) (by omega) (by omega)
  have t45 : (∑ p ∈ range 6, ∑ q ∈ range 6, ∑ r ∈ range mx6, ∑ v ∈ range 6, ∑ t ∈ range 6, ∑ u ∈ range mx6, (-(1 : ℝ)) * ZsX0 c ((p * 6 + q) * mx6 + r) ((v * 6 + t) * mx6 + u) * δ p t * (D m) r v q u) = Ev4 mm (D m) (Kt45 c) :=
    shape24 6 6 mx6 6 6 mx6 (fun p q r v t u => (-(1 : ℝ)) * ZsX0 c ((p * 6 + q) * mx6 + r) ((v * 6 + t) * mx6 + u)) mm _ (by omega) (by omega) (by omega) (by omega)
  have t46 : (∑ p ∈ range 6, ∑ q ∈ range 6, ∑ r ∈ range mx6, ∑ v ∈ range 6, ∑ t ∈ range 6, ∑ u ∈ range mx6, (-(1 : ℝ)) * ZsX0 c ((p * 6 + q) * mx6 + r) ((v * 6 + t) * mx6 + u) * δ q v * (D m) r t p u) = Ev4 mm (D m) (Kt46 c) :=
    shape25 6 6 mx6 6 6 mx6 (fun p q r v t u => (-(1 : ℝ)) * ZsX0 c ((p * 6 + q) * mx6 + r) ((v * 6 + t) * mx6 + u)) mm _ (by omega) (by omega) (by omega) (by omega)
  have e00 : (∑ p ∈ range 6, ∑ q ∈ range 6, ∑ r ∈ range mx6, ∑ v ∈ range 6, ∑ t ∈ range 6, ∑ u ∈ range mx6, ZsX0 c ((p * 6 + q) * mx6 + r) ((v * 6 + t) * mx6 + u) * FB 4 1 (vX m p q r) (vX m v t u)) = (∑ p ∈ range 6, ∑ q ∈ range 6, ∑ r ∈ range mx6, ∑ v ∈ range 6, ∑ t ∈ range 6, ∑ u ∈ range mx6, ((1 : ℝ)) * ZsX0 c ((p * 6 + q) * mx6 + r) ((v * 6 + t) * mx6 + u) * δ r u * (D m) p q v t) + (∑ p ∈ range 6, ∑ q ∈ range 6, ∑ r ∈ range mx6, ∑ v ∈ range 6, ∑ t ∈ range 6, ∑ u ∈ range mx6, ((2 : ℝ)) * ZsX0 c ((p * 6 + q) * mx6 + r) ((v * 6 + t) * mx6 + u) * δ p v * δ q t * (G m) r u) + (∑ p ∈ range 6, ∑ q ∈ range 6, ∑ r ∈ range mx6, ∑ v ∈ range 6, ∑ t ∈ range 6, ∑ u ∈ range mx6, (-(1 : ℝ)) * ZsX0 c ((p * 6 + q) * mx6 + r) ((v * 6 + t) * mx6 + u) * δ p t * δ q v * (G m) r u) + (∑ p ∈ range 6, ∑ q ∈ range 6, ∑ r ∈ range mx6, ∑ v ∈ range 6, ∑ t ∈ range 6, ∑ u ∈ range mx6, ((2 : ℝ)) * ZsX0 c ((p * 6 + q) * mx6 + r) ((v * 6 + t) * mx6 + u) * δ p v * (D m) r t q u) + (∑ p ∈ range 6, ∑ q ∈ range 6, ∑ r ∈ range mx6, ∑ v ∈ range 6, ∑ t ∈ range 6, ∑ u ∈ range mx6, (-(1 : ℝ)) * ZsX0 c ((p * 6 + q) * mx6 + r) ((v * 6 + t) * mx6 + u) * δ q t * (D m) r v u p) + (∑ p ∈ range 6, ∑ q ∈ range 6, ∑ r ∈ range mx6, ∑ v ∈ range 6, ∑ t ∈ range 6, ∑ u ∈ range mx6, (-(1 : ℝ)) * ZsX0 c ((p * 6 + q) * mx6 + r) ((v * 6 + t) * mx6 + u) * δ p t * (D m) r v q u) + (∑ p ∈ range 6, ∑ q ∈ range 6, ∑ r ∈ range mx6, ∑ v ∈ range 6, ∑ t ∈ range 6, ∑ u ∈ range mx6, (-(1 : ℝ)) * ZsX0 c ((p * 6 + q) * mx6 + r) ((v * 6 + t) * mx6 + u) * δ q v * (D m) r t p u) := by
    simp only [← sum_add_distrib]
    refine sc fun p hp => sc fun q hq => sc fun r hr => sc fun v hv => sc fun t ht => sc fun u hu => ?_
    --> p : ℕ;  hp : p < 6;  q : ℕ;  hq : q < 6;  r : ℕ;  hr : r < mx6;  v : ℕ;  hv : v < 6;  t : ℕ
    --> ht : t < 6;  u : ℕ;  hu : u < mx6  ⊢ … = … + … + … + … + … + … + …
    rw [eX]; /-> ⊢ … * (δ r u * D m p q v t + (2 * δ p v * δ q t - δ p t * δ q v) * G m r u + 2 * δ p v * D m r t q u - δ q t * D m r v u p - δ p t * D m r v q u - δ q v * D m r t p u) = … -/ ring
  have t47 : (∑ p ∈ range mx6, ∑ v ∈ range 6, ∑ t ∈ range 6, ∑ u ∈ range mx6, ((1 : ℝ)) * ZsX0 c (6 * 6 * mx6 + p) ((v * 6 + t) * mx6 + u) * (D m) p u v t) = Ev4 mm (D m) (Kt47 c) :=
    shape26 mx6 6 6 mx6 (fun p v t u => ((1 : ℝ)) * ZsX0 c (6 * 6 * mx6 + p) ((v * 6 + t) * mx6 + u)) mm _ (by omega) (by omega) (by omega) (by omega)
  have e10 : (∑ p ∈ range mx6, ∑ v ∈ range 6, ∑ t ∈ range 6, ∑ u ∈ range mx6, ZsX0 c (6 * 6 * mx6 + p) ((v * 6 + t) * mx6 + u) * FB 4 1 (vY m p) (vX m v t u)) = (∑ p ∈ range mx6, ∑ v ∈ range 6, ∑ t ∈ range 6, ∑ u ∈ range mx6, ((1 : ℝ)) * ZsX0 c (6 * 6 * mx6 + p) ((v * 6 + t) * mx6 + u) * (D m) p u v t) := by
    refine sc fun p hp => sc fun v hv => sc fun t ht => sc fun u hu => ?_
    --> p : ℕ;  hp : p < mx6;  v : ℕ;  hv : v < 6;  t : ℕ;  ht : t < 6;  u : ℕ;  hu : u < mx6
    --> ⊢ ZsX0 c (6 * 6 * mx6 + p) ((v * 6 + t) * mx6 + u) * ((FB 4 1) (vY m p)) (vX m v t u) = 1 * ZsX0 c (6 * 6 * mx6 + p) ((v * 6 + t) * mx6 + u) * D m p u v t
    rw [eYX m _ _ _ _ few hv ht]; /-> ⊢ … * D m p u v t = … -/ ring
  have t48 : (∑ p ∈ range 6, ∑ q ∈ range 6, ∑ r ∈ range mx6, ∑ v ∈ range mx6, ((1 : ℝ)) * ZsX0 c ((p * 6 + q) * mx6 + r) (6 * 6 * mx6 + v) * (D m) v r p q) = Ev4 mm (D m) (Kt48 c) :=
    shape27 6 6 mx6 mx6 (fun p q r v => ((1 : ℝ)) * ZsX0 c ((p * 6 + q) * mx6 + r) (6 * 6 * mx6 + v)) mm _ (by omega) (by omega) (by omega) (by omega)
  have e01 : (∑ p ∈ range 6, ∑ q ∈ range 6, ∑ r ∈ range mx6, ∑ v ∈ range mx6, ZsX0 c ((p * 6 + q) * mx6 + r) (6 * 6 * mx6 + v) * FB 4 1 (vX m p q r) (vY m v)) = (∑ p ∈ range 6, ∑ q ∈ range 6, ∑ r ∈ range mx6, ∑ v ∈ range mx6, ((1 : ℝ)) * ZsX0 c ((p * 6 + q) * mx6 + r) (6 * 6 * mx6 + v) * (D m) v r p q) := by
    refine sc fun p hp => sc fun q hq => sc fun r hr => sc fun v hv => ?_
    --> p : ℕ;  hp : p < 6;  q : ℕ;  hq : q < 6;  r : ℕ;  hr : r < mx6;  v : ℕ;  hv : v < mx6
    --> ⊢ ZsX0 c ((p * 6 + q) * mx6 + r) (6 * 6 * mx6 + v) * ((FB 4 1) (vX m p q r)) (vY m v) = 1 * ZsX0 c ((p * 6 + q) * mx6 + r) (6 * 6 * mx6 + v) * D m v r p q
    rw [eXY m _ _ _ _ few hp hq]; /-> ⊢ … * D m v r p q = … -/ ring
  have t49 : (∑ p ∈ range mx6, ∑ v ∈ range mx6, ((1 : ℝ)) * ZsX0 c (6 * 6 * mx6 + p) (6 * 6 * mx6 + v) * (G m) p v) = Ev2 mm (G m) (Kt49 c) :=
    shape13 mx6 mx6 (fun p v => ((1 : ℝ)) * ZsX0 c (6 * 6 * mx6 + p) (6 * 6 * mx6 + v)) mm _ (by omega) (by omega)
  have t50 : (∑ p ∈ range mx6, ∑ v ∈ range mx6, (-(1 : ℝ)) * ZsX0 c (6 * 6 * mx6 + p) (6 * 6 * mx6 + v) * (G1 m) p v) = Ev2 mm (G1 m) (Kt50 c) :=
    shape13 mx6 mx6 (fun p v => (-(1 : ℝ)) * ZsX0 c (6 * 6 * mx6 + p) (6 * 6 * mx6 + v)) mm _ (by omega) (by omega)
  have e11 : (∑ p ∈ range mx6, ∑ v ∈ range mx6, ZsX0 c (6 * 6 * mx6 + p) (6 * 6 * mx6 + v) * FB 4 1 (vY m p) (vY m v)) = (∑ p ∈ range mx6, ∑ v ∈ range mx6, ((1 : ℝ)) * ZsX0 c (6 * 6 * mx6 + p) (6 * 6 * mx6 + v) * (G m) p v) + (∑ p ∈ range mx6, ∑ v ∈ range mx6, (-(1 : ℝ)) * ZsX0 c (6 * 6 * mx6 + p) (6 * 6 * mx6 + v) * (G1 m) p v) := by
    simp only [← sum_add_distrib]
    --> ⊢ … = ∑ x ∈ range mx6, ∑ x_1 ∈ range mx6, (1 * ZsX0 c (6 * 6 * mx6 + x) (6 * 6 * mx6 + x_1) * G m x x_1 + -1 * ZsX0 c (6 * 6 * mx6 + x) (6 * 6 * mx6 + x_1) * G1 m x x_1)
    refine sc fun p hp => sc fun v hv => ?_
    --> p : ℕ;  hp : p < mx6;  v : ℕ;  hv : v < mx6
    --> ⊢ … = 1 * ZsX0 c (6 * 6 * mx6 + p) (6 * 6 * mx6 + v) * G m p v + -1 * ZsX0 c (6 * 6 * mx6 + p) (6 * 6 * mx6 + v) * G1 m p v
    rw [eY m _ _ few]; /-> ⊢ … * (G m p v - G1 m p v) = … -/ ring
  have t51 : (∑ p ∈ range 6, ∑ v ∈ range 6, ∑ t ∈ range 6, ∑ u ∈ range mx6, ((2 : ℝ)) * ZsX0 c (6 * 6 * mx6 + mx6 + p) ((v * 6 + t) * mx6 + u) * δ p v * (G m) t u) = Ev2 mm (G m) (Kt51 c) :=
    shape28 6 6 6 mx6 (fun p v t u => ((2 : ℝ)) * ZsX0 c (6 * 6 * mx6 + mx6 + p) ((v * 6 + t) * mx6 + u)) mm _ (by omega) (by omega)
  have t52 : (∑ p ∈ range 6, ∑ v ∈ range 6, ∑ t ∈ range 6, ∑ u ∈ range mx6, (-(1 : ℝ)) * ZsX0 c (6 * 6 * mx6 + mx6 + p) ((v * 6 + t) * mx6 + u) * δ p t * (G m) v u) = Ev2 mm (G m) (Kt52 c) :=
    shape29 6 6 6 mx6 (fun p v t u => (-(1 : ℝ)) * ZsX0 c (6 * 6 * mx6 + mx6 + p) ((v * 6 + t) * mx6 + u)) mm _ (by omega) (by omega)
  have t53 : (∑ p ∈ range 6, ∑ v ∈ range 6, ∑ t ∈ range 6, ∑ u ∈ range mx6, (-(1 : ℝ)) * ZsX0 c (6 * 6 * mx6 + mx6 + p) ((v * 6 + t) * mx6 + u) * (D m) v t p u) = Ev4 mm (D m) (Kt53 c) :=
    shape30 6 6 6 mx6 (fun p v t u => (-(1 : ℝ)) * ZsX0 c (6 * 6 * mx6 + mx6 + p) ((v * 6 + t) * mx6 + u)) mm _ (by omega) (by omega) (by omega) (by omega)
  have e20 : (∑ p ∈ range 6, ∑ v ∈ range 6, ∑ t ∈ range 6, ∑ u ∈ range mx6, ZsX0 c (6 * 6 * mx6 + mx6 + p) ((v * 6 + t) * mx6 + u) * FB 4 1 (vZ m p) (vX m v t u)) = (∑ p ∈ range 6, ∑ v ∈ range 6, ∑ t ∈ range 6, ∑ u ∈ range mx6, ((2 : ℝ)) * ZsX0 c (6 * 6 * mx6 + mx6 + p) ((v * 6 + t) * mx6 + u) * δ p v * (G m) t u) + (∑ p ∈ range 6, ∑ v ∈ range 6, ∑ t ∈ range 6, ∑ u ∈ range mx6, (-(1 : ℝ)) * ZsX0 c (6 * 6 * mx6 + mx6 + p) ((v * 6 + t) * mx6 + u) * δ p t * (G m) v u) + (∑ p ∈ range 6, ∑ v ∈ range 6, ∑ t ∈ range 6, ∑ u ∈ range mx6, (-(1 : ℝ)) * ZsX0 c (6 * 6 * mx6 + mx6 + p) ((v * 6 + t) * mx6 + u) * (D m) v t p u) := by
    simp only [← sum_add_distrib]
    --> ⊢ … = ∑ x ∈ range 6, ∑ x_1 ∈ range 6, ∑ x_2 ∈ range 6, ∑ x_3 ∈ range mx6, (2 * ZsX0 c (6 * 6 * mx6 + mx6 + x) ((x_1 * 6 + x_2) * mx6 + x_3) * δ x x_1 * G m x_2 x_3 + -1 * ZsX0 c (6 * 6 * mx6 + mx6 + x) ((x_1 * 6 + x_2) * mx6 + x_3) * δ x x_2 * G m x_1 x_3 + -1 * ZsX0 c (6 * 6 * mx6 + mx6 + x) ((x_1 * 6 + x_2) * mx6 + x_3) * D m x_1 x_2 x x_3)
    refine sc fun p hp => sc fun v hv => sc fun t ht => sc fun u hu => ?_
    --> p : ℕ;  hp : p < 6;  v : ℕ;  hv : v < 6;  t : ℕ;  ht : t < 6;  u : ℕ;  hu : u < mx6
    --> ⊢ … = 2 * ZsX0 c (6 * 6 * mx6 + mx6 + p) ((v * 6 + t) * mx6 + u) * δ p v * G m t u + -1 * ZsX0 c (6 * 6 * mx6 + mx6 + p) ((v * 6 + t) * mx6 + u) * δ p t * G m v u + -1 * ZsX0 c (6 * 6 * mx6 + mx6 + p) ((v * 6 + t) * mx6 + u) * D m v t p u
    rw [eZX]; /-> ⊢ … * (2 * δ p v * G m t u - δ p t * G m v u - D m v t p u) = … -/ ring
  have t54 : (∑ p ∈ range 6, ∑ q ∈ range 6, ∑ r ∈ range mx6, ∑ v ∈ range 6, ((2 : ℝ)) * ZsX0 c ((p * 6 + q) * mx6 + r) (6 * 6 * mx6 + mx6 + v) * δ p v * (G m) q r) = Ev2 mm (G m) (Kt54 c) :=
    shape31 6 6 mx6 6 (fun p q r v => ((2 : ℝ)) * ZsX0 c ((p * 6 + q) * mx6 + r) (6 * 6 * mx6 + mx6 + v)) mm _ (by omega) (by omega)
  have t55 : (∑ p ∈ range 6, ∑ q ∈ range 6, ∑ r ∈ range mx6, ∑ v ∈ range 6, (-(1 : ℝ)) * ZsX0 c ((p * 6 + q) * mx6 + r) (6 * 6 * mx6 + mx6 + v) * δ q v * (G m) p r) = Ev2 mm (G m) (Kt55 c) :=
    shape32 6 6 mx6 6 (fun p q r v => (-(1 : ℝ)) * ZsX0 c ((p * 6 + q) * mx6 + r) (6 * 6 * mx6 + mx6 + v)) mm _ (by omega) (by omega)
  have t56 : (∑ p ∈ range 6, ∑ q ∈ range 6, ∑ r ∈ range mx6, ∑ v ∈ range 6, (-(1 : ℝ)) * ZsX0 c ((p * 6 + q) * mx6 + r) (6 * 6 * mx6 + mx6 + v) * (D m) p q v r) = Ev4 mm (D m) (Kt56 c) :=
    shape33 6 6 mx6 6 (fun p q r v => (-(1 : ℝ)) * ZsX0 c ((p * 6 + q) * mx6 + r) (6 * 6 * mx6 + mx6 + v)) mm _ (by omega) (by omega) (by omega) (by omega)
  have e02 : (∑ p ∈ range 6, ∑ q ∈ range 6, ∑ r ∈ range mx6, ∑ v ∈ range 6, ZsX0 c ((p * 6 + q) * mx6 + r) (6 * 6 * mx6 + mx6 + v) * FB 4 1 (vX m p q r) (vZ m v)) = (∑ p ∈ range 6, ∑ q ∈ range 6, ∑ r ∈ range mx6, ∑ v ∈ range 6, ((2 : ℝ)) * ZsX0 c ((p * 6 + q) * mx6 + r) (6 * 6 * mx6 + mx6 + v) * δ p v * (G m) q r) + (∑ p ∈ range 6, ∑ q ∈ range 6, ∑ r ∈ range mx6, ∑ v ∈ range 6, (-(1 : ℝ)) * ZsX0 c ((p * 6 + q) * mx6 + r) (6 * 6 * mx6 + mx6 + v) * δ q v * (G m) p r) + (∑ p ∈ range 6, ∑ q ∈ range 6, ∑ r ∈ range mx6, ∑ v ∈ range 6, (-(1 : ℝ)) * ZsX0 c ((p * 6 + q) * mx6 + r) (6 * 6 * mx6 + mx6 + v) * (D m) p q v r) := by
    simp only [← sum_add_distrib]
    --> ⊢ … = ∑ x ∈ range 6, ∑ x_1 ∈ range 6, ∑ x_2 ∈ range mx6, ∑ x_3 ∈ range 6, (2 * ZsX0 c ((x * 6 + x_1) * mx6 + x_2) (6 * 6 * mx6 + mx6 + x_3) * δ x x_3 * G m x_1 x_2 + -1 * ZsX0 c ((x * 6 + x_1) * mx6 + x_2) (6 * 6 * mx6 + mx6 + x_3) * δ x_1 x_3 * G m x x_2 + -1 * ZsX0 c ((x * 6 + x_1) * mx6 + x_2) (6 * 6 * mx6 + mx6 + x_3) * D m x x_1 x_3 x_2)
    refine sc fun p hp => sc fun q hq => sc fun r hr => sc fun v hv => ?_
    --> p : ℕ;  hp : p < 6;  q : ℕ;  hq : q < 6;  r : ℕ;  hr : r < mx6;  v : ℕ;  hv : v < 6
    --> ⊢ … = 2 * ZsX0 c ((p * 6 + q) * mx6 + r) (6 * 6 * mx6 + mx6 + v) * δ p v * G m q r + -1 * ZsX0 c ((p * 6 + q) * mx6 + r) (6 * 6 * mx6 + mx6 + v) * δ q v * G m p r + -1 * ZsX0 c ((p * 6 + q) * mx6 + r) (6 * 6 * mx6 + mx6 + v) * D m p q v r
    rw [eXZ, δ_comm v, δ_comm v]; /-> ⊢ … * (2 * δ p v * G m q r - δ q v * G m p r - D m p q v r) = … -/ ring
  have t57 : (∑ p ∈ range 6, ∑ v ∈ range 6, ((2 : ℝ)) * ZsX0 c (6 * 6 * mx6 + mx6 + p) (6 * 6 * mx6 + mx6 + v) * δ p v) = Kt57 c :=
    shape15 6 6 (fun p v => ((2 : ℝ)) * ZsX0 c (6 * 6 * mx6 + mx6 + p) (6 * 6 * mx6 + mx6 + v))
  have t58 : (∑ p ∈ range 6, ∑ v ∈ range 6, (-(1 : ℝ)) * ZsX0 c (6 * 6 * mx6 + mx6 + p) (6 * 6 * mx6 + mx6 + v) * (G m) v p) = Ev2 mm (G m) (Kt58 c) :=
    shape16 6 6 (fun p v => (-(1 : ℝ)) * ZsX0 c (6 * 6 * mx6 + mx6 + p) (6 * 6 * mx6 + mx6 + v)) mm _ (by omega) (by omega)
  have e22 : (∑ p ∈ range 6, ∑ v ∈ range 6, ZsX0 c (6 * 6 * mx6 + mx6 + p) (6 * 6 * mx6 + mx6 + v) * FB 4 1 (vZ m p) (vZ m v)) = (∑ p ∈ range 6, ∑ v ∈ range 6, ((2 : ℝ)) * ZsX0 c (6 * 6 * mx6 + mx6 + p) (6 * 6 * mx6 + mx6 + v) * δ p v) + (∑ p ∈ range 6, ∑ v ∈ range 6, (-(1 : ℝ)) * ZsX0 c (6 * 6 * mx6 + mx6 + p) (6 * 6 * mx6 + mx6 + v) * (G m) v p) := by
    simp only [← sum_add_distrib]
    --> ⊢ … = ∑ x ∈ range 6, ∑ x_1 ∈ range 6, (2 * ZsX0 c (6 * 6 * mx6 + mx6 + x) (6 * 6 * mx6 + mx6 + x_1) * δ x x_1 + -1 * ZsX0 c (6 * 6 * mx6 + mx6 + x) (6 * 6 * mx6 + mx6 + x_1) * G m x_1 x)
    refine sc fun p hp => sc fun v hv => ?_
    --> p : ℕ;  hp : p < 6;  v : ℕ;  hv : v < 6
    --> ⊢ … = 2 * ZsX0 c (6 * 6 * mx6 + mx6 + p) (6 * 6 * mx6 + mx6 + v) * δ p v + -1 * ZsX0 c (6 * 6 * mx6 + mx6 + p) (6 * 6 * mx6 + mx6 + v) * G m v p
    rw [eZ]; /-> ⊢ … * (2 * δ p v - G m v p) = … -/ ring
  have e12 : (∑ p ∈ range mx6, ∑ v ∈ range 6, ZsX0 c (6 * 6 * mx6 + p) (6 * 6 * mx6 + mx6 + v) * FB 4 1 (vY m p) (vZ m v)) = 0 := by
    simp only [eYZ, mul_zero, sum_const_zero]
  have e21 : (∑ p ∈ range 6, ∑ v ∈ range mx6, ZsX0 c (6 * 6 * mx6 + mx6 + p) (6 * 6 * mx6 + v) * FB 4 1 (vZ m p) (vY m v)) = 0 := by
    simp only [eZY, mul_zero, sum_const_zero]
  have g := gram311 (FB 4 1) (pos_one) (ZsX0 c) (fun i a => if a < FlX0 c i then FsX0 c i a else 0) (dimS 15) (short (FsX0 c) (FlX0 c) _) 6 6 mx6 (fun p q r => ((p * 6 + q) * mx6 + r)) (vX m) (fun p q r => top_mem _) mx6 (fun p => (6 * 6 * mx6 + p)) (vY m) (fun p => top_mem _) 6 (fun p => (6 * 6 * mx6 + mx6 + p)) (vZ m) (fun p => top_mem _)
  beta_reduce at g
  linarith
theorem famX1 : 0 ≤ Ev4 mm (D m) (Kt59 c) + Ev2 mm (G m) (Kt60 c) + Ev2 mm (G m) (Kt61 c) + Ev4 mm (D m) (Kt62 c) + Ev4 mm (D m) (Kt63 c) + Ev4 mm (D m) (Kt64 c) + Ev4 mm (D m) (Kt65 c) + Ev4 mm (D m) (Kt66 c) + Ev4 mm (D m) (Kt67 c) + Ev2 mm (G m) (Kt68 c) + Ev2 mm (G1 m) (Kt69 c) + Ev2 mm (G m) (Kt70 c) + Ev2 mm (G m) (Kt71 c) + Ev4 mm (D m) (Kt72 c) + Ev2 mm (G m) (Kt73 c) + Ev2 mm (G m) (Kt74 c) + Ev4 mm (D m) (Kt75 c) + Kt76 c + Ev2 mm (G m) (Kt77 c) := by
  have t59 : (∑ p ∈ range 6, ∑ q ∈ range 6, ∑ r ∈ range 7, ∑ v ∈ range 6, ∑ t ∈ range 6, ∑ u ∈ range 7, ((1 : ℝ)) * ZsX1 c ((p * 6 + q) * 7 + r) ((v * 6 + t) * 7 + u) * δ r u * (D m) p q v t) = Ev4 mm (D m) (Kt59 c) :=
    shape19 6 6 7 6 6 7 (fun p q r v t u => ((1 : ℝ)) * ZsX1 c ((p * 6 + q) * 7 + r) ((v * 6 + t) * 7 + u)) mm _ (by omega) (by omega) (by omega) (by omega)
  have t60 : (∑ p ∈ range 6, ∑ q ∈ range 6, ∑ r ∈ range 7, ∑ v ∈ range 6, ∑ t ∈ range 6, ∑ u ∈ range 7, ((2 : ℝ)) * ZsX1 c ((p * 6 + q) * 7 + r) ((v * 6 + t) * 7 + u) * δ p v * δ q t * (G m) r u) = Ev2 mm (G m) (Kt60 c) :=
    shape20 6 6 7 6 6 7 (fun p q r v t u => ((2 : ℝ)) * ZsX1 c ((p * 6 + q) * 7 + r) ((v * 6 + t) * 7 + u)) mm _ (by omega) (by omega)
  have t61 : (∑ p ∈ range 6, ∑ q ∈ range 6, ∑ r ∈ range 7, ∑ v ∈ range 6, ∑ t ∈ range 6, ∑ u ∈ range 7, (-(1 : ℝ)) * ZsX1 c ((p * 6 + q) * 7 + r) ((v * 6 + t) * 7 + u) * δ p t * δ q v * (G m) r u) = Ev2 mm (G m) (Kt61 c) :=
    shape21 6 6 7 6 6 7 (fun p q r v t u => (-(1 : ℝ)) * ZsX1 c ((p * 6 + q) * 7 + r) ((v * 6 + t) * 7 + u)) mm _ (by omega) (by omega)
  have t62 : (∑ p ∈ range 6, ∑ q ∈ range 6, ∑ r ∈ range 7, ∑ v ∈ range 6, ∑ t ∈ range 6, ∑ u ∈ range 7, ((2 : ℝ)) * ZsX1 c ((p * 6 + q) * 7 + r) ((v * 6 + t) * 7 + u) * δ p v * (D m) r t q u) = Ev4 mm (D m) (Kt62 c) :=
    shape22 6 6 7 6 6 7 (fun p q r v t u => ((2 : ℝ)) * ZsX1 c ((p * 6 + q) * 7 + r) ((v * 6 + t) * 7 + u)) mm _ (by omega) (by omega) (by omega) (by omega)
  have t63 : (∑ p ∈ range 6, ∑ q ∈ range 6, ∑ r ∈ range 7, ∑ v ∈ range 6, ∑ t ∈ range 6, ∑ u ∈ range 7, (-(1 : ℝ)) * ZsX1 c ((p * 6 + q) * 7 + r) ((v * 6 + t) * 7 + u) * δ q t * (D m) r v u p) = Ev4 mm (D m) (Kt63 c) :=
    shape23 6 6 7 6 6 7 (fun p q r v t u => (-(1 : ℝ)) * ZsX1 c ((p * 6 + q) * 7 + r) ((v * 6 + t) * 7 + u)) mm _ (by omega) (by omega) (by omega) (by omega)
  have t64 : (∑ p ∈ range 6, ∑ q ∈ range 6, ∑ r ∈ range 7, ∑ v ∈ range 6, ∑ t ∈ range 6, ∑ u ∈ range 7, (-(1 : ℝ)) * ZsX1 c ((p * 6 + q) * 7 + r) ((v * 6 + t) * 7 + u) * δ p t * (D m) r v q u) = Ev4 mm (D m) (Kt64 c) :=
    shape24 6 6 7 6 6 7 (fun p q r v t u => (-(1 : ℝ)) * ZsX1 c ((p * 6 + q) * 7 + r) ((v * 6 + t) * 7 + u)) mm _ (by omega) (by omega) (by omega) (by omega)
  have t65 : (∑ p ∈ range 6, ∑ q ∈ range 6, ∑ r ∈ range 7, ∑ v ∈ range 6, ∑ t ∈ range 6, ∑ u ∈ range 7, (-(1 : ℝ)) * ZsX1 c ((p * 6 + q) * 7 + r) ((v * 6 + t) * 7 + u) * δ q v * (D m) r t p u) = Ev4 mm (D m) (Kt65 c) :=
    shape25 6 6 7 6 6 7 (fun p q r v t u => (-(1 : ℝ)) * ZsX1 c ((p * 6 + q) * 7 + r) ((v * 6 + t) * 7 + u)) mm _ (by omega) (by omega) (by omega) (by omega)
  have e00 : (∑ p ∈ range 6, ∑ q ∈ range 6, ∑ r ∈ range 7, ∑ v ∈ range 6, ∑ t ∈ range 6, ∑ u ∈ range 7, ZsX1 c ((p * 6 + q) * 7 + r) ((v * 6 + t) * 7 + u) * FB 4 1 (vX m p q r) (vX m v t u)) = (∑ p ∈ range 6, ∑ q ∈ range 6, ∑ r ∈ range 7, ∑ v ∈ range 6, ∑ t ∈ range 6, ∑ u ∈ range 7, ((1 : ℝ)) * ZsX1 c ((p * 6 + q) * 7 + r) ((v * 6 + t) * 7 + u) * δ r u * (D m) p q v t) + (∑ p ∈ range 6, ∑ q ∈ range 6, ∑ r ∈ range 7, ∑ v ∈ range 6, ∑ t ∈ range 6, ∑ u ∈ range 7, ((2 : ℝ)) * ZsX1 c ((p * 6 + q) * 7 + r) ((v * 6 + t) * 7 + u) * δ p v * δ q t * (G m) r u) + (∑ p ∈ range 6, ∑ q ∈ range 6, ∑ r ∈ range 7, ∑ v ∈ range 6, ∑ t ∈ range 6, ∑ u ∈ range 7, (-(1 : ℝ)) * ZsX1 c ((p * 6 + q) * 7 + r) ((v * 6 + t) * 7 + u) * δ p t * δ q v * (G m) r u) + (∑ p ∈ range 6, ∑ q ∈ range 6, ∑ r ∈ range 7, ∑ v ∈ range 6, ∑ t ∈ range 6, ∑ u ∈ range 7, ((2 : ℝ)) * ZsX1 c ((p * 6 + q) * 7 + r) ((v * 6 + t) * 7 + u) * δ p v * (D m) r t q u) + (∑ p ∈ range 6, ∑ q ∈ range 6, ∑ r ∈ range 7, ∑ v ∈ range 6, ∑ t ∈ range 6, ∑ u ∈ range 7, (-(1 : ℝ)) * ZsX1 c ((p * 6 + q) * 7 + r) ((v * 6 + t) * 7 + u) * δ q t * (D m) r v u p) + (∑ p ∈ range 6, ∑ q ∈ range 6, ∑ r ∈ range 7, ∑ v ∈ range 6, ∑ t ∈ range 6, ∑ u ∈ range 7, (-(1 : ℝ)) * ZsX1 c ((p * 6 + q) * 7 + r) ((v * 6 + t) * 7 + u) * δ p t * (D m) r v q u) + (∑ p ∈ range 6, ∑ q ∈ range 6, ∑ r ∈ range 7, ∑ v ∈ range 6, ∑ t ∈ range 6, ∑ u ∈ range 7, (-(1 : ℝ)) * ZsX1 c ((p * 6 + q) * 7 + r) ((v * 6 + t) * 7 + u) * δ q v * (D m) r t p u) := by
    simp only [← sum_add_distrib]
    refine sc fun p hp => sc fun q hq => sc fun r hr => sc fun v hv => sc fun t ht => sc fun u hu => ?_
    --> p : ℕ;  hp : p < 6;  q : ℕ;  hq : q < 6;  r : ℕ;  hr : r < 7;  v : ℕ;  hv : v < 6;  t : ℕ;  ht : t < 6
    --> u : ℕ;  hu : u < 7  ⊢ … = … + … + … + … + … + … + …
    rw [eX]; ring
  have t66 : (∑ p ∈ range mm, ∑ v ∈ range 6, ∑ t ∈ range 6, ∑ u ∈ range 7, ((1 : ℝ)) * ZsX1 c (6 * 6 * 7 + p) ((v * 6 + t) * 7 + u) * (D m) p u v t) = Ev4 mm (D m) (Kt66 c) :=
    shape26 mm 6 6 7 (fun p v t u => ((1 : ℝ)) * ZsX1 c (6 * 6 * 7 + p) ((v * 6 + t) * 7 + u)) mm _ (by omega) (by omega) (by omega) (by omega)
  have e10 : (∑ p ∈ range mm, ∑ v ∈ range 6, ∑ t ∈ range 6, ∑ u ∈ range 7, ZsX1 c (6 * 6 * 7 + p) ((v * 6 + t) * 7 + u) * FB 4 1 (vY m p) (vX m v t u)) = (∑ p ∈ range mm, ∑ v ∈ range 6, ∑ t ∈ range 6, ∑ u ∈ range 7, ((1 : ℝ)) * ZsX1 c (6 * 6 * 7 + p) ((v * 6 + t) * 7 + u) * (D m) p u v t) := by
    refine sc fun p hp => sc fun v hv => sc fun t ht => sc fun u hu => ?_
    --> p : ℕ;  hp : p < mm;  v : ℕ;  hv : v < 6;  t : ℕ;  ht : t < 6;  u : ℕ;  hu : u < 7
    --> ⊢ ZsX1 c (6 * 6 * 7 + p) ((v * 6 + t) * 7 + u) * ((FB 4 1) (vY m p)) (vX m v t u) = 1 * ZsX1 c (6 * 6 * 7 + p) ((v * 6 + t) * 7 + u) * D m p u v t
    rw [eYX m _ _ _ _ few hv ht]; ring
  have t67 : (∑ p ∈ range 6, ∑ q ∈ range 6, ∑ r ∈ range 7, ∑ v ∈ range mm, ((1 : ℝ)) * ZsX1 c ((p * 6 + q) * 7 + r) (6 * 6 * 7 + v) * (D m) v r p q) = Ev4 mm (D m) (Kt67 c) :=
    shape27 6 6 7 mm (fun p q r v => ((1 : ℝ)) * ZsX1 c ((p * 6 + q) * 7 + r) (6 * 6 * 7 + v)) mm _ (by omega) (by omega) (by omega) (by omega)
  have e01 : (∑ p ∈ range 6, ∑ q ∈ range 6, ∑ r ∈ range 7, ∑ v ∈ range mm, ZsX1 c ((p * 6 + q) * 7 + r) (6 * 6 * 7 + v) * FB 4 1 (vX m p q r) (vY m v)) = (∑ p ∈ range 6, ∑ q ∈ range 6, ∑ r ∈ range 7, ∑ v ∈ range mm, ((1 : ℝ)) * ZsX1 c ((p * 6 + q) * 7 + r) (6 * 6 * 7 + v) * (D m) v r p q) := by
    refine sc fun p hp => sc fun q hq => sc fun r hr => sc fun v hv => ?_
    --> p : ℕ;  hp : p < 6;  q : ℕ;  hq : q < 6;  r : ℕ;  hr : r < 7;  v : ℕ;  hv : v < mm
    --> ⊢ ZsX1 c ((p * 6 + q) * 7 + r) (6 * 6 * 7 + v) * ((FB 4 1) (vX m p q r)) (vY m v) = 1 * ZsX1 c ((p * 6 + q) * 7 + r) (6 * 6 * 7 + v) * D m v r p q
    rw [eXY m _ _ _ _ few hp hq]; ring
  have t68 : (∑ p ∈ range mm, ∑ v ∈ range mm, ((1 : ℝ)) * ZsX1 c (6 * 6 * 7 + p) (6 * 6 * 7 + v) * (G m) p v) = Ev2 mm (G m) (Kt68 c) :=
    shape13 mm mm (fun p v => ((1 : ℝ)) * ZsX1 c (6 * 6 * 7 + p) (6 * 6 * 7 + v)) mm _ (by omega) (by omega)
  have t69 : (∑ p ∈ range mm, ∑ v ∈ range mm, (-(1 : ℝ)) * ZsX1 c (6 * 6 * 7 + p) (6 * 6 * 7 + v) * (G1 m) p v) = Ev2 mm (G1 m) (Kt69 c) :=
    shape13 mm mm (fun p v => (-(1 : ℝ)) * ZsX1 c (6 * 6 * 7 + p) (6 * 6 * 7 + v)) mm _ (by omega) (by omega)
  have e11 : (∑ p ∈ range mm, ∑ v ∈ range mm, ZsX1 c (6 * 6 * 7 + p) (6 * 6 * 7 + v) * FB 4 1 (vY m p) (vY m v)) = (∑ p ∈ range mm, ∑ v ∈ range mm, ((1 : ℝ)) * ZsX1 c (6 * 6 * 7 + p) (6 * 6 * 7 + v) * (G m) p v) + (∑ p ∈ range mm, ∑ v ∈ range mm, (-(1 : ℝ)) * ZsX1 c (6 * 6 * 7 + p) (6 * 6 * 7 + v) * (G1 m) p v) := by
    simp only [← sum_add_distrib]
    --> ⊢ … = ∑ x ∈ range mm, ∑ x_1 ∈ range mm, (1 * ZsX1 c (6 * 6 * 7 + x) (6 * 6 * 7 + x_1) * G m x x_1 + -1 * ZsX1 c (6 * 6 * 7 + x) (6 * 6 * 7 + x_1) * G1 m x x_1)
    refine sc fun p hp => sc fun v hv => ?_
    --> p : ℕ;  hp : p < mm;  v : ℕ;  hv : v < mm
    --> ⊢ … = 1 * ZsX1 c (6 * 6 * 7 + p) (6 * 6 * 7 + v) * G m p v + -1 * ZsX1 c (6 * 6 * 7 + p) (6 * 6 * 7 + v) * G1 m p v
    rw [eY m _ _ few]; ring
  have t70 : (∑ p ∈ range 6, ∑ v ∈ range 6, ∑ t ∈ range 6, ∑ u ∈ range 7, ((2 : ℝ)) * ZsX1 c (6 * 6 * 7 + mm + p) ((v * 6 + t) * 7 + u) * δ p v * (G m) t u) = Ev2 mm (G m) (Kt70 c) :=
    shape28 6 6 6 7 (fun p v t u => ((2 : ℝ)) * ZsX1 c (6 * 6 * 7 + mm + p) ((v * 6 + t) * 7 + u)) mm _ (by omega) (by omega)
  have t71 : (∑ p ∈ range 6, ∑ v ∈ range 6, ∑ t ∈ range 6, ∑ u ∈ range 7, (-(1 : ℝ)) * ZsX1 c (6 * 6 * 7 + mm + p) ((v * 6 + t) * 7 + u) * δ p t * (G m) v u) = Ev2 mm (G m) (Kt71 c) :=
    shape29 6 6 6 7 (fun p v t u => (-(1 : ℝ)) * ZsX1 c (6 * 6 * 7 + mm + p) ((v * 6 + t) * 7 + u)) mm _ (by omega) (by omega)
  have t72 : (∑ p ∈ range 6, ∑ v ∈ range 6, ∑ t ∈ range 6, ∑ u ∈ range 7, (-(1 : ℝ)) * ZsX1 c (6 * 6 * 7 + mm + p) ((v * 6 + t) * 7 + u) * (D m) v t p u) = Ev4 mm (D m) (Kt72 c) :=
    shape30 6 6 6 7 (fun p v t u => (-(1 : ℝ)) * ZsX1 c (6 * 6 * 7 + mm + p) ((v * 6 + t) * 7 + u)) mm _ (by omega) (by omega) (by omega) (by omega)
  have e20 : (∑ p ∈ range 6, ∑ v ∈ range 6, ∑ t ∈ range 6, ∑ u ∈ range 7, ZsX1 c (6 * 6 * 7 + mm + p) ((v * 6 + t) * 7 + u) * FB 4 1 (vZ m p) (vX m v t u)) = (∑ p ∈ range 6, ∑ v ∈ range 6, ∑ t ∈ range 6, ∑ u ∈ range 7, ((2 : ℝ)) * ZsX1 c (6 * 6 * 7 + mm + p) ((v * 6 + t) * 7 + u) * δ p v * (G m) t u) + (∑ p ∈ range 6, ∑ v ∈ range 6, ∑ t ∈ range 6, ∑ u ∈ range 7, (-(1 : ℝ)) * ZsX1 c (6 * 6 * 7 + mm + p) ((v * 6 + t) * 7 + u) * δ p t * (G m) v u) + (∑ p ∈ range 6, ∑ v ∈ range 6, ∑ t ∈ range 6, ∑ u ∈ range 7, (-(1 : ℝ)) * ZsX1 c (6 * 6 * 7 + mm + p) ((v * 6 + t) * 7 + u) * (D m) v t p u) := by
    simp only [← sum_add_distrib]
    --> ⊢ … = ∑ x ∈ range 6, ∑ x_1 ∈ range 6, ∑ x_2 ∈ range 6, ∑ x_3 ∈ range 7, (2 * ZsX1 c (6 * 6 * 7 + mm + x) ((x_1 * 6 + x_2) * 7 + x_3) * δ x x_1 * G m x_2 x_3 + -1 * ZsX1 c (6 * 6 * 7 + mm + x) ((x_1 * 6 + x_2) * 7 + x_3) * δ x x_2 * G m x_1 x_3 + -1 * ZsX1 c (6 * 6 * 7 + mm + x) ((x_1 * 6 + x_2) * 7 + x_3) * D m x_1 x_2 x x_3)
    refine sc fun p hp => sc fun v hv => sc fun t ht => sc fun u hu => ?_
    --> p : ℕ;  hp : p < 6;  v : ℕ;  hv : v < 6;  t : ℕ;  ht : t < 6;  u : ℕ;  hu : u < 7
    --> ⊢ … = 2 * ZsX1 c (6 * 6 * 7 + mm + p) ((v * 6 + t) * 7 + u) * δ p v * G m t u + -1 * ZsX1 c (6 * 6 * 7 + mm + p) ((v * 6 + t) * 7 + u) * δ p t * G m v u + -1 * ZsX1 c (6 * 6 * 7 + mm + p) ((v * 6 + t) * 7 + u) * D m v t p u
    rw [eZX]; ring
  have t73 : (∑ p ∈ range 6, ∑ q ∈ range 6, ∑ r ∈ range 7, ∑ v ∈ range 6, ((2 : ℝ)) * ZsX1 c ((p * 6 + q) * 7 + r) (6 * 6 * 7 + mm + v) * δ p v * (G m) q r) = Ev2 mm (G m) (Kt73 c) :=
    shape31 6 6 7 6 (fun p q r v => ((2 : ℝ)) * ZsX1 c ((p * 6 + q) * 7 + r) (6 * 6 * 7 + mm + v)) mm _ (by omega) (by omega)
  have t74 : (∑ p ∈ range 6, ∑ q ∈ range 6, ∑ r ∈ range 7, ∑ v ∈ range 6, (-(1 : ℝ)) * ZsX1 c ((p * 6 + q) * 7 + r) (6 * 6 * 7 + mm + v) * δ q v * (G m) p r) = Ev2 mm (G m) (Kt74 c) :=
    shape32 6 6 7 6 (fun p q r v => (-(1 : ℝ)) * ZsX1 c ((p * 6 + q) * 7 + r) (6 * 6 * 7 + mm + v)) mm _ (by omega) (by omega)
  have t75 : (∑ p ∈ range 6, ∑ q ∈ range 6, ∑ r ∈ range 7, ∑ v ∈ range 6, (-(1 : ℝ)) * ZsX1 c ((p * 6 + q) * 7 + r) (6 * 6 * 7 + mm + v) * (D m) p q v r) = Ev4 mm (D m) (Kt75 c) :=
    shape33 6 6 7 6 (fun p q r v => (-(1 : ℝ)) * ZsX1 c ((p * 6 + q) * 7 + r) (6 * 6 * 7 + mm + v)) mm _ (by omega) (by omega) (by omega) (by omega)
  have e02 : (∑ p ∈ range 6, ∑ q ∈ range 6, ∑ r ∈ range 7, ∑ v ∈ range 6, ZsX1 c ((p * 6 + q) * 7 + r) (6 * 6 * 7 + mm + v) * FB 4 1 (vX m p q r) (vZ m v)) = (∑ p ∈ range 6, ∑ q ∈ range 6, ∑ r ∈ range 7, ∑ v ∈ range 6, ((2 : ℝ)) * ZsX1 c ((p * 6 + q) * 7 + r) (6 * 6 * 7 + mm + v) * δ p v * (G m) q r) + (∑ p ∈ range 6, ∑ q ∈ range 6, ∑ r ∈ range 7, ∑ v ∈ range 6, (-(1 : ℝ)) * ZsX1 c ((p * 6 + q) * 7 + r) (6 * 6 * 7 + mm + v) * δ q v * (G m) p r) + (∑ p ∈ range 6, ∑ q ∈ range 6, ∑ r ∈ range 7, ∑ v ∈ range 6, (-(1 : ℝ)) * ZsX1 c ((p * 6 + q) * 7 + r) (6 * 6 * 7 + mm + v) * (D m) p q v r) := by
    simp only [← sum_add_distrib]
    --> ⊢ … = ∑ x ∈ range 6, ∑ x_1 ∈ range 6, ∑ x_2 ∈ range 7, ∑ x_3 ∈ range 6, (2 * ZsX1 c ((x * 6 + x_1) * 7 + x_2) (6 * 6 * 7 + mm + x_3) * δ x x_3 * G m x_1 x_2 + -1 * ZsX1 c ((x * 6 + x_1) * 7 + x_2) (6 * 6 * 7 + mm + x_3) * δ x_1 x_3 * G m x x_2 + -1 * ZsX1 c ((x * 6 + x_1) * 7 + x_2) (6 * 6 * 7 + mm + x_3) * D m x x_1 x_3 x_2)
    refine sc fun p hp => sc fun q hq => sc fun r hr => sc fun v hv => ?_
    --> p : ℕ;  hp : p < 6;  q : ℕ;  hq : q < 6;  r : ℕ;  hr : r < 7;  v : ℕ;  hv : v < 6
    --> ⊢ … = 2 * ZsX1 c ((p * 6 + q) * 7 + r) (6 * 6 * 7 + mm + v) * δ p v * G m q r + -1 * ZsX1 c ((p * 6 + q) * 7 + r) (6 * 6 * 7 + mm + v) * δ q v * G m p r + -1 * ZsX1 c ((p * 6 + q) * 7 + r) (6 * 6 * 7 + mm + v) * D m p q v r
    rw [eXZ, δ_comm v, δ_comm v]; ring
  have t76 : (∑ p ∈ range 6, ∑ v ∈ range 6, ((2 : ℝ)) * ZsX1 c (6 * 6 * 7 + mm + p) (6 * 6 * 7 + mm + v) * δ p v) = Kt76 c :=
    shape15 6 6 (fun p v => ((2 : ℝ)) * ZsX1 c (6 * 6 * 7 + mm + p) (6 * 6 * 7 + mm + v))
  have t77 : (∑ p ∈ range 6, ∑ v ∈ range 6, (-(1 : ℝ)) * ZsX1 c (6 * 6 * 7 + mm + p) (6 * 6 * 7 + mm + v) * (G m) v p) = Ev2 mm (G m) (Kt77 c) :=
    shape16 6 6 (fun p v => (-(1 : ℝ)) * ZsX1 c (6 * 6 * 7 + mm + p) (6 * 6 * 7 + mm + v)) mm _ (by omega) (by omega)
  have e22 : (∑ p ∈ range 6, ∑ v ∈ range 6, ZsX1 c (6 * 6 * 7 + mm + p) (6 * 6 * 7 + mm + v) * FB 4 1 (vZ m p) (vZ m v)) = (∑ p ∈ range 6, ∑ v ∈ range 6, ((2 : ℝ)) * ZsX1 c (6 * 6 * 7 + mm + p) (6 * 6 * 7 + mm + v) * δ p v) + (∑ p ∈ range 6, ∑ v ∈ range 6, (-(1 : ℝ)) * ZsX1 c (6 * 6 * 7 + mm + p) (6 * 6 * 7 + mm + v) * (G m) v p) := by
    simp only [← sum_add_distrib]
    --> ⊢ … = ∑ x ∈ range 6, ∑ x_1 ∈ range 6, (2 * ZsX1 c (6 * 6 * 7 + mm + x) (6 * 6 * 7 + mm + x_1) * δ x x_1 + -1 * ZsX1 c (6 * 6 * 7 + mm + x) (6 * 6 * 7 + mm + x_1) * G m x_1 x)
    refine sc fun p hp => sc fun v hv => ?_
    --> p : ℕ;  hp : p < 6;  v : ℕ;  hv : v < 6
    --> ⊢ … = 2 * ZsX1 c (6 * 6 * 7 + mm + p) (6 * 6 * 7 + mm + v) * δ p v + -1 * ZsX1 c (6 * 6 * 7 + mm + p) (6 * 6 * 7 + mm + v) * G m v p
    rw [eZ]; ring
  have e12 : (∑ p ∈ range mm, ∑ v ∈ range 6, ZsX1 c (6 * 6 * 7 + p) (6 * 6 * 7 + mm + v) * FB 4 1 (vY m p) (vZ m v)) = 0 := by
    simp only [eYZ, mul_zero, sum_const_zero]
  have e21 : (∑ p ∈ range 6, ∑ v ∈ range mm, ZsX1 c (6 * 6 * 7 + mm + p) (6 * 6 * 7 + v) * FB 4 1 (vZ m p) (vY m v)) = 0 := by
    simp only [eZY, mul_zero, sum_const_zero]
  have g := gram311 (FB 4 1) (pos_one) (ZsX1 c) (fun i a => if a < FlX1 c i then FsX1 c i a else 0) (dimS 16) (short (FsX1 c) (FlX1 c) _) 6 6 7 (fun p q r => ((p * 6 + q) * 7 + r)) (vX m) (fun p q r => top_mem _) mm (fun p => (6 * 6 * 7 + p)) (vY m) (fun p => top_mem _) 6 (fun p => (6 * 6 * 7 + mm + p)) (vZ m) (fun p => top_mem _)
  beta_reduce at g
  linarith
theorem famC3 : 0 ≤ Ev2 mm (G m) (Kt78 c) + Ev4 mm (D m) (Kt79 c) + Ev2 mm (G1 m) (Kt80 c) := by
  have t78 : (∑ p ∈ range mm, ∑ v ∈ range mm, ((7 : ℝ)) * ZsC3 c p v * (G m) p v) = Ev2 mm (G m) (Kt78 c) :=
    shape13 mm mm (fun p v => ((7 : ℝ)) * ZsC3 c p v) mm _ (by omega) (by omega)
  have t79 : (∑ p ∈ range mm, ∑ v ∈ range mm, (-(1 : ℝ)) * ZsC3 c p v * ∑ w ∈ range 6, (D m) p w v w) = Ev4 mm (D m) (Kt79 c) :=
    shape14 mm mm 6 (fun p v => (-(1 : ℝ)) * ZsC3 c p v) mm _ (by omega) (by omega) (by omega)
  have t80 : (∑ p ∈ range mm, ∑ v ∈ range mm, ((1 : ℝ)) * ZsC3 c p v * (G1 m) p v) = Ev2 mm (G1 m) (Kt80 c) :=
    shape13 mm mm (fun p v => ((1 : ℝ)) * ZsC3 c p v) mm _ (by omega) (by omega)
  have e00 : (∑ p ∈ range mm, ∑ v ∈ range mm, ZsC3 c p v * FB 2 ((7 : ℝ) • 1 - NN m 6 + Pr m) (vA m p) (vA m v)) = (∑ p ∈ range mm, ∑ v ∈ range mm, ((7 : ℝ)) * ZsC3 c p v * (G m) p v) + (∑ p ∈ range mm, ∑ v ∈ range mm, (-(1 : ℝ)) * ZsC3 c p v * ∑ w ∈ range 6, (D m) p w v w) + (∑ p ∈ range mm, ∑ v ∈ range mm, ((1 : ℝ)) * ZsC3 c p v * (G1 m) p v) := by
    simp only [← sum_add_distrib]
    --> ⊢ … = ∑ x ∈ range mm, ∑ x_1 ∈ range mm, (7 * ZsC3 c x x_1 * G m x x_1 + -1 * ZsC3 c x x_1 * ∑ w ∈ range 6, D m x w x_1 w + 1 * ZsC3 c x x_1 * G1 m x x_1)
    refine sc fun p hp => sc fun v hv => ?_
    --> p : ℕ;  hp : p < mm;  v : ℕ;  hv : v < mm
    --> ⊢ … = 7 * ZsC3 c p v * G m p v + -1 * ZsC3 c p v * ∑ w ∈ range 6, D m p w v w + 1 * ZsC3 c p v * G1 m p v
    rw [eC']; /-> ⊢ ZsC3 c p v * (7 * G m p v - ∑ r ∈ range 6, D m p r v r + G1 m p v) = … -/ ring
  have g := gram1 (FB 2 ((7 : ℝ) • 1 - NN m 6 + Pr m)) (pos_C' m) (ZsC3 c) (fun i a => if a < FlC3 c i then FsC3 c i a else 0) (dimS 17) (short (FsC3 c) (FlC3 c) _) mm (fun p => p) (vA m) (fun p => mem_A m _ few)
  --> g : 0 ≤ ∑ p ∈ range mm, ∑ v ∈ range mm, ZsC3 c p v * ((FB 2 (7 • 1 - NN m 6 + Pr m)) (vA m p)) (vA m v)
  beta_reduce at g
  linarith
theorem famH2 : 0 ≤ Kt81 c + Ev2 mm (G m) (Kt82 c) + Ev2 mm (G m) (Kt83 c) + Ev4 mm (D m) (Kt84 c) := by
  have t81 : (∑ p ∈ range 6, ∑ v ∈ range 6, ((16 : ℝ)) * ZsH2 c p v * δ p v) = Kt81 c :=
    shape15 6 6 (fun p v => ((16 : ℝ)) * ZsH2 c p v)
  have t82 : (∑ p ∈ range 6, ∑ v ∈ range 6, (-(7 : ℝ)) * ZsH2 c p v * (G m) v p) = Ev2 mm (G m) (Kt82 c) :=
    shape16 6 6 (fun p v => (-(7 : ℝ)) * ZsH2 c p v) mm _ (by omega) (by omega)
  have t83 : (∑ p ∈ range 6, ∑ v ∈ range 6, (-(2 : ℝ)) * ZsH2 c p v * δ p v * ∑ w ∈ range 6, (G m) w w) = Ev2 mm (G m) (Kt83 c) :=
    shape17 6 6 6 (fun p v => (-(2 : ℝ)) * ZsH2 c p v) mm _ (by omega)
  have t84 : (∑ p ∈ range 6, ∑ v ∈ range 6, ((1 : ℝ)) * ZsH2 c p v * ∑ w ∈ range 6, (D m) v w p w) = Ev4 mm (D m) (Kt84 c) :=
    shape18 6 6 6 (fun p v => ((1 : ℝ)) * ZsH2 c p v) mm _ (by omega) (by omega) (by omega)
  have e00 : (∑ p ∈ range 6, ∑ v ∈ range 6, ZsH2 c p v * FB 2 ((9 : ℝ) • 1 - NN m 6) (vC m p) (vC m v)) = (∑ p ∈ range 6, ∑ v ∈ range 6, ((16 : ℝ)) * ZsH2 c p v * δ p v) + (∑ p ∈ range 6, ∑ v ∈ range 6, (-(7 : ℝ)) * ZsH2 c p v * (G m) v p) + (∑ p ∈ range 6, ∑ v ∈ range 6, (-(2 : ℝ)) * ZsH2 c p v * δ p v * ∑ w ∈ range 6, (G m) w w) + (∑ p ∈ range 6, ∑ v ∈ range 6, ((1 : ℝ)) * ZsH2 c p v * ∑ w ∈ range 6, (D m) v w p w) := by
    simp only [← sum_add_distrib]
    --> ⊢ … = ∑ x ∈ range 6, ∑ x_1 ∈ range 6, (16 * ZsH2 c x x_1 * δ x x_1 + -7 * ZsH2 c x x_1 * G m x_1 x + -2 * ZsH2 c x x_1 * δ x x_1 * ∑ w ∈ range 6, G m w w + 1 * ZsH2 c x x_1 * ∑ w ∈ range 6, D m x_1 w x w)
    refine sc fun p hp => sc fun v hv => ?_
    --> p : ℕ;  hp : p < 6;  v : ℕ;  hv : v < 6
    --> ⊢ … = 16 * ZsH2 c p v * δ p v + -7 * ZsH2 c p v * G m v p + -2 * ZsH2 c p v * δ p v * ∑ w ∈ range 6, G m w w + 1 * ZsH2 c p v * ∑ w ∈ range 6, D m v w p w
    rw [eH' m _ _ hp hv]; /-> ⊢ ZsH2 c p v * (16 * δ p v - 7 * G m v p - 2 * δ p v * ∑ r ∈ range 6, G m r r + ∑ r ∈ range 6, D m v r p r) = … -/ ring
  have g := gram1 (FB 2 ((9 : ℝ) • 1 - NN m 6)) (pos_H' m) (ZsH2 c) (fun i a => if a < FlH2 c i then FsH2 c i a else 0) (dimS 18) (short (FsH2 c) (FlH2 c) _) 6 (fun p => p) (vC m) (fun p => mem_C m _ few)
  --> g : 0 ≤ ∑ p ∈ range 6, ∑ v ∈ range 6, ZsH2 c p v * ((FB 2 (9 • 1 - NN m 6)) (vC m p)) (vC m v)
  beta_reduce at g
  linarith
theorem famtr : 0 ≤ Kt85 c + Ev2 mm (G m) (Kt86 c) + Ev2 mm (G m) (Kt87 c) + Ev2 mm (G1 m) (Kt88 c) := by
  have t85 : (∑ p ∈ range 1, ∑ v ∈ range 1, ((16 : ℝ)) * Zstr c p v) = Kt85 c :=
    shape12 1 1 (fun p v => ((16 : ℝ)) * Zstr c p v)
  have t86 : (∑ p ∈ range 1, ∑ v ∈ range 1, (-(1 : ℝ)) * Zstr c p v * ∑ w ∈ range 6, (G m) w w) = Ev2 mm (G m) (Kt86 c) :=
    shape34 1 1 6 (fun p v => (-(1 : ℝ)) * Zstr c p v) mm _ (by omega)
  have t87 : (∑ p ∈ range 1, ∑ v ∈ range 1, (-(1 : ℝ)) * Zstr c p v * ∑ w ∈ range mm, (G m) w w) = Ev2 mm (G m) (Kt87 c) :=
    shape34 1 1 mm (fun p v => (-(1 : ℝ)) * Zstr c p v) mm _ (by omega)
  have t88 : (∑ p ∈ range 1, ∑ v ∈ range 1, ((1 : ℝ)) * Zstr c p v * ∑ w ∈ range mm, (G1 m) w w) = Ev2 mm (G1 m) (Kt88 c) :=
    shape34 1 1 mm (fun p v => ((1 : ℝ)) * Zstr c p v) mm _ (by omega)
  have g := mul_nonneg (show 0 ≤ Zstr c 0 0 from sum_nonneg fun _ _ => by rw [skip0]; exact mul_self_nonneg _) (sTr m few hN le (b := mm) (by omega))
  --> g : 0 ≤ Zstr c 0 0 * (16 - ∑ r ∈ range 6, G m r r - ∑ r ∈ range mm, G m r r + ∑ r ∈ range mm, G1 m r r)
  simp only [sum_range_one, Nat.cast_ofNat] at g t88 t87 t86 t85
  --> t88 : 1 * Zstr c 0 0 * ∑ w ∈ range mm, G1 m w w = Ev2 mm (G1 m) (Kt88 c)
  --> t87 : -1 * Zstr c 0 0 * ∑ w ∈ range mm, G m w w = Ev2 mm (G m) (Kt87 c)
  --> t86 : -1 * Zstr c 0 0 * ∑ w ∈ range 6, G m w w = Ev2 mm (G m) (Kt86 c)
  --> t85 : 16 * Zstr c 0 0 = Kt85 c
  linarith
theorem famn : 0 ≤ Kt89 c + Ev2 mm (G m) (Kt90 c) := by
  have t89 : (∑ p ∈ range 1, ∑ v ∈ range 1, ( Nel c ) * Zsn c p v) = Kt89 c :=
    shape12 1 1 (fun p v => ( Nel c ) * Zsn c p v)
  have t90 : (∑ p ∈ range 1, ∑ v ∈ range 1, (-(1 : ℝ)) * Zsn c p v * ∑ w ∈ range mm, (G m) w w) = Ev2 mm (G m) (Kt90 c) :=
    shape34 1 1 mm (fun p v => (-(1 : ℝ)) * Zsn c p v) mm _ (by omega)
  have g := mul_nonneg (show 0 ≤ Zsn c 0 0 from sum_nonneg fun _ _ => by rw [skip0]; exact mul_self_nonneg _) (sN m hN mm)
  --> g : 0 ≤ Zsn c 0 0 * (Nel c - ∑ r ∈ range mm, G m r r)
  simp only [sum_range_one, Nat.cast_ofNat] at g t90 t89
  --> t90 : -1 * Zsn c 0 0 * ∑ w ∈ range mm, G m w w = Ev2 mm (G m) (Kt90 c)
  --> t89 : Nel c * Zsn c 0 0 = Kt89 c
  linarith
theorem famk3 : 0 ≤ Kt91 c + Ev2 mm (G m) (Kt92 c) := by
  have t91 : (∑ p ∈ range 1, ∑ v ∈ range 1, ((3 : ℝ)+ Ndn c ) * Zsk3 c p v) = Kt91 c :=
    shape12 1 1 (fun p v => ((3 : ℝ)+ Ndn c ) * Zsk3 c p v)
  have t92 : (∑ p ∈ range 1, ∑ v ∈ range 1, (-(1 : ℝ)) * Zsk3 c p v * ∑ w ∈ range 3, (G m) w w) = Ev2 mm (G m) (Kt92 c) :=
    shape34 1 1 3 (fun p v => (-(1 : ℝ)) * Zsk3 c p v) mm _ (by omega)
  have g := mul_nonneg (show 0 ≤ Zsk3 c 0 0 from sum_nonneg fun _ _ => by rw [skip0]; exact mul_self_nonneg _) (sK m hd 3)
  --> g : 0 ≤ Zsk3 c 0 0 * (↑3 + Ndn c - ∑ r ∈ range 3, G m r r)
  simp only [sum_range_one, Nat.cast_ofNat] at g t92 t91
  --> g : 0 ≤ Zsk3 c 0 0 * (3 + Ndn c - ∑ r ∈ range 3, G m r r)
  --> t92 : -1 * Zsk3 c 0 0 * ∑ w ∈ range 3, G m w w = Ev2 mm (G m) (Kt92 c)
  --> t91 : (3 + Ndn c) * Zsk3 c 0 0 = Kt91 c
  linarith
theorem famk4 : 0 ≤ Kt93 c + Ev2 mm (G m) (Kt94 c) := …  -- left out, as it's much like another proof
theorem famk5 : 0 ≤ Kt95 c + Ev2 mm (G m) (Kt96 c) := …  -- left out, as it's much like another proof
theorem fams0 : 0 ≤ Kt97 c + Ev2 mm (G m) (Kt98 c) + Ev4 mm (D m) (Kt99 c) + Ev4 mm (D m) (Kt100 c) := by
  have t97 : (∑ p ∈ range 1, ∑ v ∈ range 1, ((16 : ℝ)+(20 : ℝ)* Ndn c ) * Zss0 c p v) = Kt97 c :=
    shape12 1 1 (fun p v => ((16 : ℝ)+(20 : ℝ)* Ndn c ) * Zss0 c p v)
  have t98 : (∑ p ∈ range 1, ∑ v ∈ range 1, (-(7 : ℝ)) * Zss0 c p v * ∑ w ∈ range 7, (G m) w w) = Ev2 mm (G m) (Kt98 c) :=
    shape34 1 1 7 (fun p v => (-(7 : ℝ)) * Zss0 c p v) mm _ (by omega)
  have t99 : (∑ p ∈ range 1, ∑ v ∈ range 1, (-(1 : ℝ)) * Zss0 c p v * ∑ w ∈ range 7, ∑ y ∈ range 7, (D m) w y w y) = Ev4 mm (D m) (Kt99 c) :=
    shape35 1 1 7 7 (fun p v => (-(1 : ℝ)) * Zss0 c p v) mm _ (by omega) (by omega)
  have t100 : (∑ p ∈ range 1, ∑ v ∈ range 1, (-(2 : ℝ)) * Zss0 c p v * ∑ w ∈ range 7, ∑ y ∈ range 7, (D m) w y y w) = Ev4 mm (D m) (Kt100 c) :=
    shape36 1 1 7 7 (fun p v => (-(2 : ℝ)) * Zss0 c p v) mm _ (by omega) (by omega)
  have g := mul_nonneg (show 0 ≤ Zss0 c 0 0 from sum_nonneg fun _ _ => by rw [skip0]; exact mul_self_nonneg _) (sS m hd 7)
  --> g : 0 ≤ Zss0 c 0 0 * (16 + 20 * Ndn c - 7 * ∑ r ∈ range 7, G m r r - ∑ r ∈ range 7, ∑ t ∈ range 7, D m r t r t - 2 * ∑ r ∈ range 7, ∑ t ∈ range 7, D m r t t r)
  simp only [sum_range_one, Nat.cast_ofNat] at g t100 t99 t98 t97
  --> t100 : -2 * Zss0 c 0 0 * ∑ w ∈ range 7, ∑ y ∈ range 7, D m w y y w = Ev4 mm (D m) (Kt100 c)
  --> t99 : -1 * Zss0 c 0 0 * ∑ w ∈ range 7, ∑ y ∈ range 7, D m w y w y = Ev4 mm (D m) (Kt99 c)
  --> t98 : -7 * Zss0 c 0 0 * ∑ w ∈ range 7, G m w w = Ev2 mm (G m) (Kt98 c)
  --> t97 : (16 + 20 * Ndn c) * Zss0 c 0 0 = Kt97 c
  linarith
theorem fams1 : 0 ≤ Kt101 c + Ev2 mm (G m) (Kt102 c) + Ev4 mm (D m) (Kt103 c) + Ev4 mm (D m) (Kt104 c) := by
  have t101 : (∑ p ∈ range 1, ∑ v ∈ range 1, ((16 : ℝ)+(20 : ℝ)* Ndn c ) * Zss1 c p v) = Kt101 c :=
    shape12 1 1 (fun p v => ((16 : ℝ)+(20 : ℝ)* Ndn c ) * Zss1 c p v)
  have t102 : (∑ p ∈ range 1, ∑ v ∈ range 1, (-(7 : ℝ)) * Zss1 c p v * ∑ w ∈ range mi, (G m) w w) = Ev2 mm (G m) (Kt102 c) :=
    shape34 1 1 mi (fun p v => (-(7 : ℝ)) * Zss1 c p v) mm _ (by omega)
  have t103 : (∑ p ∈ range 1, ∑ v ∈ range 1, (-(1 : ℝ)) * Zss1 c p v * ∑ w ∈ range mi, ∑ y ∈ range mi, (D m) w y w y) = Ev4 mm (D m) (Kt103 c) :=
    shape35 1 1 mi mi (fun p v => (-(1 : ℝ)) * Zss1 c p v) mm _ (by omega) (by omega)
  have t104 : (∑ p ∈ range 1, ∑ v ∈ range 1, (-(2 : ℝ)) * Zss1 c p v * ∑ w ∈ range mi, ∑ y ∈ range mi, (D m) w y y w) = Ev4 mm (D m) (Kt104 c) :=
    shape36 1 1 mi mi (fun p v => (-(2 : ℝ)) * Zss1 c p v) mm _ (by omega) (by omega)
  have g := mul_nonneg (show 0 ≤ Zss1 c 0 0 from sum_nonneg fun _ _ => by rw [skip0]; exact mul_self_nonneg _) (sS m hd mi)
  --> g : 0 ≤ Zss1 c 0 0 * (16 + 20 * Ndn c - 7 * ∑ r ∈ range mi, G m r r - ∑ r ∈ range mi, ∑ t ∈ range mi, D m r t r t - 2 * ∑ r ∈ range mi, ∑ t ∈ range mi, D m r t t r)
  simp only [sum_range_one, Nat.cast_ofNat] at g t104 t103 t102 t101
  --> t104 : -2 * Zss1 c 0 0 * ∑ w ∈ range mi, ∑ y ∈ range mi, D m w y y w = Ev4 mm (D m) (Kt104 c)
  --> t103 : -1 * Zss1 c 0 0 * ∑ w ∈ range mi, ∑ y ∈ range mi, D m w y w y = Ev4 mm (D m) (Kt103 c)
  --> t102 : -7 * Zss1 c 0 0 * ∑ w ∈ range mi, G m w w = Ev2 mm (G m) (Kt102 c)
  --> t101 : (16 + 20 * Ndn c) * Zss1 c 0 0 = Kt101 c
  linarith
theorem famZ : (∑ p ∈ range 6, ∑ q ∈ range 6, ∑ r ∈ range mm, ∑ v ∈ range 6, ∑ t ∈ range 6, ∑ u ∈ range mm, ZsZ c p q r v t u * FB 4 1 (vX m p q r) (vX m v t u)) ≤ Ev4 mm (D m) (Kt105 c) + Ev2 mm (G m) (Kt106 c) + Ev2 mm (G m) (Kt107 c) + Ev4 mm (D m) (Kt108 c) + Ev4 mm (D m) (Kt109 c) + Ev4 mm (D m) (Kt110 c) + Ev4 mm (D m) (Kt111 c) := by
  have t105 : (∑ p ∈ range 6, ∑ q ∈ range 6, ∑ r ∈ range mm, ∑ v ∈ range 6, ∑ t ∈ range 6, ∑ u ∈ range mm, ((1 : ℝ)) * ZsZ c p q r v t u * δ r u * (D m) p q v t) = Ev4 mm (D m) (Kt105 c) :=
    shape19 6 6 mm 6 6 mm (fun p q r v t u => ((1 : ℝ)) * ZsZ c p q r v t u) mm _ (by omega) (by omega) (by omega) (by omega)
  have t106 : (∑ p ∈ range 6, ∑ q ∈ range 6, ∑ r ∈ range mm, ∑ v ∈ range 6, ∑ t ∈ range 6, ∑ u ∈ range mm, ((2 : ℝ)) * ZsZ c p q r v t u * δ p v * δ q t * (G m) r u) = Ev2 mm (G m) (Kt106 c) :=
    shape20 6 6 mm 6 6 mm (fun p q r v t u => ((2 : ℝ)) * ZsZ c p q r v t u) mm _ (by omega) (by omega)
  have t107 : (∑ p ∈ range 6, ∑ q ∈ range 6, ∑ r ∈ range mm, ∑ v ∈ range 6, ∑ t ∈ range 6, ∑ u ∈ range mm, (-(1 : ℝ)) * ZsZ c p q r v t u * δ p t * δ q v * (G m) r u) = Ev2 mm (G m) (Kt107 c) :=
    shape21 6 6 mm 6 6 mm (fun p q r v t u => (-(1 : ℝ)) * ZsZ c p q r v t u) mm _ (by omega) (by omega)
  have t108 : (∑ p ∈ range 6, ∑ q ∈ range 6, ∑ r ∈ range mm, ∑ v ∈ range 6, ∑ t ∈ range 6, ∑ u ∈ range mm, ((2 : ℝ)) * ZsZ c p q r v t u * δ p v * (D m) r t q u) = Ev4 mm (D m) (Kt108 c) :=
    shape22 6 6 mm 6 6 mm (fun p q r v t u => ((2 : ℝ)) * ZsZ c p q r v t u) mm _ (by omega) (by omega) (by omega) (by omega)
  have t109 : (∑ p ∈ range 6, ∑ q ∈ range 6, ∑ r ∈ range mm, ∑ v ∈ range 6, ∑ t ∈ range 6, ∑ u ∈ range mm, (-(1 : ℝ)) * ZsZ c p q r v t u * δ q t * (D m) r v u p) = Ev4 mm (D m) (Kt109 c) :=
    shape23 6 6 mm 6 6 mm (fun p q r v t u => (-(1 : ℝ)) * ZsZ c p q r v t u) mm _ (by omega) (by omega) (by omega) (by omega)
  have t110 : (∑ p ∈ range 6, ∑ q ∈ range 6, ∑ r ∈ range mm, ∑ v ∈ range 6, ∑ t ∈ range 6, ∑ u ∈ range mm, (-(1 : ℝ)) * ZsZ c p q r v t u * δ p t * (D m) r v q u) = Ev4 mm (D m) (Kt110 c) :=
    shape24 6 6 mm 6 6 mm (fun p q r v t u => (-(1 : ℝ)) * ZsZ c p q r v t u) mm _ (by omega) (by omega) (by omega) (by omega)
  have t111 : (∑ p ∈ range 6, ∑ q ∈ range 6, ∑ r ∈ range mm, ∑ v ∈ range 6, ∑ t ∈ range 6, ∑ u ∈ range mm, (-(1 : ℝ)) * ZsZ c p q r v t u * δ q v * (D m) r t p u) = Ev4 mm (D m) (Kt111 c) :=
    shape25 6 6 mm 6 6 mm (fun p q r v t u => (-(1 : ℝ)) * ZsZ c p q r v t u) mm _ (by omega) (by omega) (by omega) (by omega)
  have e00 : (∑ p ∈ range 6, ∑ q ∈ range 6, ∑ r ∈ range mm, ∑ v ∈ range 6, ∑ t ∈ range 6, ∑ u ∈ range mm, ZsZ c p q r v t u * FB 4 1 (vX m p q r) (vX m v t u)) = (∑ p ∈ range 6, ∑ q ∈ range 6, ∑ r ∈ range mm, ∑ v ∈ range 6, ∑ t ∈ range 6, ∑ u ∈ range mm, ((1 : ℝ)) * ZsZ c p q r v t u * δ r u * (D m) p q v t) + (∑ p ∈ range 6, ∑ q ∈ range 6, ∑ r ∈ range mm, ∑ v ∈ range 6, ∑ t ∈ range 6, ∑ u ∈ range mm, ((2 : ℝ)) * ZsZ c p q r v t u * δ p v * δ q t * (G m) r u) + (∑ p ∈ range 6, ∑ q ∈ range 6, ∑ r ∈ range mm, ∑ v ∈ range 6, ∑ t ∈ range 6, ∑ u ∈ range mm, (-(1 : ℝ)) * ZsZ c p q r v t u * δ p t * δ q v * (G m) r u) + (∑ p ∈ range 6, ∑ q ∈ range 6, ∑ r ∈ range mm, ∑ v ∈ range 6, ∑ t ∈ range 6, ∑ u ∈ range mm, ((2 : ℝ)) * ZsZ c p q r v t u * δ p v * (D m) r t q u) + (∑ p ∈ range 6, ∑ q ∈ range 6, ∑ r ∈ range mm, ∑ v ∈ range 6, ∑ t ∈ range 6, ∑ u ∈ range mm, (-(1 : ℝ)) * ZsZ c p q r v t u * δ q t * (D m) r v u p) + (∑ p ∈ range 6, ∑ q ∈ range 6, ∑ r ∈ range mm, ∑ v ∈ range 6, ∑ t ∈ range 6, ∑ u ∈ range mm, (-(1 : ℝ)) * ZsZ c p q r v t u * δ p t * (D m) r v q u) + (∑ p ∈ range 6, ∑ q ∈ range 6, ∑ r ∈ range mm, ∑ v ∈ range 6, ∑ t ∈ range 6, ∑ u ∈ range mm, (-(1 : ℝ)) * ZsZ c p q r v t u * δ q v * (D m) r t p u) := by
    simp only [← sum_add_distrib]
    refine sc fun p hp => sc fun q hq => sc fun r hr => sc fun v hv => sc fun t ht => sc fun u hu => ?_
    --> p : ℕ;  hp : p < 6;  q : ℕ;  hq : q < 6;  r : ℕ;  hr : r < mm;  v : ℕ;  hv : v < 6;  t : ℕ
    --> ht : t < 6;  u : ℕ;  hu : u < mm  ⊢ … = … + … + … + … + … + … + …
    rw [eX]; /-> ⊢ ZsZ c p q r v t u * (δ r u * D m p q v t + (2 * δ p v * δ q t - δ p t * δ q v) * G m r u + 2 * δ p v * D m r t q u - δ q t * D m r v u p - δ p t * D m r v q u - δ q v * D m r t p u) = … -/ ring
  linarith
theorem sos : (∑ p ∈ range 6, ∑ q ∈ range 6, ∑ r ∈ range mm, ∑ v ∈ range 6, ∑ t ∈ range 6, ∑ u ∈ range mm, ZsZ c p q r v t u * FB 4 1 (vX m p q r) (vX m v t u)) ≤ Ev4 mm (D m) (TotD c) + Ev2 mm (G m) (TotG c) + Ev2 mm (G1 m) (TotI c) + Tot1 c := by
  unfold TotD TotG TotI Tot1
  simp only [Ev4_add, Ev2_add]
  linarith [famZ m c few hN le hd F, famQ m c few hN le hd F, famT0 m c few hN le hd F, famS0 m c few hN le hd F, famT1 m c few hN le hd F, famS1 m c few hN le hd F, famC0 m c few hN le hd F, famH0 m c few hN le hd F, famC1 m c few hN le hd F, famH1 m c few hN le hd F, famC2 m c few hN le hd F, famh m c few hN le hd F, famX0 m c few hN le hd F, famX1 m c few hN le hd F, famC3 m c few hN le hd F, famH2 m c few hN le hd F, famtr m c few hN le hd F, famn m c few hN le hd F, famk3 m c few hN le hd F, famk4 m c few hN le hd F, famk5 m c few hN le hd F, fams0 m c few hN le hd F, fams1 m c few hN le hd F]
end W
end
end

-- Module Count
section
set_option maxHeartbeats 300000
noncomputable section
namespace QM
open Finset
open Numerics (psd)
open FockSpace Fock SpinOrbitals in
theorem exists_words {N up n : ℕ} {ψ : Config N → ℝ} (σ : ℕ → ℕ) {f : ℕ → Space → ℝ} (hup : up ≤ N)
    (hP : Pauli up ψ) (hψ : Rapid ψ) (normal : ∫ x, ψ x ^ 2 = 1) (hf : ∀ p < n, Rapid (f p))
    (h : psd n fun p q => δ p q - δ (σ p) (σ q) * ∫ y, f p y * f q y) :
    ∃ m : SpinOrbitals σ (spinCount N up),
      (∀ l : List ℕ, (∀ i ∈ l, i < n) → l.foldr (fun i u => m.a i u) m.Ψ = l.foldr (fun i u => destroy (σ i) (f i) u) (embed up ψ)) ∧
      (∀ p < n, ∀ q < n, σ p = σ q → m.γ p q = spinRdm₁ up ψ (σ p) (f p) (f q)) ∧
      ∀ p < n, ∀ q < n, ∀ r < n, ∀ s < n, σ p = σ r → σ q = σ s →
        m.Γ p q r s = spinRdm₂ up ψ (σ p) (σ q) (f p) (f q) (f r) (f s) := …  -- left out, as it's proved elsewhere

end QM

namespace W
open Finset QM QM.Fock QM.SpinOrbitals
variable {N up : ℕ} {ψ : Config N → ℝ} (φ : ℕ → Space → ℝ)
def word (l : List ℕ) (Φ : Fock) : Fock := l.foldr (fun i u => destroy (i % 2) (φ (i / 2)) u) Φ
theorem word_cons (i l Φ) : word φ (i :: l) Φ = destroy (i % 2) (φ (i / 2)) (word φ l Φ) := rfl
def Vanish (Φ : Fock) : Prop := ∀ l : List ℕ, l.length = 9 → (∀ i ∈ l, i < 12) → word φ l Φ = 0
theorem word_perm {l l'} (h : List.Perm l l') (Φ) : ∃ c : ℝ, word φ l Φ = c • word φ l' Φ := by
  induction h with
  --> ⊢ ∃ c, word φ [] Φ = c • word φ [] Φ
  | nil => exact ⟨1, by simp⟩
  --> i : ℕ;  a✝ : l₁✝.Perm l₂✝;  ih : ∃ c, word φ l₁✝ Φ = c • word φ l₂✝ Φ
  --> ⊢ ∃ c, word φ (i :: l₁✝) Φ = c • word φ (i :: l₂✝) Φ
  | cons i _ ih => obtain ⟨c, h⟩ := ih; /-> c : ℝ;  h : word φ l₁✝ Φ = c • word φ l₂✝ Φ -/ exact ⟨c, by simp only [word_cons, h, map_smul]⟩
  --> i j : ℕ  ⊢ ∃ c, word φ (j :: i :: l) Φ = c • word φ (i :: j :: l) Φ
  | swap i j l => exact ⟨-1, by simp only [word_cons, neg_one_smul]; /-> ⊢ (destroy (j % 2) (φ (j / 2))) ((destroy (i % 2) (φ (i / 2))) (word φ l Φ)) = -(destroy (i % 2) (φ (i / 2))) ((destroy (j % 2) (φ (j / 2))) (word φ l Φ)) -/ exact destroy_destroy ..⟩
  --> a✝¹ : l₁✝.Perm l₂✝;  a✝ : l₂✝.Perm l₃✝;  a : ∃ c, word φ l₁✝ Φ = c • word φ l₂✝ Φ
  --> b : ∃ c, word φ l₂✝ Φ = c • word φ l₃✝ Φ  ⊢ ∃ c, word φ l₁✝ Φ = c • word φ l₃✝ Φ
  | trans _ _ a b => obtain ⟨c, h⟩ := a; obtain ⟨d, k⟩ := b; /-> c : ℝ;  h : word φ l₁✝ Φ = c • word φ l₂✝ Φ;  d : ℝ;  k : word φ l₂✝ Φ = d • word φ l₃✝ Φ -/ exact ⟨c * d, by rw [h, k, mul_smul]⟩
theorem word_dup {l : List ℕ} (h : ¬l.Nodup) (Φ) : word φ l Φ = 0 := by
  induction l with
  --> h : ¬[].Nodup  ⊢ word φ [] Φ = 0
  | nil => simp at h
  | cons i l ih =>
    --> i : ℕ;  ih : ¬l.Nodup → word φ l Φ = 0;  h : ¬(i :: l).Nodup  ⊢ word φ (i :: l) Φ = 0
    by_cases m : i ∈ l
    --> m : i ∈ l
    · obtain ⟨c, e⟩ := word_perm φ (List.perm_cons_erase m) Φ
      --> c : ℝ;  e : word φ l Φ = c • word φ (i :: l.erase i) Φ
      have := destroy_destroy (f := φ (i / 2)) (g := φ (i / 2)) (i % 2) (i % 2) (word φ (l.erase i) Φ)
      --> this : (destroy (i % 2) (φ (i / 2))) ((destroy (i % 2) (φ (i / 2))) (word φ (l.erase i) Φ)) = -(destroy (i % 2) (φ (i / 2))) ((destroy (i % 2) (φ (i / 2))) (word φ (l.erase i) Φ))
      rw [eq_neg_iff_add_eq_zero, ← two_smul ℝ, smul_eq_zero] at this
      --> this : 2 = 0 ∨ (destroy (i % 2) (φ (i / 2))) ((destroy (i % 2) (φ (i / 2))) (word φ (l.erase i) Φ)) = 0
      rw [word_cons, e, map_smul, word_cons, this.resolve_left (by simp), smul_zero]
    --> m : i ∉ l
    · rw [word_cons, ih (by simpa [m] using h), map_zero]
theorem word_lin (l) (t : ℝ) (Φ Φ') : word φ l (t • Φ + Φ') = t • word φ l Φ + word φ l Φ' := by
  induction l with
  --> ⊢ word φ [] (t • Φ + Φ') = t • word φ [] Φ + word φ [] Φ'
  | nil => rfl
  --> i : ℕ;  ih : word φ l (t • Φ + Φ') = t • word φ l Φ + word φ l Φ'
  --> ⊢ word φ (i :: l) (t • Φ + Φ') = t • word φ (i :: l) Φ + word φ (i :: l) Φ'
  | cons i l ih => simp only [word_cons, ih, map_add, map_smul]
open FockSpace in
theorem embed_lin {f g : Config N → ℝ} (hf : Rapid f) (hg : Rapid g) (t : ℝ) : embed up (t • f + g) = t • embed up f + embed up g := …  -- left out, as it's proved elsewhere

variable (tφ : ∀ p, Trial (φ p))
include tφ
theorem model {M : ℕ} (hM : 6 ≤ M) (hup : up ≤ N) (hP : Pauli up ψ) (hψ : Rapid ψ) (one : ∫ x, ψ x ^ 2 = 1)
    (h : Numerics.psd M fun p q => δ p q - ov (φ p) (φ q)) (z : Vanish φ (embed up ψ)) : ∃ m : Mo (spinCount N up), m.Ψ ∈ Few m 9 ∧
    (∀ p < M, ∀ q < M, G m p q = rho1 ψ (φ p) (φ q)) ∧
    ∀ p < M, ∀ q < M, ∀ r < M, ∀ t < M, D m p q r t = rho2 ψ (tn (φ p) (φ q)) (tn (φ r) (φ t)) := by
  obtain ⟨m, w, -, -⟩ := exists_words (n := 2 * M) (· % 2) (f := fun i => φ (i / 2)) hup hP hψ one (fun _ _ => (tφ _).rapid)
    (psd_congr (psd_of_blocks (m := 2) (size := fun _ => M) (fun _ _ => h) (· % 2) (· / 2) fun i hi => by omega) fun i _ j _ => by
      --> i : ℕ;  x✝¹ : i < 2 * M;  j : ℕ;  x✝ : j < 2 * M
      --> ⊢ (if i % 2 = j % 2 then δ (i / 2) (j / 2) - ov (φ (i / 2)) (φ (j / 2)) else 0) = δ i j - δ (i % 2) (j % 2) * ∫ (y : Space), φ (i / 2) y * φ (j / 2) y
      have : i = j ↔ i % 2 = j % 2 ∧ i / 2 = j / 2 := by omega
      by_cases e : i % 2 = j % 2 <;> simp [δ, ov, this, e])
  --> m : SpinOrbitals (fun x => x % 2) (spinCount N up)
  --> w : ∀ (l : List ℕ), (∀ i ∈ l, i < 2 * M) → List.foldr (fun i u => (m.a i) u) m.Ψ l = List.foldr (fun i u => (destroy (i % 2) (φ (i / 2))) u) (embed up ψ) l
  have e1 (p s) : ix p s % 2 = s := by unfold ix; /-> ⊢ (2 * p + ↑s) % 2 = ↑s -/ omega
  have e2 (p s) : ix p s / 2 = p := by unfold ix; /-> ⊢ (2 * p + ↑s) / 2 = p -/ omega
  have w1 (p) (hp : p < M) (s) := w [ix p s] (by simp [ix]; /-> p : ℕ;  hp : p < M;  s : Fin 2  ⊢ 2 * p + ↑s < 2 * M -/ omega)
  --> w1 : ∀ p < M, ∀ (s : Fin 2), List.foldr (fun i u => (m.a i) u) m.Ψ [ix p s] = List.foldr (fun i u => (destroy (i % 2) (φ (i / 2))) u) (embed up ψ) [ix p s]
  have w2 (p) (hp : p < M) (q) (hq : q < M) (s t) := w [ix q t, ix p s] (by simp [ix]; /-> p : ℕ;  hp : p < M;  q : ℕ;  hq : q < M;  s t : Fin 2  ⊢ 2 * q + ↑t < 2 * M ∧ 2 * p + ↑s < 2 * M -/ omega)
  --> w2 : ∀ p < M, ∀ q < M, ∀ (s t : Fin 2), List.foldr (fun i u => (m.a i) u) m.Ψ [ix q t, ix p s] = List.foldr (fun i u => (destroy (i % 2) (φ (i / 2))) u) (embed up ψ) [ix q t, ix p s]
  simp only [List.foldr_cons, List.foldr_nil, e1, e2] at w1 w2
  --> w1 : ∀ p < M, ∀ (s : Fin 2), (m.a (ix p s)) m.Ψ = (destroy (↑s) (φ p)) (embed up ψ)
  --> w2 : ∀ p < M, ∀ q < M, ∀ (s t : Fin 2), (m.a (ix q t)) ((m.a (ix p s)) m.Ψ) = (destroy (↑t) (φ q)) ((destroy (↑s) (φ p)) (embed up ψ))
  refine ⟨m, ?_, fun p hp q hq => ?_, fun p hp q hq r hr t ht => ?_⟩
  --> ⊢ m.Ψ ∈ Few m 9
  · have key (k) : ∀ l : List ℕ, l.length + k = 9 → (∀ i ∈ l, i < 12) → l.foldr (fun i u => m.a i u) m.Ψ ∈ Few m k := by
      induction k with
      --> ⊢ ∀ (l : List ℕ), l.length + 0 = 9 → (∀ i ∈ l, i < 12) → List.foldr (fun i u => (m.a i) u) m.Ψ l ∈ Few m 0
      | zero => exact fun l a b => (few_zero m).2 ((w l fun i hi => by have := b i hi; omega).trans (z l a b))
      --> ih : ∀ (l : List ℕ), l.length + k = 9 → (∀ i ∈ l, i < 12) → List.foldr (fun i u => (m.a i) u) m.Ψ l ∈ Few m k
      --> ⊢ ∀ (l : List ℕ), l.length + (k + 1) = 9 → (∀ i ∈ l, i < 12) → … ∈ Few m (k + 1)
      | succ k ih => exact fun l a b => (few_succ m).2 fun i hi => ih (i :: l) (by simp; omega) (by simpa [hi] using b)
    exact key 9 [] rfl (by simp)
  --> p : ℕ;  hp : p < M;  q : ℕ;  hq : q < M  ⊢ G m p q = rho1 ψ (φ p) (φ q)
  · simp only [rho1_eq hP hψ (tφ _) (tφ _), sum_range, G, SpinOrbitals.γ, w1 p hp, w1 q hq]
  --> p : ℕ;  hp : p < M;  q : ℕ;  hq : q < M;  r : ℕ;  hr : r < M;  t : ℕ;  ht : t < M
  · simp only [rho2_eq hP hψ (tφ _) (tφ _) (tφ _) (tφ _), sum_range, D, SpinOrbitals.Γ, w2 p hp q hq, w2 r hr t ht]

open FockSpace in
theorem word_part (hψ : Rapid ψ) (l : List ℕ) : ∀ n, n + l.length ≠ N → ∀ z, (word φ l (embed up ψ)).part n z = 0 := by
  induction l with
  --> ⊢ ∀ (n : ℕ), n + [].length ≠ N → ∀ (z : Fin n → Label × Space), Vec.part (word φ [] (embed up ψ)) n z = 0
  | nil => intro n h z; /-> n : ℕ;  h : n + [].length ≠ N;  z : Fin n → Label × Space -/ simp [word, embed, part_place (tame hψ), show n ≠ N from h]
  | cons i l ih =>
    --> i : ℕ
    --> ih : ∀ (n : ℕ), n + l.length ≠ N → ∀ (z : Fin n → Label × Space), Vec.part (word φ l (embed up ψ)) n z = 0
    --> ⊢ ∀ (n : ℕ), n + (i :: l).length ≠ N → ∀ (z : Fin n → Label × Space), Vec.part (word φ (i :: l) (embed up ψ)) n z = 0
    intro n h z
    --> n : ℕ;  h : n + (i :: l).length ≠ N;  z : Fin n → Label × Space
    rw [word_cons, destroy, part_remove _ (tame_orbital _ (tφ _).rapid), lower]
    --> ⊢ ∫ (y : Label × Space), tag { spin := i % 2, copy := 0 } (φ (i / 2)) y * Vec.part (word φ l (embed up ψ)) (n + 1) (Fin.cons y z) = 0
    simp [ih (n + 1) (by simp at h; /-> h : ¬n + (l.length + 1) = N  ⊢ n + 1 + l.length ≠ N -/ omega)]
theorem vanish8 {ψ : Config 8 → ℝ} (hψ : Rapid ψ) : Vanish φ (embed up ψ) := fun l h _ => by
  --> ⊢ word φ l (embed up ψ) = 0
  ext n z; /-> n : ℕ;  z : Fin n → FockSpace.Label × Space  ⊢ FockSpace.Vec.part (word φ l (embed up ψ)) n z = FockSpace.Vec.part 0 n z -/ exact word_part φ tφ hψ l n (by omega) z

omit tφ in
def dets : Finset (Finset ℕ) := ((range 12).powersetCard 9).filter fun S => #(S.filter (· % 2 = 0)) = 5
omit tφ in
theorem card_dets : #dets ≤ 99 := by decide +kernel
def amp (S : Finset ℕ) (ψ : Config 9 → ℝ) : ℝ := (word φ S.toList (embed 5 ψ)).part 0 Fin.elim0
open FockSpace in
theorem vanish9 {ψ : Config 9 → ℝ} (hψ : Rapid ψ) (h : ∀ S ∈ dets, amp φ S ψ = 0) : Vanish φ (embed 5 ψ) := fun l len b => by
  --> ⊢ word φ l (embed 5 ψ) = 0
  by_cases nd : l.Nodup
  swap; /-> nd : ¬l.Nodup -/ exact word_dup φ nd _
  --> nd : l.Nodup
  ext n z
  --> n : ℕ;  z : Fin n → Label × Space  ⊢ Vec.part (word φ l (embed 5 ψ)) n z = Vec.part 0 n z
  rcases n with _ | n
  swap; /-> z : Fin (n + 1) → Label × Space  ⊢ Vec.part (word φ l (embed 5 ψ)) (n + 1) z = Vec.part 0 (n + 1) z -/ exact word_part φ tφ hψ l _ (by omega) z
  --> z : Fin 0 → Label × Space  ⊢ Vec.part (word φ l (embed 5 ψ)) 0 z = Vec.part 0 0 z
  obtain rfl : z = Fin.elim0 := funext fun i => i.elim0
  --> ⊢ Vec.part (word φ l (embed 5 ψ)) 0 Fin.elim0 = Vec.part 0 0 Fin.elim0
  by_cases c : (l.filter (· % 2 = 0)).length = 5
  --> c : (List.filter (fun x => decide (x % 2 = 0)) l).length = 5
  · obtain ⟨t, e⟩ := word_perm φ (List.toFinset_toList nd).symm (embed 5 ψ)
    --> t : ℝ;  e : word φ l (embed 5 ψ) = t • word φ l.toFinset.toList (embed 5 ψ)
    have := h l.toFinset (mem_filter.2 ⟨mem_powersetCard.2 ⟨fun i hi => mem_range.2 (b i (by simpa using hi)), by rw [List.toFinset_card_of_nodup nd, len]⟩, by
      --> ⊢ #({x ∈ l.toFinset | x % 2 = 0}) = 5
      rw [← c, ← List.toFinset_card_of_nodup (nd.filter _)]; congr 1; ext; /-> ⊢ a✝ ∈ {x ∈ l.toFinset | x % 2 = 0} ↔ a✝ ∈ (List.filter (fun x => decide (x % 2 = 0)) l).toFinset -/ simp⟩)
    --> this : amp φ l.toFinset ψ = 0
    rw [e, part_smul, ← amp, this]; /-> ⊢ t * 0 = Vec.part 0 0 Fin.elim0 -/ simp
  --> c : ¬(List.filter (fun x => decide (x % 2 = 0)) l).length = 5
  have key (l : List ℕ) : number 0 (fun _ => 1) (word φ l (embed 5 ψ)) = (5 - (l.filter (· % 2 = 0)).length : ℝ) • word φ l (embed 5 ψ) := by
    induction l with
    --> len : l.length = 9;  b : ∀ i ∈ l, i < 12;  nd : l.Nodup
    --> c : ¬(List.filter (fun x => decide (x % 2 = 0)) l).length = 5
    --> ⊢ (number 0 fun x => 1) (word φ [] (embed 5 ψ)) = (5 - ↑(List.filter (fun x => decide (x % 2 = 0)) []).length) • word φ [] (embed 5 ψ)
    | nil => simp [word, number_embed 0 hψ measurable_const fun _ => le_refl |(1 : ℝ)|, card_spin (show 5 ≤ 9 by simp), embed_smul hψ, spinCount]
    | cons i l ih =>
      --> i : ℕ
      --> ih : (number 0 fun x => 1) (word φ l (embed 5 ψ)) = (5 - ↑(List.filter (fun x => decide (x % 2 = 0)) l).length) • word φ l (embed 5 ψ)
      --> ⊢ (number 0 fun x => 1) (word φ (i :: l) (embed 5 ψ)) = (5 - ↑(List.filter (fun x => decide (x % 2 = 0)) (i :: l)).length) • word φ (i :: l) (embed 5 ψ)
      rw [word_cons, number_destroy _ _ _ (tφ _).rapid measurable_const fun _ => le_refl |(1 : ℝ)|, ih, map_smul]
      --> ⊢ ((5 - ↑(List.filter (fun x => decide (x % 2 = 0)) l).length) • (destroy (i % 2) (φ (i / 2))) (word φ l (embed 5 ψ)) - if i % 2 = 0 then (destroy (i % 2) fun y => 1 * φ (i / 2) y) (word φ l (embed 5 ψ)) else 0) = … • (destroy (i % 2) (φ (i / 2))) (word φ l (embed 5 ψ))
      by_cases e : i % 2 = 0
      --> e : i % 2 = 0
      · rw [if_pos e, List.filter_cons_of_pos (by simpa using e)]; simp only [one_mul, List.length_cons, Nat.cast_succ]; /-> ⊢ … - (destroy (i % 2) fun y => φ (i / 2) y) (word φ l (embed 5 ψ)) = (5 - (↑(List.filter (fun x => decide (x % 2 = 0)) l).length + 1)) • … -/ module
      --> e : ¬i % 2 = 0
      · rw [if_neg e, List.filter_cons_of_neg (by simpa using e), sub_zero]
  --> key : ∀ (l : List ℕ), (number 0 fun x => 1) (word φ l (embed 5 ψ)) = (5 - ↑(List.filter (fun x => decide (x % 2 = 0)) l).length) • word φ l (embed 5 ψ)
  have := congrArg (fun Φ : Fock => Φ.part 0 Fin.elim0) (key l)
  --> this : Vec.part ((number 0 fun x => 1) (word φ l (embed 5 ψ))) 0 Fin.elim0 = Vec.part ((5 - ↑(List.filter (fun x => decide (x % 2 = 0)) l).length) • word φ l (embed 5 ψ)) 0 Fin.elim0
  simp only [number, part_total _ ((Bounded.const 1).onSpin 0), part_smul, Finset.univ_eq_empty, sum_empty, zero_mul] at this
  --> this : 0 = (5 - ↑(List.filter (fun x => decide (x % 2 = 0)) l).length) * Vec.part (word φ l (embed 5 ψ)) 0 Fin.elim0
  exact (mul_eq_zero.1 this.symm).resolve_left fun e => c (by exact_mod_cast (sub_eq_zero.1 e).symm)
end W
end
end

-- Module Pair
section
set_option maxHeartbeats 300000
noncomputable section
namespace W
open Finset QM QM.SpinOrbitals
variable {count : ℕ → ℕ} (m : Mo count)
def DU (s : ℝ) (p q r t : ℕ) := D m p q r t + s * D m q p r t
def pairOp (s : ℝ) (p q : ℕ) (σ τ : Fin 2) (u : Fock) := m.a (ix q τ) (m.a (ix p σ) u) + s • m.a (ix p τ) (m.a (ix q σ) u)
def anv (n : ℕ) (x : ℕ → ℝ) (τ : Fin 2) (u : Fock) := ∑ f ∈ range n, x f • m.a (ix f τ) u
def crv (n : ℕ) (x : ℕ → ℝ) (τ : Fin 2) (u : Fock) := ∑ f ∈ range n, x f • m.c (ix f τ) u
theorem isum (n) (x y : ℕ → ℝ) (u w : ℕ → Fock) : inner ℝ (∑ i ∈ range n, x i • u i) (∑ j ∈ range n, y j • w j) =
    ∑ i ∈ range n, ∑ j ∈ range n, x i * inner ℝ (u i) (w j) * y j := by
  rw [sum_inner]; simp only [inner_sum, real_inner_smul_left, real_inner_smul_right]; sums; /-> x✝² : x✝³ < n;  x✝ : x✝¹ < n  ⊢ y x✝¹ * (x x✝³ * inner ℝ (u x✝³) (w x✝¹)) = x x✝³ * inner ℝ (u x✝³) (w x✝¹) * y x✝¹ -/ ring
theorem inner_crv (n x y σ τ u w) : inner ℝ (crv m n x σ u) (crv m n y τ w) =
    (if σ = τ then dot n x y else 0) * inner ℝ u w - inner ℝ (anv m n y τ u) (anv m n x σ w) := by
  rw [crv, crv, anv, anv, isum, isum]
  --> ⊢ ∑ i ∈ range n, ∑ j ∈ range n, x i * inner ℝ ((m.c (ix i σ)) u) ((m.c (ix j τ)) w) * y j = … - ∑ i ∈ range n, ∑ j ∈ range n, y i * inner ℝ ((m.a (ix i τ)) u) ((m.a (ix j σ)) w) * x j
  simp only [m.inner_c, mul_sub, sub_mul, sum_sub_distrib, δ_ix]
  --> ⊢ ∑ x_1 ∈ range n, ∑ x_2 ∈ range n, x x_1 * ((if σ = τ then δ x_1 x_2 else 0) * inner ℝ u w) * y x_2 - ∑ x_1 ∈ range n, ∑ x_2 ∈ range n, x x_1 * inner ℝ ((m.a (ix x_2 τ)) u) ((m.a (ix x_1 σ)) w) * y x_2 = …
  refine congrArg₂ _ ?_ (by rw [sum_comm]; sums; /-> x✝² : x✝³ < n;  x✝ : x✝¹ < n  ⊢ x x✝¹ * inner ℝ ((m.a (ix x✝³ τ)) u) ((m.a (ix x✝¹ σ)) w) * y x✝³ = y x✝³ * inner ℝ ((m.a (ix x✝³ τ)) u) ((m.a (ix x✝¹ σ)) w) * x x✝¹ -/ ring)
  --> ⊢ ∑ x_1 ∈ range n, ∑ x_2 ∈ range n, x x_1 * ((if σ = τ then δ x_1 x_2 else 0) * inner ℝ u w) * y x_2 = (if σ = τ then dot n x y else 0) * inner ℝ u w
  split_ifs
  --> h✝ : σ = τ
  --> ⊢ ∑ x_1 ∈ range n, ∑ x_2 ∈ range n, x x_1 * (δ x_1 x_2 * inner ℝ u w) * y x_2 = dot n x y * inner ℝ u w
  · rw [dot, sum_mul]; /-> ⊢ … = ∑ i ∈ range n, x i * y i * inner ℝ u w -/ exact sc fun f hf => by simp [δ, hf]; /-> f : ℕ;  hf : f < n  ⊢ x f * inner ℝ u w * y f = x f * y f * inner ℝ u w -/ ring
  --> h✝ : ¬σ = τ  ⊢ ∑ x_1 ∈ range n, ∑ x_2 ∈ range n, x x_1 * (0 * inner ℝ u w) * y x_2 = 0 * inner ℝ u w
  · simp
theorem anv_sq (n x) : ∑ τ, inner ℝ (anv m n x τ m.Ψ) (anv m n x τ m.Ψ) = bil n n (G m) x x := by
  simp only [anv, isum, bil, G, mul_sum, sum_mul, SpinOrbitals.γ]; /-> ⊢ ∑ τ, ∑ i ∈ range n, ∑ j ∈ range n, x i * inner ℝ ((m.a (ix i τ)) m.Ψ) ((m.a (ix j τ)) m.Ψ) * x j = ∑ x_1 ∈ range n, ∑ x_2 ∈ range n, ∑ i, x x_1 * inner ℝ ((m.a (ix x_1 i)) m.Ψ) ((m.a (ix x_2 i)) m.Ψ) * x x_2 -/ exact sum_comm_cycle.symm
theorem pair_le {s : ℝ} (ss : s * s = 1) (p q σ τ τ' n x u) :
    inner ℝ (anv m n x τ' (pairOp m s p q σ τ u)) (anv m n x τ' (pairOp m s p q σ τ u)) ≤ (if σ = τ then 2 - 2 * s else 4) * inner ℝ (anv m n x τ' u) (anv m n x τ' u) := by
  by_cases h : σ = τ ∧ s = 1
  --> h : σ = τ ∧ s = 1
  · obtain ⟨rfl, rfl⟩ := h
    --> ss : 1 * 1 = 1
    --> ⊢ inner ℝ (anv m n x τ' (pairOp m 1 p q σ σ u)) (anv m n x τ' (pairOp m 1 p q σ σ u)) ≤ (if σ = σ then 2 - 2 * 1 else 4) * …
    have : pairOp m 1 p q σ σ u = 0 := by rw [pairOp, m.aa, one_smul, neg_add_cancel]
    simp [this, anv]
  --> h : ¬(σ = τ ∧ s = 1)
  rw [show (if σ = τ then 2 - 2 * s else 4) = 4 by rcases mul_self_eq_one_iff.1 ss with e | e <;> grind]
  --> ⊢ inner ℝ (anv m n x τ' (pairOp m s p q σ τ u)) (anv m n x τ' (pairOp m s p q σ τ u)) ≤ 4 * inner ℝ (anv m n x τ' u) (anv m n x τ' u)
  have : anv m n x τ' (pairOp m s p q σ τ u) = pairOp m s p q σ τ (anv m n x τ' u) := by
    simp only [anv, pairOp, map_sum, smul_sum, ← sum_add_distrib]; refine sc fun f _ => ?_
    --> f : ℕ;  x✝ : f < n
    --> ⊢ x f • (m.a (ix f τ')) ((m.a (ix q τ)) ((m.a (ix p σ)) u) + s • (m.a (ix p τ)) ((m.a (ix q σ)) u)) = (m.a (ix q τ)) ((m.a (ix p σ)) (x f • (m.a (ix f τ')) u)) + s • (m.a (ix p τ)) ((m.a (ix q σ)) (x f • (m.a (ix f τ')) u))
    simp only [map_add, map_smul, m.aa (ix f τ'), map_neg, neg_neg]; /-> ⊢ x f • ((m.a (ix q τ)) ((m.a (ix p σ)) ((m.a (ix f τ')) u)) + s • (m.a (ix p τ)) ((m.a (ix q σ)) ((m.a (ix f τ')) u))) = x f • (m.a (ix q τ)) ((m.a (ix p σ)) ((m.a (ix f τ')) u)) + s • x f • (m.a (ix p τ)) ((m.a (ix q σ)) ((m.a (ix f τ')) u)) -/ module
  rw [this]; generalize anv m n x τ' u = u
  --> this : anv m n x τ' (pairOp m s p q σ τ u✝) = pairOp m s p q σ τ (anv m n x τ' u✝)
  --> ⊢ inner ℝ (pairOp m s p q σ τ u) (pairOp m s p q σ τ u) ≤ 4 * inner ℝ u u
  have x := (a_le m (ix q τ) _).trans (a_le m (ix p σ) u)
  --> this : anv m n x✝ τ' (pairOp m s p q σ τ u✝) = pairOp m s p q σ τ (anv m n x✝ τ' u✝)
  --> x : inner ℝ ((m.a (ix q τ)) ((m.a (ix p σ)) u)) ((m.a (ix q τ)) ((m.a (ix p σ)) u)) ≤ inner ℝ u u
  have y := (a_le m (ix p τ) _).trans (a_le m (ix q σ) u)
  --> y : inner ℝ ((m.a (ix p τ)) ((m.a (ix q σ)) u)) ((m.a (ix p τ)) ((m.a (ix q σ)) u)) ≤ inner ℝ u u
  simp only [pairOp]
  --> ⊢ inner ℝ ((m.a (ix q τ)) ((m.a (ix p σ)) u) + s • (m.a (ix p τ)) ((m.a (ix q σ)) u)) ((m.a (ix q τ)) ((m.a (ix p σ)) u) + s • (m.a (ix p τ)) ((m.a (ix q σ)) u)) ≤ 4 * inner ℝ u u
  generalize m.a (ix q τ) (m.a (ix p σ) u) = X at *; generalize m.a (ix p τ) (m.a (ix q σ) u) = Y at *
  --> X : Fock;  x : inner ℝ X X ≤ inner ℝ u u;  Y : Fock;  y : inner ℝ Y Y ≤ inner ℝ u u
  --> ⊢ inner ℝ (X + s • Y) (X + s • Y) ≤ 4 * inner ℝ u u
  have z := real_inner_self_nonneg (x := X - s • Y)
  --> z : 0 ≤ inner ℝ (X - s • Y) (X - s • Y)
  have w : inner ℝ (s • Y) (s • Y) = inner ℝ Y Y := by rw [real_inner_smul_left, real_inner_smul_right, ← mul_assoc, ss, one_mul]
  rw [real_inner_sub_sub_self] at z; rw [real_inner_add_add_self]; /-> z : 0 ≤ inner ℝ X X - 2 * inner ℝ X (s • Y) + inner ℝ (s • Y) (s • Y)  ⊢ inner ℝ X X + 2 * inner ℝ X (s • Y) + inner ℝ (s • Y) (s • Y) ≤ 4 * inner ℝ u u -/ linarith

variable {ι : Type} (I : Finset ι) (p q : ι → ℕ) (s : ι → ℝ) (n : ℕ) {l : ι → ℝ} (ss : ∀ a, s a * s a = 1) (hl : ∀ a ∈ I, 0 < l a)
def CC (x : ι → ℕ → ℝ) (σ : Fin 2) := ∑ a ∈ I, ∑ τ, crv m n (x a) τ (pairOp m (s a) (p a) (q a) σ τ m.Ψ)
theorem CC_a (x d) : ∑ σ, inner ℝ (CC m I p q s n x σ) (m.a (ix d σ) m.Ψ) = ∑ a ∈ I, ∑ f ∈ range n, x a f * DU m (s a) (p a) (q a) d f := by
  simp only [CC, crv, sum_inner]; rw [sum_comm]; refine sum_congr rfl fun a _ => ?_
  --> a : ι;  x✝ : a ∈ I
  --> ⊢ ∑ x_1, ∑ x_2, ∑ i ∈ range n, inner ℝ (x a i • (m.c (ix i x_2)) (pairOp m (s a) (p a) (q a) x_1 x_2 m.Ψ)) ((m.a (ix d x_1)) m.Ψ) = …
  rw [sum_comm_cycle]; sums
  --> x✝ : x✝¹ < n
  --> ⊢ ∑ x_1, ∑ y, inner ℝ (x a x✝¹ • (m.c (ix x✝¹ y)) (pairOp m (s a) (p a) (q a) x_1 y m.Ψ)) ((m.a (ix d x_1)) m.Ψ) = x a x✝¹ * DU m (s a) (p a) (q a) d x✝¹
  spin [DU, pairOp, real_inner_smul_left, m.adjoint, SpinOrbitals.Γ]; ring
theorem CC_v (x d) : ∑ σ, inner ℝ (CC m I p q s n x σ) (anv m n d σ m.Ψ) =
    ∑ a ∈ I, ∑ g ∈ range n, ∑ f ∈ range n, x a f * (d g * DU m (s a) (p a) (q a) g f) := by
  simp only [anv, inner_sum, real_inner_smul_right]; rw [sum_comm, sum_comm (s := I)]
  --> ⊢ ∑ y ∈ range n, ∑ x_1, d y * inner ℝ (CC m I p q s n x x_1) ((m.a (ix y x_1)) m.Ψ) = ∑ y ∈ range n, ∑ x_1 ∈ I, ∑ f ∈ range n, x x_1 f * (d y * DU m (s x_1) (p x_1) (q x_1) y f)
  refine sc fun g _ => ?_
  --> g : ℕ;  x✝ : g < n
  --> ⊢ ∑ x_1, d g * inner ℝ (CC m I p q s n x x_1) ((m.a (ix g x_1)) m.Ψ) = ∑ x_1 ∈ I, ∑ f ∈ range n, x x_1 f * (d g * DU m (s x_1) (p x_1) (q x_1) g f)
  rw [← mul_sum, CC_a]; /-> ⊢ d g * ∑ a ∈ I, ∑ f ∈ range n, x a f * DU m (s a) (p a) (q a) g f = … -/ simp only [mul_sum, mul_left_comm]
include ss hl
theorem CC_le (x y : ι → ℕ → ℝ) {η : ℝ} (hη : 0 < η) : ∑ σ, inner ℝ (CC m I p q s n x σ) (CC m I p q s n y σ) ≤
    ∑ a ∈ I, ∑ b ∈ I, dot n (x a) (y b) * (DU m (s a) (p a) (q a) (p b) (q b) + s b * DU m (s a) (p a) (q a) (q b) (p b)) +
    2 * (∑ a ∈ I, (3 - s a) * l a) * (η * ∑ a ∈ I, bil n n (G m) (x a) (x a) / l a + 1 / η * ∑ a ∈ I, bil n n (G m) (y a) (y a) / l a) := by
  trans ∑ a ∈ I, ∑ b ∈ I, (dot n (x a) (y b) * (DU m (s a) (p a) (q a) (p b) (q b) + s b * DU m (s a) (p a) (q a) (q b) (p b)) +
    2 * η * ((3 - s b) * l b * (bil n n (G m) (x a) (x a) / l a)) + 2 * (1 / η) * ((3 - s a) * l a * (bil n n (G m) (y b) (y b) / l b)))
  swap
  --> ⊢ ∑ a ∈ I, ∑ b ∈ I, (… + 2 * η * ((3 - s b) * l b * (bil n n (G m) (x a) (x a) / l a)) + 2 * (1 / η) * ((3 - s a) * l a * (bil n n (G m) (y b) (y b) / l b))) ≤ ∑ a ∈ I, ∑ b ∈ I, dot n (x a) (y b) * (DU m (s a) (p a) (q a) (p b) (q b) + s b * DU m (s a) (p a) (q a) (q b) (p b)) + …
  · simp only [sum_add_distrib, ← mul_sum, ← sum_mul]; linarith
  --> ⊢ … ≤ ∑ a ∈ I, ∑ b ∈ I, (… + 2 * η * ((3 - s b) * l b * (bil n n (G m) (x a) (x a) / l a)) + 2 * (1 / η) * ((3 - s a) * l a * (bil n n (G m) (y b) (y b) / l b)))
  simp only [CC, sum_inner I]; simp only [inner_sum I]; rw [← sum_comm_cycle]
  --> ⊢ ∑ x_1 ∈ I, ∑ y_1 ∈ I, ∑ z, inner ℝ (∑ τ, crv m n (x x_1) τ (pairOp m (s x_1) (p x_1) (q x_1) z τ m.Ψ)) (∑ τ, crv m n (y y_1) τ (pairOp m (s y_1) (p y_1) (q y_1) z τ m.Ψ)) ≤ …
  refine sum_le_sum fun a ha => sum_le_sum fun b hb => ?_
  --> a : ι;  ha : a ∈ I;  b : ι;  hb : b ∈ I
  --> ⊢ ∑ z, inner ℝ (∑ τ, crv m n (x a) τ (pairOp m (s a) (p a) (q a) z τ m.Ψ)) (∑ τ, crv m n (y b) τ (pairOp m (s b) (p b) (q b) z τ m.Ψ)) ≤ … + …
  have la := hl a ha; have lb := hl b hb
  --> la : 0 < l a;  lb : 0 < l b
  have e : DU m (s a) (p a) (q a) (p b) (q b) + s b * DU m (s a) (p a) (q a) (q b) (p b) =
      ∑ σ, ∑ τ, inner ℝ (pairOp m (s a) (p a) (q a) σ τ m.Ψ) (pairOp m (s b) (p b) (q b) σ τ m.Ψ) := by
    spin [DU, pairOp, real_inner_smul_left, real_inner_smul_right, SpinOrbitals.Γ]; ring
  have c (σ τ τ') : -inner ℝ (anv m n (y b) τ' (pairOp m (s a) (p a) (q a) σ τ m.Ψ)) (anv m n (x a) τ (pairOp m (s b) (p b) (q b) σ τ' m.Ψ)) ≤
      (if σ = τ' then 2 - 2 * s b else 4) / 2 * η * (l b * (inner ℝ (anv m n (x a) τ m.Ψ) (anv m n (x a) τ m.Ψ) / l a)) + (if σ = τ then 2 - 2 * s a else 4) / 2 * (1 / η) * (l a * (inner ℝ (anv m n (y b) τ' m.Ψ) (anv m n (y b) τ' m.Ψ) / l b)) := by
    have u := mul_le_mul_of_nonneg_left (pair_le m (ss a) (p a) (q a) σ τ τ' n (y b) m.Ψ) (sq_nonneg (l a))
    --> u : l a ^ 2 * inner ℝ (anv m n (y b) τ' (pairOp m (s a) (p a) (q a) σ τ m.Ψ)) (anv m n (y b) τ' (pairOp m (s a) (p a) (q a) σ τ m.Ψ)) ≤ l a ^ 2 * ((if σ = τ then 2 - 2 * s a else 4) * inner ℝ (anv m n (y b) τ' m.Ψ) (anv m n (y b) τ' m.Ψ))
    have v := mul_le_mul_of_nonneg_left (pair_le m (ss b) (p b) (q b) σ τ' τ n (x a) m.Ψ) (sq_nonneg (η * l b))
    --> v : (η * l b) ^ 2 * inner ℝ (anv m n (x a) τ (pairOp m (s b) (p b) (q b) σ τ' m.Ψ)) (anv m n (x a) τ (pairOp m (s b) (p b) (q b) σ τ' m.Ψ)) ≤ (η * l b) ^ 2 * ((if σ = τ' then 2 - 2 * s b else 4) * inner ℝ (anv m n (x a) τ m.Ψ) (anv m n (x a) τ m.Ψ))
    generalize anv m n (y b) τ' (pairOp m (s a) (p a) (q a) σ τ m.Ψ) = X at *
    --> X : Fock;  u : l a ^ 2 * inner ℝ X X ≤ …  ⊢ -inner ℝ X … ≤ …
    generalize anv m n (x a) τ (pairOp m (s b) (p b) (q b) σ τ' m.Ψ) = Y at *
    --> Y : Fock;  v : (η * l b) ^ 2 * inner ℝ Y Y ≤ …  ⊢ -inner ℝ X Y ≤ …
    have z := real_inner_self_nonneg (x := l a • X + (η * l b) • Y)
    --> z : 0 ≤ inner ℝ (l a • X + (η * l b) • Y) (l a • X + (η * l b) • Y)
    simp only [real_inner_add_add_self, real_inner_smul_left, real_inner_smul_right] at z
    --> z : 0 ≤ l a * (l a * inner ℝ X X) + 2 * (η * l b * (l a * inner ℝ X Y)) + η * l b * (η * l b * inner ℝ Y Y)
    generalize (if σ = τ' then 2 - 2 * s b else 4) = k₁ at *; generalize (if σ = τ then 2 - 2 * s a else 4) = k₂ at *
    --> k₁ : ℝ
    --> v : (η * l b) ^ 2 * inner ℝ Y Y ≤ (η * l b) ^ 2 * (k₁ * inner ℝ (anv m n (x a) τ m.Ψ) (anv m n (x a) τ m.Ψ))
    --> k₂ : ℝ
    --> u : l a ^ 2 * inner ℝ X X ≤ l a ^ 2 * (k₂ * inner ℝ (anv m n (y b) τ' m.Ψ) (anv m n (y b) τ' m.Ψ))
    --> ⊢ -inner ℝ X Y ≤ k₁ / 2 * η * … + k₂ / 2 * (1 / η) * …
    field_simp; /-> ⊢ -(inner ℝ X Y * 2 * η * l b * l a) ≤ k₁ * η ^ 2 * l b ^ 2 * … + l a ^ 2 * k₂ * … -/ linarith
  simp only [e, ← anv_sq]
  --> ⊢ … ≤ dot n (x a) (y b) * ∑ σ, ∑ τ, inner ℝ (pairOp m (s a) (p a) (q a) σ τ m.Ψ) (pairOp m (s b) (p b) (q b) σ τ m.Ψ) + 2 * η * ((3 - s b) * l b * ((∑ τ, inner ℝ (anv m n (x a) τ m.Ψ) (anv m n (x a) τ m.Ψ)) / l a)) + 2 * (1 / η) * ((3 - s a) * l a * ((∑ τ, inner ℝ (anv m n (y b) τ m.Ψ) (anv m n (y b) τ m.Ψ)) / l b))
  simp only [Fin.sum_univ_two, inner_add_left, inner_add_right, inner_crv, add_div, Fin.reduceEq, Fin.isValue, if_true, if_false]
  simp only [Fin.forall_fin_two, Fin.reduceEq, Fin.isValue, if_true, if_false] at c
  obtain ⟨⟨⟨_, _⟩, _, _⟩, ⟨_, _⟩, _, _⟩ := c
  --> left✝³ : -inner ℝ (anv m n (y b) 0 (pairOp m (s a) (p a) (q a) 0 0 m.Ψ)) (anv m n (x a) 0 (pairOp m (s b) (p b) (q b) 0 0 m.Ψ)) ≤ (2 - 2 * s b) / 2 * η * (l b * (inner ℝ (anv m n (x a) 0 m.Ψ) (anv m n (x a) 0 m.Ψ) / l a)) + (2 - 2 * s a) / 2 * (1 / η) * (l a * (inner ℝ (anv m n (y b) 0 m.Ψ) (anv m n (y b) 0 m.Ψ) / l b))
  --> right✝³ : -inner ℝ (anv m n (y b) 1 (pairOp m (s a) (p a) (q a) 0 0 m.Ψ)) (anv m n (x a) 0 (pairOp m (s b) (p b) (q b) 0 1 m.Ψ)) ≤ 4 / 2 * η * (l b * (inner ℝ (anv m n (x a) 0 m.Ψ) (anv m n (x a) 0 m.Ψ) / l a)) + (2 - 2 * s a) / 2 * (1 / η) * (l a * (inner ℝ (anv m n (y b) 1 m.Ψ) (anv m n (y b) 1 m.Ψ) / l b))
  --> left✝² : -inner ℝ (anv m n (y b) 0 (pairOp m (s a) (p a) (q a) 0 1 m.Ψ)) (anv m n (x a) 1 (pairOp m (s b) (p b) (q b) 0 0 m.Ψ)) ≤ (2 - 2 * s b) / 2 * η * (l b * (inner ℝ (anv m n (x a) 1 m.Ψ) (anv m n (x a) 1 m.Ψ) / l a)) + 4 / 2 * (1 / η) * (l a * (inner ℝ (anv m n (y b) 0 m.Ψ) (anv m n (y b) 0 m.Ψ) / l b))
  --> right✝² : -inner ℝ (anv m n (y b) 1 (pairOp m (s a) (p a) (q a) 0 1 m.Ψ)) (anv m n (x a) 1 (pairOp m (s b) (p b) (q b) 0 1 m.Ψ)) ≤ 4 / 2 * η * (l b * (inner ℝ (anv m n (x a) 1 m.Ψ) (anv m n (x a) 1 m.Ψ) / l a)) + 4 / 2 * (1 / η) * (l a * (inner ℝ (anv m n (y b) 1 m.Ψ) (anv m n (y b) 1 m.Ψ) / l b))
  --> left✝¹ : -inner ℝ (anv m n (y b) 0 (pairOp m (s a) (p a) (q a) 1 0 m.Ψ)) (anv m n (x a) 0 (pairOp m (s b) (p b) (q b) 1 0 m.Ψ)) ≤ 4 / 2 * η * (l b * (inner ℝ (anv m n (x a) 0 m.Ψ) (anv m n (x a) 0 m.Ψ) / l a)) + 4 / 2 * (1 / η) * (l a * (inner ℝ (anv m n (y b) 0 m.Ψ) (anv m n (y b) 0 m.Ψ) / l b))
  --> right✝¹ : -inner ℝ (anv m n (y b) 1 (pairOp m (s a) (p a) (q a) 1 0 m.Ψ)) (anv m n (x a) 0 (pairOp m (s b) (p b) (q b) 1 1 m.Ψ)) ≤ (2 - 2 * s b) / 2 * η * (l b * (inner ℝ (anv m n (x a) 0 m.Ψ) (anv m n (x a) 0 m.Ψ) / l a)) + 4 / 2 * (1 / η) * (l a * (inner ℝ (anv m n (y b) 1 m.Ψ) (anv m n (y b) 1 m.Ψ) / l b))
  --> left✝ : -inner ℝ (anv m n (y b) 0 (pairOp m (s a) (p a) (q a) 1 1 m.Ψ)) (anv m n (x a) 1 (pairOp m (s b) (p b) (q b) 1 0 m.Ψ)) ≤ 4 / 2 * η * (l b * (inner ℝ (anv m n (x a) 1 m.Ψ) (anv m n (x a) 1 m.Ψ) / l a)) + (2 - 2 * s a) / 2 * (1 / η) * (l a * (inner ℝ (anv m n (y b) 0 m.Ψ) (anv m n (y b) 0 m.Ψ) / l b))
  --> right✝ : -inner ℝ (anv m n (y b) 1 (pairOp m (s a) (p a) (q a) 1 1 m.Ψ)) (anv m n (x a) 1 (pairOp m (s b) (p b) (q b) 1 1 m.Ψ)) ≤ (2 - 2 * s b) / 2 * η * (l b * (inner ℝ (anv m n (x a) 1 m.Ψ) (anv m n (x a) 1 m.Ψ) / l a)) + (2 - 2 * s a) / 2 * (1 / η) * (l a * (inner ℝ (anv m n (y b) 1 m.Ψ) (anv m n (y b) 1 m.Ψ) / l b))
  --> ⊢ (long)
  linarith

/-- The square that pays for pair excitations with one-body energy. -/
theorem square (six : ∀ a ∈ I, p a < 6 ∧ q a < 6) {M : ℕ} (hM : M ≤ n) (x : ι → ℕ → ℝ) (d : ℕ → ℝ) {η : ℝ} (hη : 0 < η) (y : ℕ → ℕ → ℕ → ℝ)
    (hy : ∀ i j r, y i j r = ∑ a ∈ I, ((if i = p a then if j = q a then 1 else 0 else 0) + if i = q a then if j = p a then s a else 0 else 0) * x a r) :
    0 ≤ 2 * ∑ a ∈ I, ∑ g ∈ range n, ∑ f ∈ range n, x a f * (d g * DU m (s a) (p a) (q a) g f) +
      (∑ i ∈ range 6, ∑ j ∈ range 6, ∑ r ∈ range M, ∑ v ∈ range 6, ∑ t ∈ range 6, ∑ u ∈ range M, y i j r * (y v t u * FB 4 1 (vX m i j r) (vX m v t u))) +
      ∑ a ∈ I, ∑ b ∈ I, (∑ f ∈ range n, if f < M then 0 else x a f * x b f) * (DU m (s a) (p a) (q a) (p b) (q b) + s b * DU m (s a) (p a) (q a) (q b) (p b)) +
      (bil n n (G m) d d + 4 * (∑ a ∈ I, (3 - s a) * l a) * ∑ e ∈ range n, ∑ f ∈ range n,
        (if e < M then if f < M then η else 0 else if f < M then 0 else 1 + 1 / η) * (∑ a ∈ I, x a e * x a f / l a) * G m e f) := by
  let u (a f) := if f < M then x a f else 0
  let w (a f) := if f < M then 0 else x a f
  have h1 := CC_le m I p q s n ss hl u w hη
  --> h1 : ∑ σ, inner ℝ (CC m I p q s n u σ) (CC m I p q s n w σ) ≤ ∑ a ∈ I, ∑ b ∈ I, dot n (u a) (w b) * (DU m (s a) (p a) (q a) (p b) (q b) + s b * DU m (s a) (p a) (q a) (q b) (p b)) + (2 * ∑ a ∈ I, (3 - s a) * l a) * (η * ∑ a ∈ I, bil n n (G m) (u a) (u a) / l a + 1 / η * ∑ a ∈ I, bil n n (G m) (w a) (w a) / l a)
  have h2 := CC_le m I p q s n ss hl w w one_pos
  --> h2 : ∑ σ, inner ℝ (CC m I p q s n w σ) (CC m I p q s n w σ) ≤ ∑ a ∈ I, ∑ b ∈ I, dot n (w a) (w b) * (DU m (s a) (p a) (q a) (p b) (q b) + s b * DU m (s a) (p a) (q a) (q b) (p b)) + (2 * ∑ a ∈ I, (3 - s a) * l a) * (1 * ∑ a ∈ I, bil n n (G m) (w a) (w a) / l a + 1 / 1 * ∑ a ∈ I, bil n n (G m) (w a) (w a) / l a)
  have h3 := congrArg₂ (· + ·) (CC_v m I p q s n u d) (CC_v m I p q s n w d)
  --> h3 : ∑ σ, inner ℝ (CC m I p q s n u σ) (anv m n d σ m.Ψ) + ∑ σ, inner ℝ (CC m I p q s n w σ) (anv m n d σ m.Ψ) = ∑ a ∈ I, ∑ g ∈ range n, ∑ f ∈ range n, u a f * (d g * DU m (s a) (p a) (q a) g f) + ∑ a ∈ I, ∑ g ∈ range n, ∑ f ∈ range n, w a f * (d g * DU m (s a) (p a) (q a) g f)
  have e1 (a b) : dot n (u a) (w b) = 0 := sum_eq_zero fun f _ => by simp only [u, w]; /-> a b : ι;  f : ℕ;  x✝ : f ∈ range n  ⊢ ((if f < M then x a f else 0) * if f < M then 0 else x b f) = 0 -/ split_ifs <;> simp
  have e2 (a b) : dot n (w a) (w b) = ∑ f ∈ range n, if f < M then 0 else x a f * x b f := sc fun f _ => by simp only [w]; /-> a b : ι;  f : ℕ;  x✝ : f < n  ⊢ ((if f < M then 0 else x a f) * if f < M then 0 else x b f) = if f < M then 0 else x a f * x b f -/ split_ifs <;> simp
  have e3 (a f) : u a f + w a f = x a f := by simp only [u, w]; /-> ⊢ ((if f < M then x a f else 0) + if f < M then 0 else x a f) = x a f -/ split_ifs <;> simp
  have e4 : ∑ e ∈ range n, ∑ f ∈ range n, (if e < M then if f < M then η else 0 else if f < M then 0 else 1 + 1 / η) * (∑ a ∈ I, x a e * x a f / l a) * G m e f =
      η * ∑ a ∈ I, bil n n (G m) (u a) (u a) / l a + (1 + 1 / η) * ∑ a ∈ I, bil n n (G m) (w a) (w a) / l a := by
    simp only [bil, sum_div, mul_sum, sum_mul, ← sum_add_distrib]; rw [sum_comm_cycle]
    --> ⊢ ∑ z ∈ I, ∑ x_1 ∈ range n, ∑ y ∈ range n, (if x_1 < M then if y < M then η else 0 else if y < M then 0 else 1 + 1 / η) * (x z x_1 * x z y / l z) * G m x_1 y = ∑ x ∈ I, ∑ x_1 ∈ range n, ∑ x_2 ∈ range n, (η * (u x x_1 * G m x_1 x_2 * u x x_2 / l x) + (1 + 1 / η) * (w x x_1 * G m x_1 x_2 * w x x_2 / l x))
    refine sum_congr rfl fun a _ => ?_; sums; simp only [u, w]; /-> a : ι;  x✝⁴ : a ∈ I;  x✝² : x✝³ < n;  x✝ : x✝¹ < n  ⊢ (if x✝³ < M then if x✝¹ < M then η else 0 else if x✝¹ < M then 0 else 1 + 1 / η) * (x a x✝³ * x a x✝¹ / l a) * G m x✝³ x✝¹ = η * (((if x✝³ < M then x a x✝³ else 0) * G m x✝³ x✝¹ * if x✝¹ < M then x a x✝¹ else 0) / l a) + (1 + 1 / η) * (((if x✝³ < M then 0 else x a x✝³) * G m x✝³ x✝¹ * if x✝¹ < M then 0 else x a x✝¹) / l a) -/ split_ifs <;> ring
  let V := ∑ i ∈ range 6, ∑ j ∈ range 6, ∑ r ∈ range M, y i j r • vX m i j r
  have e5 : FB 4 1 V V = ∑ i ∈ range 6, ∑ j ∈ range 6, ∑ r ∈ range M, ∑ v ∈ range 6, ∑ t ∈ range 6, ∑ u ∈ range M, y i j r * (y v t u * FB 4 1 (vX m i j r) (vX m v t u)) := by
    simp only [V, LinearMap.map_sum₂, LinearMap.map_smul₂]; /-> ⊢ ∑ x ∈ range 6, ∑ x_1 ∈ range 6, ∑ x_2 ∈ range M, y x x_1 x_2 • ((FB 4 1) (vX m x x_1 x_2)) (∑ i ∈ range 6, ∑ j ∈ range 6, ∑ r ∈ range M, y i j r • vX m i j r) = … -/ simp only [map_sum, map_smul, smul_eq_mul, mul_sum]
  have e6 : V = ∑ a ∈ I, ∑ r ∈ range M, x a r • (vX m (p a) (q a) r + s a • vX m (q a) (p a) r) := by
    simp only [V, hy, sum_smul]; rw [sum_comm_cycle, sum_comm (s := I)]; refine sc fun r _ => ?_
    --> r : ℕ;  x✝ : r < M
    --> ⊢ ∑ x_1 ∈ range 6, ∑ y ∈ range 6, ∑ i ∈ I, (((if x_1 = p i then if y = q i then 1 else 0 else 0) + if x_1 = q i then if y = p i then s i else 0 else 0) * x i r) • vX m x_1 y r = ∑ x_1 ∈ I, x x_1 r • (vX m (p x_1) (q x_1) r + s x_1 • vX m (q x_1) (p x_1) r)
    rw [sum_comm_cycle]; refine sum_congr rfl fun a ha => ?_
    --> a : ι;  ha : a ∈ I
    --> ⊢ ∑ x_1 ∈ range 6, ∑ y ∈ range 6, (((if x_1 = p a then if y = q a then 1 else 0 else 0) + if x_1 = q a then if y = p a then s a else 0 else 0) * x a r) • vX m x_1 y r = x a r • (vX m (p a) (q a) r + s a • vX m (q a) (p a) r)
    simp only [add_mul, ite_mul, zero_mul, add_smul, ite_smul, zero_smul, sum_add_distrib, sum_ite_irrel, sum_const_zero, sum_ite_eq', mem_range, six a ha, if_true]
    --> ⊢ (1 * x a r) • vX m (p a) (q a) r + (s a * x a r) • vX m (q a) (p a) r = …
    module
  have e7 (σ) : CC m I p q s n u σ = ∑ a ∈ I, ∑ r ∈ range M, x a r • ((caa m (p a) (q a) r σ 0 + caa m (p a) (q a) r σ 1) + s a • (caa m (q a) (p a) r σ 0 + caa m (q a) (p a) r σ 1)) := by
    refine sum_congr rfl fun a _ => ?_
    --> a : ι;  x✝ : a ∈ I  ⊢ ∑ τ, crv m n (u a) τ (pairOp m (s a) (p a) (q a) σ τ m.Ψ) = …
    simp only [crv]; rw [sum_comm, cut hM fun j _ hj => by simp [u, hj.not_gt]]; refine sc fun r hr => ?_
    --> r : ℕ;  hr : r < M  ⊢ ∑ x, u a r • (m.c (ix r x)) (pairOp m (s a) (p a) (q a) σ x m.Ψ) = …
    simp only [u, hr, if_true, Fin.sum_univ_two, pairOp, caa, map_add, map_smul]; module
  have v0 : V 0 = CC m I p q s n u 0 := by rw [e6, e7]; /-> ⊢ (∑ a ∈ I, ∑ r ∈ range M, x a r • (vX m (p a) (q a) r + s a • vX m (q a) (p a) r)) 0 = ∑ a ∈ I, ∑ r ∈ range M, x a r • (caa m (p a) (q a) r 0 0 + caa m (p a) (q a) r 0 1 + s a • (caa m (q a) (p a) r 0 0 + caa m (q a) (p a) r 0 1)) -/ simp only [Finset.sum_apply, Pi.smul_apply, Pi.add_apply, vX, Matrix.cons_val]
  have v1 : V 1 = CC m I p q s n u 1 := by rw [e6, e7]; /-> ⊢ (∑ a ∈ I, ∑ r ∈ range M, x a r • (vX m (p a) (q a) r + s a • vX m (q a) (p a) r)) 1 = ∑ a ∈ I, ∑ r ∈ range M, x a r • (caa m (p a) (q a) r 1 0 + caa m (p a) (q a) r 1 1 + s a • (caa m (q a) (p a) r 1 0 + caa m (q a) (p a) r 1 1)) -/ simp only [Finset.sum_apply, Pi.smul_apply, Pi.add_apply, vX, Matrix.cons_val]
  rw [← e5, FB_one, Fin.sum_univ_four, v0, v1, e4, ← anv_sq m n d]
  --> ⊢ 0 ≤ … + (inner ℝ (CC m I p q s n u 0) (CC m I p q s n u 0) + inner ℝ (CC m I p q s n u 1) (CC m I p q s n u 1) + inner ℝ (V 2) (V 2) + inner ℝ (V 3) (V 3)) + … + (∑ τ, inner ℝ (anv m n d τ m.Ψ) (anv m n d τ m.Ψ) + (4 * ∑ a ∈ I, (3 - s a) * l a) * (η * ∑ a ∈ I, bil n n (G m) (u a) (u a) / l a + (1 + 1 / η) * ∑ a ∈ I, bil n n (G m) (w a) (w a) / l a))
  have z (σ) := real_inner_self_nonneg (x := CC m I p q s n u σ + CC m I p q s n w σ + anv m n d σ m.Ψ)
  --> z : ∀ (σ : Fin 2), 0 ≤ inner ℝ (CC m I p q s n u σ + CC m I p q s n w σ + anv m n d σ m.Ψ) (CC m I p q s n u σ + CC m I p q s n w σ + anv m n d σ m.Ψ)
  simp only [real_inner_add_add_self] at z
  --> z : ∀ (σ : Fin 2), 0 ≤ inner ℝ (CC m I p q s n u σ) (CC m I p q s n u σ) + 2 * inner ℝ (CC m I p q s n u σ) (CC m I p q s n w σ) + inner ℝ (CC m I p q s n w σ) (CC m I p q s n w σ) + 2 * inner ℝ (CC m I p q s n u σ + CC m I p q s n w σ) (anv m n d σ m.Ψ) + inner ℝ (anv m n d σ m.Ψ) (anv m n d σ m.Ψ)
  simp only [inner_add_left] at z
  --> z : ∀ (σ : Fin 2), 0 ≤ … + 2 * (inner ℝ (CC m I p q s n u σ) (anv m n d σ m.Ψ) + inner ℝ (CC m I p q s n w σ) (anv m n d σ m.Ψ)) + …
  simp only [Fin.sum_univ_two, e1, e2, zero_mul, sum_const_zero, SpinOrbitals.γ] at h1 h2 h3 ⊢
  --> h1 : inner ℝ (CC m I p q s n u 0) (CC m I p q s n w 0) + inner ℝ (CC m I p q s n u 1) (CC m I p q s n w 1) ≤ 0 + …
  --> h2 : inner ℝ (CC m I p q s n w 0) (CC m I p q s n w 0) + inner ℝ (CC m I p q s n w 1) (CC m I p q s n w 1) ≤ ∑ x_1 ∈ I, ∑ x_2 ∈ I, (∑ f ∈ range n, if f < M then 0 else x x_1 f * x x_2 f) * (DU m (s x_1) (p x_1) (q x_1) (p x_2) (q x_2) + s x_2 * DU m (s x_1) (p x_1) (q x_1) (q x_2) (p x_2)) + …
  --> h3 : inner ℝ (CC m I p q s n u 0) (anv m n d 0 m.Ψ) + inner ℝ (CC m I p q s n u 1) (anv m n d 1 m.Ψ) + (inner ℝ (CC m I p q s n w 0) (anv m n d 0 m.Ψ) + inner ℝ (CC m I p q s n w 1) (anv m n d 1 m.Ψ)) = …
  --> ⊢ 0 ≤ … + (inner ℝ (anv m n d 0 m.Ψ) (anv m n d 0 m.Ψ) + inner ℝ (anv m n d 1 m.Ψ) (anv m n d 1 m.Ψ) + …)
  simp only [← sum_add_distrib, ← add_mul, e3] at h3
  --> h3 : … = ∑ x_1 ∈ I, ∑ x_2 ∈ range n, ∑ x_3 ∈ range n, x x_1 x_3 * (d x_2 * DU m (s x_1) (p x_1) (q x_1) x_2 x_3)
  linarith [z 0, z 1, real_inner_self_nonneg (x := V 2), real_inner_self_nonneg (x := V 3)]
end W
end
end

-- Module Low
def Low.Facts : Prop :=
  ((Numerics.«nR» ≤ Numerics.«nao») ∧ (∀ «p» : ℕ, «p» < Numerics.«nR» → (∀ «a» : ℕ, «a» < Numerics.«nao» → ((«a» < Numerics.«nR») ∨ ((Numerics.«LM» «p» «a») = (0 : ℝ)))))) ∧
  (∀ «p» : ℕ, «p» < Numerics.«mm» → (∀ «j» : ℕ, «j» < (Numerics.«cl» «p») → ((Numerics.«ci» «p» «j») … (the rest restates the numerics in Lean)
section
set_option maxHeartbeats 300000
noncomputable section
namespace W
open Finset QM Numerics

theorem Ev2_sub (M X K L) : Ev2 M X (fun a b => K a b - L a b) = Ev2 M X K - Ev2 M X L := by simp only [Ev2, sub_mul, sum_sub_distrib]
theorem Ev2_pad {n k X K} (h : k ≤ n) : Ev2 n X (fun a b => if b < k then if a < k then K a b else 0 else 0) = Ev2 k X K :=
  (cut h fun j _ hj => by simp [hj.not_gt]).trans (sc fun a ha => (cut h fun j _ hj => by simp [hj.not_gt]).trans (sc fun b hb => by simp [ha, hb]))
theorem Ev2_sum' (M X n) (K : ℕ → ℕ → ℕ → ℝ) : Ev2 M X (fun a b => ∑ p ∈ range n, K p a b) = ∑ p ∈ range n, Ev2 M X (K p) :=
  (Ev2_sum fun _ _ => rfl).symm
theorem Ev2_mul (M X K) (c : ℝ) : Ev2 M X (fun a b => c * K a b) = c * Ev2 M X K := by simp only [Ev2, mul_sum, mul_assoc]
theorem Ev2_div (M X K) (c : ℝ) : Ev2 M X (fun a b => K a b / c) = Ev2 M X K / c := by simp only [Ev2, sum_div, div_mul_eq_mul_div]
theorem Ev2_conj (n M X K) (C : ℕ → ℕ → ℝ) : Ev2 M (fun p q => bil n n X (C p) (C q)) K =
    Ev2 n X fun a b => ∑ p ∈ range M, C p a * ∑ q ∈ range M, K p q * C q b := by
  simp only [mul_sum, Ev2_sum']; rw [Ev2]; refine sc fun p _ => sc fun q _ => ?_
  --> p : ℕ;  x✝¹ : p < M;  q : ℕ;  x✝ : q < M
  --> ⊢ K p q * bil n n X (C p) (C q) = Ev2 n X fun a b => C p a * (K p q * C q b)
  simp only [bil, Ev2, mul_sum]; sums; /-> x✝² : x✝³ < n;  x✝ : x✝¹ < n  ⊢ K p q * (C p x✝³ * X x✝³ x✝¹ * C q x✝¹) = C p x✝³ * (K p q * C q x✝¹) * X x✝³ x✝¹ -/ ring
theorem Ev2_congr {M X Y K} (h : ∀ a < M, ∀ b < M, X a b = Y a b) : Ev2 M X K = Ev2 M Y K := sc fun a ha => sc fun b hb => by rw [h a ha b hb]

theorem rho2_nonneg {N} {ψ : Config N → ℝ} (hψ : Rapid ψ) (F) (hF : Trial F) : 0 ≤ rho2 ψ F F := by
  have h {i j} (n : i ≠ j) : 0 ≤ rdm₂ ψ i j F F := by
    simpa using (Slice.several _ (Slice.injective_pair n)).rdm_nonneg (t := range 1) (f := fun _ => F) (M := fun _ _ => 1) hψ
      (fun _ _ => hF.rapid.weight) fun c => by simpa using mul_self_nonneg _
  exact sum_nonneg fun i _ => sum_nonneg fun j hj => add_nonneg (h (mem_Iio.1 hj).ne') (h (mem_Iio.1 hj).ne)

def PairE (e : ℕ → Space → ℝ) (b k : ℕ) := sy (sg b) (e (Numerics.lp b k)) (e (lq b k))
theorem tPE {e : ℕ → Space → ℝ} (te : ∀ a, Trial (e a)) (b k) : Trial (PairE e b k) := tsy _ (te _) (te _)
theorem near_dot {n p} {c X : ℕ → ℝ} {ε B : ℝ} (hp : p < n) (h : ∑ a ∈ range n, |c a - if p = a then 1 else 0| ≤ ε) (hB : ∀ a < n, |X a| ≤ B) :
    |dot n c X - X p| ≤ ε * B := by
  rw [show dot n c X - X p = ∑ a ∈ range n, (c a - if p = a then 1 else 0) * X a by simp [sub_mul, dot, hp]]
  --> ⊢ |∑ a ∈ range n, (c a - if p = a then 1 else 0) * X a| ≤ ε * B
  refine (abs_sum_le_sum_abs _ _).trans (le_trans ?_ (mul_le_mul_of_nonneg_right h ((abs_nonneg _).trans (hB p hp))))
  --> ⊢ ∑ i ∈ range n, |(c i - if p = i then 1 else 0) * X i| ≤ (∑ a ∈ range n, |c a - if p = a then 1 else 0|) * B
  rw [sum_mul]; /-> ⊢ ∑ i ∈ range n, |(c i - if p = i then 1 else 0) * X i| ≤ ∑ i ∈ range n, |c i - if p = i then 1 else 0| * B -/ exact sle fun a ha => by rw [abs_mul]; gcongr; /-> a : ℕ;  ha : a < n  ⊢ |X a| ≤ B -/ exact hB a ha
theorem near_mul {a x y d : ℝ} (h : |x - y| ≤ d) : a * y - |a| * d ≤ a * x := by
  have := neg_abs_le (a * (x - y)); rw [abs_mul] at this; linarith [mul_le_mul_of_nonneg_left h (abs_nonneg a)]

variable {N up : ℕ} {ψ : Config N → ℝ} (P : Pots)
def vone (y : Space) : ℝ := -∑ A ∈ range 3, (del1 * (1 / ‖y - nuc A‖ ^ 2) + UU A y)
include P
theorem wone : Weight vone := by have := wU P; unfold vone; /-> this : ∀ (A : ℕ), Weight (UU A)  ⊢ Weight fun y => -∑ A ∈ range 3, (del1 * (1 / ‖y - nuc A‖ ^ 2) + UU A y) -/ fun_prop
theorem onsager (hψ : Test ψ) (one : ∫ x, ψ x ^ 2 = 1) : enuc - Numerics.cons - N * (kfun 0 / 2 + (N - 1) / 2 * cst) +
    ∑ i, ((∫ x, gradSqOf i ψ x) / 2 + ∫ x, vone (x i) * ψ x ^ 2) + ∑ i, ∑ j ∈ Iio i, ∫ x, Lf ‖x i - x j‖ * ψ x ^ 2 ≤
    (molecule N up nuclei).energy ψ := by
  have w := (regular_molecule N up nuclei).weight
  --> w : Weight (molecule N up nuclei).potential
  have k : PosKernel fun x y : Space => kf ‖x - y‖ := by
    refine ⟨fun x y => by rw [norm_sub_rev], fun n c x => ?_⟩
    --> n : ℕ;  c : Fin n → ℝ;  x : Fin n → Space  ⊢ 0 ≤ ∑ i, ∑ j, c i * kf ‖x i - x j‖ * c j
    simp only [kf, gs, mul_sum, sum_mul]; rw [sum_comm_cycle]
    --> ⊢ 0 ≤ ∑ z ∈ range nk, ∑ x_1, ∑ y, c x_1 * (kc z * Real.exp (-ka z * ‖x x_1 - x y‖ ^ 2)) * c y
    refine sum_nonneg fun j hj => (mul_nonneg (P.kc j (mem_range.1 hj)) ((posKernel_gaussian (P.ka j (mem_range.1 hj))).2 n c x)).trans_eq ?_
    --> j : ℕ;  hj : j ∈ range nk
    --> ⊢ kc j * ∑ i, ∑ j_1, c i * Real.exp (-ka j * ‖x i - x j_1‖ ^ 2) * c j_1 = ∑ x_1, ∑ y, c x_1 * (kc j * Real.exp (-ka j * ‖x x_1 - x y‖ ^ 2)) * c y
    simp only [mul_sum]; /-> ⊢ ∑ x_1, ∑ i, kc j * (c x_1 * Real.exp (-ka j * ‖x x_1 - x i‖ ^ 2) * c i) = … -/ exact sum_congr rfl fun _ _ => sum_congr rfl fun _ _ => by ring
  have cn : (∑ a ∈ range 3, ∑ b ∈ range 3, chg a * kf ‖nuc a - nuc b‖ * chg b) / 2 = Numerics.cons := by
    have this (a b) : ‖nuc a - nuc b‖ ^ 2 = ∑ k ∈ range 3, (NX a k - NX b k) ^ 2 := by simp [EuclideanSpace.norm_sq_eq, sum_range, nuc]
    simp only [kf, gs, this]; /-> ⊢ (∑ x ∈ range 3, ∑ x_1 ∈ range 3, (chg x * ∑ x_2 ∈ range nk, kc x_2 * Real.exp (-ka x_2 * ∑ k ∈ range 3, (NX x k - NX x_1 k) ^ 2)) * chg x_1) / 2 = Numerics.cons -/ rfl
  have cnt (n : ℕ) : ∑ i ∈ range n, (i : ℝ) * cst = n * ((n - 1) / 2 * cst) := by
    induction n with
    --> ⊢ ∑ i ∈ range 0, ↑i * cst = ↑0 * ((↑0 - 1) / 2 * cst)
    | zero => simp
    --> ih : ∑ i ∈ range n, ↑i * cst = ↑n * ((↑n - 1) / 2 * cst)
    --> ⊢ ∑ i ∈ range (n + 1), ↑i * cst = ↑(n + 1) * ((↑(n + 1) - 1) / 2 * cst)
    | succ n ih => rw [sum_range_succ, ih]; push_cast; /-> ⊢ ↑n * ((↑n - 1) / 2 * cst) + ↑n * cst = (↑n + 1) * ((↑n + 1 - 1) / 2 * cst) -/ ring
  have pt : ∀ᵐ x : Config N, (enuc - Numerics.cons - N * (kfun 0 / 2 + (N - 1) / 2 * cst)) * ψ x ^ 2 + ∑ i, vone (x i) * ψ x ^ 2 +
      ∑ i, ∑ j ∈ Iio i, Lf ‖x i - x j‖ * ψ x ^ 2 ≤ (molecule N up nuclei).potential x * ψ x ^ 2 := by
    filter_upwards [ae_distinct, ae_all_iff.2 fun i : Fin N => ae_all_iff.2 fun A => ae_particle (volume.ae_ne (nuc A)) i] with x d n
    --> x : Config N;  d : ∀ (i j : Fin N), i ≠ j → x i ≠ x j;  n : ∀ (i : Fin N) (i_1 : ℕ), x i ≠ nuc i_1
    simp only [← sum_mul, ← add_mul]
    --> ⊢ (enuc - Numerics.cons - … + ∑ i, vone (x i) + ∑ i, ∑ i_1 < i, Lf ‖x i - x i_1‖) * ψ x ^ 2 ≤ …
    refine mul_le_mul_of_nonneg_right ?_ (sq_nonneg _)
    --> ⊢ … + ∑ i, ∑ i_1 < i, Lf ‖x i - x i_1‖ ≤ (molecule N up nuclei).potential x
    have a := k.onsager x (range 3) chg nuc
    --> a : ∑ i, (∑ a ∈ range 3, chg a * kf ‖x i - nuc a‖ - kf ‖x i - x i‖ / 2) - (∑ a ∈ range 3, ∑ b ∈ range 3, chg a * kf ‖nuc a - nuc b‖ * chg b) / 2 ≤ ∑ i, ∑ j < i, kf ‖x i - x j‖
    have b := sum_le_sum fun i (_ : i ∈ univ) => sum_le_sum fun j (hj : j ∈ Iio i) => P.L ‖x i - x j‖ (norm_pos_iff.2 (sub_ne_zero.2 (d i j (mem_Iio.1 hj).ne')))
    --> b : ∑ i, ∑ i_1 < i, (Lf ‖x i - x i_1‖ + kf ‖x i - x i_1‖ - cst) ≤ ∑ i, ∑ i_1 < i, 1 / ‖x i - x i_1‖
    have c := sum_le_sum fun i (_ : i ∈ univ) => sle fun A hA => P.U A hA ‖x i - nuc A‖ (norm_pos_iff.2 (sub_ne_zero.2 (n i A)))
    --> c : ∑ i, ∑ i_1 ∈ range 3, NZ i_1 / ‖x i - nuc i_1‖ ≤ ∑ i, ∑ i_1 ∈ range 3, (del1 / ‖x i - nuc i_1‖ ^ 2 + Uf i_1 ‖x i - nuc i_1‖ + chg i_1 * kf ‖x i - nuc i_1‖)
    have z : kf 0 = kfun 0 := by simp [kf, gs, kfun]
    have cnt := cnt N
    --> cnt : ∑ i ∈ range N, ↑i * cst = ↑N * ((↑N - 1) / 2 * cst)
    rw [sum_range] at cnt
    --> cnt : ∑ i, ↑↑i * cst = ↑N * ((↑N - 1) / 2 * cst)
    simp only [cn, sub_self, norm_zero, z, molecule, coulomb, enuc_eq, attract, vone, UU, sum_add_distrib, sum_sub_distrib, sum_neg_distrib,
      sum_const, Fin.card_Iio, card_univ, Fintype.card_fin, nsmul_eq_mul, mul_one_div] at a b c ⊢
    --> a : ∑ x_1, ∑ a ∈ range 3, chg a * kf ‖x x_1 - nuc a‖ - ↑N * (kfun 0 / 2) - Numerics.cons ≤ ∑ i, ∑ j < i, kf ‖x i - x j‖
    --> b : ∑ x_1, ∑ x_2 < x_1, Lf ‖x x_1 - x x_2‖ + ∑ x_1, ∑ x_2 < x_1, kf ‖x x_1 - x x_2‖ - ∑ x, ↑↑x * cst ≤ ∑ i, ∑ i_1 < i, 1 / ‖x i - x i_1‖
    --> c : … ≤ ∑ x_1, ∑ x_2 ∈ range 3, del1 / ‖x x_1 - nuc x_2‖ ^ 2 + ∑ x_1, ∑ x_2 ∈ range 3, Uf x_2 ‖x x_1 - nuc x_2‖ + ∑ x_1, ∑ x_2 ∈ range 3, chg x_2 * kf ‖x x_1 - nuc x_2‖
    --> ⊢ … + -(∑ x_1, ∑ x_2 ∈ range 3, del1 / ‖x x_1 - nuc x_2‖ ^ 2 + ∑ x_1, ∑ x_2 ∈ range 3, Uf x_2 ‖x x_1 - nuc x_2‖) + ∑ i, ∑ i_1 < i, Lf ‖x i - x i_1‖ ≤ ∑ x_1, ∑ j < x_1, 1 / ‖x x_1 - x j‖ - ∑ x_1, ∑ A ∈ range 3, NZ A / ‖x x_1 - nuc A‖ + enuc
    linarith
  have iw {V : Config N → ℝ} (h : Weight V) : Integrable fun x => V x * ψ x ^ 2 := by fun_prop
  have i1 (i : Fin N) := iw (V := fun x => vone (x i)) (by have := wone P; /-> i : Fin N;  this : Weight vone  ⊢ Weight fun x => vone (x i) -/ fun_prop)
  --> i1 : ∀ (i : Fin N), Integrable (fun x => vone (x i) * ψ x ^ 2) volume
  have i2 (i j : Fin N) := iw (V := fun x => Lf ‖x i - x j‖) (slow_gs P.ua (by fun_prop : Continuous fun x : Config N => ‖x i - x j‖)).weight
  --> i2 : ∀ (i j : Fin N), Integrable (fun x => Lf ‖x i - x j‖ * ψ x ^ 2) volume
  have j0 := iw (V := fun _ => enuc - Numerics.cons - N * (kfun 0 / 2 + (N - 1) / 2 * cst)) (by fun_prop)
  --> j0 : Integrable (fun x => (enuc - Numerics.cons - ↑N * (kfun 0 / 2 + (↑N - 1) / 2 * cst)) * ψ x ^ 2) volume
  have j1 := integrable_finsetSum univ fun i _ => i1 i
  --> j1 : Integrable (fun a => ∑ i, vone (a i) * ψ a ^ 2) volume
  have j2 (i) := integrable_finsetSum (Iio i) fun j _ => i2 i j
  --> j2 : ∀ (i : Fin N), Integrable (fun a => ∑ i_1 < i, Lf ‖a i - a i_1‖ * ψ a ^ 2) volume
  have j3 := integrable_finsetSum univ fun i _ => j2 i
  --> j3 : Integrable (fun a => ∑ i, ∑ i_1 < i, Lf ‖a i - a i_1‖ * ψ a ^ 2) volume
  have := integral_mono_ae ((j0.add j1).add j3) (iw w) pt
  --> this : ∫ (x : Config N), (((fun x => (enuc - Numerics.cons - ↑N * (kfun 0 / 2 + (↑N - 1) / 2 * cst)) * ψ x ^ 2) + fun a => ∑ i, vone (a i) * ψ a ^ 2) + fun a => ∑ i, ∑ i_1 < i, Lf ‖a i - a i_1‖ * ψ a ^ 2) x ≤ ∫ (x : Config N), (molecule N up nuclei).potential x * ψ x ^ 2
  rw [integral_add' (j0.add j1) j3, integral_add' j0 j1, integral_const_mul, one, integral_finsetSum _ fun i _ => i1 i, integral_finsetSum _ fun i _ => j2 i] at this
  --> this : (… * 1 + ∑ i, ∫ (a : Config N), vone (a i) * ψ a ^ 2) + ∑ i, ∫ (a : Config N), … ≤ …
  simp only [integral_finsetSum _ fun j _ => i2 _ j] at this
  --> this : … + ∑ x, ∑ i < x, ∫ (a : Config N), Lf ‖a x - a i‖ * ψ a ^ 2 ≤ …
  rw [energy_eq w hψ.trial, sum_add_distrib]
  --> ⊢ … + (∑ x, (∫ (x_1 : Config N), gradSqOf x ψ x_1) / 2 + ∑ x, ∫ (x_1 : Config N), vone (x_1 x) * ψ x_1 ^ 2) + … ≤ ∑ i, (∫ (x : Config N), gradSqOf i ψ x) / (2 * (molecule N up nuclei).mass i) + ∫ (x : Fin N → Space), (molecule N up nuclei).potential x * ψ x ^ 2
  simp only [show ∀ i, (molecule N up nuclei).mass i = 1 from fun _ => rfl, mul_one]
  --> ⊢ … ≤ ∑ x, (∫ (x_1 : Config N), gradSqOf x ψ x_1) / 2 + …
  linarith

variable (O : One.Facts) (E : EriR.Facts) (B : Baz.Facts) (S : Sos.Facts) (F : Low.Facts)
  {e : ℕ → Space → ℝ} (te : ∀ a, Trial (e a)) (he : ∀ p < nao, ao p = cmb nao e (LM p)) {c : ℕ} (hc : c < 2) (h1 : c < 1)
include O F te he hc in
theorem lifted (hψ : Test ψ) (one : ∫ x, ψ x ^ 2 = 1) : N * -((1 - 24 * del1) * ee) ≤
    ∑ i, ((∫ x, gradSqOf i ψ x) / 2 + ∫ x, vone (x i) * ψ x ^ 2) + Ev2 nao (fun a b => rho1 ψ (e a) (e b)) (MONE c) := by
  have := sum_le_sum fun i (_ : i ∈ univ) => lift₁ (t := range nao) (M := MONE c) (e := -((1 - 24 * del1) * ee)) (f := e) hψ i (wone P)
    (fun a _ => (te a).rapid.weight) fun u hu => by
      --> i : Fin N;  x✝ : i ∈ univ;  u : Space → ℝ;  hu : Test u
      --> ⊢ -((1 - 24 * del1) * ee) * ∫ (y : Space), u y ^ 2 ≤ form₁ vone u u + ∑ a ∈ range nao, ∑ b ∈ range nao, MONE c a b * ((∫ (y : Space), e a y * u y) * ∫ (y : Space), e b y * u y)
      have h := one_body P O te he (M := MONE c) (F.2.2.2.2.2.2.2.1 c hc) hu.trial
      --> h : 0 ≤ (1 - 24 * del1) * DD u u - ∑ A ∈ range 3, pot (UU A) u u + bil nao nao (MONE c) (fun a => ov (e a) u) fun a => ov (e a) u
      have q : bil nao nao (MONE c) (fun a => ov (e a) u) (fun a => ov (e a) u) = ∑ a ∈ range nao, ∑ b ∈ range nao, MONE c a b * ((∫ y, e a y * u y) * ∫ y, e b y * u y) := by
        simp only [bil, ov]; sums; /-> x✝² : x✝³ < nao;  x✝ : x✝¹ < nao  ⊢ (∫ (y : Space), e x✝³ y * u y) * MONE c x✝³ x✝¹ * ∫ (y : Space), e x✝¹ y * u y = MONE c x✝³ x✝¹ * ((∫ (y : Space), e x✝³ y * u y) * ∫ (y : Space), e x✝¹ y * u y) -/ ring
      have w := wU P
      --> w : ∀ (A : ℕ), Weight (UU A)
      have v : ∫ x, vone x * u x ^ 2 = -∑ A ∈ range 3, (del1 * (∫ x, 1 / ‖x - nuc A‖ ^ 2 * u x ^ 2) + pot (UU A) u u) := by
        simp only [vone, neg_mul, integral_neg, sum_mul, pot, ← sq]
        --> ⊢ -∫ (a : Space), ∑ i ∈ range 3, (del1 * (1 / ‖a - nuc i‖ ^ 2) + UU i a) * u a ^ 2 = -∑ x ∈ range 3, ((del1 * ∫ (x_1 : Space), 1 / ‖x_1 - nuc x‖ ^ 2 * u x_1 ^ 2) + ∫ (y : Space), UU x y * u y ^ 2)
        rw [integral_finsetSum _ fun A _ => by fun_prop]; congr 1; sums
        --> x✝ : x✝¹ < 3
        --> ⊢ ∫ (a : Space), (del1 * (1 / ‖a - nuc x✝¹‖ ^ 2) + UU x✝¹ a) * u a ^ 2 = (del1 * ∫ (x : Space), 1 / ‖x - nuc x✝¹‖ ^ 2 * u x ^ 2) + ∫ (y : Space), UU x✝¹ y * u y ^ 2
        simp (disch := fun_prop) only [add_mul, mul_assoc, integral_add, integral_const_mul]
      rw [q, DD, kin, form₁_self (by fun_prop) hu.trial] at h
      --> h : 0 ≤ (1 - 24 * del1) * (((∫ (x : Space), gradSq u x) / 2 + ∫ (x : Space), 0 * u x ^ 2) + ee * ov u u) - ∑ A ∈ range 3, pot (UU A) u u + ∑ a ∈ range nao, ∑ b ∈ range nao, MONE c a b * ((∫ (y : Space), e a y * u y) * ∫ (y : Space), e b y * u y)
      rw [form₁_self (wone P) hu.trial, v]
      --> ⊢ … ≤ (∫ (x : Space), gradSq u x) / 2 + -∑ A ∈ range 3, ((del1 * ∫ (x : Space), 1 / ‖x - nuc A‖ ^ 2 * u x ^ 2) + pot (UU A) u u) + …
      have k (A) := mul_le_mul_of_nonneg_left (hardy hu (nuc A)) P.d1.le
      --> k : ∀ (A : ℕ), del1 * ∫ (x : Space), 1 / ‖x - nuc A‖ ^ 2 * u x ^ 2 ≤ del1 * (4 * ∫ (x : Space), gradSq u x)
      simp only [sum_range_succ, sum_range_zero, zero_mul, integral_zero, ov, ← sq] at h ⊢
      --> h : 0 ≤ (1 - 24 * del1) * ((∫ (x : Space), gradSq u x) / 2 + 0 + ee * ∫ (y : Space), u y ^ 2) - (0 + pot (UU 0) u u + pot (UU 1) u u + pot (UU 2) u u) + …
      --> ⊢ … ≤ (∫ (x : Space), gradSq u x) / 2 + -(0 + ((del1 * ∫ (x : Space), 1 / ‖x - nuc 0‖ ^ 2 * u x ^ 2) + pot (UU 0) u u) + ((del1 * ∫ (x : Space), 1 / ‖x - nuc 1‖ ^ 2 * u x ^ 2) + pot (UU 1) u u) + ((del1 * ∫ (x : Space), 1 / ‖x - nuc 2‖ ^ 2 * u x ^ 2) + pot (UU 2) u u)) + …
      linarith [k 0, k 1, k 2]
  --> this : ∑ i, -((1 - 24 * del1) * ee) * ∫ (x : Config N), ψ x ^ 2 ≤ ∑ i, (((∫ (x : Config N), gradSqOf i ψ x) / 2 + ∫ (x : Config N), vone (x i) * ψ x ^ 2) + ∑ a ∈ range nao, ∑ b ∈ range nao, MONE c a b * rdm₁ ψ i (e a) (e b))
  rw [sum_add_distrib, sum_const, card_univ, Fintype.card_fin, nsmul_eq_mul, one, mul_one] at this
  --> this : ↑N * -((1 - 24 * del1) * ee) ≤ ∑ x, ((∫ (x_1 : Config N), gradSqOf x ψ x_1) / 2 + ∫ (x_1 : Config N), vone (x_1 x) * ψ x_1 ^ 2) + ∑ x, ∑ a ∈ range nao, ∑ b ∈ range nao, MONE c a b * rdm₁ ψ x (e a) (e b)
  refine this.trans_eq (congrArg _ ?_)
  --> ⊢ ∑ x, ∑ a ∈ range nao, ∑ b ∈ range nao, MONE c a b * rdm₁ ψ x (e a) (e b) = …
  simp only [Ev2, rho1, mul_sum]; /-> ⊢ … = ∑ x ∈ range nao, ∑ b ∈ range nao, ∑ i, MONE c x b * rdm₁ ψ i (e x) (e b) -/ exact sum_comm_cycle.symm

omit P in
include B F te he h1 in
theorem coupling (hP : Pauli up ψ) (hψ : Rapid ψ) {b k} (hb : b < 4) (hk : k < nx b) : rho2 ψ (PairU b k) (PairX b k) =
    ∑ d ∈ range nR, ∑ f ∈ range nR, (2 * XO c b k d f * rho2 ψ (PairU b k) (tn (e d) (e f)) + (ZZ b k d f - XO c b k d f + sg b * (ZZ b k f d - XO c b k f d)) * rho2 ψ (PairU b k) (tn (e d) (e f))) := by
  obtain ⟨⟨le, zero⟩, -, pos, -, lst, nf, -⟩ := F
  --> le : nR ≤ nao;  zero : ∀ p < nR, ∀ a < nao, a < nR ∨ LM p a = 0
  --> pos : ∀ c < 1, (∀ a < nR, 0 < tt c a ∧ 0 < eth c a) ∧ ∀ b < 4, ∀ k < nx b, 0 < lamw c b k ∧ Numerics.lp b k < 6 ∧ lq b k < 6
  --> lst : ∀ b < 4, (∀ x < mm * mm, plc b x < nl b) ∧ ∀ k < nl b, Numerics.lp b k < mm ∧ lq b k < mm ∧ ∀ x < mm * mm, (if plc b x = k then cof b x else 0) = (if x = Numerics.lp b k * mm + lq b k then 1 else 0) + if x = lq b k * mm + Numerics.lp b k then sg b else 0
  --> nf : ∀ c < 1, ∀ b < 4, ∀ k < nx b, ∀ a < 4, ∀ l < nx a, a = b ∨ a % 2 ≠ b % 2 ∨ NF c b k a l = 0
  obtain ⟨tp, lp'⟩ := pos c h1
  --> tp : ∀ a < nR, 0 < tt c a ∧ 0 < eth c a
  --> lp' : ∀ b < 4, ∀ k < nx b, 0 < lamw c b k ∧ Numerics.lp b k < 6 ∧ lq b k < 6
  have R := rho2F hψ
  --> R : IsForm Trial (rho2 ψ)
  have he' (p) (hp : p < nR) : ao p = cmb nR e (LM p) := (he p (by omega)).trans (funext fun y => cut le fun a ha h => by
    --> p : ℕ;  hp : p < nR;  y : Space;  a : ℕ;  ha : a < nao;  h : nR ≤ a  ⊢ LM p a * e a y = 0
    rw [(zero p hp a ha).resolve_left h.not_gt, zero_mul])
  let X (d f) := rho2 ψ (PairU b k) (tn (e d) (e f))
  have fl (d f) : X f d = sg b * X d f := rho2_flip hP hψ (sg_sq b) (tmode _) (tmode _) (te d) (te f)
  have s2 (d f) : rho2 ψ (PairU b k) (sy (sg b) (e d) (e f)) = 2 * X d f := by
    rw [f_sy R (tPU b k) _ (te d) (te f)]; change X d f + sg b * X f d = _
    --> ⊢ X d f + sg b * X f d = 2 * X d f
    rw [fl d f, ← mul_assoc, sg_sq]; /-> ⊢ X d f + 1 * X d f = 2 * X d f -/ ring
  trans Ev2 nR X fun d f => 2 * ZZ b k d f
  --> ⊢ rho2 ψ (PairU b k) (PairX b k) = Ev2 nR X fun d f => 2 * ZZ b k d f
  · simp only [ZZ, skip0]
    --> ⊢ rho2 ψ (PairU b k) (PairX b k) = Ev2 nR X fun d f => 2 * ∑ a ∈ range (xn b k), LMt d a * ZH b k f a
    simp only [ZH, mul_sum]
    --> ⊢ rho2 ψ (PairU b k) (PairX b k) = Ev2 nR X fun d f => ∑ x ∈ range (xn b k), ∑ i ∈ range (xl b k x), 2 * (LMt d x * (xv (xo b k x + i) * LMt f (xi (xo b k x + i))))
    rw [Ev2_sum']
    --> ⊢ rho2 ψ (PairU b k) (PairX b k) = ∑ p ∈ range (xn b k), Ev2 nR X fun d f => ∑ i ∈ range (xl b k p), 2 * (LMt d p * (xv (xo b k p + i) * LMt f (xi (xo b k p + i))))
    rw [PairX, f_cmb' R (fun _ => trial_cmb (fun _ => tsy _ (tao _) (tao _)) _ _) (tPU b k)]
    --> ⊢ (dot (xn b k) (fun x => 1) fun i => rho2 ψ (PairU b k) (cmb (xl b k i) (fun x => sy (sg b) (ao i) (ao (xi (xo b k i + x)))) fun j => xv (xo b k i + j))) = …
    refine sc fun a ha => ?_
    --> a : ℕ;  ha : a < xn b k
    --> ⊢ (fun x => 1) a * (fun i => …) a = Ev2 nR X fun d f => ∑ i ∈ range (xl b k a), 2 * (LMt d a * (xv (xo b k a + i) * LMt f (xi (xo b k a + i))))
    dsimp only
    --> ⊢ 1 * rho2 ψ (PairU b k) (cmb (xl b k a) (fun x => sy (sg b) (ao a) (ao (xi (xo b k a + x)))) fun j => xv (xo b k a + j)) = …
    rw [one_mul, f_cmb' R (fun _ => tsy _ (tao _) (tao _)) (tPU b k), dot]
    --> ⊢ ∑ i ∈ range (xl b k a), xv (xo b k a + i) * rho2 ψ (PairU b k) (sy (sg b) (ao a) (ao (xi (xo b k a + i)))) = …
    refine (sc fun j hj => ?_).trans (Ev2_sum' nR X (xl b k a) fun j d f => 2 * (LM a d * (xv (xo b k a + j) * LM (xi (xo b k a + j)) f))).symm
    --> j : ℕ;  hj : j < xl b k a
    --> ⊢ xv (xo b k a + j) * rho2 ψ (PairU b k) (sy (sg b) (ao a) (ao (xi (xo b k a + j)))) = Ev2 nR X fun d f => 2 * (LM a d * (xv (xo b k a + j) * LM (xi (xo b k a + j)) f))
    obtain ⟨l1, l2, -⟩ := (B.2.2.2.2.1 b hb).2 k hk a ha j hj
    --> l1 : xi (xo b k a + j) ≤ a;  l2 : a < nR
    rw [he' a l2, he' _ (l1.trans_lt l2), sy_left, f_cmb' R (fun _ => tsy _ (te _) (trial_cmb te _ _)) (tPU b k)]
    --> ⊢ (xv (xo b k a + j) * dot nR (LM a) fun i => rho2 ψ (PairU b k) (sy (sg b) (e i) (cmb nR e (LM (xi (xo b k a + j)))))) = …
    simp only [sy_right, f_cmb' R (fun _ => tsy _ (te _) (te _)) (tPU b k), s2, dot, Ev2, mul_sum]; sums; /-> x✝² : x✝³ < nR;  x✝ : x✝¹ < nR  ⊢ xv (xo b k a + j) * (LM a x✝³ * (LM (xi (xo b k a + j)) x✝¹ * (2 * X x✝³ x✝¹))) = 2 * (LM a x✝³ * (xv (xo b k a + j) * LM (xi (xo b k a + j)) x✝¹)) * X x✝³ x✝¹ -/ ring
  --> ⊢ (Ev2 nR X fun d f => 2 * ZZ b k d f) = …
  have sym (A C : ℕ → ℕ → ℝ) (h : ∀ d < nR, ∀ f < nR, A d f + A f d = C d f + C f d) :
      ∑ d ∈ range nR, ∑ f ∈ range nR, A d f = ∑ d ∈ range nR, ∑ f ∈ range nR, C d f := by
    have := sc fun d hd => sc fun f hf => h d hd f hf
    --> this : ∑ i ∈ range nR, ∑ i_1 ∈ range nR, (A i i_1 + A i_1 i) = ∑ i ∈ range nR, ∑ i_1 ∈ range nR, (C i i_1 + C i_1 i)
    simp only [sum_add_distrib] at this
    --> this : ∑ x ∈ range nR, ∑ x_1 ∈ range nR, A x x_1 + ∑ x ∈ range nR, ∑ x_1 ∈ range nR, A x_1 x = ∑ x ∈ range nR, ∑ x_1 ∈ range nR, C x x_1 + ∑ x ∈ range nR, ∑ x_1 ∈ range nR, C x_1 x
    linarith [sum_comm (s := range nR) (t := range nR) (f := A), sum_comm (s := range nR) (t := range nR) (f := C)]
  simp only [Ev2]
  --> ⊢ ∑ x ∈ range nR, ∑ x_1 ∈ range nR, 2 * ZZ b k x x_1 * X x x_1 = …
  refine sym _ _ fun d hd f hf => ?_
  --> d : ℕ;  hd : d < nR;  f : ℕ;  hf : f < nR
  --> ⊢ 2 * ZZ b k d f * X d f + 2 * ZZ b k f d * X f d = … + … + (2 * XO c b k f d * rho2 ψ (PairU b k) (tn (e f) (e d)) + (ZZ b k f d - XO c b k f d + sg b * (ZZ b k d f - XO c b k d f)) * rho2 ψ (PairU b k) (tn (e f) (e d)))
  simp only [show ∀ d f, rho2 ψ (PairU b k) (tn (e d) (e f)) = X d f from fun _ _ => rfl]
  --> ⊢ … = 2 * XO c b k d f * X d f + … * X d f + (2 * XO c b k f d * X f d + … * X f d)
  rw [fl d f]
  --> ⊢ 2 * ZZ b k d f * X d f + 2 * ZZ b k f d * (sg b * X d f) = … + (2 * XO c b k f d * (sg b * X d f) + … * (sg b * X d f))
  linear_combination -X d f * (ZZ b k d f - XO c b k d f) * sg_sq b

section
variable {count : ℕ → ℕ} (m : Mo count) (hP : Pauli up ψ) (hψ : Rapid ψ)
  (eD : ∀ p < nao, ∀ q < nao, ∀ r < nao, ∀ t < nao, D m p q r t = rho2 ψ (tn (e p) (e q)) (tn (e r) (e t)))
omit P
include te hψ eD
theorem rho_DU {p q r t} (s) (hp : p < nao) (hq : q < nao) (hr : r < nao) (ht : t < nao) :
    rho2 ψ (sy s (e p) (e q)) (tn (e r) (e t)) = DU m s p q r t := by
  have R := rho2F hψ
  --> R : IsForm Trial (rho2 ψ)
  rw [R.symm _ _ (tsy _ (te _) (te _)) (ttn (te _) (te _)), f_sy R (ttn (te _) (te _)) _ (te _) (te _), DU, eD p hp q hq r hr t ht, eD q hq p hp r hr t ht]
  --> ⊢ rho2 ψ (tn (e r) (e t)) (tn (e p) (e q)) + s * rho2 ψ (tn (e r) (e t)) (tn (e q) (e p)) = rho2 ψ (tn (e p) (e q)) (tn (e r) (e t)) + s * rho2 ψ (tn (e q) (e p)) (tn (e r) (e t))
  simp only [R.symm (tn (e r) (e t)) _ (ttn (te _) (te _)) (ttn (te p) (te q)), R.symm (tn (e r) (e t)) _ (ttn (te _) (te _)) (ttn (te q) (te p))]

include B F h1 hP
include he in
theorem perturb : (∑ b ∈ range 4, ∑ k ∈ range (nl b), ∑ l ∈ range (nl b), MB b k l * rho2 ψ (PairE e b k) (PairE e b l)) / 2 +
    ∑ b ∈ range 4, ∑ k ∈ range (nx b), ∑ d ∈ range nR, ∑ f ∈ range nR, 2 * XO c b k d f * DU m (sg b) (Numerics.lp b k) (lq b k) d f - perr c ≤
    (∑ b ∈ range 4, ∑ k ∈ range (nl b), ∑ l ∈ range (nl b), MB b k l * rho2 ψ (PairU b k) (PairU b l)
    + ∑ b ∈ range 4, ∑ k ∈ range (nx b), 2 * rho2 ψ (PairU b k) (PairX b k)) / 2 := by
  obtain ⟨⟨le, -⟩, cin, -, ⟨le', e0, e1, near⟩, lst, -⟩ := id F
  --> le : nR ≤ nao;  cin : ∀ p < mm, ∀ j < cl p, ci p j < nao;  le' : mm ≤ nR;  e0 : 0 ≤ epC
  --> e1 : 24 * epC ≤ 1;  near : ∀ p < mm, ∑ a ∈ range nao, |CLM p a - if p = a then 1 else 0| ≤ epC
  --> lst : ∀ b < 4, (∀ x < mm * mm, plc b x < nl b) ∧ ∀ k < nl b, Numerics.lp b k < mm ∧ lq b k < mm ∧ ∀ x < mm * mm, (if plc b x = k then cof b x else 0) = (if x = Numerics.lp b k * mm + lq b k then 1 else 0) + if x = lq b k * mm + Numerics.lp b k then sg b else 0
  have R := rho2F hψ
  --> R : IsForm Trial (rho2 ψ)
  have t2 (d f) := ttn (te d) (te f)
  --> t2 : ∀ (d f : ℕ), Trial (tn (e d) (e f))
  have md (p) (hp : p < mm) : mode p = cmb nao e (CLM p) := by rw [mode, cmb_congr fun j hj => he _ (cin p hp j hj), cmb_cmb]; /-> ⊢ (cmb nao e fun j => ∑ i ∈ range (cl p), cv p i * LM (ci p i) j) = cmb nao e (CLM p) -/ rfl
  have p1 {G} (hG : Trial G) {C} (h : ∀ d < nao, ∀ f < nao, |rho2 ψ G (tn (e d) (e f))| ≤ C) {p q} (hp : p < mm) (hq : q < mm) :
      |rho2 ψ G (tn (mode p) (mode q)) - rho2 ψ G (tn (e p) (e q))| ≤ 3 * epC * C := by
    have x (d) (hd : d < nao) := near_dot (by omega) (near q hq) (h d hd)
    --> x : ∀ d < nao, |(dot nao (CLM q) fun a => rho2 ψ G (tn (e d) (e a))) - rho2 ψ G (tn (e d) (e q))| ≤ epC * C
    have c0 : 0 ≤ C := (abs_nonneg _).trans (h p (by omega) p (by omega))
    have y := near_dot (X := fun d => dot nao (CLM q) fun f => rho2 ψ G (tn (e d) (e f))) (B := 2 * C) (by omega) (near p hp) fun d hd => by
      --> d : ℕ;  hd : d < nao  ⊢ |dot nao (CLM q) fun f => rho2 ψ G (tn (e d) (e f))| ≤ 2 * C
      have a := abs_le.1 (x d hd); have b := abs_le.1 (h d hd q (by omega)); have c := mul_le_mul_of_nonneg_right e1 c0
      --> h1 : c✝ < 1
      --> a : -(epC * C) ≤ (dot nao (CLM q) fun a => rho2 ψ G (tn (e d) (e a))) - rho2 ψ G (tn (e d) (e q)) ∧ (dot nao (CLM q) fun a => rho2 ψ G (tn (e d) (e a))) - rho2 ψ G (tn (e d) (e q)) ≤ epC * C
      --> b : -C ≤ rho2 ψ G (tn (e d) (e q)) ∧ rho2 ψ G (tn (e d) (e q)) ≤ C;  c : 24 * epC * C ≤ 1 * C
      exact abs_le.2 ⟨by linarith, by linarith⟩
    --> y : |(dot nao (CLM p) fun d => dot nao (CLM q) fun f => rho2 ψ G (tn (e d) (e f))) - dot nao (CLM q) fun f => rho2 ψ G (tn (e p) (e f))| ≤ epC * (2 * C)
    rw [md p hp, md q hq, show tn (cmb nao e (CLM p)) (cmb nao e (CLM q)) = cmb nao (fun d => cmb nao (fun f => tn (e d) (e f)) (CLM q)) (CLM p) by
      funext y; simp only [tn, cmb]; rw [sum_mul]; simp only [mul_sum]; sums; ring, f_cmb' R (fun d => trial_cmb (t2 d) _ _) hG]
    --> ⊢ |(dot nao (CLM p) fun i => rho2 ψ G (cmb nao (fun i_1 => tn (e i) (e i_1)) (CLM q))) - rho2 ψ G (tn (e p) (e q))| ≤ 3 * epC * C
    simp only [f_cmb' R (t2 _) hG]
    --> ⊢ |(dot nao (CLM p) fun i => dot nao (CLM q) fun i_1 => rho2 ψ G (tn (e i) (e i_1))) - rho2 ψ G (tn (e p) (e q))| ≤ 3 * epC * C
    have a := abs_le.1 (x p (by omega)); have b := abs_le.1 y
    --> a : -(epC * C) ≤ (dot nao (CLM q) fun a => rho2 ψ G (tn (e p) (e a))) - rho2 ψ G (tn (e p) (e q)) ∧ (dot nao (CLM q) fun a => rho2 ψ G (tn (e p) (e a))) - rho2 ψ G (tn (e p) (e q)) ≤ epC * C
    --> b : (-(epC * (2 * C)) ≤ (dot nao (CLM p) fun d => dot nao (CLM q) fun f => rho2 ψ G (tn (e d) (e f))) - dot nao (CLM q) fun f => rho2 ψ G (tn (e p) (e f))) ∧ ((dot nao (CLM p) fun d => dot nao (CLM q) fun f => rho2 ψ G (tn (e d) (e f))) - dot nao (CLM q) fun f => rho2 ψ G (tn (e p) (e f))) ≤ epC * (2 * C)
    exact abs_le.2 ⟨by linarith, by linarith⟩
  have p2 {G} (hG : Trial G) {C} (h : ∀ d < nao, ∀ f < nao, |rho2 ψ G (tn (e d) (e f))| ≤ C) {b k} (hb : b < 4) (hk : k < nl b) :
      |rho2 ψ (PairU b k) G - rho2 ψ (PairE e b k) G| ≤ 6 * epC * C ∧ |rho2 ψ (PairE e b k) G| ≤ 2 * C := by
    obtain ⟨a1, a2, -⟩ := (lst b hb).2 k hk
    --> a1 : Numerics.lp b k < mm;  a2 : lq b k < mm
    rw [R.symm _ _ (tPU b k) hG, R.symm _ _ (tPE te b k) hG, PairU, PairE, f_sy R hG _ (tmode _) (tmode _), f_sy R hG _ (te _) (te _)]
    --> ⊢ |rho2 ψ G (tn (mode (Numerics.lp b k)) (mode (lq b k))) + sg b * rho2 ψ G (tn (mode (lq b k)) (mode (Numerics.lp b k))) - (rho2 ψ G (tn (e (Numerics.lp b k)) (e (lq b k))) + sg b * rho2 ψ G (tn (e (lq b k)) (e (Numerics.lp b k))))| ≤ 6 * epC * C ∧ |rho2 ψ G (tn (e (Numerics.lp b k)) (e (lq b k))) + sg b * rho2 ψ G (tn (e (lq b k)) (e (Numerics.lp b k)))| ≤ 2 * C
    have x := abs_le.1 (p1 hG h a1 a2); have y := abs_le.1 (p1 hG h a2 a1)
    --> x : -(3 * epC * C) ≤ rho2 ψ G (tn (mode (Numerics.lp b k)) (mode (lq b k))) - rho2 ψ G (tn (e (Numerics.lp b k)) (e (lq b k))) ∧ rho2 ψ G (tn (mode (Numerics.lp b k)) (mode (lq b k))) - rho2 ψ G (tn (e (Numerics.lp b k)) (e (lq b k))) ≤ 3 * epC * C
    --> y : -(3 * epC * C) ≤ rho2 ψ G (tn (mode (lq b k)) (mode (Numerics.lp b k))) - rho2 ψ G (tn (e (lq b k)) (e (Numerics.lp b k))) ∧ rho2 ψ G (tn (mode (lq b k)) (mode (Numerics.lp b k))) - rho2 ψ G (tn (e (lq b k)) (e (Numerics.lp b k))) ≤ 3 * epC * C
    have u := abs_le.1 (h (Numerics.lp b k) (by omega) (lq b k) (by omega)); have v := abs_le.1 (h (lq b k) (by omega) (Numerics.lp b k) (by omega))
    --> u : -C ≤ rho2 ψ G (tn (e (Numerics.lp b k)) (e (lq b k))) ∧ rho2 ψ G (tn (e (Numerics.lp b k)) (e (lq b k))) ≤ C
    --> v : -C ≤ rho2 ψ G (tn (e (lq b k)) (e (Numerics.lp b k))) ∧ rho2 ψ G (tn (e (lq b k)) (e (Numerics.lp b k))) ≤ C
    unfold sg; /-> ⊢ |… + (if b % 2 = 0 then 1 else -1) * … - (… + (if b % 2 = 0 then 1 else -1) * …)| ≤ 6 * epC * C ∧ |… + (if b % 2 = 0 then 1 else -1) * …| ≤ 2 * C -/ split_ifs <;> exact ⟨abs_le.2 ⟨by linarith, by linarith⟩, abs_le.2 ⟨by linarith, by linarith⟩⟩
  have p3 {b k} (hb : b < 4) (hk : k < nl b) (d) (hd : d < nao) (f) (hf : f < nao) :=
    p2 (t2 d f) (C := 4) (fun r hr t ht => by rw [← eD d hd f hf r hr t ht]; exact abs_D ..) hb hk
  --> p3 : ∀ {b k : ℕ}, b < 4 → k < nl b → ∀ d < nao, ∀ f < nao, |rho2 ψ (PairU b k) (tn (e d) (e f)) - rho2 ψ (PairE e b k) (tn (e d) (e f))| ≤ 6 * epC * 4 ∧ |rho2 ψ (PairE e b k) (tn (e d) (e f))| ≤ 2 * 4
  have x := sle (n := 4) fun b hb => sle (n := nl b) fun k hk => sle (n := nl b) fun l hl =>
    near_mul (a := MB b k l) (x := rho2 ψ (PairU b k) (PairU b l)) (y := rho2 ψ (PairE e b k) (PairE e b l)) (d := 108 * epC) (by
      --> b : ℕ;  hb : b < 4;  k : ℕ;  hk : k < nl b;  l : ℕ;  hl : l < nl b
      --> ⊢ |rho2 ψ (PairU b k) (PairU b l) - rho2 ψ (PairE e b k) (PairE e b l)| ≤ 108 * epC
      have u := abs_le.1 (p2 (tPU b l) (C := 9) (fun d hd f hf => by
        --> d : ℕ;  hd : d < nao;  f : ℕ;  hf : f < nao  ⊢ |rho2 ψ (PairU b l) (tn (e d) (e f))| ≤ 9
        have a := abs_le.1 (p3 hb hl d hd f hf).1; have b := abs_le.1 (p3 hb hl d hd f hf).2
        --> hb : b✝ < 4;  hk : k < nl b✝;  hl : l < nl b✝
        --> a : -(6 * epC * 4) ≤ rho2 ψ (PairU b✝ l) (tn (e d) (e f)) - rho2 ψ (PairE e b✝ l) (tn (e d) (e f)) ∧ rho2 ψ (PairU b✝ l) (tn (e d) (e f)) - rho2 ψ (PairE e b✝ l) (tn (e d) (e f)) ≤ 6 * epC * 4
        --> b : -(2 * 4) ≤ rho2 ψ (PairE e b✝ l) (tn (e d) (e f)) ∧ rho2 ψ (PairE e b✝ l) (tn (e d) (e f)) ≤ 2 * 4
        --> ⊢ |rho2 ψ (PairU b✝ l) (tn (e d) (e f))| ≤ 9
        exact abs_le.2 ⟨by linarith, by linarith⟩) hb hk).1
      --> u : -(6 * epC * 9) ≤ rho2 ψ (PairU b k) (PairU b l) - rho2 ψ (PairE e b k) (PairU b l) ∧ rho2 ψ (PairU b k) (PairU b l) - rho2 ψ (PairE e b k) (PairU b l) ≤ 6 * epC * 9
      have v := abs_le.1 (p2 (tPE te b k) (fun d hd f hf => (p3 hb hk d hd f hf).2) hb hl).1
      --> v : -(6 * epC * (2 * 4)) ≤ rho2 ψ (PairU b l) (PairE e b k) - rho2 ψ (PairE e b l) (PairE e b k) ∧ rho2 ψ (PairU b l) (PairE e b k) - rho2 ψ (PairE e b l) (PairE e b k) ≤ 6 * epC * (2 * 4)
      rw [R.symm _ _ (tPU b l) (tPE te b k), R.symm _ _ (tPE te b l) (tPE te b k)] at v
      --> v : -(6 * epC * (2 * 4)) ≤ rho2 ψ (PairE e b k) (PairU b l) - rho2 ψ (PairE e b k) (PairE e b l) ∧ rho2 ψ (PairE e b k) (PairU b l) - rho2 ψ (PairE e b k) (PairE e b l) ≤ 6 * epC * (2 * 4)
      exact abs_le.2 ⟨by linarith, by linarith⟩)
  --> x : ∑ i ∈ range 4, ∑ i_1 ∈ range (nl i), ∑ i_2 ∈ range (nl i), (MB i i_1 i_2 * rho2 ψ (PairE e i i_1) (PairE e i i_2) - |MB i i_1 i_2| * (108 * epC)) ≤ ∑ i ∈ range 4, ∑ i_1 ∈ range (nl i), ∑ i_2 ∈ range (nl i), MB i i_1 i_2 * rho2 ψ (PairU i i_1) (PairU i i_2)
  have y := sle (n := 4) fun b hb => sle (n := nx b) fun k hk => (sle (n := nR) fun d hd => sle (n := nR) fun f hf => add_le_add
    (near_mul (a := 2 * XO c b k d f) (x := rho2 ψ (PairU b k) (tn (e d) (e f))) (y := DU m (sg b) (Numerics.lp b k) (lq b k) d f) (d := 24 * epC) (by
      --> b : ℕ;  hb : b < 4;  k : ℕ;  hk : k < nx b;  d : ℕ;  hd : d < nR;  f : ℕ;  hf : f < nR
      --> ⊢ |rho2 ψ (PairU b k) (tn (e d) (e f)) - DU m (sg b) (Numerics.lp b k) (lq b k) d f| ≤ 24 * epC
      have hk := hk.trans_le (B.2.2.2.2.1 b hb).1
      --> hk : k < nl b
      obtain ⟨a1, a2, -⟩ := (lst b hb).2 k hk
      --> a1 : Numerics.lp b k < mm;  a2 : lq b k < mm
      rw [← rho_DU te m hψ eD _ (by omega) (by omega) (by omega) (by omega)]
      --> ⊢ |rho2 ψ (PairU b k) (tn (e d) (e f)) - rho2 ψ (sy (sg b) (e (Numerics.lp b k)) (e (lq b k))) (tn (e d) (e f))| ≤ 24 * epC
      exact (p3 hb hk d (by omega) f (by omega)).1.trans (by linarith)))
    (near_mul (a := (ZZ b k d f - XO c b k d f + sg b * (ZZ b k f d - XO c b k f d))) (x := rho2 ψ (PairU b k) (tn (e d) (e f))) (y := 0) (d := 9) (by
      --> b : ℕ;  hb : b < 4;  k : ℕ;  hk : k < nx b;  d : ℕ;  hd : d < nR;  f : ℕ;  hf : f < nR
      --> ⊢ |rho2 ψ (PairU b k) (tn (e d) (e f)) - 0| ≤ 9
      have h := p3 hb (hk.trans_le (B.2.2.2.2.1 b hb).1) d (by omega) f (by omega)
      --> h : |rho2 ψ (PairU b k) (tn (e d) (e f)) - rho2 ψ (PairE e b k) (tn (e d) (e f))| ≤ 6 * epC * 4 ∧ |rho2 ψ (PairE e b k) (tn (e d) (e f))| ≤ 2 * 4
      have a := abs_le.1 h.1; have b := abs_le.1 h.2
      --> hb : b✝ < 4;  hk : k < nx b✝
      --> h : |rho2 ψ (PairU b✝ k) (tn (e d) (e f)) - rho2 ψ (PairE e b✝ k) (tn (e d) (e f))| ≤ 6 * epC * 4 ∧ |rho2 ψ (PairE e b✝ k) (tn (e d) (e f))| ≤ 2 * 4
      --> a : -(6 * epC * 4) ≤ rho2 ψ (PairU b✝ k) (tn (e d) (e f)) - rho2 ψ (PairE e b✝ k) (tn (e d) (e f)) ∧ rho2 ψ (PairU b✝ k) (tn (e d) (e f)) - rho2 ψ (PairE e b✝ k) (tn (e d) (e f)) ≤ 6 * epC * 4
      --> b : -(2 * 4) ≤ rho2 ψ (PairE e b✝ k) (tn (e d) (e f)) ∧ rho2 ψ (PairE e b✝ k) (tn (e d) (e f)) ≤ 2 * 4
      --> ⊢ |rho2 ψ (PairU b✝ k) (tn (e d) (e f)) - 0| ≤ 9
      exact abs_le.2 ⟨by linarith, by linarith⟩))).trans_eq (coupling B F te he h1 hP hψ hb hk).symm
  simp only [sum_sub_distrib, sum_add_distrib, mul_zero, sum_const_zero] at x y
  --> x : ∑ x ∈ range 4, ∑ x_1 ∈ range (nl x), ∑ x_2 ∈ range (nl x), MB x x_1 x_2 * rho2 ψ (PairE e x x_1) (PairE e x x_2) - ∑ x ∈ range 4, ∑ x_1 ∈ range (nl x), ∑ x_2 ∈ range (nl x), |MB x x_1 x_2| * (108 * epC) ≤ …
  simp only [perr, sum_add_distrib, ← mul_sum _ _ (2 : ℝ)]; linarith

include S in
theorem doubles : 0 ≤ ∑ b ∈ range 4, ∑ k ∈ range (nx b), ∑ d ∈ range nR, ∑ f ∈ range nR, 2 * XO c b k d f * DU m (sg b) (Numerics.lp b k) (lq b k) d f +
    (∑ p ∈ range 6, ∑ q ∈ range 6, ∑ r ∈ range mm, ∑ v ∈ range 6, ∑ t ∈ range 6, ∑ u ∈ range mm, ZsZ c p q r v t u * FB 4 1 (vX m p q r) (vX m v t u)) +
    ∑ b ∈ range 4, Ev2 (nx b) (fun k l => rho2 ψ (PairE e b k) (PairE e b l)) (NM c b) + Ev2 nR (G m) (CR c) := by
  obtain ⟨⟨le, -⟩, -, pos, ⟨le', -⟩, -, nf, -⟩ := F
  --> le : nR ≤ nao
  --> pos : ∀ c < 1, (∀ a < nR, 0 < tt c a ∧ 0 < eth c a) ∧ ∀ b < 4, ∀ k < nx b, 0 < lamw c b k ∧ Numerics.lp b k < 6 ∧ lq b k < 6
  --> le' : mm ≤ nR
  --> nf : ∀ c < 1, ∀ b < 4, ∀ k < nx b, ∀ a < 4, ∀ l < nx a, a = b ∨ a % 2 ≠ b % 2 ∨ NF c b k a l = 0
  obtain ⟨tp, lp'⟩ := pos c h1
  --> tp : ∀ a < nR, 0 < tt c a ∧ 0 < eth c a
  --> lp' : ∀ b < 4, ∀ k < nx b, 0 < lamw c b k ∧ Numerics.lp b k < 6 ∧ lq b k < 6
  have m6 := S.1
  --> m6 : 7 ≤ mi ∧ mi ≤ mm ∧ mq ≤ mm ∧ mx6 ≤ mm
  have R := rho2F hψ
  --> R : IsForm Trial (rho2 ψ)
  let I := (range 4).sigma fun b => range (nx b)
  have mem (a) (h : a ∈ I) : a.1 < 4 ∧ a.2 < nx a.1 := by simpa [I] using h
  have sq := sum_nonneg fun d hd => mul_nonneg (tp d (mem_range.1 hd)).1.le <|
    square m I (fun a => Numerics.lp a.1 a.2) (fun a => lq a.1 a.2) (fun a => sg a.1) nR (l := fun a => lamw c a.1 a.2) (fun _ => sg_sq _)
      (fun a h => (lp' _ (mem a h).1 _ (mem a h).2).1) (fun a h => (lp' _ (mem a h).1 _ (mem a h).2).2) le' (fun a f => TAU c a.1 a.2 f d) (RM d) (tp d (mem_range.1 hd)).2
      (fun p q r => YY c p q r d) fun p q r => by rw [sum_sigma]; /-> d : ℕ;  hd : d ∈ range nR;  p q r : ℕ  ⊢ YY c p q r d = ∑ a ∈ range 4, ∑ s ∈ range (nx a), ((if p = Numerics.lp ⟨a, s⟩.fst ⟨a, s⟩.snd then if q = lq ⟨a, s⟩.fst ⟨a, s⟩.snd then 1 else 0 else 0) + if p = lq ⟨a, s⟩.fst ⟨a, s⟩.snd then if q = Numerics.lp ⟨a, s⟩.fst ⟨a, s⟩.snd then sg ⟨a, s⟩.fst else 0 else 0) * TAU c ⟨a, s⟩.fst ⟨a, s⟩.snd r d -/ rfl
  refine sq.trans_eq ?_
  simp only [mul_add (tt c _), sum_add_distrib]
  refine congrArg₂ _ (congrArg₂ _ (congrArg₂ _ ?_ ?_) ?_) ?_
  --> ⊢ ∑ x ∈ range nR, tt c x * (2 * ∑ a ∈ I, ∑ g ∈ range nR, ∑ f ∈ range nR, TAU c a.fst a.snd f x * (RM x g * DU m (sg a.fst) (Numerics.lp a.fst a.snd) (lq a.fst a.snd) g f)) = …
  · simp only [mul_sum]; rw [sum_comm, sum_sigma]; refine sc fun b _ => sc fun k hk => ?_
    --> b : ℕ;  x✝ : b < 4;  k : ℕ;  hk : k < nx b
    --> ⊢ ∑ x ∈ range nR, ∑ x_1 ∈ range nR, ∑ i ∈ range nR, tt c x * (2 * (TAU c ⟨b, k⟩.fst ⟨b, k⟩.snd i x * (RM x x_1 * DU m (sg ⟨b, k⟩.fst) (Numerics.lp ⟨b, k⟩.fst ⟨b, k⟩.snd) (lq ⟨b, k⟩.fst ⟨b, k⟩.snd) x_1 i))) = …
    iterate 2 (rw [sum_comm]; refine sc fun _ _ => ?_)
    --> x✝² : x✝³ < nR;  x✝ : x✝¹ < nR
    --> ⊢ ∑ x ∈ range nR, tt c x * (2 * (TAU c ⟨b, k⟩.fst ⟨b, k⟩.snd x✝¹ x * (RM x x✝³ * DU m (sg ⟨b, k⟩.fst) (Numerics.lp ⟨b, k⟩.fst ⟨b, k⟩.snd) (lq ⟨b, k⟩.fst ⟨b, k⟩.snd) x✝³ x✝¹))) = 2 * XO c b k x✝³ x✝¹ * DU m (sg b) (Numerics.lp b k) (lq b k) x✝³ x✝¹
    rw [XO, if_pos hk]; rw [mul_sum, sum_mul]; sums; rw [TRM]; /-> x✝⁴ : x✝⁵ < nR  ⊢ tt c x✝¹ * (2 * (TAU c ⟨b, k⟩.fst ⟨b, k⟩.snd x✝³ x✝¹ * (RM x✝¹ x✝⁵ * DU m (sg ⟨b, k⟩.fst) (Numerics.lp ⟨b, k⟩.fst ⟨b, k⟩.snd) (lq ⟨b, k⟩.fst ⟨b, k⟩.snd) x✝⁵ x✝³))) = 2 * (tt c x✝¹ * RM x✝¹ x✝⁵ * TAU c b k x✝³ x✝¹) * DU m (sg b) (Numerics.lp b k) (lq b k) x✝⁵ x✝³ -/ ring
  --> ⊢ ∑ x ∈ range nR, tt c x * ∑ i ∈ range 6, ∑ j ∈ range 6, ∑ r ∈ range mm, ∑ v ∈ range 6, ∑ t ∈ range 6, ∑ u ∈ range mm, YY c i j r x * (YY c v t u x * ((FB 4 1) (vX m i j r)) (vX m v t u)) = …
  · simp only [mul_sum]
    --> ⊢ ∑ x ∈ range nR, ∑ x_1 ∈ range 6, ∑ x_2 ∈ range 6, ∑ x_3 ∈ range mm, ∑ x_4 ∈ range 6, ∑ x_5 ∈ range 6, ∑ i ∈ range mm, tt c x * (YY c x_1 x_2 x_3 x * (YY c x_4 x_5 i x * ((FB 4 1) (vX m x_1 x_2 x_3)) (vX m x_4 x_5 i))) = …
    iterate 6 (rw [sum_comm]; refine sc fun _ _ => ?_)
    --> x✝¹⁰ : x✝¹¹ < 6;  x✝⁸ : x✝⁹ < 6;  x✝⁶ : x✝⁷ < mm;  x✝⁴ : x✝⁵ < 6;  x✝² : x✝³ < 6;  x✝ : x✝¹ < mm
    --> ⊢ ∑ x ∈ range nR, tt c x * (YY c x✝¹¹ x✝⁹ x✝⁷ x * (YY c x✝⁵ x✝³ x✝¹ x * ((FB 4 1) (vX m x✝¹¹ x✝⁹ x✝⁷)) (vX m x✝⁵ x✝³ x✝¹))) = ZsZ c x✝¹¹ x✝⁹ x✝⁷ x✝⁵ x✝³ x✝¹ * ((FB 4 1) (vX m x✝¹¹ x✝⁹ x✝⁷)) (vX m x✝⁵ x✝³ x✝¹)
    rw [Nat.lt_one_iff.1 h1, ZsZ, ZsY, sum_mul]; sums; rw [YT]; /-> x✝¹² : x✝¹³ < 6;  x✝⁸ : x✝⁹ < mm;  x✝⁶ : x✝⁷ < 6;  x✝² : x✝³ < mm;  x✝ : x✝¹ < nR  ⊢ tt 0 x✝¹ * (YY 0 x✝¹³ x✝¹¹ x✝⁹ x✝¹ * (YY 0 x✝⁷ x✝⁵ x✝³ x✝¹ * ((FB 4 1) (vX m x✝¹³ x✝¹¹ x✝⁹)) (vX m x✝⁷ x✝⁵ x✝³))) = YY 0 x✝¹³ x✝¹¹ x✝⁹ x✝¹ * (tt 0 x✝¹ * YY 0 x✝⁷ x✝⁵ x✝³ x✝¹) * ((FB 4 1) (vX m x✝¹³ x✝¹¹ x✝⁹)) (vX m x✝⁷ x✝⁵ x✝³) -/ ring
  --> ⊢ ∑ x ∈ range nR, tt c x * ∑ a ∈ I, ∑ b ∈ I, (∑ f ∈ range nR, if f < mm then 0 else TAU c a.fst a.snd f x * TAU c b.fst b.snd f x) * (DU m (sg a.fst) (Numerics.lp a.fst a.snd) (lq a.fst a.snd) (Numerics.lp b.fst b.snd) (lq b.fst b.snd) + sg b.fst * DU m (sg a.fst) (Numerics.lp a.fst a.snd) (lq a.fst a.snd) (lq b.fst b.snd) (Numerics.lp b.fst b.snd)) = …
  · trans ∑ a ∈ I, ∑ b ∈ I, NF c a.1 a.2 b.1 b.2 * rho2 ψ (PairE e a.1 a.2) (PairE e b.1 b.2)
    --> ⊢ … = ∑ a ∈ I, ∑ b ∈ I, NF c a.fst a.snd b.fst b.snd * rho2 ψ (PairE e a.fst a.snd) (PairE e b.fst b.snd)
    · simp only [mul_sum I, NF]; rw [← sum_comm_cycle]
      refine sum_congr rfl fun a ha => sum_congr rfl fun b hb => ?_
      --> a : (_ : ℕ) × ℕ;  ha : a ∈ I;  b : (_ : ℕ) × ℕ;  hb : b ∈ I
      --> ⊢ ∑ z ∈ range nR, tt c z * ((∑ f ∈ range nR, if f < mm then 0 else TAU c a.fst a.snd f z * TAU c b.fst b.snd f z) * …) = (∑ d ∈ range nR, tt c d * ∑ e ∈ range nR, if e < mm then 0 else TAU c a.fst a.snd e d * TAU c b.fst b.snd e d) * …
      have := (lp' _ (mem a ha).1 _ (mem a ha).2).2; have := (lp' _ (mem b hb).1 _ (mem b hb).2).2
      --> this✝ : Numerics.lp a.fst a.snd < 6 ∧ lq a.fst a.snd < 6
      --> this : Numerics.lp b.fst b.snd < 6 ∧ lq b.fst b.snd < 6
      rw [sum_mul, PairE.eq_1 e b.1, f_sy R (tPE te ..) _ (te _) (te _), PairE, rho_DU te m hψ eD _ (by omega) (by omega) (by omega) (by omega),
        rho_DU te m hψ eD _ (by omega) (by omega) (by omega) (by omega)]
      --> ⊢ … = ∑ i ∈ range nR, (tt c i * ∑ e ∈ range nR, if e < mm then 0 else TAU c a.fst a.snd e i * TAU c b.fst b.snd e i) * (DU m (sg a.fst) (Numerics.lp a.fst a.snd) (lq a.fst a.snd) (Numerics.lp b.fst b.snd) (lq b.fst b.snd) + sg b.fst * DU m (sg a.fst) (Numerics.lp a.fst a.snd) (lq a.fst a.snd) (lq b.fst b.snd) (Numerics.lp b.fst b.snd))
      simp only [mul_assoc]
    --> ⊢ ∑ a ∈ I, ∑ b ∈ I, NF c a.fst a.snd b.fst b.snd * rho2 ψ (PairE e a.fst a.snd) (PairE e b.fst b.snd) = …
    simp only [I, sum_sigma]
    --> ⊢ ∑ x ∈ range 4, ∑ x_1 ∈ range (nx x), ∑ x_2 ∈ range 4, ∑ x_3 ∈ range (nx x_2), NF c x x_1 x_2 x_3 * rho2 ψ (PairE e x x_1) (PairE e x_2 x_3) = …
    refine sc fun b hb => sc fun k hk => sum_eq_single_of_mem b (mem_range.2 hb) fun a ha n => sum_eq_zero fun l hl => ?_
    --> b : ℕ;  hb : b < 4;  k : ℕ;  hk : k < nx b;  a : ℕ;  ha : a ∈ range 4;  n : a ≠ b;  l : ℕ
    --> hl : l ∈ range (nx a)  ⊢ NF c b k a l * rho2 ψ (PairE e b k) (PairE e a l) = 0
    rcases (nf c h1 b hb k hk a (mem_range.1 ha) l (mem_range.1 hl)).resolve_left n with h | h
    --> h : a % 2 ≠ b % 2
    · have : sg a * sg b = -1 := by unfold sg; /-> ⊢ ((if a % 2 = 0 then 1 else -1) * if b % 2 = 0 then 1 else -1) = -1 -/ split_ifs <;> first | omega | simp
      rw [PairE.eq_1 e a l, f_sy R (tPE te b k) _ (te _) (te _), PairE, rho2_flip hP hψ (sg_sq b) (te _) (te _) (te (Numerics.lp a l)) (te (lq a l)), ← mul_assoc, this]; /-> ⊢ NF c b k a l * (rho2 ψ (sy (sg b) (e (Numerics.lp b k)) (e (lq b k))) (tn (e (Numerics.lp a l)) (e (lq a l))) + -1 * rho2 ψ (sy (sg b) (e (Numerics.lp b k)) (e (lq b k))) (tn (e (Numerics.lp a l)) (e (lq a l)))) = 0 -/ ring
    --> h : NF c b k a l = 0
    · rw [h, zero_mul]
  --> ⊢ ∑ x ∈ range nR, tt c x * bil nR nR (G m) (RM x) (RM x) + ∑ x ∈ range nR, tt c x * ((4 * ∑ a ∈ I, (3 - sg a.fst) * lamw c a.fst a.snd) * ∑ e ∈ range nR, ∑ f ∈ range nR, ((if e < mm then if f < mm then eth c x else 0 else if f < mm then 0 else 1 + 1 / eth c x) * ∑ a ∈ I, TAU c a.fst a.snd e x * TAU c a.fst a.snd f x / lamw c a.fst a.snd) * G m e f) = Ev2 nR (G m) (CR c)
  unfold CR
  --> ⊢ … = Ev2 nR (G m) fun e f => ∑ d ∈ range nR, tt c d * (RM d e * RM d f) + (4 * ∑ b ∈ range 4, ∑ k ∈ range (nx b), (3 - sg b) * lamw c b k) * if e < mm then if f < mm then CRH c 0 e f else 0 else if f < mm then 0 else CRH c 1 e f
  rw [Ev2_add, Ev2_mul]; refine congrArg₂ _ (by rw [Ev2_sum']; simp only [Ev2, bil, mul_sum]; sums; ring) ?_
  --> ⊢ … = … * Ev2 nR (G m) fun e f => …
  simp only [mul_left_comm (tt c _) (4 * _)]
  --> ⊢ ∑ x ∈ range nR, … * (tt c x * …) = …
  rw [← mul_sum, sum_sigma]; refine congrArg _ ?_
  --> ⊢ ∑ i ∈ range nR, tt c i * ∑ e ∈ range nR, ∑ f ∈ range nR, ((if e < mm then if f < mm then eth c i else 0 else if f < mm then 0 else 1 + 1 / eth c i) * ∑ a ∈ I, TAU c a.fst a.snd e i * TAU c a.fst a.snd f i / lamw c a.fst a.snd) * G m e f = …
  simp only [mul_sum (range nR)]
  --> ⊢ ∑ x ∈ range nR, ∑ x_1 ∈ range nR, ∑ i ∈ range nR, tt c x * (((if x_1 < mm then if i < mm then eth c x else 0 else if i < mm then 0 else 1 + 1 / eth c x) * ∑ a ∈ I, TAU c a.fst a.snd x_1 x * TAU c a.fst a.snd i x / lamw c a.fst a.snd) * G m x_1 i) = …
  iterate 2 (rw [sum_comm]; refine sc fun _ _ => ?_)
  --> x✝² : x✝³ < nR;  x✝ : x✝¹ < nR
  --> ⊢ ∑ x ∈ range nR, tt c x * (((if x✝³ < mm then if x✝¹ < mm then eth c x else 0 else if x✝¹ < mm then 0 else 1 + 1 / eth c x) * ∑ a ∈ I, TAU c a.fst a.snd x✝³ x * TAU c a.fst a.snd x✝¹ x / lamw c a.fst a.snd) * G m x✝³ x✝¹) = (fun e f => …) x✝³ x✝¹ * G m x✝³ x✝¹
  simp only [← mul_assoc]; rw [← sum_mul]; refine congrArg (· * _) ?_
  --> ⊢ ∑ i ∈ range nR, (tt c i * if x✝³ < mm then if x✝¹ < mm then eth c i else 0 else if x✝¹ < mm then 0 else 1 + 1 / eth c i) * ∑ a ∈ I, TAU c a.fst a.snd x✝³ i * TAU c a.fst a.snd x✝¹ i / lamw c a.fst a.snd = if x✝³ < mm then if x✝¹ < mm then CRH c 0 x✝³ x✝¹ else 0 else if x✝¹ < mm then 0 else CRH c 1 x✝³ x✝¹
  simp only [mul_sum, CRH, twt, sum_div]; rw [sum_comm, sum_sigma]
  simp only [if_true, one_ne_zero, if_false]
  split_ifs <;> first | (simp only [mul_zero, zero_mul, sum_const_zero]; done) | (sums; ring)
end

include O E B S F te he hc in
theorem lower (ge : ∀ y, ov (cmb nao e y) (cmb nao e y) ≤ dot nao y y)
    (hN : (N : ℝ) = Nel c) (hup : up ≤ N) (hd : ((N - up : ℕ) : ℝ) ≤ Ndn c) (hψ : Test ψ) (hP : Pauli up ψ) (one : ∫ x, ψ x ^ 2 = 1)
    (z : Vanish e (Fock.embed up ψ)) : lowE c ≤ (molecule N up nuclei).energy ψ := by
  obtain ⟨⟨le, -⟩, -, -, ⟨le', -⟩, lst, -, pI, -, pP, sl, -⟩ := id F
  --> le : nR ≤ nao;  le' : mm ≤ nR
  --> lst : ∀ b < 4, (∀ x < mm * mm, plc b x < nl b) ∧ ∀ k < nl b, Numerics.lp b k < mm ∧ lq b k < mm ∧ ∀ x < mm * mm, (if plc b x = k then cof b x else 0) = (if x = Numerics.lp b k * mm + lq b k then 1 else 0) + if x = lq b k * mm + Numerics.lp b k then sg b else 0
  --> pI : ∀ c < 2, psd mm fun p q => (if p = q then if p < 6 then 100000 else 0 else 0) - TotI c p q
  --> pP : ∀ c < 2, ∀ b < 4, psd (nl b) fun k l => (MB b k l / 2 - if l < nx b then if k < nx b then NM 0 b k l else 0 else 0) - FM c b k l
  --> sl : ∀ c < 2, slack c ≤ 1e-9
  have rap := hψ.rapid
  --> rap : Rapid ψ
  have R := rho2F rap
  --> R : IsForm Trial (rho2 ψ)
  have mn := le'.trans le
  --> mn : mm ≤ nao
  obtain ⟨m, few, eG, eD⟩ := model e te (M := nao) (by have := S.1; omega) hup hP rap one (fun x => by
    --> x : ℕ → ℝ
    have := ge x
    --> this : ov (cmb nao e x) (cmb nao e x) ≤ dot nao x x
    rw [f_cmb₃ ovF te te] at this
    --> this : bil nao nao (fun i j => ov (e i) (e j)) x x ≤ dot nao x x
    change 0 ≤ bil nao nao (fun p q => (if p = q then 1 else 0) - ov (e p) (e q)) x x
    rw [bil_sub, bil_diag]; simpa [dot, sq] using this) z
  --> m : Mo (spinCount N up);  few : m.Ψ ∈ Few m 9
  --> eG : ∀ p < nao, ∀ q < nao, G m p q = rho1 ψ (e p) (e q)
  --> eD : ∀ p < nao, ∀ q < nao, ∀ r < nao, ∀ t < nao, D m p q r t = rho2 ψ (tn (e p) (e q)) (tn (e r) (e t))
  have h1 := onsager (up := up) P hψ one
  --> h1 : enuc - Numerics.cons - ↑N * (kfun 0 / 2 + (↑N - 1) / 2 * cst) + ∑ i, ((∫ (x : Config N), gradSqOf i ψ x) / 2 + ∫ (x : Config N), vone (x i) * ψ x ^ 2) + ∑ i, ∑ j < i, ∫ (x : Config N), Lf ‖x i - x j‖ * ψ x ^ 2 ≤ (molecule N up nuclei).energy ψ
  have h2 := lifted P O F te he hc hψ one
  --> h2 : ↑N * -((1 - 24 * del1) * ee) ≤ ∑ i, ((∫ (x : Config N), gradSqOf i ψ x) / 2 + ∫ (x : Config N), vone (x i) * ψ x ^ 2) + Ev2 nao (fun a b => rho1 ψ (e a) (e b)) (MONE c)
  have h3 := baz P E B hψ
  --> h3 : ∑ b ∈ range 4, ∑ k ∈ range (nl b), ∑ l ∈ range (nl b), MB b k l * rho2 ψ (PairU b k) (PairU b l) + ∑ b ∈ range 4, ∑ k ∈ range (nx b), 2 * rho2 ψ (PairU b k) (PairX b k) ≤ 2 * ∑ i, ∑ j < i, ∫ (x : Config N), Lf ‖x i - x j‖ * ψ x ^ 2
  have h3' := perturb B F te he Nat.zero_lt_one m hP rap eD
  have h4 := doubles B S F te Nat.zero_lt_one m hP rap eD
  --> h4 : 0 ≤ ∑ b ∈ range 4, ∑ k ∈ range (nx b), ∑ d ∈ range nR, ∑ f ∈ range nR, 2 * XO 0 b k d f * DU m (sg b) (Numerics.lp b k) (lq b k) d f + ∑ p ∈ range 6, ∑ q ∈ range 6, ∑ r ∈ range mm, ∑ v ∈ range 6, ∑ t ∈ range 6, ∑ u ∈ range mm, ZsZ 0 p q r v t u * ((FB 4 1) (vX m p q r)) (vX m v t u) + ∑ b ∈ range 4, Ev2 (nx b) (fun k l => rho2 ψ (PairE e b k) (PairE e b l)) (NM 0 b) + Ev2 nR (G m) (CR 0)
  have h5 := sos m c few (by simp [spinCount, ← hN, hup]) (by unfold Nel; split_ifs <;> norm_num) (by simpa [spinCount] using hd) S.1
  --> h5 : ∑ p ∈ range 6, ∑ q ∈ range 6, ∑ r ∈ range mm, ∑ v ∈ range 6, ∑ t ∈ range 6, ∑ u ∈ range mm, ZsZ c p q r v t u * ((FB 4 1) (vX m p q r)) (vX m v t u) ≤ Ev4 mm (D m) (TotD c) + Ev2 mm (G m) (TotG c) + Ev2 mm (G1 m) (TotI c) + Tot1 c
  have h6 : Ev2 nao (fun a b => rho1 ψ (e a) (e b)) (MONE c) = -1 * (Ev2 mm (G m) (TotG c) + Ev2 nR (G m) (CR 0)) := by
    rw [← Ev2_congr eG, ← Ev2_pad le, ← Ev2_pad mn, ← Ev2_add, ← Ev2_mul]
    --> ⊢ Ev2 nao (G m) (MONE c) = Ev2 nao (G m) fun a b => -1 * ((if b < mm then if a < mm then TotG c a b else 0 else 0) + if b < nR then if a < nR then CR 0 a b else 0 else 0)
    simp only [neg_one_mul]; /-> ⊢ Ev2 nao (G m) (MONE c) = Ev2 nao (G m) fun a b => -… -/ rfl
  replace eD := fun p (hp : p < mm) q (hq : q < mm) r (hr : r < mm) t (ht : t < mm) => eD p (by omega) q (by omega) r (by omega) t (by omega)
  --> eD : ∀ p < mm, ∀ q < mm, ∀ r < mm, ∀ t < mm, D m p q r t = rho2 ψ (tn (e p) (e q)) (tn (e r) (e t))
  have h7 : Ev2 mm (G1 m) (TotI c) ≤ 0 := by
    have p : psd mm (G1 m) := fun x => by
      have := pos_G1 m (∑ i ∈ range mm, x i • vA m i) (Submodule.sum_mem _ fun i _ => Submodule.smul_mem _ _ (mem_A m i few))
      --> this : 0 ≤ ((FB 2 (Pr m)) (∑ i ∈ range mm, x i • vA m i)) (∑ i ∈ range mm, x i • vA m i)
      simp only [LinearMap.map_sum₂, LinearMap.map_smul₂] at this
      --> this : 0 ≤ ∑ x_1 ∈ range mm, x x_1 • ((FB 2 (Pr m)) (vA m x_1)) (∑ i ∈ range mm, x i • vA m i)
      simp only [map_sum, map_smul, smul_eq_mul, mul_sum, eG1] at this
      --> this : 0 ≤ ∑ x_1 ∈ range mm, ∑ i ∈ range mm, x x_1 * (x i * G1 m x_1 i)
      refine this.trans_eq ?_; sums; /-> x✝² : x✝³ < mm;  x✝ : x✝¹ < mm  ⊢ x x✝³ * (x x✝¹ * G1 m x✝³ x✝¹) = x x✝³ * G1 m x✝³ x✝¹ * x x✝¹ -/ ring
    have : 0 ≤ Ev2 mm (G1 m) _ := psd_trace (pI c hc) p fun i _ j _ => sum_congr rfl fun s _ => by rw [← Pr_symm, real_inner_comm]
    --> this : 0 ≤ Ev2 mm (G1 m) fun p q => (if p = q then if p < 6 then 100000 else 0 else 0) - TotI c p q
    rw [Ev2_sub, Ev2, sum_eq_zero fun i hi => ?_] at this
    --> this : 0 ≤ 0 - Ev2 mm (G1 m) (TotI c)
    · linarith
    --> this : 0 ≤ ∑ a ∈ range mm, ∑ b ∈ range mm, (if a = b then if a < 6 then 100000 else 0 else 0) * G1 m a b - Ev2 mm (G1 m) (TotI c)
    --> i : ℕ;  hi : i ∈ range mm
    --> ⊢ ∑ b ∈ range mm, (if i = b then if i < 6 then 100000 else 0 else 0) * G1 m i b = 0
    by_cases h : i < 6
    --> h : i < 6
    · have z (s) := Pr_few m ((few_succ m).1 few (ix i s) (by unfold ix; /-> s : Fin 2  ⊢ 2 * i + ↑s < 12 -/ omega))
      --> z : ∀ (s : Fin 2), (Pr m) ((m.a (ix i s)) m.Ψ) = 0
      simp only [ite_mul, zero_mul, sum_ite_eq]; /-> ⊢ (if i ∈ range mm then if i < 6 then 100000 * G1 m i i else 0 else 0) = 0 -/ simp [G1, z]
    --> h : ¬i < 6
    · simp [h]
  have h8 (b) (hb : b < 4) : Ev2 (nl b) (fun k l => rho2 ψ (PairE e b k) (PairE e b l)) (FM c b) + Ev2 (nx b) (fun k l => rho2 ψ (PairE e b k) (PairE e b l)) (NM 0 b) ≤
      (∑ k ∈ range (nl b), ∑ l ∈ range (nl b), MB b k l * rho2 ψ (PairE e b k) (PairE e b l)) / 2 := by
    have : 0 ≤ Ev2 (nl b) (fun k l => rho2 ψ (PairE e b k) (PairE e b l)) _ :=
      psd_trace (pP c hc b hb) (R.gram (rho2_nonneg rap) (u := PairE e b) fun _ _ => tPE te ..) fun _ _ _ _ => R.symm _ _ (tPE te ..) (tPE te ..)
    --> this : 0 ≤ Ev2 (nl b) (fun k l => rho2 ψ (PairE e b k) (PairE e b l)) fun k l => (MB b k l / 2 - if l < nx b then if k < nx b then NM 0 b k l else 0 else 0) - FM c b k l
    rw [Ev2_sub, Ev2_sub, Ev2_div, Ev2_pad (B.2.2.2.2.1 b hb).1, Ev2.eq_1 _ _ (MB b)] at this; /-> this : 0 ≤ (∑ a ∈ range (nl b), ∑ b_1 ∈ range (nl b), MB b a b_1 * rho2 ψ (PairE e b a) (PairE e b b_1)) / 2 - Ev2 (nx b) … (NM 0 b) - Ev2 (nl b) (fun k l => rho2 ψ (PairE e b k) (PairE e b l)) (FM c b) -/ linarith
  have h9 : Ev4 mm (D m) (TotD c) - 4 * slack c ≤ ∑ b ∈ range 4, Ev2 (nl b) (fun k l => rho2 ψ (PairE e b k) (PairE e b l)) (FM c b) := by
    let pr (x) := tn (e (x / mm)) (e (x % mm))
    let X (x y) := D m (x / mm) (x % mm) (y / mm) (y % mm)
    have tp (x) : Trial (pr x) := ttn (te _) (te _)
    have m0 : 0 < mm := by have := S.1; /-> this : 7 ≤ mi ∧ mi ≤ mm ∧ mq ≤ mm ∧ mx6 ≤ mm -/ omega
    have ux (b) (hb : b < 4) (k) (hk : k < nl b) : PairE e b k = cmb (mm * mm) pr fun x => if plc b x = k then cof b x else 0 := by
      obtain ⟨a1, a2, a3⟩ := (lst b hb).2 k hk
      --> a1 : Numerics.lp b k < mm;  a2 : lq b k < mm
      --> a3 : ∀ x < mm * mm, (if plc b x = k then cof b x else 0) = (if x = Numerics.lp b k * mm + lq b k then 1 else 0) + if x = lq b k * mm + Numerics.lp b k then sg b else 0
      have lt {p q} (hp : p < mm) (hq : q < mm) : p * mm + q < mm * mm := by nlinarith only [hp, hq]
      have ev {q} (p) (hq : q < mm) : pr (p * mm + q) = tn (e p) (e q) := by
        simp only [pr, Nat.mul_add_mod_of_lt hq]; /-> ⊢ tn (e ((p * mm + q) / mm)) (e q) = tn (e p) (e q) -/ rw [add_comm, Nat.add_mul_div_right _ _ m0, Nat.div_eq_of_lt hq, zero_add]
      funext y
      --> y : Config 2  ⊢ PairE e b k y = cmb (mm * mm) pr (fun x => if plc b x = k then cof b x else 0) y
      rw [cmb, sc fun x hx => by rw [a3 x hx]]
      --> ⊢ PairE e b k y = ∑ i ∈ range (mm * mm), ((if i = Numerics.lp b k * mm + lq b k then 1 else 0) + if i = lq b k * mm + Numerics.lp b k then sg b else 0) * pr i y
      simp [add_mul, sum_add_distrib, lt a1 a2, lt a2 a1, ev _ a1, ev _ a2, PairE, sy, tn]
    have bx (b) (hb : b < 4) : Ev2 (nl b) (fun k l => rho2 ψ (PairE e b k) (PairE e b l)) (FM c b) = Ev2 (mm * mm) X fun x y => cof b x * (cof b y * FM c b (plc b x) (plc b y)) := by
      rw [Ev2_congr fun k hk l hl => by rw [ux b hb k hk, ux b hb l hl, f_cmb₃ R tp tp], Ev2_conj (C := fun k x => if plc b x = k then cof b x else 0)]
      --> ⊢ (Ev2 (mm * mm) (fun i j => rho2 ψ (pr i) (pr j)) fun a b_1 => ∑ p ∈ range (nl b), (if plc b a = p then cof b a else 0) * ∑ q ∈ range (nl b), FM c b p q * if plc b b_1 = q then cof b b_1 else 0) = …
      refine sc fun x hx => sc fun y hy => congrArg₂ _ ?_ (eD _ (Nat.div_lt_of_lt_mul hx) _ (Nat.mod_lt _ m0) _ (Nat.div_lt_of_lt_mul hy) _ (Nat.mod_lt _ m0)).symm
      --> x : ℕ;  hx : x < mm * mm;  y : ℕ;  hy : y < mm * mm  ⊢ (fun a b_1 => …) x y = (fun x y => …) x y
      simp [(lst b hb).1 x hx, (lst b hb).1 y hy, mul_comm]
    have ks : Ev4 mm (D m) (TotD c) = Ev2 (mm * mm) X fun x y => KS c (x / mm) (x % mm) (y / mm) (y % mm) / 2 := by
      have sw : Ev4 mm (D m) (fun p q r s => TotD c q p s r) = Ev4 mm (D m) (TotD c) := by
        rw [Ev4, sum_comm]; refine sc fun p _ => sc fun q _ => ?_
        --> p : ℕ;  x✝¹ : p < mm;  q : ℕ;  x✝ : q < mm
        --> ⊢ ∑ e ∈ range mm, ∑ d ∈ range mm, TotD c p q d e * D m q p e d = ∑ e ∈ range mm, ∑ d ∈ range mm, TotD c p q e d * D m p q e d
        rw [sum_comm]; /-> ⊢ ∑ y ∈ range mm, ∑ x ∈ range mm, TotD c p q y x * D m q p x y = … -/ exact sc fun r _ => sc fun s _ => by rw [D_swap]
      have : Ev2 (mm * mm) X (fun x y => KS c (x / mm) (x % mm) (y / mm) (y % mm)) = Ev4 mm (D m) fun p q r s => TotD c p q r s + TotD c q p s r :=
        (sum_range_div_mod mm mm fun p q => ∑ y ∈ range (mm * mm), KS c p q (y / mm) (y % mm) * D m p q (y / mm) (y % mm)).trans
          (sc fun p _ => sc fun q _ => sum_range_div_mod mm mm fun r s => KS c p q r s * D m p q r s)
      rw [Ev2_div, this, Ev4_add, sw]; /-> ⊢ Ev4 mm (D m) (TotD c) = (Ev4 mm (D m) (TotD c) + Ev4 mm (D m) (TotD c)) / 2 -/ ring
    rw [sc bx, ← Ev2_sum', ks, slack]
    --> ⊢ (Ev2 (mm * mm) X fun x y => KS c (x / mm) (x % mm) (y / mm) (y % mm) / 2) - 4 * ∑ x ∈ range (mm * mm), ∑ y ∈ range (mm * mm), |(∑ b ∈ range 4, if cof b x = 0 then 0 else cof b x * (cof b y * FM c b (plc b x) (plc b y))) - KS c (x / mm) (x % mm) (y / mm) (y % mm) / 2| ≤ Ev2 (mm * mm) X fun a b => ∑ p ∈ range 4, cof p a * (cof p b * FM c p (plc p a) (plc p b))
    simp only [Ev2, skip0, mul_sum _ _ (4 : ℝ), ← sum_sub_distrib]
    --> ⊢ ∑ x ∈ range (mm * mm), ∑ x_1 ∈ range (mm * mm), (KS c (x / mm) (x % mm) (x_1 / mm) (x_1 % mm) / 2 * X x x_1 - 4 * |∑ x_2 ∈ range 4, cof x_2 x * (cof x_2 x_1 * FM c x_2 (plc x_2 x) (plc x_2 x_1)) - KS c (x / mm) (x % mm) (x_1 / mm) (x_1 % mm) / 2|) ≤ ∑ x ∈ range (mm * mm), ∑ x_1 ∈ range (mm * mm), (∑ p ∈ range 4, cof p x * (cof p x_1 * FM c p (plc p x) (plc p x_1))) * X x x_1
    refine sle fun x _ => sle fun y _ => ?_
    --> x : ℕ;  x✝¹ : x < mm * mm;  y : ℕ;  x✝ : y < mm * mm
    --> ⊢ KS c (x / mm) (x % mm) (y / mm) (y % mm) / 2 * X x y - 4 * |∑ x_1 ∈ range 4, cof x_1 x * (cof x_1 y * FM c x_1 (plc x_1 x) (plc x_1 y)) - KS c (x / mm) (x % mm) (y / mm) (y % mm) / 2| ≤ (∑ p ∈ range 4, cof p x * (cof p y * FM c p (plc p x) (plc p y))) * X x y
    have := abs_le.1 (show |X x y| ≤ 4 from abs_D ..)
    --> this : -4 ≤ X x y ∧ X x y ≤ 4
    generalize ∑ b ∈ range 4, cof b x * (cof b y * FM c b (plc b x) (plc b y)) = a
    --> a : ℝ  ⊢ … - 4 * |a - …| ≤ a * X x y
    generalize KS c (x / mm) (x % mm) (y / mm) (y % mm) / 2 = k
    --> k : ℝ  ⊢ k * X x y - 4 * |a - k| ≤ a * X x y
    rcases abs_cases (a - k) with ⟨h, s⟩ | ⟨h, s⟩ <;> rw [h] <;> nlinarith only [this.1, this.2, s]
  have h8 := sle h8
  --> h8 : ∑ i ∈ range 4, (Ev2 (nl i) (fun k l => rho2 ψ (PairE e i k) (PairE e i l)) (FM c i) + Ev2 (nx i) (fun k l => rho2 ψ (PairE e i k) (PairE e i l)) (NM 0 i)) ≤ ∑ i ∈ range 4, (∑ k ∈ range (nl i), ∑ l ∈ range (nl i), MB i k l * rho2 ψ (PairE e i k) (PairE e i l)) / 2
  rw [sum_add_distrib, ← sum_div] at h8
  --> h8 : ∑ x ∈ range 4, Ev2 (nl x) (fun k l => rho2 ψ (PairE e x k) (PairE e x l)) (FM c x) + ∑ x ∈ range 4, Ev2 (nx x) (fun k l => rho2 ψ (PairE e x k) (PairE e x l)) (NM 0 x) ≤ (∑ i ∈ range 4, ∑ k ∈ range (nl i), …) / 2
  rw [lowE, ← hN, perr0]
  --> ⊢ enuc - Numerics.cons - ↑N * (kfun 0 / 2 + (1 - 24 * del1) * ee + (↑N - 1) / 2 * cst) - Tot1 c - 4 * 1e-9 - perr 0 ≤ (molecule N up nuclei).energy ψ
  rw [show ZsZ c = ZsZ 0 from rfl] at h5
  --> h5 : ∑ p ∈ range 6, ∑ q ∈ range 6, ∑ r ∈ range mm, ∑ v ∈ range 6, ∑ t ∈ range 6, ∑ u ∈ range mm, ZsZ 0 p q r v t u * … ≤ …
  linarith [sl c hc]
end W
end
end

-- Module EriV
def EriV.Facts : Prop :=
  (∀ «p» : ℕ, «p» < Numerics.«nV» → (∀ «q» : ℕ, «q» < Numerics.«nV» → (∀ «d» : ℕ, «d» < (3 : ℕ) → (((Numerics.«pidV» «p» «q» «d») < (Numerics.«dimV» (2 : ℕ))) ∧ (((Numerics.«rdV» (Numerics.«pidV» «p» «q» «d»)) = «d») ∧ ((((Numerics.«ksV» (Numerics.«rkV» (Numerics.«pidV» «p» … (the rest restates the numerics in Lean)
section
set_option maxHeartbeats 150000
noncomputable section
namespace W
open Finset QM Numerics QM.Gaussian

theorem gd_succV (k : ℕ) (p x : ℝ) : -2 * p * (x * qm_gauss_derivative k p x + k * qm_gauss_derivative (k - 1) p x) =
    qm_gauss_derivative (k + 1) p x := …  -- left out, as it's much like another proof
theorem outV_eq (q r p x) (n) : ∀ t, outV q r n t x (-2 * p) (qm_gauss_derivative t p x) (qm_gauss_derivative (t - 1) p x) =
    ∑ i ∈ range (n + 1), qm_gauss_derivative (t + i) p x * cnvV q r (t + i) (t + i - (riV r + rjV r)) := by
  induction n with
  --> ⊢ ∀ (t : ℕ), outV q r 0 t x (-2 * p) (qm_gauss_derivative t p x) (qm_gauss_derivative (t - 1) p x) = ∑ i ∈ range (0 + 1), …
  | zero => intro t; rw [outV]; /-> t : ℕ  ⊢ (if 0 = 0 then qm_gauss_derivative t p x * cnvV q r t (t - (riV r + rjV r)) else qm_gauss_derivative t p x * cnvV q r t (t - (riV r + rjV r)) + outV q r (0 - 1) (t + 1) x (-2 * p) (-2 * p * (x * qm_gauss_derivative t p x + ↑t * qm_gauss_derivative (t - 1) p x)) (qm_gauss_derivative t p x)) = … -/ simp
  | succ n ih =>
    --> ih : ∀ (t : ℕ), outV q r n t x (-2 * p) (qm_gauss_derivative t p x) (qm_gauss_derivative (t - 1) p x) = ∑ i ∈ range (n + 1), qm_gauss_derivative (t + i) p x * cnvV q r (t + i) (t + i - (riV r + rjV r))
    --> ⊢ ∀ (t : ℕ), outV q r (n + 1) t x (-2 * p) (qm_gauss_derivative t p x) (qm_gauss_derivative (t - 1) p x) = ∑ i ∈ range (n + 1 + 1), …
    intro t
    --> t : ℕ
    have := ih (t + 1)
    --> this : outV q r n (t + 1) x (-2 * p) (qm_gauss_derivative (t + 1) p x) (qm_gauss_derivative (t + 1 - 1) p x) = ∑ i ∈ range (n + 1), qm_gauss_derivative (t + 1 + i) p x * cnvV q r (t + 1 + i) (t + 1 + i - (riV r + rjV r))
    rw [Nat.add_sub_cancel] at this
    --> this : outV q r n (t + 1) x (-2 * p) (qm_gauss_derivative (t + 1) p x) (qm_gauss_derivative t p x) = …
    rw [outV, if_neg (by omega), gd_succV, Nat.add_sub_cancel, this, sum_range_succ' _ (n + 1), add_comm]
    --> ⊢ ∑ i ∈ range (n + 1), qm_gauss_derivative (t + 1 + i) p x * cnvV q r (t + 1 + i) (t + 1 + i - (riV r + rjV r)) + qm_gauss_derivative t p x * cnvV q r t (t - (riV r + rjV r)) = ∑ k ∈ range (n + 1), qm_gauss_derivative (t + (k + 1)) p x * cnvV q r (t + (k + 1)) (t + (k + 1) - (riV r + rjV r)) + qm_gauss_derivative (t + 0) p x * cnvV q r (t + 0) (t + 0 - (riV r + rjV r))
    simp only [add_zero, add_assoc t 1, add_comm 1]
def exV (q r k : ℕ) := BB.t1 (va k) (rdV q) (ksV (rkV q)) (riV q) (ktV (rkV q)) (rjV q) (ksV (rkV r)) (riV r) (ktV (rkV r)) (rjV r)
theorem valV_eq {q r k} (h : rdV q = rdV r) (g : 0 ≤ va k) : valV q r k = (if rdV q = 2 then vc k else 1) * exV q r k := by
  have p (s t) : 0 < BB.a s + BB.a t := add_pos (EX_pos s) (EX_pos t)
  have o (p x) := outV_eq q r p x (riV q + rjV q + (riV r + rjV r)) 0
  --> o : ∀ (p x : ℝ), outV q r (riV q + rjV q + (riV r + rjV r)) 0 x (-2 * p) (qm_gauss_derivative 0 p x) (qm_gauss_derivative (0 - 1) p x) = ∑ i ∈ range (riV q + rjV q + (riV r + rjV r) + 1), qm_gauss_derivative (0 + i) p x * cnvV q r (0 + i) (0 + i - (riV r + rjV r))
  have z (p x) : qm_gauss_derivative 0 p x = 1 := by rw [qm_gauss_derivative]; simp
  simp only [Nat.zero_sub, z, zero_add] at o
  --> o : ∀ (p x : ℝ), outV q r (riV q + rjV q + (riV r + rjV r)) 0 x (-2 * p) 1 1 = ∑ x_1 ∈ …, qm_gauss_derivative x_1 p x * cnvV q r x_1 (x_1 - (riV r + rjV r))
  replace o := fun p x => (o p x).trans (conv_sum (riV q + rjV q) (riV r + rjV r) (REV q) (RNV r) fun n => qm_gauss_derivative n p x)
  --> o : ∀ (p x : ℝ), … = ∑ i ∈ range (riV q + rjV q + 1), REV q i * ∑ j ∈ range (riV r + rjV r + 1), RNV r j * qm_gauss_derivative (i + j) p x
  simp only [valV, o, KFV, exV, Bas.t1, Bas.f, line_mul (p _ _).ne']
  rw [two1_sum (p _ _) (p _ _) g, mul_assoc]
  simp only [RNV, REV, ← h]; rfl
theorem JV_eq (P : Pots) (F : EriV.Facts) {p q r s} (hp : p < nV) (hq : q < nV) (hr : r < nV) (hs : s < nV) :
    JV p q r s = two Vf (ao (amV p) * ao (amV q)) (ao (amV r) * ao (amV s)) := by
  rw [Vf, ao, BB.two P.va]; refine sc fun k hk => ?_
  --> k : ℕ;  hk : k < nv
  --> ⊢ T1V (posV (pidV p q 0) (pidV r s 0)) k * T1V (posV (pidV p q 1) (pidV r s 1)) k * T1V (posV (pidV p q 2) (pidV r s 2)) k = vc k * ∏ k_1, BB.t1 (va k) (↑k_1) (BB.s (amV p)) (BB.l (amV p) ↑k_1) (BB.s (amV q)) (BB.l (amV q) ↑k_1) (BB.s (amV r)) (BB.l (amV r) ↑k_1) (BB.s (amV s)) (BB.l (amV s) ↑k_1)
  have key (d) (hd : d < 3) : T1V (posV (pidV p q d) (pidV r s d)) k = (if d = 2 then vc k else 1) * BB.t1 (va k) d
      (gp (amV p)) (gl (amV p) d) (gp (amV q)) (gl (amV q) d) (gp (amV r)) (gl (amV r) d) (gp (amV s)) (gl (amV s) d) := by
    obtain ⟨a1, a2, a3⟩ := F.1 p hp q hq d hd
    --> a1 : pidV p q d < dimV 2;  a2 : rdV (pidV p q d) = d
    --> a3 : ksV (rkV (pidV p q d)) = gp (amV p) ∧ riV (pidV p q d) = gl (amV p) d ∧ ktV (rkV (pidV p q d)) = gp (amV q) ∧ rjV (pidV p q d) = gl (amV q) d ∨ ksV (rkV (pidV p q d)) = gp (amV q) ∧ riV (pidV p q d) = gl (amV q) d ∧ ktV (rkV (pidV p q d)) = gp (amV p) ∧ rjV (pidV p q d) = gl (amV p) d
    obtain ⟨b1, b2, b3⟩ := F.1 r hr s hs d hd
    --> b1 : pidV r s d < dimV 2;  b2 : rdV (pidV r s d) = d
    --> b3 : ksV (rkV (pidV r s d)) = gp (amV r) ∧ riV (pidV r s d) = gl (amV r) d ∧ ktV (rkV (pidV r s d)) = gp (amV s) ∧ rjV (pidV r s d) = gl (amV s) d ∨ ksV (rkV (pidV r s d)) = gp (amV s) ∧ riV (pidV r s d) = gl (amV s) d ∧ ktV (rkV (pidV r s d)) = gp (amV r) ∧ rjV (pidV r s d) = gl (amV r) d
    generalize pidV p q d = x at *; generalize pidV r s d = y at *
    --> x : ℕ;  a1 : x < dimV 2;  a2 : rdV x = d
    --> a3 : ksV (rkV x) = gp (amV p) ∧ riV x = gl (amV p) d ∧ ktV (rkV x) = gp (amV q) ∧ rjV x = gl (amV q) d ∨ ksV (rkV x) = gp (amV q) ∧ riV x = gl (amV q) d ∧ ktV (rkV x) = gp (amV p) ∧ rjV x = gl (amV p) d
    --> y : ℕ;  b1 : y < dimV 2;  b2 : rdV y = d
    --> b3 : ksV (rkV y) = gp (amV r) ∧ riV y = gl (amV r) d ∧ ktV (rkV y) = gp (amV s) ∧ rjV y = gl (amV s) d ∨ ksV (rkV y) = gp (amV s) ∧ riV y = gl (amV s) d ∧ ktV (rkV y) = gp (amV r) ∧ rjV y = gl (amV r) d
    --> ⊢ T1V (posV x y) k = …
    obtain ⟨c1, c2⟩ := (F.2.1 x a1 y b1).resolve_left (by simp [a2, b2])
    --> c1 : zrV (posV x y / 16) = max x y;  c2 : zsV (posV x y) = min x y
    have : T1V (posV x y) k = (if d = 2 then vc k else 1) * exV x y k := by
      rw [T1V, c1, c2]; rcases le_total x y with h | h
      --> h : x ≤ y  ⊢ valV (max x y) (min x y) k = (if d = 2 then vc k else 1) * exV x y k
      · rw [max_eq_right h, min_eq_left h, valV_eq (b2.trans a2.symm) (P.va k hk), exV, exV, a2, b2, BB.t1_swap (P.va k hk)]
      --> h : y ≤ x  ⊢ valV (max x y) (min x y) k = (if d = 2 then vc k else 1) * exV x y k
      · rw [max_eq_left h, min_eq_right h, valV_eq (a2.trans b2.symm) (P.va k hk), a2]
    rw [this, exV, a2]; refine congrArg _ ?_
    --> ⊢ BB.t1 (va k) d (ksV (rkV x)) (riV x) (ktV (rkV x)) (rjV x) (ksV (rkV y)) (riV y) (ktV (rkV y)) (rjV y) = …
    rcases a3 with ⟨e1, e2, e3, e4⟩ | ⟨e1, e2, e3, e4⟩ <;> rcases b3 with ⟨f1, f2, f3, f4⟩ | ⟨f1, f2, f3, f4⟩ <;> rw [e1, e2, e3, e4, f1, f2, f3, f4]
    --> e1 : ksV (rkV x) = gp (amV p);  e2 : riV x = gl (amV p) d;  e3 : ktV (rkV x) = gp (amV q)
    --> e4 : rjV x = gl (amV q) d;  f1 : ksV (rkV y) = gp (amV s);  f2 : riV y = gl (amV s) d
    --> f3 : ktV (rkV y) = gp (amV r);  f4 : rjV y = gl (amV r) d
    --> ⊢ BB.t1 (va k) d (gp (amV p)) (gl (amV p) d) (gp (amV q)) (gl (amV q) d) (gp (amV s)) (gl (amV s) d) (gp (amV r)) (gl (amV r) d) = …
    · exact BB.t1_right ..
    --> e1 : ksV (rkV x) = gp (amV q);  e2 : riV x = gl (amV q) d;  e3 : ktV (rkV x) = gp (amV p)
    --> e4 : rjV x = gl (amV p) d;  f1 : ksV (rkV y) = gp (amV r);  f2 : riV y = gl (amV r) d
    --> f3 : ktV (rkV y) = gp (amV s);  f4 : rjV y = gl (amV s) d
    --> ⊢ BB.t1 (va k) d (gp (amV q)) (gl (amV q) d) (gp (amV p)) (gl (amV p) d) (gp (amV r)) (gl (amV r) d) (gp (amV s)) (gl (amV s) d) = …
    · exact BB.t1_left ..
    --> e1 : ksV (rkV x) = gp (amV q);  e2 : riV x = gl (amV q) d;  e3 : ktV (rkV x) = gp (amV p)
    --> e4 : rjV x = gl (amV p) d;  f1 : ksV (rkV y) = gp (amV s);  f2 : riV y = gl (amV s) d
    --> f3 : ktV (rkV y) = gp (amV r);  f4 : rjV y = gl (amV r) d
    --> ⊢ BB.t1 (va k) d (gp (amV q)) (gl (amV q) d) (gp (amV p)) (gl (amV p) d) (gp (amV s)) (gl (amV s) d) (gp (amV r)) (gl (amV r) d) = …
    · exact (BB.t1_left ..).trans (BB.t1_right ..)
  rw [key 0 (by simp), key 1 (by simp), key 2 (by simp), Fin.prod_univ_three]; simp [BB]; ring
end W
end
end

-- Module Spin
section
noncomputable section
namespace Sp
open QM Finset

def TT (N : ℕ) : Submodule ℝ (Config N → ℝ) where
  carrier := {f | Test f}
  zero_mem' := Test.zero
  add_mem' := fun a b => Test.add a b
  smul_mem' := fun c _ h => Test.const_mul h c

variable {N : ℕ}
theorem tst (f : TT N) : Test f.1 := f.2

theorem test_perm {f : Config N → ℝ} (h : Test f) (σ : Equiv.Perm (Fin N)) : Test fun x => f (x ∘ σ) := by
  refine ⟨h.1.comp (contDiff_pi.2 fun i => contDiff_apply ℝ _ (σ i)), ?_⟩
  exact h.2.comp_homeomorph (⟨⟨fun x => x ∘ σ, fun x => x ∘ σ.symm, fun x => by funext; simp, fun x => by funext; simp⟩,
    continuous_pi fun i => continuous_apply _, continuous_pi fun i => continuous_apply _⟩ : Config N ≃ₜ Config N)

def sw (i j : Fin N) : Module.End ℝ (TT N) where
  toFun f := ⟨fun x => f.1 (x ∘ Equiv.swap i j), test_perm f.2 _⟩
  map_add' _ _ := rfl
  map_smul' _ _ := rfl

theorem sw_apply (i j : Fin N) (f : TT N) (x) : (sw i j f).1 x = f.1 (x ∘ Equiv.swap i j) := rfl
theorem sw_comm (i j : Fin N) : sw i j = sw j i := by ext; /-> x✝¹ : ↥(TT N);  x✝ : Config N  ⊢ ↑((sw i j) x✝¹) x✝ = ↑((sw j i) x✝¹) x✝ -/ simp [sw_apply, Equiv.swap_comm]
@[simp] theorem sw_sw (i j : Fin N) (f) : sw i j (sw i j f) = f := by ext; /-> x✝ : Config N  ⊢ ↑((sw i j) ((sw i j) f)) x✝ = ↑f x✝ -/ simp [sw_apply, Function.comp_def]
theorem sw_conj (a b i j : Fin N) (f) : sw a b (sw i j f) = sw (Equiv.swap a b i) (Equiv.swap a b j) (sw a b f) := by
  ext x; simp only [sw_apply]; apply congrArg; funext k
  --> x : Config N;  k : Fin N
  --> ⊢ ((x ∘ ⇑(Equiv.swap a b)) ∘ ⇑(Equiv.swap i j)) k = ((x ∘ ⇑(Equiv.swap ((Equiv.swap a b) i) ((Equiv.swap a b) j))) ∘ ⇑(Equiv.swap a b)) k
  simp only [Function.comp_apply]; /-> ⊢ x ((Equiv.swap a b) ((Equiv.swap i j) k)) = x (… ((Equiv.swap a b) k)) -/ rw [(Equiv.swap a b).injective.map_swap]

def Anti (I : Finset (Fin N)) (f : TT N) : Prop := ∀ i ∈ I, ∀ j ∈ I, i ≠ j → sw i j f = -f
def A (I : Finset (Fin N)) (j : Fin N) : Module.End ℝ (TT N) := 1 - ∑ i ∈ I, sw i j
theorem A_apply (I) (j : Fin N) (f) : A I j f = f - ∑ i ∈ I, sw i j f := by simp [A]

variable {I J : Finset (Fin N)} {j k : Fin N} {f g : TT N}
theorem Anti.mono (h : Anti I f) (s : J ⊆ I) : Anti J f := fun i hi j hj => h i (s hi) j (s hj)
theorem Anti.sub (h : Anti I f) (h' : Anti I g) : Anti I (f - g) := fun i hi j hj n => by
  --> ⊢ (sw i j) (f - g) = -(f - g)
  rw [map_sub, h i hi j hj n, h' i hi j hj n]; /-> ⊢ -f - -g = -(f - g) -/ abel
theorem Anti.smul (h : Anti I f) (c : ℝ) : Anti I (c • f) := fun i hi j hj n => by
  --> ⊢ (sw i j) (c • f) = -(c • f)
  rw [map_smul, h i hi j hj n]; /-> ⊢ c • -f = -(c • f) -/ simp

theorem Anti.other (h : Anti J f) (d : ∀ i ∈ J, i ∉ I ∧ i ≠ j) : Anti J (A I j f) := by
  intro a ha b hb n
  --> a : Fin N;  ha : a ∈ J;  b : Fin N;  hb : b ∈ J;  n : a ≠ b  ⊢ (sw a b) ((A I j) f) = -(A I j) f
  rw [A_apply, map_sub, map_sum, h a ha b hb n, sum_congr rfl (g := fun i => -sw i j f)]
  --> ⊢ -f - ∑ i ∈ I, -(sw i j) f = -(f - ∑ i ∈ I, (sw i j) f)
  · simp; /-> ⊢ -f + ∑ x ∈ I, (sw x j) f = ∑ x ∈ I, (sw x j) f - f -/ abel
  --> ⊢ ∀ x ∈ I, (sw a b) ((sw x j) f) = -(sw x j) f
  intro i hi
  --> i : Fin N;  hi : i ∈ I  ⊢ (sw a b) ((sw i j) f) = -(sw i j) f
  rw [sw_conj, h a ha b hb n, Equiv.swap_apply_of_ne_of_ne, Equiv.swap_apply_of_ne_of_ne, map_neg] <;> grind

theorem Anti.ins (h : Anti I f) (d : j ∉ I) : Anti (insert j I) (A I j f) := by
  have key (a) (ha : a ∈ I) : sw a j (A I j f) = -A I j f := by
    rw [A_apply, ← add_sum_erase _ _ ha, map_sub, map_add, map_sum, sw_sw, sum_congr rfl (g := fun i => -sw i j f)]
    --> ⊢ (sw a j) f - (f + ∑ i ∈ I.erase a, -(sw i j) f) = -(f - ((sw a j) f + ∑ x ∈ I.erase a, (sw x j) f))
    · simp only [sum_neg_distrib]; /-> ⊢ (sw a j) f - (f + -∑ x ∈ I.erase a, (sw x j) f) = -(f - ((sw a j) f + ∑ x ∈ I.erase a, (sw x j) f)) -/ abel
    --> ⊢ ∀ x ∈ I.erase a, (sw a j) ((sw x j) f) = -(sw x j) f
    intro i hi
    --> i : Fin N;  hi : i ∈ I.erase a  ⊢ (sw a j) ((sw i j) f) = -(sw i j) f
    rw [mem_erase] at hi
    --> hi : i ≠ a ∧ i ∈ I
    have := sw_conj i j i a f
    --> this : (sw i j) ((sw i a) f) = (sw ((Equiv.swap i j) i) ((Equiv.swap i j) a)) ((sw i j) f)
    rw [h i hi.2 a ha hi.1, Equiv.swap_apply_left, Equiv.swap_apply_of_ne_of_ne hi.1.symm (by grind), sw_comm j a] at this
    --> this : (sw i j) (-f) = (sw a j) ((sw i j) f)
    simpa using this.symm
  intro a ha b hb n
  --> a : Fin N;  ha : a ∈ insert j I;  b : Fin N;  hb : b ∈ insert j I;  n : a ≠ b
  --> ⊢ (sw a b) ((A I j) f) = -(A I j) f
  rw [mem_insert] at ha hb
  --> ha : a = j ∨ a ∈ I;  hb : b = j ∨ b ∈ I
  rcases ha with rfl | ha <;> rcases hb with rfl | hb
  --> n : b ≠ b;  d : b ∉ I;  key : ∀ a ∈ I, (sw a b) ((A I b) f) = -(A I b) f
  --> ⊢ (sw b b) ((A I b) f) = -(A I b) f
  · exact absurd rfl n
  --> d : a ∉ I;  key : ∀ a_1 ∈ I, (sw a_1 a) ((A I a) f) = -(A I a) f;  hb : b ∈ I
  --> ⊢ (sw a b) ((A I a) f) = -(A I a) f
  · rw [sw_comm]; /-> ⊢ (sw b a) ((A I a) f) = -(A I a) f -/ exact key b hb
  --> ha : a ∈ I;  d : b ∉ I;  key : ∀ a ∈ I, (sw a b) ((A I b) f) = -(A I b) f
  --> ⊢ (sw a b) ((A I b) f) = -(A I b) f
  · exact key a ha
  --> ha : a ∈ I;  hb : b ∈ I
  · have := sw_conj b j a j (A I j f)
    --> this : (sw b j) ((sw a j) ((A I j) f)) = (sw ((Equiv.swap b j) a) ((Equiv.swap b j) j)) ((sw b j) ((A I j) f))
    rw [key a ha, map_neg, key b hb, Equiv.swap_apply_right, Equiv.swap_apply_of_ne_of_ne n (by grind), map_neg] at this
    --> this : - -(A I j) f = -(sw a b) ((A I j) f)
    exact (neg_injective this).symm

abbrev BF (N) := TT N →ₗ[ℝ] TT N →ₗ[ℝ] ℝ
def Inv (B : BF N) : Prop := ∀ i j f g, B (sw i j f) (sw i j g) = B f g
variable {B : BF N}
theorem Inv.flip (h : Inv B) : Inv B.flip := fun i j f g => h i j g f
theorem Inv.left (hB : Inv B) (d : j ∉ I) (h : Anti (insert j I) g) (f) : B (A I j f) g = (#I + 1) * B f g := by
  rw [A_apply, map_sub, map_sum, LinearMap.sub_apply, LinearMap.sum_apply, sum_congr rfl (g := fun _ => -B f g)]
  --> ⊢ (B f) g - ∑ x ∈ I, -(B f) g = (↑(#I) + 1) * (B f) g
  · simp; /-> ⊢ (B f) g + ↑(#I) * (B f) g = (↑(#I) + 1) * (B f) g -/ ring
  --> ⊢ ∀ x ∈ I, (B ((sw x j) f)) g = -(B f) g
  intro i hi
  --> i : Fin N;  hi : i ∈ I  ⊢ (B ((sw i j) f)) g = -(B f) g
  rw [← hB i j, sw_sw, h i (by simp [hi]) j (by simp) (by grind), map_neg]

def ov : BF N := LinearMap.mk₂ ℝ (fun f g => ∫ x, f.1 x * g.1 x)
  (fun a b c => by
    --> ⊢ ∫ (x : Config N), ↑(a + b) x * ↑c x = (∫ (x : Config N), ↑a x * ↑c x) + ∫ (x : Config N), ↑b x * ↑c x
    have := tst a; have := tst b; have := tst c
    --> this✝¹ : Test ↑a;  this✝ : Test ↑b;  this : Test ↑c
    simp only [Submodule.coe_add, Pi.add_apply, add_mul]; /-> ⊢ ∫ (x : Config N), ↑a x * ↑c x + ↑b x * ↑c x = (∫ (x : Config N), ↑a x * ↑c x) + ∫ (x : Config N), ↑b x * ↑c x -/ exact integral_add (by fun_prop) (by fun_prop))
  (fun a b c => by simp [mul_assoc, integral_const_mul])
  (fun a b c => by
    --> ⊢ ∫ (x : Config N), ↑a x * ↑(b + c) x = (∫ (x : Config N), ↑a x * ↑b x) + ∫ (x : Config N), ↑a x * ↑c x
    have := tst a; have := tst b; have := tst c
    --> this✝¹ : Test ↑a;  this✝ : Test ↑b;  this : Test ↑c
    simp only [Submodule.coe_add, Pi.add_apply, mul_add]; /-> ⊢ ∫ (x : Config N), ↑a x * ↑b x + ↑a x * ↑c x = (∫ (x : Config N), ↑a x * ↑b x) + ∫ (x : Config N), ↑a x * ↑c x -/ exact integral_add (by fun_prop) (by fun_prop))
  (fun a b c => by simp [mul_left_comm _ a, integral_const_mul])
theorem ov_apply (f g : TT N) : ov f g = ∫ x, f.1 x * g.1 x := rfl
theorem ov_inv : Inv (ov (N := N)) := fun i j f g => integral_relabel (Equiv.swap i j) fun x => f.1 x * g.1 x
theorem ov_zero (h : ov f f = 0) : f = 0 := by
  have t := tst f
  --> t : Test ↑f
  have c := t.1.continuous
  --> c : Continuous ↑f
  have := (integral_eq_zero_iff_of_nonneg (fun x => mul_self_nonneg (f.1 x)) (by fun_prop)).1 h
  --> this : (fun x => ↑f x * ↑f x) =ᵐ[volume] 0
  have := ((c.mul c).ae_eq_iff_eq volume continuous_const).1 this
  --> this : ↑f * ↑f = fun x => Real.zero✝
  ext x; /-> x : Config N  ⊢ ↑f x = ↑0 x -/ exact mul_self_eq_zero.1 (congrFun this x)

theorem A_comm (h : Anti I f) (hj : j ∉ I) (hk : k ∉ I) (n : j ≠ k) :
    A (insert j I) k (A I j f) = A (insert k I) j (A I k f) := by
  have k' : k ∉ insert j I := by grind
  have j' : j ∉ insert k I := by grind
  have a := (h.ins hj).ins k'
  --> a : Anti (insert k (insert j I)) ((A (insert j I) k) ((A I j) f))
  have b := (h.ins hk).ins j'
  --> b : Anti (insert j (insert k I)) ((A (insert k I) j) ((A I k) f))
  rw [insert_comm] at b
  --> b : Anti (insert k (insert j I)) ((A (insert k I) j) ((A I k) f))
  have d := a.sub b
  --> d : Anti (insert k (insert j I)) ((A (insert j I) k) ((A I j) f) - (A (insert k I) j) ((A I k) f))
  refine sub_eq_zero.1 (ov_zero ?_)
  --> ⊢ (ov ((A (insert j I) k) ((A I j) f) - (A (insert k I) j) ((A I k) f))) ((A (insert j I) k) ((A I j) f) - (A (insert k I) j) ((A I k) f)) = 0
  rw [LinearMap.map_sub₂, ov_inv.left k' d, ov_inv.left j' (d.mono (by grind)), ov_inv.left hj (d.mono (by grind)),
    ov_inv.left hk (d.mono (by grind))]
  --> ⊢ (↑(#(insert j I)) + 1) * ((↑(#I) + 1) * (ov f) …) - (↑(#(insert k I)) + 1) * ((↑(#I) + 1) * (ov f) …) = 0
  simp [hj, hk]

def lo (N u : ℕ) : Finset (Fin N) := {i | i.val < u}
def hi (N u : ℕ) : Finset (Fin N) := {i | u ≤ i.val}
@[simp, grind =] theorem mem_lo {u} (i : Fin N) : i ∈ lo N u ↔ i.val < u := by simp [lo]
@[simp, grind =] theorem mem_hi {u} (i : Fin N) : i ∈ hi N u ↔ u ≤ i.val := by simp [hi]
def Pa (u : ℕ) (f : TT N) : Prop := Anti (lo N u) f ∧ Anti (hi N u) f
theorem Pa.sub {u} (h : Pa u f) (h' : Pa u g) : Pa u (f - g) := ⟨h.1.sub h'.1, h.2.sub h'.2⟩
theorem Pa.smul {u} (h : Pa u f) (c : ℝ) : Pa u (c • f) := ⟨h.1.smul c, h.2.smul c⟩
theorem pa_iff {u} : Pa u f ↔ Pauli u f.1 := by
  have e (i j) : sw i j f = -f ↔ ∀ x, f.1 (x ∘ Equiv.swap i j) = -f.1 x := by
    rw [Subtype.ext_iff, funext_iff]; /-> ⊢ (∀ (x : Config N), ↑((sw i j) f) x = ↑(-f) x) ↔ ∀ (x : Fin N → Space), ↑f (x ∘ ⇑(Equiv.swap i j)) = -↑f x -/ rfl
  simp only [Pa, Anti, Pauli, ← e, mem_lo, mem_hi]
  --> ⊢ ((∀ (i : Fin N), ↑i < u → ∀ (j : Fin N), ↑j < u → i ≠ j → (sw i j) f = -f) ∧ ∀ (i : Fin N), u ≤ ↑i → ∀ (j : Fin N), u ≤ ↑j → i ≠ j → (sw i j) f = -f) ↔ ∀ (i j : Fin N), i ≠ j → (↑i < u ↔ ↑j < u) → (sw i j) f = -f
  constructor
  --> ⊢ ((∀ (i : Fin N), ↑i < u → ∀ (j : Fin N), ↑j < u → i ≠ j → (sw i j) f = -f) ∧ ∀ (i : Fin N), u ≤ ↑i → ∀ (j : Fin N), u ≤ ↑j → i ≠ j → (sw i j) f = -f) → ∀ (i j : Fin N), i ≠ j → (↑i < u ↔ ↑j < u) → (sw i j) f = -f
  · rintro ⟨a, b⟩ i j n s
    --> a : ∀ (i : Fin N), ↑i < u → ∀ (j : Fin N), ↑j < u → i ≠ j → (sw i j) f = -f
    --> b : ∀ (i : Fin N), u ≤ ↑i → ∀ (j : Fin N), u ≤ ↑j → i ≠ j → (sw i j) f = -f;  i j : Fin N;  n : i ≠ j
    --> s : ↑i < u ↔ ↑j < u
    by_cases h : i.val < u
    --> h : ↑i < u
    · exact a i h j (s.1 h) n
    --> h : ¬↑i < u
    · exact b i (by omega) j (by omega) n
  --> ⊢ (∀ (i j : Fin N), …) → (∀ (i : Fin N), ↑i < u → ∀ (j : Fin N), ↑j < u → i ≠ j → (sw i j) f = -f) ∧ ∀ (i : Fin N), u ≤ ↑i → ∀ (j : Fin N), u ≤ ↑j → i ≠ j → (sw i j) f = -f
  · intro h; /-> h : ∀ (i j : Fin N), i ≠ j → (↑i < u ↔ ↑j < u) → (sw i j) f = -f -/ constructor <;> intro i _ j _ n <;> exact h i j n (by omega)

def R (u : Fin N) := A (lo N u) u
def L (u : Fin N) := A (hi N (u + 1)) u
variable {u : Fin N}
theorem lo_succ (u : Fin N) : lo N (u + 1) = insert u (lo N u) := by ext; simp; /-> ⊢ a✝ ≤ u ↔ a✝ = u ∨ a✝ < u -/ omega
theorem hi_succ (u : Fin N) : hi N u = insert u (hi N (u + 1)) := by ext; simp; /-> ⊢ u ≤ a✝ ↔ a✝ = u ∨ u < a✝ -/ omega
theorem card_lo (u : Fin N) : #(lo N u) = u := by rw [lo, Fin.card_filter_val_lt]; /-> ⊢ min N ↑u = ↑u -/ omega
theorem card_hi (u : Fin N) : (#(hi N (u + 1)) : ℝ) = N - u - 1 := by
  have : hi N (u + 1) = Ioi u := by ext; /-> ⊢ a✝ ∈ hi N (↑u + 1) ↔ a✝ ∈ Ioi u -/ simp
  rw [this, Fin.card_Ioi]
  --> ⊢ ↑(N - 1 - ↑u) = ↑N - ↑↑u - 1
  have : N - 1 - u + u + 1 = N := by omega
  have : ((N - 1 - u : ℕ) : ℝ) + u + 1 = N := by exact_mod_cast this
  linarith
theorem paR (u : Fin N) (h : Pa u f) : Pa (u + 1) (R u f) :=
  ⟨lo_succ u ▸ h.1.ins (by simp), (h.2.mono (by grind)).other (by grind)⟩
theorem paL (u : Fin N) (h : Pa (u + 1) f) : Pa u (L u f) :=
  ⟨(h.1.mono (by grind)).other (by grind), hi_succ u ▸ h.2.ins (by simp)⟩

theorem AA (h : Anti (insert j J) f) (hj : j ∉ J) (d : ∀ i ∈ I, i ∉ J ∧ i ≠ j) :
    A J j (A I j f) = (#J + 1 : ℝ) • f - ∑ k ∈ insert j J, ∑ i ∈ I, sw i k f := by
  rw [A_apply, sum_insert hj, sum_congr rfl (g := fun k => -f + ∑ i ∈ I, sw i k f)]
  --> ⊢ (A I j) f - ∑ k ∈ J, (-f + ∑ i ∈ I, (sw i k) f) = (↑(#J) + 1) • f - (∑ i ∈ I, (sw i j) f + ∑ x ∈ J, ∑ i ∈ I, (sw i x) f)
  · rw [A_apply, sum_add_distrib, sum_const, ← Nat.cast_smul_eq_nsmul ℝ]; /-> ⊢ f - ∑ i ∈ I, (sw i j) f - (↑(#J) • -f + ∑ x ∈ J, ∑ i ∈ I, (sw i x) f) = … -/ module
  --> ⊢ ∀ x ∈ J, (sw x j) ((A I j) f) = -f + ∑ i ∈ I, (sw i x) f
  intro k hk
  --> k : Fin N;  hk : k ∈ J  ⊢ (sw k j) ((A I j) f) = -f + ∑ i ∈ I, (sw i k) f
  have e := h k (by simp [hk]) j (by simp) (by grind)
  --> e : (sw k j) f = -f
  rw [A_apply, map_sub, e, map_sum, sub_eq_add_neg, ← sum_neg_distrib]
  --> ⊢ -f + ∑ x ∈ I, -(sw k j) ((sw x j) f) = -f + ∑ i ∈ I, (sw i k) f
  congr 1; refine sum_congr rfl fun i hi => ?_
  --> i : Fin N;  hi : i ∈ I  ⊢ -(sw k j) ((sw i j) f) = (sw i k) f
  rw [sw_conj, e, Equiv.swap_apply_right, Equiv.swap_apply_of_ne_of_ne (by grind) (by grind)]; /-> ⊢ -(sw i k) (-f) = (sw i k) f -/ simp

def K (u : ℕ) (f : TT N) : TT N := ∑ k ∈ hi N u, ∑ i ∈ lo N u, sw i k f
theorem LR (u : Fin N) (h : Pa u f) : L u (R u f) = (N - u : ℝ) • f - K u f := by
  rw [L, R, AA (hi_succ u ▸ h.2) (by simp) (by grind), card_hi, ← hi_succ, K]; /-> ⊢ (↑N - ↑↑u - 1 + 1) • f - ∑ k ∈ hi N ↑u, ∑ i ∈ lo N ↑u, (sw i k) f = (↑N - ↑↑u) • f - ∑ k ∈ hi N ↑u, ∑ i ∈ lo N ↑u, (sw i k) f -/ simp
theorem RL (u : Fin N) (h : Pa (u + 1) f) : R u (L u f) = (u + 1 : ℝ) • f - K (u + 1) f := by
  rw [L, R, AA (lo_succ u ▸ h.1) (by simp) (by grind), card_lo, ← lo_succ, K, sum_comm]; /-> ⊢ (↑↑u + 1) • f - ∑ y ∈ hi N (↑u + 1), ∑ x ∈ lo N (↑u + 1), (sw y x) f = (↑↑u + 1) • f - ∑ k ∈ hi N (↑u + 1), ∑ i ∈ lo N (↑u + 1), (sw i k) f -/ simp only [sw_comm]
theorem RL' (u v : Fin N) (e : v.val = u + 1) (h : Pa v f) :
    R u (L u f) = L v (R v f) + (2 * v - N : ℝ) • f := by
  rw [RL u (e ▸ h), LR v h, e]; push_cast; /-> ⊢ (↑↑u + 1) • f - K (↑u + 1) f = (↑N - (↑↑u + 1)) • f - K (↑u + 1) f + (2 * (↑↑u + 1) - ↑N) • f -/ module

theorem onto (n : ℕ) : ∀ (u : Fin N) (c : ℝ) (f : TT N), u + 1 + n = N → N ≤ 2 * u.val + 1 → 0 ≤ c → Pa (u + 1) f →
    ∃ g, Pa (u + 1) g ∧ R u (L u g) + c • g = f := by
  induction n with
  | zero =>
    --> ⊢ ∀ (u : Fin N) (c : ℝ) (f : ↥(TT N)), ↑u + 1 + 0 = N → …
    intro u c f e _ hc h
    --> u : Fin N;  c : ℝ;  f : ↥(TT N);  e : ↑u + 1 + 0 = N;  a✝ : N ≤ 2 * ↑u + 1;  hc : 0 ≤ c
    --> h : Pa (↑u + 1) f
    refine ⟨(u + 1 + c)⁻¹ • f, h.smul _, ?_⟩
    --> ⊢ (R u) ((L u) ((↑↑u + 1 + c)⁻¹ • f)) + c • (↑↑u + 1 + c)⁻¹ • f = f
    have : hi N (u + 1) = ∅ := by ext i; simp; /-> i : Fin N  ⊢ i ≤ u -/ omega
    rw [RL u (h.smul _), K, this, sum_empty, sub_zero, ← add_smul, smul_inv_smul₀ (by positivity)]
  | succ n ih =>
    --> ih : ∀ (u : Fin N) (c : ℝ) (f : ↥(TT N)), ↑u + 1 + n = N → N ≤ 2 * ↑u + 1 → 0 ≤ c → Pa (↑u + 1) f → ∃ g, Pa (↑u + 1) g ∧ (R u) ((L u) g) + c • g = f
    --> ⊢ ∀ (u : Fin N) (c : ℝ) (f : ↥(TT N)), ↑u + 1 + (n + 1) = N → …
    intro u c f e le hc h
    --> u : Fin N;  c : ℝ;  f : ↥(TT N);  e : ↑u + 1 + (n + 1) = N;  le : N ≤ 2 * ↑u + 1;  hc : 0 ≤ c
    --> h : Pa (↑u + 1) f
    let v : Fin N := ⟨u + 1, by omega⟩
    have p : 0 < 2 * (v : ℝ) - N + c := by
      have : (N : ℝ) ≤ 2 * u.val + 1 := by exact_mod_cast le
      simp [v]; /-> ⊢ 0 < 2 * (↑↑u + 1) - ↑N + c -/ linarith
    obtain ⟨g, hg, eq⟩ := ih v _ (R v f) (by simp [v]; omega) (by simp [v]; omega) p.le (paR v h)
    --> g : ↥(TT N);  hg : Pa (↑v + 1) g;  eq : (R v) ((L v) g) + (2 * ↑↑v - ↑N + c) • g = (R v) f
    have q : Pa v (f - L v g) := Pa.sub h (paL v hg)
    refine ⟨(2 * (v : ℝ) - N + c)⁻¹ • (f - L v g), q.smul _, ?_⟩
    --> ⊢ (R u) ((L u) ((2 * ↑↑v - ↑N + c)⁻¹ • (f - (L v) g))) + c • (2 * ↑↑v - ↑N + c)⁻¹ • (f - (L v) g) = f
    rw [RL' u v rfl (q.smul _)]
    --> ⊢ (L v) ((R v) …) + (2 * ↑↑v - ↑N) • … + c • (2 * ↑↑v - ↑N + c)⁻¹ • (f - (L v) g) = f
    simp only [map_smul, map_sub, ← eq, map_add]
    --> ⊢ (2 * ↑↑v - ↑N + c)⁻¹ • ((L v) ((R v) ((L v) g)) + (2 * ↑↑v - ↑N + c) • (L v) g - (L v) ((R v) ((L v) g))) + … + … = f
    match_scalars <;> field_simp <;> ring

theorem split (u : Fin N) (le : N ≤ 2 * u.val + 1) (h : Pa u f) :
    ∃ a b, Pa u a ∧ R u a = 0 ∧ Pa (u + 1) b ∧ f = a + L u b := by
  obtain ⟨g, hg, e⟩ := onto (N - u - 1) u 0 _ (by omega) le le_rfl (paR u h)
  --> g : ↥(TT N);  hg : Pa (↑u + 1) g;  e : (R u) ((L u) g) + 0 • g = (R u) f
  exact ⟨f - L u g, g, h.sub (paL u hg), by simp [← e], hg, by simp⟩

theorem Inv.adj (hB : Inv B) (u : Fin N) (hf : Pa u f) (hg : Pa (u + 1) g) :
    B f (L u g) = (N - u) / (u + 1) * B (R u f) g := by
  have a := hB.left (I := lo N u) (j := u) (by simp) (lo_succ u ▸ hg.1) f
  --> a : (B ((A (lo N ↑u) u) f)) g = (↑(#(lo N ↑u)) + 1) * (B f) g
  have b := hB.flip.left (I := hi N (u + 1)) (j := u) (by simp) (hi_succ u ▸ hf.2) g
  --> b : ((LinearMap.flip B) ((A (hi N (↑u + 1)) u) g)) f = (↑(#(hi N (↑u + 1))) + 1) * ((LinearMap.flip B) g) f
  simp only [LinearMap.flip_apply] at b
  --> b : (B f) ((A (hi N (↑u + 1)) u) g) = (↑(#(hi N (↑u + 1))) + 1) * (B f) g
  rw [L, R, a, b, card_lo, card_hi]; field_simp; /-> ⊢ (↑N - ↑↑u - 1 + 1) * (B f) g = (↑N - ↑↑u) * (B f) g -/ ring
theorem Inv.adj' (hB : Inv B) (u : Fin N) (hf : Pa u f) (hg : Pa (u + 1) g) :
    B (L u g) f = (N - u) / (u + 1) * B g (R u f) := hB.flip.adj u hf hg

theorem decompose {f : TT 8} (h : Pa 4 f) : ∃ a b c : TT 8, (Pa 4 a ∧ R 4 a = 0) ∧ (Pa 5 b ∧ R 5 b = 0) ∧
    (∀ B, Inv B → B f f = B a a + 8 / 5 * B b b + B c c) ∧
    (∀ B, Inv B → (∀ g, Pa 6 g → 0 ≤ B g g) → (∀ g, Pa 7 g → 0 ≤ B g g) → 0 ≤ B c c) ∧
    ∃ g, Pa 5 g ∧ f = a + L 4 g := by
  obtain ⟨a, g, ha, za, hg, rfl⟩ := split 4 (by simp) h
  --> a g : ↥(TT 8);  ha : Pa (↑4) a;  za : (R 4) a = 0;  hg : Pa (↑4 + 1) g;  h : Pa 4 (a + (L 4) g)
  --> ⊢ ∃ a_1 b c, (Pa 4 a_1 ∧ (R 4) a_1 = 0) ∧ (Pa 5 b ∧ (R 5) b = 0) ∧ (∀ (B : BF 8), Inv B → (B (a + (L 4) g)) (a + (L 4) g) = (B a_1) a_1 + 8 / 5 * (B b) b + (B c) c) ∧ … ∧ ∃ g_1, Pa 5 g_1 ∧ a + (L 4) g = a_1 + (L 4) g_1
  obtain ⟨b, c, hb, zb, hc, rfl⟩ := split 5 (by simp) hg
  --> b c : ↥(TT 8);  hb : Pa (↑5) b;  zb : (R 5) b = 0;  hc : Pa (↑5 + 1) c
  --> hg : Pa (↑4 + 1) (b + (L 5) c);  h : Pa 4 (a + (L 4) (b + (L 5) c))
  --> ⊢ ∃ a_1 b_1 c_1, (Pa 4 a_1 ∧ (R 4) a_1 = 0) ∧ (Pa 5 b_1 ∧ (R 5) b_1 = 0) ∧ (∀ (B : BF 8), Inv B → (B (a + (L 4) (b + (L 5) c))) (a + (L 4) (b + (L 5) c)) = (B a_1) a_1 + 8 / 5 * (B b_1) b_1 + (B c_1) c_1) ∧ (∀ (B : BF 8), Inv B → … → … → 0 ≤ (B c_1) c_1) ∧ ∃ g, Pa 5 g ∧ a + (L 4) (b + (L 5) c) = a_1 + (L 4) g
  have lc : Pa 5 (L 5 c) := paL 5 hc
  have e {B : BF 8} (hB : Inv B) (u v : Fin 8) (e : v.val = u + 1) {g} (hg : Pa v g) : B (L u g) (L u g) =
      (8 - u) / (u + 1) * ((8 - v) / (v + 1) * B (R v g) (R v g) + (2 * v - 8) * B g g) := by
    rw [hB.adj u (paL u (e ▸ hg)) (e ▸ hg), RL' u v e hg, LinearMap.map_add₂, hB.adj' v hg (paR v hg)]; /-> ⊢ (↑8 - ↑↑u) / (↑↑u + 1) * ((↑8 - ↑↑v) / (↑↑v + 1) * (B ((R v) g)) ((R v) g) + (B ((2 * ↑↑v - ↑8) • g)) g) = … -/ simp
  refine ⟨a, b, L 4 (L 5 c), ⟨ha, za⟩, ⟨hb, zb⟩, fun B hB => ?_, fun B hB h6 h7 => ?_, _, hg, rfl⟩
  --> B : BF 8;  hB : Inv B  ⊢ … = (B a) a + 8 / 5 * (B b) b + (B ((L 4) ((L 5) c))) ((L 4) ((L 5) c))
  · rw [LinearMap.map_add₂, (B a).map_add, (B (L 4 _)).map_add, hB.adj 4 ha hg, hB.adj' 4 ha hg, e hB 4 5 rfl hg, e hB 4 5 rfl lc]
    simp only [map_add, LinearMap.add_apply, hB.adj 5 hb hc, hB.adj' 5 hb hc, za, zb]
    simp; /-> ⊢ (B a) a + (8 - 4) / (4 + 1) * ((8 - 5) / (5 + 1) * (B ((R 5) ((L 5) c))) ((R 5) ((L 5) c)) + (2 * 5 - 8) * ((B b) b + (B ((L 5) c)) ((L 5) c))) = (B a) a + 8 / 5 * (B b) b + (8 - 4) / (4 + 1) * ((8 - 5) / (5 + 1) * (B ((R 5) ((L 5) c))) ((R 5) ((L 5) c)) + (2 * 5 - 8) * (B ((L 5) c)) ((L 5) c)) -/ ring
  --> B : BF 8;  hB : Inv B;  h6 : ∀ (g : ↥(TT 8)), Pa 6 g → 0 ≤ (B g) g
  --> h7 : ∀ (g : ↥(TT 8)), Pa 7 g → 0 ≤ (B g) g  ⊢ 0 ≤ (B ((L 4) ((L 5) c))) ((L 4) ((L 5) c))
  · rw [e hB 4 5 rfl lc, e hB 5 6 rfl hc]
    --> ⊢ 0 ≤ (8 - ↑↑4) / (↑↑4 + 1) * ((8 - ↑↑5) / (↑↑5 + 1) * (B ((R 5) ((L 5) c))) ((R 5) ((L 5) c)) + (2 * ↑↑5 - 8) * ((8 - ↑↑5) / (↑↑5 + 1) * ((8 - ↑↑6) / (↑↑6 + 1) * (B ((R 6) c)) ((R 6) c) + (2 * ↑↑6 - 8) * (B c) c)))
    have := h6 _ hc; have := h7 _ (paR 6 hc); have := h6 _ (paR 5 lc)
    --> this✝¹ : 0 ≤ (B c) c;  this✝ : 0 ≤ (B ((R 6) c)) ((R 6) c)
    --> this : 0 ≤ (B ((R 5) ((L 5) c))) ((R 5) ((L 5) c))
    simp; norm_num; /-> ⊢ 0 ≤ 1 / 2 * … + 2 * (1 / 2 * (2 / 7 * (B ((R 6) c)) ((R 6) c) + 4 * (B c) c)) -/ positivity

/-! Adding a distant electron. -/
theorem test_ten {p : Space → ℝ} (hp : Test p) {f : Config N → ℝ} (hf : Test f) :
    Test fun x : Config (N + 1) => p (x 0) * f (Fin.tail x) := by
  refine ⟨(hp.1.comp (contDiff_apply ℝ _ 0)).mul (hf.1.comp (contDiff_pi.2 fun i => contDiff_apply ℝ _ i.succ)), ?_⟩
  --> ⊢ HasCompactSupport fun x => p (x 0) * f (Fin.tail x)
  refine HasCompactSupport.intro ((hp.2.prod hf.2).image (f := fun q => (Fin.cons q.1 q.2 : Config (N + 1))) (by fun_prop)) fun x hx => ?_
  --> x : Config (N + 1);  hx : x ∉ (fun q => Fin.cons q.1 q.2) '' tsupport p ×ˢ tsupport f
  --> ⊢ p (x 0) * f (Fin.tail x) = 0
  by_contra h
  --> h : ¬p (x 0) * f (Fin.tail x) = 0  ⊢ False
  exact hx ⟨(x 0, Fin.tail x), ⟨subset_tsupport _ (left_ne_zero_of_mul h), subset_tsupport _ (right_ne_zero_of_mul h)⟩, by simp⟩

def ten {p : Space → ℝ} (hp : Test p) : TT N →ₗ[ℝ] TT (N + 1) where
  toFun f := ⟨_, test_ten hp f.2⟩
  map_add' _ _ := by ext; /-> x✝ : Config (N + 1)  ⊢ ↑⟨fun x => p (x 0) * ↑(x✝² + x✝¹) (Fin.tail x), ⋯⟩ x✝ = ↑(⟨fun x => p (x 0) * ↑x✝² (Fin.tail x), ⋯⟩ + ⟨fun x => p (x 0) * ↑x✝¹ (Fin.tail x), ⋯⟩) x✝ -/ simp [mul_add]
  map_smul' _ _ := by ext; /-> x✝ : Config (N + 1)  ⊢ ↑⟨fun x => p (x 0) * ↑(x✝² • x✝¹) (Fin.tail x), ⋯⟩ x✝ = ↑((RingHom.id ℝ) x✝² • ⟨fun x => p (x 0) * ↑x✝¹ (Fin.tail x), ⋯⟩) x✝ -/ simp [mul_left_comm]
variable {p q : Space → ℝ} (hp : Test p) (hq : Test q)
theorem ten_apply (f : TT N) (x) : (ten hp f).1 x = p (x 0) * f.1 (Fin.tail x) := rfl
theorem sw_ten (i j : Fin N) (f) : sw i.succ j.succ (ten hp f) = ten hp (sw i j f) := by
  ext x; simp only [sw_apply, ten_apply, Function.comp_apply]
  --> x : Config (N + 1)
  --> ⊢ p (x ((Equiv.swap i.succ j.succ) 0)) * ↑f (Fin.tail (x ∘ ⇑(Equiv.swap i.succ j.succ))) = p (x 0) * ↑f (Fin.tail x ∘ ⇑(Equiv.swap i j))
  rw [Equiv.swap_apply_of_ne_of_ne (Fin.succ_ne_zero _).symm (Fin.succ_ne_zero _).symm]
  --> ⊢ p (x 0) * ↑f (Fin.tail (x ∘ ⇑(Equiv.swap i.succ j.succ))) = p (x 0) * ↑f (Fin.tail x ∘ ⇑(Equiv.swap i j))
  apply congrArg; apply congrArg; funext k; simp only [Fin.tail, Function.comp_apply]; /-> k : Fin N  ⊢ x ((Equiv.swap i.succ j.succ) k.succ) = x ((Equiv.swap i j) k).succ -/ rw [(Fin.succ_injective _).map_swap]
def up (I : Finset (Fin N)) : Finset (Fin (N + 1)) := I.map (Fin.succEmb N)
@[simp] theorem succ_up (i : Fin N) : i.succ ∈ up I ↔ i ∈ I := by simp [up]
@[simp] theorem zero_up : 0 ∉ up I := by simp [up]
theorem Anti.ten (h : Anti I f) : Anti (up I) (ten hp f) := by
  simp only [Anti, up, mem_map]
  --> ⊢ ∀ (i : Fin (N + 1)), (∃ a ∈ I, (Fin.succEmb N) a = i) → ∀ (j : Fin (N + 1)), (∃ a ∈ I, (Fin.succEmb N) a = j) → i ≠ j → (sw i j) ((Sp.ten hp) f) = -(Sp.ten hp) f
  rintro _ ⟨i, hi, rfl⟩ _ ⟨j, hj, rfl⟩ n
  --> i : Fin N;  hi : i ∈ I;  j : Fin N;  hj : j ∈ I;  n : (Fin.succEmb N) i ≠ (Fin.succEmb N) j
  --> ⊢ (sw ((Fin.succEmb N) i) ((Fin.succEmb N) j)) ((Sp.ten hp) f) = -(Sp.ten hp) f
  simp only [Fin.coe_succEmb]
  --> ⊢ (sw i.succ j.succ) ((Sp.ten hp) f) = -(Sp.ten hp) f
  rw [sw_ten, h i hi j hj (by simpa using n), map_neg]
theorem lo_up (u) : lo (N + 1) (u + 1) = insert 0 (up (lo N u)) := by
  ext i; /-> i : Fin (N + 1)  ⊢ i ∈ lo (N + 1) (u + 1) ↔ i ∈ insert 0 (up (lo N u)) -/ cases i using Fin.cases <;> simp
theorem hi_up (u) : hi (N + 1) (u + 1) = up (hi N u) := by
  ext i; /-> i : Fin (N + 1)  ⊢ i ∈ hi (N + 1) (u + 1) ↔ i ∈ up (hi N u) -/ cases i using Fin.cases <;> simp
def C (u : ℕ) : TT N →ₗ[ℝ] TT (N + 1) := A (up (lo N u)) 0 ∘ₗ ten hp
theorem paC {u : ℕ} (h : Pa u f) : Pa (u + 1) (C hp u f) := by
  rw [Pa, lo_up, hi_up]
  --> ⊢ Anti (insert 0 (up (lo N u))) ((C hp u) f) ∧ Anti (up (hi N u)) ((C hp u) f)
  refine ⟨(h.1.ten hp).ins (by simp), (h.2.ten hp).other fun i => ?_⟩
  --> i : Fin (N + 1)  ⊢ i ∈ up (hi N u) → i ∉ up (lo N u) ∧ i ≠ 0
  cases i using Fin.cases <;> simp
theorem RC (u : Fin N) (h : Pa u f) : R u.succ (C hp u f) = C hp (u + 1) (R u f) := by
  simp only [R, C, Fin.val_succ, lo_up, LinearMap.comp_apply]
  --> ⊢ (A (insert 0 (up (lo N ↑u))) u.succ) ((A (up (lo N ↑u)) 0) ((ten hp) f)) = (A (up (lo N (↑u + 1))) 0) ((ten hp) ((A (lo N ↑u) u) f))
  rw [A_comm (h.1.ten hp) (by simp) (by simp) (Fin.succ_ne_zero _).symm, lo_succ]
  --> ⊢ (A (insert u.succ (up (lo N ↑u))) 0) ((A (up (lo N ↑u)) u.succ) ((ten hp) f)) = (A (up (insert u (lo N ↑u))) 0) ((ten hp) ((A (lo N ↑u) u) f))
  congr 1
  --> ⊢ A (insert u.succ (up (lo N ↑u))) 0 = A (up (insert u (lo N ↑u))) 0
  · simp [up]
  --> ⊢ (A (up (lo N ↑u)) u.succ) ((ten hp) f) = (ten hp) ((A (lo N ↑u) u) f)
  · simp [A_apply, up, sw_ten]

def Loc (B : BF N) : Prop := ∀ f g : TT N, (∀ x, f.1 x = 0 ∨ g.1 x = 0) → B f g = 0
def Far (p : Space → ℝ) (f : TT N) : Prop := ∀ x, f.1 x ≠ 0 → ∀ i, p (x i) = 0
theorem BCC {B : BF (N + 1)} (hB : Inv B) (lB : Loc B) (u : Fin N) (hg : Pa u g) (far : Far q f) :
    B (C hp u f) (C hq u g) = (u + 1) * B (ten hp f) (ten hq g) := by
  refine (hB.left (I := up (lo N u)) (j := 0) (by simp) (lo_up (N := N) u ▸ (paC hq hg).1) _).trans ?_
  --> ⊢ (↑(#(up (lo N ↑u))) + 1) * (B ((ten hp) f)) ((C hq ↑u) g) = (↑↑u + 1) * (B ((ten hp) f)) ((ten hq) g)
  rw [C, LinearMap.comp_apply, A_apply, map_sub, map_sum, up, card_map, card_lo, sum_map, sum_eq_zero, sub_zero]
  --> ⊢ ∀ x ∈ lo N ↑u, (B ((ten hp) f)) ((sw ((Fin.succEmb N) x) 0) ((ten hq) g)) = 0
  refine fun i _ => lB _ _ fun x => ?_
  --> i : Fin N;  x✝ : i ∈ lo N ↑u;  x : Config (N + 1)
  --> ⊢ ↑((ten hp) f) x = 0 ∨ ↑((sw ((Fin.succEmb N) i) 0) ((ten hq) g)) x = 0
  by_cases h : f.1 (Fin.tail x) = 0
  --> h : ↑f (Fin.tail x) = 0
  · simp [ten_apply, h]
  --> h : ¬↑f (Fin.tail x) = 0
  · right; /-> ⊢ ↑((sw ((Fin.succEmb N) i) 0) ((ten hq) g)) x = 0 -/ simp [sw_apply, ten_apply, show q (x i.succ) = 0 from far _ h i]

theorem inv_ten {B : BF (N + 1)} (hB : Inv B) : Inv (B.compl₁₂ (ten hp) (ten hq)) := fun i j f g => by
  --> ⊢ ((LinearMap.compl₁₂ B (ten hp) (ten hq)) ((sw i j) f)) ((sw i j) g) = ((LinearMap.compl₁₂ B (ten hp) (ten hq)) f) g
  simp only [LinearMap.compl₁₂_apply, ← sw_ten]; /-> ⊢ (B ((sw i.succ j.succ) ((ten hp) f))) ((sw i.succ j.succ) ((ten hq) g)) = (B ((ten hp) f)) ((ten hq) g) -/ exact hB ..

def D (f : TT 8) : TT 9 := (3 : ℝ) • C hp 4 (L 4 f) - (2 : ℝ) • L 5 (C hp 5 f)
theorem RL2 {f : TT 8} (h : Pa 5 f) (z : R 5 f = 0) : R 4 (L 4 f) = (2 : ℝ) • f := by
  rw [RL' 4 5 rfl h, z]; simp; /-> ⊢ (2 * 5 - 8) • f = 2 • f -/ norm_num
theorem RCL {f : TT 8} (h : Pa 5 f) (z : R 5 f = 0) : R 5 (C hp 4 (L 4 f)) = (2 : ℝ) • C hp 5 f := by
  rw [← map_smul, ← RL2 h z]; /-> ⊢ (R 5) ((C hp 4) ((L 4) f)) = (C hp 5) ((R 4) ((L 4) f)) -/ exact RC hp 4 (paL 4 h)
theorem D_ok {f : TT 8} (h : Pa 5 f) (z : R 5 f = 0) : Pa 5 (D hp f) ∧ R 5 (D hp f) = 0 := by
  refine ⟨((paC hp (paL 4 h)).smul _).sub ((paL (5 : Fin 9) (paC hp h)).smul _), ?_⟩
  --> ⊢ (R 5) (D hp f) = 0
  have : R 6 (C hp 5 f) = 0 := (RC hp 5 h).trans (by simp [z])
  rw [D, map_sub, map_smul, map_smul, RCL hp h z, RL' (5 : Fin 9) 6 rfl (paC hp h), this]
  --> ⊢ 3 • 2 • (C hp 5) f - 2 • ((L 6) 0 + (2 * ↑↑6 - ↑9) • (C hp 5) f) = 0
  simp; /-> ⊢ 3 • 2 • (C hp 5) f - 2 • (2 * 6 - 9) • (C hp 5) f = 0 -/ module
theorem BDD {B : BF 9} (hB : Inv B) (lB : Loc B) {f : TT 8} (h : Pa 5 f) (z : R 5 f = 0) (far : Far q f)
    (far' : Far q (L 4 f)) : B (D hp f) (D hq f) = 24 * B (ten hp f) (ten hq f) := by
  have a := hB.adj' 5 (D_ok hq h z).1 (paC hp h)
  --> a : (B ((L 5) ((C hp ↑5) f))) (D hq f) = (↑9 - ↑↑5) / (↑↑5 + 1) * (B ((C hp ↑5) f)) ((R 5) (D hq f))
  have b := hB.adj 5 (f := C hp 4 (L 4 f)) (paC hp (paL 4 h)) (paC hq h)
  --> b : (B ((C hp 4) ((L 4) f))) ((L 5) ((C hq ↑5) f)) = (↑(8 + 1) - ↑↑5) / (↑↑5 + 1) * (B ((R 5) ((C hp 4) ((L 4) f)))) ((C hq ↑5) f)
  have c := BCC hp hq hB lB 4 (paL 4 h) far'
  --> c : (B ((C hp ↑4) ((L 4) f))) ((C hq ↑4) ((L 4) f)) = (↑↑4 + 1) * (B ((ten hp) ((L 4) f))) ((ten hq) ((L 4) f))
  have d := BCC hp hq hB lB 5 h far
  --> d : (B ((C hp ↑5) f)) ((C hq ↑5) f) = (↑↑5 + 1) * (B ((ten hp) f)) ((ten hq) f)
  have e := (inv_ten hp hq hB).adj 4 (paL 4 h) h
  --> e : ((LinearMap.compl₁₂ B (ten hp) (ten hq)) ((L 4) f)) ((L 4) f) = (↑8 - ↑↑4) / (↑↑4 + 1) * ((LinearMap.compl₁₂ B (ten hp) (ten hq)) ((R 4) ((L 4) f))) f
  rw [(D_ok hq h z).2] at a
  --> a : (B ((L 5) ((C hp ↑5) f))) (D hq f) = (↑9 - ↑↑5) / (↑↑5 + 1) * (B ((C hp ↑5) f)) 0
  rw [RCL hp h z] at b
  --> b : … = (↑(8 + 1) - ↑↑5) / (↑↑5 + 1) * (B (2 • (C hp 5) f)) ((C hq ↑5) f)
  rw [RL2 h z] at e
  --> e : … = (↑8 - ↑↑4) / (↑↑4 + 1) * (… (2 • f)) f
  simp [D] at a b c d e ⊢
  --> c : (B ((C hp 4) ((L 4) f))) ((C hq 4) ((L 4) f)) = (4 + 1) * (B ((ten hp) ((L 4) f))) ((ten hq) ((L 4) f))
  --> d : (B ((C hp 5) f)) ((C hq 5) f) = (5 + 1) * (B ((ten hp) f)) ((ten hq) f)
  --> a : 3 * (B ((L 5) ((C hp 5) f))) ((C hq 4) ((L 4) f)) - 2 * (B ((L 5) ((C hp 5) f))) ((L 5) ((C hq 5) f)) = 0
  --> b : (B ((C hp 4) ((L 4) f))) ((L 5) ((C hq 5) f)) = (9 - 5) / (5 + 1) * (2 * (B ((C hp 5) f)) ((C hq 5) f))
  --> e : (B ((ten hp) ((L 4) f))) ((ten hq) ((L 4) f)) = (8 - 4) / (4 + 1) * (2 * (B ((ten hp) f)) ((ten hq) f))
  --> ⊢ 3 * (3 * (B ((C hp 4) ((L 4) f))) ((C hq 4) ((L 4) f)) - 2 * (B ((C hp 4) ((L 4) f))) ((L 5) ((C hq 5) f))) - 2 * (3 * (B ((L 5) ((C hp 5) f))) ((C hq 4) ((L 4) f)) - 2 * (B ((L 5) ((C hp 5) f))) ((L 5) ((C hq 5) f))) = 24 * (B ((ten hp) f)) ((ten hq) f)
  linarith
end Sp
end
end

-- Module Far
section
noncomputable section
namespace Sp
open QM Finset
variable {N : ℕ}

def mol (N : ℕ) := molecule N 0 nuclei
theorem wmol (N) : Weight (mol N).potential := (regular_molecule N 0 nuclei).weight
def en : BF N := LinearMap.mk₂ ℝ (fun f g => form (mol N) f.1 g.1)
  (fun a b c => by
    --> ⊢ form (mol N) ↑(a + b) ↑c = form (mol N) ↑a ↑c + form (mol N) ↑b ↑c
    simp only [form_comm (ψ := c.1)]
    --> ⊢ form (mol N) ↑c ↑(a + b) = form (mol N) ↑c ↑a + form (mol N) ↑c ↑b
    simpa using (isL2Form_form (wmol N)).linear c.1 (tst c).trial 1 _ _ (tst a).trial (tst b).trial)
  (fun a b c => by
    --> ⊢ form (mol N) ↑(a • b) ↑c = a • form (mol N) ↑b ↑c
    simp only [form_comm (ψ := c.1)]
    --> ⊢ form (mol N) ↑c ↑(a • b) = a • form (mol N) ↑c ↑b
    have l := (isL2Form_form (wmol N)).linear c.1 (tst c).trial
    --> l : LinearOn Trial (form (mol N) ↑c)
    have z := l 1 0 0 Test.zero.trial Test.zero.trial
    --> z : form (mol N) (↑c) (1 • 0 + 0) = 1 * form (mol N) (↑c) 0 + form (mol N) (↑c) 0
    have := l a _ 0 (tst b).trial Test.zero.trial
    --> this : form (mol N) (↑c) (a • ↑b + 0) = a * form (mol N) ↑c ↑b + form (mol N) (↑c) 0
    simp at z this ⊢; /-> z : form (mol N) (↑c) 0 = 0;  this : form (mol N) (↑c) (a • ↑b) = a * form (mol N) ↑c ↑b + form (mol N) (↑c) 0  ⊢ form (mol N) (↑c) (a • ↑b) = a * form (mol N) ↑c ↑b -/ linarith)
  (fun c a b => by
    --> ⊢ form (mol N) ↑c ↑(a + b) = form (mol N) ↑c ↑a + form (mol N) ↑c ↑b
    simpa using (isL2Form_form (wmol N)).linear c.1 (tst c).trial 1 _ _ (tst a).trial (tst b).trial)
  (fun a c b => by
    --> ⊢ form (mol N) ↑c ↑(a • b) = a • form (mol N) ↑c ↑b
    have l := (isL2Form_form (wmol N)).linear c.1 (tst c).trial
    --> l : LinearOn Trial (form (mol N) ↑c)
    have z := l 1 0 0 Test.zero.trial Test.zero.trial
    --> z : form (mol N) (↑c) (1 • 0 + 0) = 1 * form (mol N) (↑c) 0 + form (mol N) (↑c) 0
    have := l a _ 0 (tst b).trial Test.zero.trial
    --> this : form (mol N) (↑c) (a • ↑b + 0) = a * form (mol N) ↑c ↑b + form (mol N) (↑c) 0
    simp at z this ⊢; linarith)
def BE (E : ℝ) : BF N := en - E • ov
theorem BE_apply (E) (f g : TT N) : BE E f g = form (mol N) f.1 g.1 - E * ∫ x, f.1 x * g.1 x := rfl

theorem coulomb_eq (x : Config N) : coulomb nuclei x =
    (∑ i, ∑ j, 1 / ‖x i - x j‖) / 2 - ∑ i, (nuclei.map fun n => n.1 / ‖x i - n.2‖).sum := by
  have s : ∑ i, ∑ j ∈ Iio i, 1 / ‖x j - x i‖ = ∑ i, ∑ j ∈ Ioi i, 1 / ‖x i - x j‖ := sum_comm' (by simp)
  have t (i) : ∑ j, 1 / ‖x i - x j‖ = ∑ j ∈ Iio i, 1 / ‖x i - x j‖ + ∑ j ∈ Ioi i, 1 / ‖x i - x j‖ := by
    simp only [← filter_gt_eq_Iio, ← filter_lt_eq_Ioi, sum_filter, ← sum_add_distrib]
    --> ⊢ ∑ j, 1 / ‖x i - x j‖ = ∑ x_1, ((if x_1 < i then 1 / ‖x i - x x_1‖ else 0) + if i < x_1 then 1 / ‖x i - x x_1‖ else 0)
    refine sum_congr rfl fun j _ => ?_
    --> j : Fin N;  x✝ : j ∈ univ
    --> ⊢ 1 / ‖x i - x j‖ = (if j < i then 1 / ‖x i - x j‖ else 0) + if i < j then 1 / ‖x i - x j‖ else 0
    rcases lt_trichotomy i j with h | rfl | h
    --> h : i < j
    · simp [h, h.not_gt]
    --> x✝ : i ∈ univ
    --> ⊢ 1 / ‖x i - x i‖ = (if i < i then 1 / ‖x i - x i‖ else 0) + if i < i then 1 / ‖x i - x i‖ else 0
    · simp
    --> h : j < i
    · simp [h, h.not_gt]
  simp only [t, sum_add_distrib, ← s, coulomb, sum_sub_distrib]
  --> ⊢ ∑ x_1, ∑ j < x_1, 1 / ‖x x_1 - x j‖ - ∑ x_1, (List.map (fun n => n.1 / ‖x x_1 - n.2‖) nuclei).sum = (∑ x_1, ∑ j < x_1, 1 / ‖x x_1 - x j‖ + ∑ i, ∑ j < i, 1 / ‖x j - x i‖) / 2 - ∑ x_1, (List.map (fun n => n.1 / ‖x x_1 - n.2‖) nuclei).sum
  simp only [norm_sub_rev]; /-> ⊢ ∑ x_1, ∑ j < x_1, 1 / ‖x x_1 - x j‖ - ∑ x_1, (List.map (fun n => n.1 / ‖n.2 - x x_1‖) nuclei).sum = (∑ x_1, ∑ j < x_1, 1 / ‖x x_1 - x j‖ + ∑ x_1, ∑ x_2 < x_1, 1 / ‖x x_1 - x x_2‖) / 2 - ∑ x_1, (List.map (fun n => n.1 / ‖n.2 - x x_1‖) nuclei).sum -/ ring

theorem BE_inv (E) : Inv (BE (N := N) E) := fun i j f g => by
  --> ⊢ ((BE E) ((sw i j) f)) ((sw i j) g) = ((BE E) f) g
  rw [BE_apply, BE_apply, ← ov_apply, ov_inv, ov_apply, form, form, ← integral_relabel (Equiv.swap i j)
    fun x => _ + (mol N).potential x * (f.1 x * g.1 x)]
  congr 2; funext x; congr 1
  --> x : Config N
  --> ⊢ ∑ i_1, ∑ k, pd (unitOf i_1 k) (↑((sw i j) f)) x * pd (unitOf i_1 k) (↑((sw i j) g)) x / (2 * (mol N).mass i_1) = ∑ i_1, ∑ k, pd (unitOf i_1 k) (↑f) (x ∘ ⇑(Equiv.swap i j)) * pd (unitOf i_1 k) (↑g) (x ∘ ⇑(Equiv.swap i j)) / (2 * (mol N).mass i_1)
  · rw [← Equiv.sum_comp (Equiv.swap i j)]
    --> ⊢ ∑ i_1, ∑ k, pd (unitOf ((Equiv.swap i j) i_1) k) (↑((sw i j) f)) x * pd (unitOf ((Equiv.swap i j) i_1) k) (↑((sw i j) g)) x / (2 * (mol N).mass ((Equiv.swap i j) i_1)) = …
    refine sum_congr rfl fun a _ => sum_congr rfl fun k _ => ?_
    --> a : Fin N;  x✝¹ : a ∈ univ;  k : Fin 3;  x✝ : k ∈ univ
    --> ⊢ pd (unitOf ((Equiv.swap i j) a) k) (↑((sw i j) f)) x * pd (unitOf ((Equiv.swap i j) a) k) (↑((sw i j) g)) x / (2 * (mol N).mass ((Equiv.swap i j) a)) = pd (unitOf a k) (↑f) (x ∘ ⇑(Equiv.swap i j)) * pd (unitOf a k) (↑g) (x ∘ ⇑(Equiv.swap i j)) / (2 * (mol N).mass a)
    rw [← pd_relabel, ← pd_relabel]; /-> ⊢ … = pd (unitOf ((Equiv.swap i j) a) k) (fun x => ↑f (x ∘ ⇑(Equiv.swap i j))) x * pd (unitOf ((Equiv.swap i j) a) k) (fun x => ↑g (x ∘ ⇑(Equiv.swap i j))) x / (2 * (mol N).mass a) -/ rfl
  --> x : Config N
  --> ⊢ (mol N).potential x * (↑((sw i j) f) x * ↑((sw i j) g) x) = (mol N).potential (x ∘ ⇑(Equiv.swap i j)) * (↑f (x ∘ ⇑(Equiv.swap i j)) * ↑g (x ∘ ⇑(Equiv.swap i j)))
  · congr 1
    --> ⊢ (mol N).potential x = (mol N).potential (x ∘ ⇑(Equiv.swap i j))
    simp only [mol, molecule, coulomb_eq]
    --> ⊢ (∑ i, ∑ j, 1 / ‖x i - x j‖) / 2 - ∑ i, (List.map (fun n => n.1 / ‖x i - n.2‖) nuclei).sum + nuclearRepulsion nuclei = (∑ i_1, ∑ j_1, 1 / ‖(x ∘ ⇑(Equiv.swap i j)) i_1 - (x ∘ ⇑(Equiv.swap i j)) j_1‖) / 2 - ∑ i_1, (List.map (fun n => n.1 / ‖(x ∘ ⇑(Equiv.swap i j)) i_1 - n.2‖) nuclei).sum + nuclearRepulsion nuclei
    congr 2
    --> ⊢ (∑ i, ∑ j, 1 / ‖x i - x j‖) / 2 = …
    · congr 1; rw [← Equiv.sum_comp (Equiv.swap i j)]
      --> ⊢ ∑ i_1, ∑ j_1, 1 / ‖x ((Equiv.swap i j) i_1) - x j_1‖ = ∑ i_1, …
      exact sum_congr rfl fun a _ => (Equiv.sum_comp (Equiv.swap i j) _).symm
    --> ⊢ ∑ i, (List.map (fun n => n.1 / ‖x i - n.2‖) nuclei).sum = ∑ i_1, (List.map (fun n => n.1 / ‖(x ∘ ⇑(Equiv.swap i j)) i_1 - n.2‖) nuclei).sum
    · exact (Equiv.sum_comp (Equiv.swap i j) _).symm

theorem BE_loc (E) : Loc (BE (N := N) E) := fun f g h => by
  --> ⊢ ((BE E) f) g = 0
  have z (x) : f.1 x * g.1 x = 0 := mul_eq_zero.2 (h x)
  have key {a b : Config N → ℝ} (v) (ca : Continuous a) (h : ∀ x, a x * b x = 0) (x) : pd v b x * a x = 0 := by
    by_cases n : a x = 0
    --> n : a x = 0
    · simp [n]
    --> n : ¬a x = 0
    have : b =ᶠ[nhds x] fun _ => 0 := (ca.continuousAt.eventually_ne n).mono fun y hy => (mul_eq_zero.1 (h y)).resolve_left hy
    --> this : b =ᶠ[nhds x] fun x => 0
    simp [pd, this.fderiv_eq]
  have d (v x) : pd v f.1 x * pd v g.1 x = 0 :=
    key v (((tst g).1.continuous_fderiv (by simp)).clm_apply continuous_const) (key v (tst f).1.continuous z) x
  simp [BE_apply, form, z, d]

theorem int_ten (p : Space → ℝ) (f : Config N → ℝ) :
    ∫ x : Config (N + 1), p (x 0) * f (Fin.tail x) = (∫ y, p y) * ∫ x, f x := by
  rw [← integral_prod_mul]
  exact (volume_preserving_piFinSuccAbove (fun _ : Fin (N + 1) => Space) 0).integral_comp' fun z => p z.1 * f z.2
theorem able_ten {p : Space → ℝ} {f : Config N → ℝ} (hp : Integrable p) (hf : Integrable f) :
    Integrable fun x : Config (N + 1) => p (x 0) * f (Fin.tail x) :=
  (volume_preserving_piFinSuccAbove (fun _ : Fin (N + 1) => Space) 0).integrable_comp_of_integrable (hp.mul_prod hf)

theorem BE_ten {p : Space → ℝ} (hp : Test p) (f : TT N) (E δ : ℝ)
    (far : ∀ y x, p y ≠ 0 → f.1 x ≠ 0 → ∀ i, 1 / ‖y - x i‖ ≤ δ) : BE E (ten hp f) (ten hp f) ≤
      (∫ y, p y ^ 2) * BE E f f + ((∫ y, gradSq p y) / 2 + N * δ * ∫ y, p y ^ 2) * ov f f := by
  have hf := tst f
  --> hf : Test ↑f
  have ht := tst (ten hp f)
  --> ht : Test ↑((ten hp) f)
  have w := wmol N
  --> w : Weight (mol N).potential
  have w' := wmol (N + 1)
  --> w' : Weight (mol (N + 1)).potential
  have d (v x : Config (N + 1)) : pd v (ten hp f).1 x =
      pd (v 0) p (x 0) * f.1 (Fin.tail x) + p (x 0) * pd (Fin.tail v) f.1 (Fin.tail x) := by
    let T : Config (N + 1) →L[ℝ] Config N := .pi fun i => .proj i.succ
    have a := (hp.1.differentiable (by simp) _).hasFDerivAt.comp x (hasFDerivAt_apply (𝕜 := ℝ) 0 x)
    --> a : HasFDerivAt (p ∘ fun f => f 0) (fderiv ℝ p (x 0) ∘SL ContinuousLinearMap.proj 0) x
    have b := (hf.1.differentiable (by simp) _).hasFDerivAt.comp x T.hasFDerivAt
    --> b : HasFDerivAt (↑f ∘ ⇑T) (fderiv ℝ (↑f) (T x) ∘SL T) x
    have : HasFDerivAt (ten hp f).1 _ x := a.mul b
    --> this : HasFDerivAt (↑((ten hp) f)) ((p ∘ fun f => f 0) x • fderiv ℝ (↑f) (T x) ∘SL T + ↑f (Fin.tail x) • fderiv ℝ p (x 0) ∘SL ContinuousLinearMap.proj 0) x
    rw [pd, this.fderiv]
    --> ⊢ ((p ∘ fun f => f 0) x • fderiv ℝ (↑f) (T x) ∘SL T + ↑f (Fin.tail x) • fderiv ℝ p (x 0) ∘SL ContinuousLinearMap.proj 0) v = …
    change p (x 0) * pd (Fin.tail v) f.1 (Fin.tail x) + f.1 (Fin.tail x) * pd (v 0) p (x 0) = _
    --> ⊢ … + ↑f (Fin.tail x) * pd (v 0) p (x 0) = pd (v 0) p (x 0) * ↑f (Fin.tail x) + p (x 0) * pd (Fin.tail v) (↑f) (Fin.tail x)
    ring
  let e (x : Config N) := ∑ i, ∑ k, pd (unitOf i k) f.1 x * pd (unitOf i k) f.1 x / (2 * (mol N).mass i) + (mol N).potential x * (f.1 x * f.1 x)
  have i1 := able_ten (p := fun y => p y ^ 2) (f := e) (by fun_prop) (by unfold e; /-> ⊢ Integrable (fun x => ∑ i, ∑ k, pd (unitOf i k) (↑f) x * pd (unitOf i k) (↑f) x / (2 * (mol N).mass i) + (mol N).potential x * (↑f x * ↑f x)) volume -/ fun_prop)
  --> i1 : Integrable (fun x => p (x 0) ^ 2 * e (Fin.tail x)) volume
  have i2 := able_ten (p := fun y => gradSq p y / 2 + N * δ * p y ^ 2) (f := fun x => f.1 x * f.1 x) (by fun_prop) (by fun_prop)
  --> i2 : Integrable (fun x => (gradSq p (x 0) / 2 + ↑N * δ * p (x 0) ^ 2) * (↑f (Fin.tail x) * ↑f (Fin.tail x))) volume
  have : form (mol (N + 1)) (ten hp f).1 (ten hp f).1 ≤ _ := integral_mono (by fun_prop) (i1.add i2) fun x => ?_
  --> this : form (mol (N + 1)) ↑((ten hp) f) ↑((ten hp) f) ≤ ∫ (x : Config (N + 1)), ((fun x => p (x 0) ^ 2 * e (Fin.tail x)) + fun x => (gradSq p (x 0) / 2 + ↑N * δ * p (x 0) ^ 2) * (↑f (Fin.tail x) * ↑f (Fin.tail x))) x
  · rw [integral_add' i1 i2, int_ten (fun y => p y ^ 2) e, int_ten (fun y => gradSq p y / 2 + N * δ * p y ^ 2) fun x => f.1 x * f.1 x,
      integral_add (f := fun y => gradSq p y / 2) (by fun_prop) (by fun_prop), integral_div, integral_const_mul] at this
    --> this : … ≤ ((∫ (y : Space), p y ^ 2) * ∫ (x : Config N), e x) + ((∫ (a : Space), gradSq p a) / 2 + ↑N * δ * ∫ (a : Space), p a ^ 2) * ∫ (x : Config N), ↑f x * ↑f x
    have n : ∫ x, (ten hp f).1 x * (ten hp f).1 x = (∫ y, p y ^ 2) * ∫ x, f.1 x * f.1 x := by
      rw [← int_ten]; congr 1; funext x; rw [ten_apply]; /-> x : Config (N + 1)  ⊢ p (x 0) * ↑f (Fin.tail x) * (p (x 0) * ↑f (Fin.tail x)) = p (x 0) ^ 2 * (↑f (Fin.tail x) * ↑f (Fin.tail x)) -/ ring
    rw [BE_apply, BE_apply, n, ov_apply, show form (mol N) f.1 f.1 = ∫ x, e x from rfl]; /-> ⊢ form (mol (N + 1)) ↑((ten hp) f) ↑((ten hp) f) - E * ((∫ (y : Space), p y ^ 2) * ∫ (x : Config N), ↑f x * ↑f x) ≤ (∫ (y : Space), p y ^ 2) * ((∫ (x : Config N), e x) - E * ∫ (x : Config N), ↑f x * ↑f x) + … * ∫ (x : Config N), ↑f x * ↑f x -/ linarith
  --> x : Config (N + 1)
  --> ⊢ ∑ i, ∑ k, pd (unitOf i k) (↑((ten hp) f)) x * pd (unitOf i k) (↑((ten hp) f)) x / (2 * (mol (N + 1)).mass i) + (mol (N + 1)).potential x * (↑((ten hp) f) x * ↑((ten hp) f) x) ≤ ((fun x => p (x 0) ^ 2 * e (Fin.tail x)) + fun x => (gradSq p (x 0) / 2 + ↑N * δ * p (x 0) ^ 2) * (↑f (Fin.tail x) * ↑f (Fin.tail x))) x
  have t0 (k) : Fin.tail (unitOf (0 : Fin (N + 1)) k) = 0 := by funext i; /-> i : Fin N  ⊢ Fin.tail (unitOf 0 k) i = 0 i -/ simp [Fin.tail, unitOf]
  have t1 (i : Fin N) (k) : Fin.tail (unitOf i.succ k) = unitOf i k := by funext j; /-> j : Fin N  ⊢ Fin.tail (unitOf i.succ k) j = unitOf i k j -/ simp [Fin.tail, unitOf, Pi.single_apply]
  have kin : ∑ i, ∑ k, pd (unitOf i k) (ten hp f).1 x * pd (unitOf i k) (ten hp f).1 x / (2 * (mol (N + 1)).mass i) =
      gradSq p (x 0) / 2 * f.1 (Fin.tail x) ^ 2 + p (x 0) ^ 2 * ∑ i, ∑ k,
        pd (unitOf i k) f.1 (Fin.tail x) * pd (unitOf i k) f.1 (Fin.tail x) / (2 * (mol N).mass i) := by
    rw [Fin.sum_univ_succ]; simp only [d, t0, t1, gradSq, mul_sum, sum_div, sum_mul, mol, molecule]
    congr 1
    --> ⊢ ∑ k, (pd (unitOf 0 k 0) p (x 0) * ↑f (Fin.tail x) + p (x 0) * pd 0 (↑f) (Fin.tail x)) * (pd (unitOf 0 k 0) p (x 0) * ↑f (Fin.tail x) + p (x 0) * pd 0 (↑f) (Fin.tail x)) / (2 * 1) = ∑ i, pd (unit i) p (x 0) ^ 2 / 2 * ↑f (Fin.tail x) ^ 2
    · exact sum_congr rfl fun k _ => by simp [unitOf, pd]; /-> k : Fin 3;  x✝ : k ∈ univ  ⊢ (fderiv ℝ p (x 0)) (unit k) * ↑f (Fin.tail x) * ((fderiv ℝ p (x 0)) (unit k) * ↑f (Fin.tail x)) / 2 = (fderiv ℝ p (x 0)) (unit k) ^ 2 / 2 * ↑f (Fin.tail x) ^ 2 -/ ring
    --> ⊢ ∑ x_1, ∑ k, (pd (unitOf x_1.succ k 0) p (x 0) * ↑f (Fin.tail x) + p (x 0) * pd (unitOf x_1 k) (↑f) (Fin.tail x)) * (pd (unitOf x_1.succ k 0) p (x 0) * ↑f (Fin.tail x) + p (x 0) * pd (unitOf x_1 k) (↑f) (Fin.tail x)) / (2 * 1) = ∑ x_1, ∑ i, p (x 0) ^ 2 * (pd (unitOf x_1 i) (↑f) (Fin.tail x) * pd (unitOf x_1 i) (↑f) (Fin.tail x) / (2 * 1))
    · exact sum_congr rfl fun i _ => sum_congr rfl fun k _ => by simp [unitOf, pd]; /-> i : Fin N;  x✝¹ : i ∈ univ;  k : Fin 3;  x✝ : k ∈ univ  ⊢ p (x 0) * (fderiv ℝ (↑f) (Fin.tail x)) (Pi.single i (unit k)) * (p (x 0) * (fderiv ℝ (↑f) (Fin.tail x)) (Pi.single i (unit k))) / 2 = p (x 0) ^ 2 * ((fderiv ℝ (↑f) (Fin.tail x)) (Pi.single i (unit k)) * (fderiv ℝ (↑f) (Fin.tail x)) (Pi.single i (unit k)) / 2) -/ ring
  have pot : ((mol (N + 1)).potential x - (mol N).potential (Fin.tail x) - N * δ) * (p (x 0) * f.1 (Fin.tail x)) ^ 2 ≤ 0 := by
    by_cases h : p (x 0) * f.1 (Fin.tail x) = 0
    --> h : p (x 0) * ↑f (Fin.tail x) = 0
    · simp [h]
    --> h : ¬p (x 0) * ↑f (Fin.tail x) = 0
    refine mul_nonpos_of_nonpos_of_nonneg ?_ (sq_nonneg _)
    --> ⊢ (mol (N + 1)).potential x - (mol N).potential (Fin.tail x) - ↑N * δ ≤ 0
    have a := sum_le_sum fun i (_ : i ∈ univ) => far _ _ (left_ne_zero_of_mul h) (right_ne_zero_of_mul h) i
    --> a : ∑ i, 1 / ‖x 0 - Fin.tail x i‖ ≤ ∑ i, δ
    have b : 0 ≤ (nuclei.map fun n => n.1 / ‖x 0 - n.2‖).sum := by simp [nuclei]; /-> ⊢ 0 ≤ 7 / ‖x 0 - !₂[-0.536, -0.272, 0]‖ + (‖x 0 - !₂[-0.794, 1.746, 0]‖⁻¹ + 2 / ‖x 0 - !₂[2.274, 8e-2, 0]‖) -/ positivity
    simp only [mol, molecule, coulomb_eq, Fin.sum_univ_succ (n := N), sum_add_distrib, Fin.tail, norm_sub_rev _ (x 0),
      sub_self, norm_zero, div_zero, sum_const, card_univ, Fintype.card_fin, nsmul_eq_mul] at a ⊢
    --> a : ∑ i, 1 / ‖x 0 - x i.succ‖ ≤ ↑N * δ
    --> ⊢ (0 + ∑ i, 1 / ‖x 0 - x i.succ‖ + (∑ x_1, 1 / ‖x 0 - x x_1.succ‖ + ∑ x_1, ∑ i, 1 / ‖x x_1.succ - x i.succ‖)) / 2 - ((List.map (fun n => n.1 / ‖x 0 - n.2‖) nuclei).sum + ∑ i, (List.map (fun n => n.1 / ‖x i.succ - n.2‖) nuclei).sum) + nuclearRepulsion nuclei - ((∑ x_1, ∑ i, 1 / ‖x x_1.succ - x i.succ‖) / 2 - ∑ i, (List.map (fun n => n.1 / ‖x i.succ - n.2‖) nuclei).sum + nuclearRepulsion nuclei) - ↑N * δ ≤ 0
    linarith
  simp only [Pi.add_apply]
  --> ⊢ … ≤ p (x 0) ^ 2 * e (Fin.tail x) + …
  rw [kin]; simp only [e, ten_apply]; linarith

theorem bumps (ε r : ℝ) (hε : 0 < ε) : ∃ p : ℕ → Space → ℝ, (∀ a, Test (p a)) ∧ (∀ a, 0 < ∫ y, p a y ^ 2) ∧
    (∀ a, ∫ y, gradSq (p a) y ≤ ε * ∫ y, p a y ^ 2) ∧ (∀ a y, p a y ≠ 0 → r < ‖y‖) ∧
    ∀ a b y, p a y ≠ 0 → p b y ≠ 0 → a = b := by
  let b : ContDiffBump (0 : Space) := ⟨1 / 4, 1 / 2, by norm_num, by norm_num⟩
  have hb : Test b := ⟨b.contDiff, b.hasCompactSupport⟩
  have pos : 0 < ∫ y, b y ^ 2 := Continuous.integral_pos_of_hasCompactSupport_nonneg_nonzero (x := 0) (b.continuous.pow 2)
    (hb.2.comp_left (g := fun t : ℝ => t ^ 2) (by simp)) (fun _ => sq_nonneg _) (by rw [b.one_of_mem_closedBall] <;> simp [b])
  obtain ⟨s, hs, lt⟩ := exists_pos_mul_lt (mul_pos hε pos) (∫ y, gradSq b y)
  --> s : ℝ;  hs : 0 < s;  lt : (∫ (y : Space), gradSq (↑b) y) * s < ε * ∫ (y : Space), ↑b y ^ 2
  obtain ⟨t, ht, rfl⟩ : ∃ t, 0 < t ∧ t ^ 2 = s := ⟨√s, by positivity, Real.sq_sqrt hs.le⟩
  let c (a : ℕ) : Space := -(t * r + a + 1) • unit 0
  have sim (a f) := similarity₁ (.refl ℝ Space) (c a) ht f
  --> sim : ∀ (a : ℕ) (f : Space → ℝ), ∫ (y : Space), f (t • (LinearIsometryEquiv.refl ℝ Space) y + c a) = (∫ (y : Space), f y) / t ^ 3 ∧ (Test f → Test fun y => f (t • (LinearIsometryEquiv.refl ℝ Space) y + c a)) ∧ ∀ (y : Space), gradSq (fun y => f (t • (LinearIsometryEquiv.refl ℝ Space) y + c a)) y = t ^ 2 * gradSq f (t • (LinearIsometryEquiv.refl ℝ Space) y + c a)
  simp only [LinearIsometryEquiv.coe_refl, id] at sim
  --> sim : ∀ (a : ℕ) (f : Space → ℝ), ∫ (y : Space), f (t • y + c a) = (∫ (y : Space), f y) / t ^ 3 ∧ (Test f → Test fun y => f (t • y + c a)) ∧ ∀ (y : Space), gradSq (fun y => f (t • y + c a)) y = t ^ 2 * gradSq f (t • y + c a)
  have supp (a y) (h : b (t • y + c a) ≠ 0) : |t * y 0 - (t * r + a + 1)| < 1 / 2 := by
    have : t • y + c a ∈ Function.support b := h
    rw [b.support_eq, mem_ball_zero_iff] at this
    --> this : ‖t • y + c a‖ < b.rOut
    refine lt_of_le_of_lt (le_of_eq_of_le ?_ (PiLp.norm_apply_le (t • y + c a) 0)) this
    --> ⊢ |t * y.ofLp 0 - (t * r + ↑a + 1)| = ‖(t • y + c a).ofLp 0‖
    simp [c, unit]; /-> ⊢ |t * y.ofLp 0 - (t * r + ↑a + 1)| = |t * y.ofLp 0 + (-1 + (-↑a + -(t * r)))| -/ ring_nf
  refine ⟨fun a y => b (t • y + c a), fun a => (sim a b).2.1 hb, fun a => ?_, fun a => ?_, fun a y h => ?_, fun a a' y h h' => ?_⟩
  --> a : ℕ  ⊢ 0 < ∫ (y : Space), (fun a y => ↑b (t • y + c a)) a y ^ 2
  · rw [(sim a fun y => b y ^ 2).1]; /-> ⊢ 0 < (∫ (y : Space), ↑b y ^ 2) / t ^ 3 -/ positivity
  --> a : ℕ
  --> ⊢ ∫ (y : Space), gradSq ((fun a y => ↑b (t • y + c a)) a) y ≤ ε * ∫ (y : Space), (fun a y => ↑b (t • y + c a)) a y ^ 2
  · simp only [(sim a b).2.2, integral_const_mul]
    --> ⊢ t ^ 2 * ∫ (a_1 : Space), gradSq (↑b) (t • a_1 + c a) ≤ ε * ∫ (y : Space), ↑b (t • y + c a) ^ 2
    rw [(sim a fun y => b y ^ 2).1, (sim a _).1, ← mul_div_assoc, ← mul_div_assoc]
    --> ⊢ (t ^ 2 * ∫ (y : Space), gradSq (↑b) y) / t ^ 3 ≤ (ε * ∫ (y : Space), ↑b y ^ 2) / t ^ 3
    gcongr ?_ / _; /-> ⊢ t ^ 2 * ∫ (y : Space), gradSq (↑b) y ≤ ε * ∫ (y : Space), ↑b y ^ 2 -/ linarith
  --> a : ℕ;  y : Space;  h : (fun a y => ↑b (t • y + c a)) a y ≠ 0  ⊢ r < ‖y‖
  · have := (abs_lt.1 (supp a y h)).1
    --> this : -(1 / 2) < t * y.ofLp 0 - (t * r + ↑a + 1)
    refine lt_of_lt_of_le ?_ ((le_abs_self _).trans (PiLp.norm_apply_le y 0))
    --> ⊢ r < y.ofLp 0
    have : (0 : ℝ) ≤ a := by positivity
    nlinarith
  --> a a' : ℕ;  y : Space;  h : (fun a y => ↑b (t • y + c a)) a y ≠ 0
  --> h' : (fun a y => ↑b (t • y + c a)) a' y ≠ 0  ⊢ a = a'
  · have := abs_lt.1 (supp a y h); have := abs_lt.1 (supp a' y h')
    --> this✝ : -(1 / 2) < t * y.ofLp 0 - (t * r + ↑a + 1) ∧ t * y.ofLp 0 - (t * r + ↑a + 1) < 1 / 2
    --> this : -(1 / 2) < t * y.ofLp 0 - (t * r + ↑a' + 1) ∧ t * y.ofLp 0 - (t * r + ↑a' + 1) < 1 / 2
    have : a < a' + 1 := by rify; /-> ⊢ ↑a < ↑a' + 1 -/ linarith
    have : a' < a + 1 := by rify; /-> ⊢ ↑a' < ↑a + 1 -/ linarith
    omega

theorem radius (f : TT N) : ∃ r, ∀ x, f.1 x ≠ 0 → ∀ i, ‖x i‖ ≤ r := by
  obtain ⟨r, h⟩ := (tst f).2.isBounded.exists_norm_le
  --> r : ℝ;  h : ∀ x ∈ tsupport ↑f, ‖x‖ ≤ r
  exact ⟨r, fun x hx i => (norm_le_pi_norm x i).trans (h x (subset_tsupport _ hx))⟩

theorem distant {E} (f g : TT 8) (neg : BE E f f < 0) : ∃ (p : ℕ → Space → ℝ) (hp : ∀ a, Test (p a)),
    (∀ a, Far (p a) f ∧ Far (p a) g) ∧ (∀ a, BE E (ten (hp a) f) (ten (hp a) f) < 0) ∧
    ∀ a b, a ≠ b → BE E (ten (hp a) f) (ten (hp b) f) = 0 := by
  obtain ⟨r, hr⟩ := radius f
  --> r : ℝ;  hr : ∀ (x : Config 8), ↑f x ≠ 0 → ∀ (i : Fin 8), ‖x i‖ ≤ r
  obtain ⟨s, hs⟩ := radius g
  --> s : ℝ;  hs : ∀ (x : Config 8), ↑g x ≠ 0 → ∀ (i : Fin 8), ‖x i‖ ≤ s
  obtain ⟨ε, hε, lt⟩ := exists_pos_mul_lt (neg_pos.2 neg) (17 / 2 * ov f f)
  --> ε : ℝ;  hε : 0 < ε;  lt : 17 / 2 * (ov f) f * ε < -((BE E) f) f
  obtain ⟨p, hp, pos, kin, far, dis⟩ := bumps ε (max r s + 1 / ε) hε
  --> p : ℕ → Space → ℝ;  hp : ∀ (a : ℕ), Test (p a);  pos : ∀ (a : ℕ), 0 < ∫ (y : Space), p a y ^ 2
  --> kin : ∀ (a : ℕ), ∫ (y : Space), gradSq (p a) y ≤ ε * ∫ (y : Space), p a y ^ 2
  --> far : ∀ (a : ℕ) (y : Space), p a y ≠ 0 → max r s + 1 / ε < ‖y‖
  --> dis : ∀ (a b : ℕ) (y : Space), p a y ≠ 0 → p b y ≠ 0 → a = b
  have := le_max_left r s; have := le_max_right r s; have := one_div_pos.2 hε
  --> this✝¹ : r ≤ max r s;  this✝ : s ≤ max r s;  this : 0 < 1 / ε
  refine ⟨p, hp, fun a => ⟨fun x h i => ?_, fun x h i => ?_⟩, fun a => ?_, fun a b n => BE_loc _ _ _ fun x => ?_⟩
  --> a : ℕ;  x : Config 8;  h : ↑f x ≠ 0;  i : Fin 8  ⊢ p a (x i) = 0
  · by_contra c; /-> c : ¬p a (x i) = 0  ⊢ False -/ linarith [far a _ c, hr x h i]
  --> a : ℕ;  x : Config 8;  h : ↑g x ≠ 0;  i : Fin 8  ⊢ p a (x i) = 0
  · by_contra c; linarith [far a _ c, hs x h i]
  --> a : ℕ  ⊢ ((BE E) ((ten ⋯) f)) ((ten ⋯) f) < 0
  · refine (BE_ten (hp a) f E ε fun y x hy hx i => ?_).trans_lt ?_
    --> y : Space;  x : Config 8;  hy : p a y ≠ 0;  hx : ↑f x ≠ 0;  i : Fin 8  ⊢ 1 / ‖y - x i‖ ≤ ε
    · have : 1 / ε ≤ ‖y - x i‖ := by linarith [far a y hy, hr x hx i, norm_sub_norm_le y (x i)]
      rwa [one_div_le (by linarith) hε]
    --> ⊢ (∫ (y : Space), p a y ^ 2) * ((BE E) f) f + ((∫ (y : Space), gradSq (p a) y) / 2 + ↑8 * ε * ∫ (y : Space), p a y ^ 2) * (ov f) f < 0
    · have n : 0 ≤ ov f f := integral_nonneg fun _ => mul_self_nonneg _
      have := mul_le_mul_of_nonneg_right (kin a) n
      --> this : (∫ (y : Space), gradSq (p a) y) * (ov f) f ≤ (ε * ∫ (y : Space), p a y ^ 2) * (ov f) f
      have := mul_lt_mul_of_pos_right lt (pos a)
      --> this : 17 / 2 * (ov f) f * ε * ∫ (y : Space), p a y ^ 2 < -((BE E) f) f * ∫ (y : Space), p a y ^ 2
      push_cast; /-> ⊢ … + ((∫ (y : Space), gradSq (p a) y) / 2 + 8 * ε * ∫ (y : Space), p a y ^ 2) * (ov f) f < 0 -/ linarith
  --> a b : ℕ;  n : a ≠ b;  x : Config (8 + 1)  ⊢ ↑((ten ⋯) f) x = 0 ∨ ↑((ten ⋯) f) x = 0
  · simp only [ten_apply]; have := dis a b (x 0); /-> this : p a (x 0) ≠ 0 → p b (x 0) ≠ 0 → a = b  ⊢ p a (x 0) * ↑f (Fin.tail x) = 0 ∨ p b (x 0) * ↑f (Fin.tail x) = 0 -/ grind

theorem allowed {f : TT 9} (h : Pa 5 f ∧ R 5 f = 0) : states.Allowed f.1 := by
  refine ⟨pa_iff.1 h.1, fun j hj x => ?_⟩
  --> j : Fin 9;  hj : 5 ≤ ↑j;  x : Fin 9 → Space  ⊢ ↑f x = ∑ i with ↑i < 5, ↑f (x ∘ ⇑(Equiv.swap i j))
  have e : f = ∑ i ∈ lo 9 5, sw i 5 f := sub_eq_zero.1 ((A_apply ..).symm.trans h.2)
  have : f = ∑ i ∈ lo 9 5, sw i j f := by
    by_cases n : 5 = j
    --> n : 5 = j
    · rwa [← n]
    --> n : ¬5 = j
    have s := h.1.2 5 (by simp) j (by simpa) n
    --> s : (sw 5 j) f = -f
    have := congrArg (sw 5 j) e
    --> this : (sw 5 j) f = (sw 5 j) (∑ i ∈ lo 9 5, (sw i 5) f)
    rw [s, map_sum, sum_congr rfl (g := fun i => -sw i j f)] at this
    --> this : -f = ∑ i ∈ lo 9 5, -(sw i j) f
    · simpa using this
    --> this : -f = ∑ x ∈ lo 9 5, (sw 5 j) ((sw x 5) f)  ⊢ ∀ x ∈ lo 9 5, (sw 5 j) ((sw x 5) f) = -(sw x j) f
    intro i hi
    --> i : Fin 9;  hi : i ∈ lo 9 5  ⊢ (sw 5 j) ((sw i 5) f) = -(sw i j) f
    rw [sw_conj, s, Equiv.swap_apply_left, Equiv.swap_apply_of_ne_of_ne (by grind) (by grind), map_neg]
  simpa [sw_apply, lo] using congrArg (fun g : TT 9 => g.1 x) this

theorem reg_states {f : TT 9} (h : Pa 5 f ∧ R 5 f = 0) (n : f ≠ 0) : Regular states := by
  refine (regular_molecule 9 5 nuclei).restrict ((tst f).admits (allowed h)) ?_ fun t f g _ _ hf hg j hj x => ?_
  --> ⊢ 0 < ∫ (x : Config 9), ↑f x ^ 2
  · simp only [sq]
    --> ⊢ 0 < ∫ (x : Config 9), ↑f x * ↑f x
    exact lt_of_le_of_ne (integral_nonneg fun _ => mul_self_nonneg _) fun z => n (ov_zero z.symm)
  --> h : Pa 5 f✝ ∧ (R 5) f✝ = 0;  n : f✝ ≠ 0;  t : ℝ;  f g : Config 9 → ℝ;  x✝¹ : Test f;  x✝ : Test g
  --> hf : PureSpin 5 f;  hg : PureSpin 5 g;  j : Fin 9;  hj : 5 ≤ ↑j;  x : Fin 9 → Space
  --> ⊢ (fun x => t * f x + g x) x = ∑ i with ↑i < 5, (fun x => t * f x + g x) (x ∘ ⇑(Equiv.swap i j))
  · simp only [sum_add_distrib, ← mul_sum, ← hf j hj x, ← hg j hj x]

theorem no_family (F : ℕ → TT 9) (ok : ∀ a, Pa 5 (F a) ∧ R 5 (F a) = 0)
    (neg : ∀ a, BE (states.level 99) (F a) (F a) < 0) (off : ∀ a b, a ≠ b → BE (states.level 99) (F a) (F b) = 0) : False := by
  have reg := reg_states (ok 0) fun z => by simpa [z] using neg 0
  --> reg : Regular states
  obtain ⟨m, -, hm⟩ := exists_max_image (range 100) (fun a => BE (states.level 99) (F a) (F a)) (by simp)
  --> m : ℕ
  --> hm : ∀ x' ∈ range 100, ((BE (states.level 99)) (F x')) (F x') ≤ ((BE (states.level 99)) (F m)) (F m)
  refine lt_irrefl _ (reg.level_lt (k := 99) (u := fun a => (F a).1) (fun a _ => (tst _).admits (allowed (ok a)))
    (neg_pos.2 (neg m)) fun x => sum_nonneg fun i hi => sum_nonneg fun j _ => ?_).1
  --> x : ℕ → ℝ;  i : ℕ;  hi : i ∈ range (99 + 1);  j : ℕ;  x✝ : j ∈ range (99 + 1)
  --> ⊢ 0 ≤ x i * (fun i j => (states.level 99 * ∫ (x : Config 9), ↑(F i) x * ↑(F j) x) - form states ↑(F i) ↑(F j) - if i = j then -((BE (states.level 99)) (F m)) (F m) else 0) i j * x j
  have e : states.level 99 * (∫ x, (F i).1 x * (F j).1 x) - form states (F i).1 (F j).1 = -BE (states.level 99) (F i) (F j) := by
    rw [BE_apply, neg_sub]; /-> ⊢ … = (states.level 99 * ∫ (x : Config 9), ↑(F i) x * ↑(F j) x) - form (mol 9) ↑(F i) ↑(F j) -/ rfl
  simp only [e]
  --> ⊢ 0 ≤ x i * (-((BE (states.level 99)) (F i)) (F j) - …) * x j
  split_ifs with h
  --> h : i = j
  --> ⊢ 0 ≤ x i * (-((BE (states.level 99)) (F i)) (F j) - -((BE (states.level 99)) (F m)) (F m)) * x j
  · subst h; /-> e : (states.level 99 * ∫ (x : Config 9), ↑(F i) x * ↑(F i) x) - form states ↑(F i) ↑(F i) = -((BE (states.level 99)) (F i)) (F i)  ⊢ 0 ≤ x i * (-((BE (states.level 99)) (F i)) (F i) - -((BE (states.level 99)) (F m)) (F m)) * x i -/ nlinarith [mul_le_mul_of_nonneg_left (hm i hi) (mul_self_nonneg (x i))]
  --> h : ¬i = j  ⊢ 0 ≤ x i * (-((BE (states.level 99)) (F i)) (F j) - 0) * x j
  · simp [off i j h]

theorem singlet_ge {f : TT 8} (h : Pa 4 f ∧ R 4 f = 0) : 0 ≤ BE (states.level 99) f f := by
  by_contra! n
  --> n : ((BE (states.level 99)) f) f < 0  ⊢ False
  obtain ⟨p, hp, far, neg, off⟩ := distant f f n
  --> p : ℕ → Space → ℝ;  hp : ∀ (a : ℕ), Test (p a);  far : ∀ (a : ℕ), Far (p a) f ∧ Far (p a) f
  --> neg : ∀ (a : ℕ), ((BE (states.level 99)) ((ten ⋯) f)) ((ten ⋯) f) < 0
  --> off : ∀ (a b : ℕ), a ≠ b → ((BE (states.level 99)) ((ten ⋯) f)) ((ten ⋯) f) = 0
  have e (a b) := BCC (hp a) (hp b) (BE_inv (states.level 99)) (BE_loc _) 4 h.1 (far b).1
  --> e : ∀ (a b : ℕ), ((BE (states.level 99)) ((C ⋯ ↑4) f)) ((C ⋯ ↑4) f) = (↑↑4 + 1) * ((BE (states.level 99)) ((ten ⋯) f)) ((ten ⋯) f)
  refine no_family (fun a => C (hp a) (4 : Fin 8) f) (fun a => ⟨paC _ h.1, (RC _ 4 h.1).trans (by simp [h.2])⟩) (fun a => ?_) fun a b n => ?_
  --> a : ℕ  ⊢ ((BE (states.level 99)) ((C ⋯ ↑4) f)) ((C ⋯ ↑4) f) < 0
  · rw [e]; /-> ⊢ (↑↑4 + 1) * ((BE (states.level 99)) ((ten ⋯) f)) ((ten ⋯) f) < 0 -/ exact mul_neg_of_pos_of_neg (by positivity) (neg a)
  --> a b : ℕ;  n : a ≠ b  ⊢ ((BE (states.level 99)) ((C ⋯ ↑4) f)) ((C ⋯ ↑4) f) = 0
  · rw [e, off a b n, mul_zero]

theorem triplet_ge {f : TT 8} (h : Pa 5 f ∧ R 5 f = 0) : 0 ≤ BE (states.level 99) f f := by
  by_contra! n
  --> n : ((BE (states.level 99)) f) f < 0  ⊢ False
  obtain ⟨p, hp, far, neg, off⟩ := distant f (L 4 f) n
  --> p : ℕ → Space → ℝ;  hp : ∀ (a : ℕ), Test (p a);  far : ∀ (a : ℕ), Far (p a) f ∧ Far (p a) ((L 4) f)
  --> neg : ∀ (a : ℕ), ((BE (states.level 99)) ((ten ⋯) f)) ((ten ⋯) f) < 0
  --> off : ∀ (a b : ℕ), a ≠ b → ((BE (states.level 99)) ((ten ⋯) f)) ((ten ⋯) f) = 0
  have e (a b) := BDD (hp a) (hp b) (BE_inv (states.level 99)) (BE_loc _) h.1 h.2 (far b).1 (far b).2
  --> e : ∀ (a b : ℕ), ((BE (states.level 99)) (D ⋯ f)) (D ⋯ f) = 24 * ((BE (states.level 99)) ((ten ⋯) f)) ((ten ⋯) f)
  refine no_family (fun a => D (hp a) f) (fun a => D_ok _ h.1 h.2) (fun a => ?_) fun a b n => ?_
  --> a : ℕ  ⊢ ((BE (states.level 99)) (D ⋯ f)) (D ⋯ f) < 0
  · rw [e]; /-> ⊢ 24 * ((BE (states.level 99)) ((ten ⋯) f)) ((ten ⋯) f) < 0 -/ exact mul_neg_of_pos_of_neg (by positivity) (neg a)
  --> a b : ℕ;  n : a ≠ b  ⊢ ((BE (states.level 99)) (D ⋯ f)) (D ⋯ f) = 0
  · rw [e, off a b n, mul_zero]

/-- A function that is orthogonal to all states of spin at least 1. -/
def Closed (Φ : Config 8 → ℝ) : Prop := ∀ g : TT 8, Pa 5 g → ∫ x, Φ x * (L 4 g).1 x = 0

theorem closed_of_symm {Φ : Config 8 → ℝ} (hΦ : Trial Φ)
    (s : ∀ i j : Fin 8, j.val = i + 4 → ∀ x, Φ (x ∘ Equiv.swap i j) = Φ x) : Closed Φ := by
  intro g hg
  --> g : ↥(TT 8);  hg : Pa 5 g  ⊢ ∫ (x : Config 8), Φ x * ↑((L 4) g) x = 0
  have z (f : TT 8) (i j : Fin 8) (e : j.val = i + 4) (a : sw i j f = -f) : ∫ x, Φ x * f.1 x = 0 := by
    have := integral_relabel (Equiv.swap i j) fun x => Φ x * f.1 x
    --> this : ∫ (x : Config 8), Φ (x ∘ ⇑(Equiv.swap i j)) * ↑f (x ∘ ⇑(Equiv.swap i j)) = ∫ (x : Config 8), Φ x * ↑f x
    simp only [s i j e, ← sw_apply, a] at this
    --> this : ∫ (x : Config 8), Φ x * ↑(-f) x = ∫ (x : Config 8), Φ x * ↑f x
    simp [integral_neg] at this; /-> this : -∫ (a : Config 8), Φ a * ↑f a = ∫ (x : Config 8), Φ x * ↑f x -/ linarith
  have i (f : TT 8) : Integrable fun x => Φ x * f.1 x := by have := tst f; /-> this : Test ↑f -/ fun_prop
  simp only [L, A_apply, Submodule.coe_sub, Submodule.coe_sum, Pi.sub_apply, Finset.sum_apply, mul_sub, mul_sum]
  --> ⊢ ∫ (x : Config 8), Φ x * ↑g x - ∑ i ∈ hi 8 (↑4 + 1), Φ x * ↑((sw i 4) g) x = 0
  rw [integral_sub (i _) (integrable_finsetSum _ fun _ _ => i _), integral_finsetSum _ fun _ _ => i _,
    z g 0 4 rfl (hg.1 _ (by simp) _ (by simp) (by simp)), sum_eq_zero, sub_zero]
  --> ⊢ ∀ x ∈ hi 8 (↑4 + 1), ∫ (a : Config 8), Φ a * ↑((sw x 4) g) a = 0
  intro j hj
  --> j : Fin 8;  hj : j ∈ hi 8 (↑4 + 1)  ⊢ ∫ (a : Config 8), Φ a * ↑((sw j 4) g) a = 0
  have hj : 5 ≤ j.val := by simpa using hj
  obtain ⟨i, e⟩ : ∃ i : Fin 8, j.val = i + 4 := ⟨⟨j - 4, by omega⟩, by simp; /-> ⊢ ↑j = ↑j - 4 + 4 -/ omega⟩
  refine z _ i j e ?_
  --> ⊢ (sw i j) ((sw j 4) g) = -(sw j 4) g
  have := sw_conj j 4 i 4 g
  --> this : (sw j 4) ((sw i 4) g) = (sw ((Equiv.swap j 4) i) ((Equiv.swap j 4) 4)) ((sw j 4) g)
  rw [hg.1 i (by simp; omega) 4 (by simp) (by omega), Equiv.swap_apply_right, Equiv.swap_apply_of_ne_of_ne (by omega) (by omega)] at this
  --> this : (sw j 4) (-g) = (sw i j) ((sw j 4) g)
  simpa using this.symm

/-- The lower bound on the binding energy. -/
theorem binding_lower {Eq d : ℝ} (hd : 0 ≤ d) (hq : ∀ u, 6 ≤ u → u ≤ 8 → AtLeast (molecule 8 u nuclei) Eq)
    {Φ ψ : Config 8 → ℝ} (hΦ : Trial Φ) (cl : Closed Φ) {w : ℝ}
    (bes : ∀ f, Test f → Pauli 4 f → w * (∫ x, Φ x * f x) ^ 2 ≤ ∫ x, f x ^ 2) (hw : 0 ≤ w)
    (hψ : Trial ψ) (pψ : Pauli 4 ψ)
    (h : form (molecule 8 4 nuclei) ψ ψ < Eq * (∫ x, ψ x ^ 2) + d * (w * (∫ x, Φ x * ψ x) ^ 2)) : -d ≤ quantity := by
  have key (E) (hE : E ≤ states.level 99) (E') (hE' : E' ≤ Eq) (le : E' ≤ E) (f) (hf : Test f) (pf : Pauli 4 f) :
      E' * (∫ x, f x ^ 2) + (E - E') * (w * (∫ x, Φ x * f x) ^ 2) ≤ form (molecule 8 4 nuclei) f f := by
    obtain ⟨a, b, c, ha, hb, sum, hc, g, hg, e⟩ := decompose (f := ⟨f, hf⟩) (pa_iff.2 pf)
    --> a b c : ↥(TT 8);  ha : Pa 4 a ∧ (R 4) a = 0;  hb : Pa 5 b ∧ (R 5) b = 0
    --> sum : ∀ (B : BF 8), Inv B → (B ⟨f, hf⟩) ⟨f, hf⟩ = (B a) a + 8 / 5 * (B b) b + (B c) c
    --> hc : ∀ (B : BF 8), Inv B → (∀ (g : ↥(TT 8)), Pa 6 g → 0 ≤ (B g) g) → (∀ (g : ↥(TT 8)), Pa 7 g → 0 ≤ (B g) g) → 0 ≤ (B c) c
    --> g : ↥(TT 8);  hg : Pa 5 g;  e : ⟨f, hf⟩ = a + (L 4) g
    have q (u) (h6 : 6 ≤ u) (h8 : u ≤ 8) (g : TT 8) (hg : Pa u g) : 0 ≤ BE Eq g g := by
      have := hq u h6 h8 g.1 g.2 (pa_iff.1 hg)
      --> this : Eq * ∫ (x : Fin 8 → Space), ↑g x ^ 2 ≤ (molecule 8 u nuclei).energy ↑g
      simp only [← form_self, sq] at this
      --> this : Eq * ∫ (x : Fin 8 → Space), ↑g x * ↑g x ≤ form (molecule 8 u nuclei) ↑g ↑g
      exact sub_nonneg.2 this
    have h1 := singlet_ge ha; have h2 := triplet_ge hb
    --> h1 : 0 ≤ ((BE (states.level 99)) a) a;  h2 : 0 ≤ ((BE (states.level 99)) b) b
    have h3 := hc _ (BE_inv Eq) (q 6 le_rfl (by simp)) (q 7 (by simp) (by simp))
    --> h3 : 0 ≤ ((BE Eq) c) c
    have h4 := sum _ (BE_inv E')
    --> h4 : ((BE E') ⟨f, hf⟩) ⟨f, hf⟩ = ((BE E') a) a + 8 / 5 * ((BE E') b) b + ((BE E') c) c
    have n (g : TT 8) : 0 ≤ ∫ x, g.1 x * g.1 x := integral_nonneg fun _ => mul_self_nonneg _
    have o : ∫ x, Φ x * f x = ∫ x, Φ x * a.1 x := by
      have := tst a; have := tst (L 4 g)
      --> this✝ : Test ↑a;  this : Test ↑((L 4) g)
      rw [show f = _ from congrArg Subtype.val e]
      --> ⊢ ∫ (x : Config 8), Φ x * ↑(a + (L 4) g) x = ∫ (x : Config 8), Φ x * ↑a x
      simp only [Submodule.coe_add, Pi.add_apply, mul_add]
      --> ⊢ ∫ (x : Config 8), Φ x * ↑a x + Φ x * ↑((L 4) g) x = ∫ (x : Config 8), Φ x * ↑a x
      rw [integral_add (by fun_prop) (by fun_prop), cl g hg, add_zero]
    have h5 := bes _ a.2 (pa_iff.1 ha.1)
    --> h5 : w * (∫ (x : Config 8), Φ x * ↑a x) ^ 2 ≤ ∫ (x : Fin 8 → Space), ↑a x ^ 2
    simp only [BE_apply] at h1 h2 h3 h4
    --> h1 : 0 ≤ form (mol 8) ↑a ↑a - states.level 99 * ∫ (x : Config 8), ↑a x * ↑a x
    --> h2 : 0 ≤ form (mol 8) ↑b ↑b - states.level 99 * ∫ (x : Config 8), ↑b x * ↑b x
    --> h3 : 0 ≤ form (mol 8) ↑c ↑c - Eq * ∫ (x : Config 8), ↑c x * ↑c x
    --> h4 : form (mol 8) f f - E' * ∫ (x : Config 8), f x * f x = (form (mol 8) ↑a ↑a - E' * ∫ (x : Config 8), ↑a x * ↑a x) + 8 / 5 * (form (mol 8) ↑b ↑b - E' * ∫ (x : Config 8), ↑b x * ↑b x) + (form (mol 8) ↑c ↑c - E' * ∫ (x : Config 8), ↑c x * ↑c x)
    rw [o]; simp only [sq] at h5 ⊢
    --> h5 : w * ((∫ (x : Config 8), Φ x * ↑a x) * ∫ (x : Config 8), Φ x * ↑a x) ≤ ∫ (x : Fin 8 → Space), ↑a x * ↑a x
    --> ⊢ (E' * ∫ (x : Fin 8 → Space), f x * f x) + (E - E') * (w * ((∫ (x : Config 8), Φ x * ↑a x) * ∫ (x : Config 8), Φ x * ↑a x)) ≤ form (molecule 8 4 nuclei) f f
    change _ ≤ form (mol 8) f f
    --> ⊢ … ≤ form (mol 8) f f
    linarith [mul_le_mul_of_nonneg_right hE (n a), mul_le_mul_of_nonneg_right (le.trans hE) (n b),
      mul_le_mul_of_nonneg_right hE' (n c), mul_le_mul_of_nonneg_left h5 (sub_nonneg.2 le)]
  have reg := regular_molecule 8 4 nuclei
  --> reg : Regular (molecule 8 4 nuclei)
  have low : min (states.level 99) Eq ≤ (molecule 8 4 nuclei).groundEnergy := reg.le_groundEnergy_iff.2 fun f hf pf => by
    --> f : (Fin 8 → Space) → ℝ;  hf : Test f;  pf : (molecule 8 4 nuclei).Allowed f
    --> ⊢ min (states.level 99) Eq * ∫ (x : Fin 8 → Space), f x ^ 2 ≤ (molecule 8 4 nuclei).energy f
    simpa [form_self] using key _ (min_le_left _ Eq) _ (min_le_right _ _) le_rfl f hf pf
  have : states.level 99 ≤ Eq + d := by
    by_contra! c
    --> c : Eq + d < states.level 99  ⊢ False
    have := ((smoothable_pauli 4).admits hψ pψ).le_form (s := range 1) (u := fun _ => Φ) (c := fun _ => -d * w) (e := Eq) reg.weight
      (fun _ _ => by fun_prop) fun f hf pf => by
        --> f : Config 8 → ℝ;  hf : Test f;  pf : Pauli 4 f
        --> ⊢ (Eq * ∫ (x : Config 8), f x ^ 2) - ∑ a ∈ range 1, -d * w * (∫ (x : Config 8), Φ x * f x) ^ 2 ≤ form (molecule 8 4 nuclei) f f
        have := key _ c.le Eq le_rfl (by linarith) f hf pf
        --> this : (Eq * ∫ (x : Fin 8 → Space), f x ^ 2) + (Eq + d - Eq) * (w * (∫ (x : Config 8), Φ x * f x) ^ 2) ≤ form (molecule 8 4 nuclei) f f
        rw [sum_range_one]; /-> ⊢ (Eq * ∫ (x : Config 8), f x ^ 2) - -d * w * (∫ (x : Config 8), Φ x * f x) ^ 2 ≤ form (molecule 8 4 nuclei) f f -/ linarith
    --> this : (Eq * ∫ (x : Config 8), ψ x ^ 2) - ∑ a ∈ range 1, -d * w * (∫ (x : Config 8), Φ x * ψ x) ^ 2 ≤ form (molecule 8 4 nuclei) ψ ψ
    rw [sum_range_one] at this; /-> this : (Eq * ∫ (x : Config 8), ψ x ^ 2) - -d * w * (∫ (x : Config 8), Φ x * ψ x) ^ 2 ≤ form (molecule 8 4 nuclei) ψ ψ -/ linarith
  unfold quantity
  --> ⊢ -d ≤ (molecule 8 4 nuclei).groundEnergy - states.level 99
  rcases min_cases (states.level 99) Eq with h | h <;> linarith
end Sp
end
end

-- Module Ub
def Ub.Facts : Prop :=
  (∀ «i» : ℕ, «i» < Numerics.«nmo» → ((0 : ℝ) < (Numerics.«UW» «i» «i»))) ∧
  (∀ «p» : ℕ, «p» < Numerics.«nV» → (∀ «q» : ℕ, «q» < Numerics.«nV» → (((Numerics.«upa» (Numerics.«uz» «p» «q»)) = (max «p» «q»)) ∧ ((Numerics.«upb» (Numerics.«uz» «p» «q»)) = (min «p» «q»))))) ∧
  (∀ «d» : ℕ, «d» < Numerics.«ndet» → ((∀ «i» : ℕ, «i» < (8 : ℕ) → (((Numerics.«oc» «d» «i») < ((2 : ℕ) * Numerics.«nmo»)) ∧ (∀ «j» : ℕ, «j» < «i» → ((Numerics.«oc» «d» «j») < (Numerics.«oc» «d» «i»))))) ∧ (((∑ «i» ∈ Finset.range (8 : ℕ), (if (((Numerics.«oc» «d» «i») % (2 : ℕ)) = (0 : ℕ)) then (1 : ℕ) else (0 : ℕ))) = (4 : ℕ)) ∧ ((∑ «i» ∈ Finset.range (8 : ℕ), (if (((Numerics.«oc» «d» «i») % (2 : ℕ)) = (1 : ℕ)) then (1 : ℕ) else (0 : ℕ))) = (4 : ℕ))))) ∧
  (((0 : ℕ) < Numerics.«ndet») ∧ (∀ «i» : ℕ, «i» < (8 : ℕ) → ((Numerics.«oc» (0 : ℕ) «i») < (8 : ℕ)))) ∧
  True
section
set_option maxHeartbeats 300000
noncomputable section
namespace W
open Finset QM Numerics QM.CI

theorem dot_bb {M A} (h : A ⊆ range M) (B) : CI.dot M (basis A) (basis B) = if A = B then 1 else 0 := by
  rw [dot_basis h]; simp [basis, Pi.single_apply]
theorem phase_erase {p} {A : Finset ℕ} (h : p ∈ A) (r) : phase r (A.erase p) = phase r A * if p < r then -1 else 1 := by
  rw [phase, phase, ← prod_erase_mul _ _ h]; split_ifs <;> ring
def ind (B : Finset ℕ) (x : ℕ) : ℕ := if x ∈ B then 1 else 0
theorem ind_zero (B x) : ind B x = 0 ↔ x ∉ B := by simp [ind]
theorem sub_iff (K B : Finset ℕ) : ∑ x ∈ K, ind B x = #K ↔ K ⊆ B := by
  simp only [ind]; rw [← card_filter, card_filter_eq_iff]; /-> ⊢ (∀ x ∈ K, x ∈ B) ↔ K ⊆ B -/ rfl
theorem within {M} {A : Finset ℕ} (h : A ⊆ range M) {f g : ℕ → ℝ} (z : ∀ p ∉ A, f p = 0) (e : ∀ p ∈ A, f p = g p) : ∑ p ∈ range M, f p = ∑ p ∈ A, g p :=
  (sum_subset h fun p _ n => z p n).symm.trans (sum_congr rfl e)

theorem rule1 {M} {A B : Finset ℕ} (hA : A ⊆ range M) (hB : B ⊆ range M) (cA : #A = 8) (cB : #B = 8) (h : ℕ → ℕ → ℝ) :
    ∑ p ∈ range M, ∑ q ∈ range M, h p q * CI.dot M (ann p (basis A)) (ann q (basis B)) =
    ∑ p ∈ A, if ∑ x ∈ A, ind B x = 7 + ind B p then ∑ q ∈ B, if q = p ∨ ind A q = 0 then h p q * (phase p A * phase q B) else 0 else 0 := by
  refine within hA (fun p n => by simp [ann_basis p, n]) fun p hp => ?_
  --> p : ℕ;  hp : p ∈ A
  --> ⊢ ∑ q ∈ range M, h p q * ((CI.dot M) ((ann p) (basis A))) ((ann q) (basis B)) = if ∑ x ∈ A, ind B x = 7 + ind B p then ∑ q ∈ B, if q = p ∨ ind A q = 0 then h p q * (phase p A * phase q B) else 0 else 0
  have ck : #(A.erase p) = 7 := by simp [hp, cA]
  have s : ∑ x ∈ A, ind B x = 7 + ind B p ↔ A.erase p ⊆ B := by rw [← sub_iff, ← sum_erase_add _ _ hp]; /-> ⊢ ∑ x ∈ A.erase p, ind B x + ind B p = 7 + ind B p ↔ ∑ x ∈ A.erase p, ind B x = #(A.erase p) -/ omega
  rw [within hB (g := fun q => if A.erase p = B.erase q then h p q * (phase p A * phase q B) else 0) (fun q n => by simp [ann_basis q, n])
    fun q hq => by simp only [ann_basis, hp, hq, if_true, map_smul, LinearMap.smul_apply, dot_bb ((erase_subset _ _).trans hA), smul_eq_mul]; /-> q : ℕ;  hq : q ∈ B  ⊢ h p q * (phase q B * (phase p A * if A.erase p = B.erase q then 1 else 0)) = if A.erase p = B.erase q then h p q * (phase p A * phase q B) else 0 -/ split_ifs <;> ring]
  --> ⊢ (∑ p_1 ∈ B, if A.erase p = B.erase p_1 then h p p_1 * (phase p A * phase p_1 B) else 0) = …
  simp only [s, ind_zero]
  --> ⊢ … = if A.erase p ⊆ B then ∑ x ∈ B, if x = p ∨ x ∉ A then h p x * (phase p A * phase x B) else 0 else 0
  split_ifs with k
  --> k : A.erase p ⊆ B
  --> ⊢ (∑ p_1 ∈ B, if A.erase p = B.erase p_1 then h p p_1 * (phase p A * phase p_1 B) else 0) = ∑ x ∈ B, if x = p ∨ x ∉ A then h p x * (phase p A * phase x B) else 0
  · refine sum_congr rfl fun q hq => if_congr ⟨fun e => ?_, fun e => eq_of_subset_of_card_le (by grind) (by simp [hq, ck, cB])⟩ rfl rfl
    --> q : ℕ;  hq : q ∈ B;  e : A.erase p = B.erase q  ⊢ q = p ∨ q ∉ A
    have := notMem_erase q B; rw [← e] at this; /-> this : q ∉ A.erase p -/ grind
  --> k : ¬A.erase p ⊆ B
  --> ⊢ (∑ p_1 ∈ B, if A.erase p = B.erase p_1 then h p p_1 * (phase p A * phase p_1 B) else 0) = 0
  · exact sum_eq_zero fun q _ => if_neg fun e : A.erase p = B.erase q => k (e ▸ erase_subset _ _)

theorem rule2 {M} {A B : Finset ℕ} (hA : A ⊆ range M) (hB : B ⊆ range M) (cA : #A = 8) (cB : #B = 8) (g : ℕ → ℕ → ℕ → ℕ → ℝ) :
    ∑ p ∈ range M, ∑ q ∈ range M, ∑ r ∈ range M, ∑ s ∈ range M, g p q r s * CI.dot M (ann r (ann p (basis A))) (ann s (ann q (basis B))) =
    ∑ p ∈ A, ∑ r ∈ A, if r ≠ p ∧ ∑ x ∈ A, ind B x = 6 + ind B p + ind B r then ∑ q ∈ B, ∑ s ∈ B,
      if s ≠ q ∧ (q = r ∨ q = p ∨ ind A q = 0) ∧ (s = r ∨ s = p ∨ ind A s = 0) then
        g p q r s * (phase p A * (phase r A * if p < r then -1 else 1) * (phase q B * (phase s B * if q < s then -1 else 1))) else 0 else 0 := by
  have aa (A : Finset ℕ) (p r) : ann r (ann p (basis A)) = if p ∈ A ∧ r ∈ A ∧ r ≠ p then
      (phase p A * (phase r A * if p < r then -1 else 1)) • basis ((A.erase p).erase r) else 0 := by
    by_cases hp : p ∈ A
    --> hp : p ∈ A
    · rw [ann_basis, if_pos hp, map_smul, ann_basis, phase_erase hp, smul_ite, smul_zero, smul_smul]
      --> ⊢ (if r ∈ A.erase p then … else 0) = if p ∈ A ∧ r ∈ A ∧ r ≠ p then (phase p A * (phase r A * if p < r then -1 else 1)) • basis ((A.erase p).erase r) else 0
      exact if_congr (by simp [hp, and_comm]) rfl rfl
    --> hp : p ∉ A
    · simp [ann_basis p, hp]
  refine within hA (fun p n => by simp [aa A, n]) fun p hp => ?_
  --> p : ℕ;  hp : p ∈ A  ⊢ (long)
  rw [sum_comm]
  --> ⊢ ∑ y ∈ range M, ∑ x ∈ range M, ∑ s ∈ range M, g p x y s * ((CI.dot M) ((ann y) ((ann p) (basis A)))) ((ann s) ((ann x) (basis B))) = …
  refine within hA (fun p n => by simp [aa A, n]) fun r hr => ?_
  --> r : ℕ;  hr : r ∈ A
  --> ⊢ ∑ x ∈ range M, ∑ s ∈ range M, g p x r s * ((CI.dot M) ((ann r) ((ann p) (basis A)))) ((ann s) ((ann x) (basis B))) = …
  by_cases rp : r = p
  --> rp : r = p
  · simp [aa A, rp]
  --> rp : ¬r = p
  have hr' : r ∈ A.erase p := mem_erase.2 ⟨rp, hr⟩
  have ck : #((A.erase p).erase r) = 6 := by rw [card_erase_of_mem hr', card_erase_of_mem hp, cA]
  have s : r ≠ p ∧ ∑ x ∈ A, ind B x = 6 + ind B p + ind B r ↔ (A.erase p).erase r ⊆ B := by
    rw [← sub_iff, ← sum_erase_add _ _ hp, ← sum_erase_add _ _ hr']; /-> ⊢ r ≠ p ∧ ∑ x ∈ (A.erase p).erase r, ind B x + ind B r + ind B p = 6 + ind B p + ind B r ↔ ∑ x ∈ (A.erase p).erase r, ind B x = #((A.erase p).erase r) -/ omega
  have nm (q) : (q = r ∨ q = p ∨ ind A q = 0) ↔ q ∉ (A.erase p).erase r := by simp [ind_zero]; /-> ⊢ q = r ∨ q = p ∨ q ∉ A ↔ ¬q = r → ¬q = p → q ∉ A -/ tauto
  have hK := (erase_subset r _).trans ((erase_subset p _).trans hA)
  --> hK : (A.erase p).erase r ⊆ range M
  simp only [s, nm]; rw [aa A, if_pos ⟨hp, hr, rp⟩]
  --> ⊢ ∑ x ∈ range M, ∑ s ∈ range M, g p x r s * ((CI.dot M) ((phase p A * …) • basis ((A.erase p).erase r))) ((ann s) ((ann x) (basis B))) = if (A.erase p).erase r ⊆ B then ∑ x ∈ B, ∑ x_1 ∈ B, if x_1 ≠ x ∧ x ∉ (A.erase p).erase r ∧ x_1 ∉ (A.erase p).erase r then g p x r x_1 * (phase p A * (phase r A * if p < r then -1 else 1) * (phase x B * (phase x_1 B * if x < x_1 then -1 else 1))) else 0 else 0
  generalize phase p A * (phase r A * if p < r then -1 else 1) = x
  --> x : ℝ
  --> ⊢ ∑ x_1 ∈ range M, ∑ s ∈ range M, g p x_1 r s * ((CI.dot M) (x • basis ((A.erase p).erase r))) ((ann s) ((ann x_1) (basis B))) = if (A.erase p).erase r ⊆ B then ∑ x_1 ∈ B, ∑ x_2 ∈ B, if x_2 ≠ x_1 ∧ x_1 ∉ (A.erase p).erase r ∧ x_2 ∉ (A.erase p).erase r then g p x_1 r x_2 * (x * (phase x_1 B * (phase x_2 B * if x_1 < x_2 then -1 else 1))) else 0 else 0
  clear s nm
  generalize (A.erase p).erase r = K at *
  --> K : Finset ℕ;  ck : #K = 6;  hK : K ⊆ range M
  --> ⊢ ∑ x_1 ∈ range M, ∑ s ∈ range M, g p x_1 r s * ((CI.dot M) (x • basis K)) ((ann s) ((ann x_1) (basis B))) = if K ⊆ B then ∑ x_1 ∈ B, ∑ x_2 ∈ B, if x_2 ≠ x_1 ∧ x_1 ∉ K ∧ x_2 ∉ K then … else 0 else 0
  rw [within hB (g := fun q => ∑ s ∈ B, if s ≠ q ∧ K = (B.erase q).erase s then g p q r s * (x * (phase q B * (phase s B * if q < s then -1 else 1))) else 0)
    (fun q n => by simp [aa B, n]) fun q hq => within hB (fun q n => by simp [aa B, n]) fun s hs => by
      --> q : ℕ;  hq : q ∈ B;  s : ℕ;  hs : s ∈ B
      --> ⊢ g p q r s * ((CI.dot M) (x • basis K)) ((ann s) ((ann q) (basis B))) = if s ≠ q ∧ K = (B.erase q).erase s then g p q r s * (x * (phase q B * (phase s B * if q < s then -1 else 1))) else 0
      rw [aa B]; generalize phase q B * (phase s B * if q < s then -1 else 1) = y
      --> y : ℝ
      --> ⊢ g p q r s * ((CI.dot M) (x • basis K)) (if q ∈ B ∧ s ∈ B ∧ s ≠ q then y • basis ((B.erase q).erase s) else 0) = if s ≠ q ∧ K = (B.erase q).erase s then g p q r s * (x * y) else 0
      by_cases sq : s = q
      --> sq : s = q
      · simp [sq]
      --> sq : ¬s = q
      simp only [hq, hs, ne_eq, sq, not_false_eq_true, true_and, if_true, map_smul, LinearMap.smul_apply, dot_bb hK, smul_eq_mul]; /-> ⊢ g p q r s * (y * (x * if K = (B.erase q).erase s then 1 else 0)) = if K = (B.erase q).erase s then g p q r s * (x * y) else 0 -/ split_ifs <;> ring]
  --> ⊢ (∑ p_1 ∈ B, ∑ s ∈ B, if s ≠ p_1 ∧ K = (B.erase p_1).erase s then g p p_1 r s * (x * (phase p_1 B * (phase s B * if p_1 < s then -1 else 1))) else 0) = …
  by_cases k : K ⊆ B
  --> k : K ⊆ B
  · rw [if_pos k]
    --> ⊢ (∑ p_1 ∈ B, ∑ s ∈ B, if s ≠ p_1 ∧ K = (B.erase p_1).erase s then g p p_1 r s * (x * (phase p_1 B * (phase s B * if p_1 < s then -1 else 1))) else 0) = ∑ x_1 ∈ B, ∑ x_2 ∈ B, if x_2 ≠ x_1 ∧ x_1 ∉ K ∧ x_2 ∉ K then g p x_1 r x_2 * (x * (phase x_1 B * (phase x_2 B * if x_1 < x_2 then -1 else 1))) else 0
    refine sum_congr rfl fun q hq => sum_congr rfl fun s hs => if_congr (and_congr_right fun n => ⟨fun e => by simp [e], fun e =>
      eq_of_subset_of_card_le (subset_erase.2 ⟨subset_erase.2 ⟨k, e.1⟩, e.2⟩) (by rw [card_erase_of_mem (mem_erase.2 ⟨n, hs⟩), card_erase_of_mem hq, cB, ck])⟩) rfl rfl
  --> k : ¬K ⊆ B
  · rw [if_neg k]
    --> ⊢ (∑ p_1 ∈ B, ∑ s ∈ B, if s ≠ p_1 ∧ K = (B.erase p_1).erase s then g p p_1 r s * (x * (phase p_1 B * (phase s B * if p_1 < s then -1 else 1))) else 0) = 0
    exact sum_eq_zero fun q _ => sum_eq_zero fun s _ => if_neg fun e : s ≠ q ∧ K = (B.erase q).erase s => k (e.2 ▸ (erase_subset _ _).trans (erase_subset _ _))

def detOf (d : ℕ) : Finset ℕ := (range 8).image (oc d)
def orb (i : ℕ) := cmb nV (fun p => ao (amV p)) (UO i)
theorem torb (i) : Trial (orb i) := trial_cmb (fun _ => tao _) _ _
def vup (y : Space) : ℝ := -(∑ A ∈ range 3, NZ A * (Lf ‖y - nuc A‖ + kf ‖y - nuc A‖ - cst)) / kap
def upper : Particles 8 := ⟨fun _ => 1, fun x => enuc / kap + ∑ i, vup (x i) + ∑ i, ∑ j ∈ Iio i, Vf ‖x i - x j‖ / kap, fun _ => True⟩
def wav := wave 8 4 (2 * nmo) (· % 2) fun p => orb (p / 2)
def civ : CI.Vec := ∑ d ∈ range ndet, cd d • basis (detOf d)

variable (P : Pots) (E : EriV.Facts) (F : Ub.Facts)
section
include F
theorem oc_inj {d} (hd : d < ndet) : Set.InjOn (oc d) (range 8) := fun i hi j hj e => by
  --> ⊢ i = j
  have a := ((F.2.2.1 d hd).1 i (by simpa using hi)).2 j
  --> a : j < i → oc d j < oc d i
  have b := ((F.2.2.1 d hd).1 j (by simpa using hj)).2 i
  --> b : i < j → oc d i < oc d j
  omega
theorem det_ok {d} (hd : d < ndet) : detOf d ⊆ range (2 * nmo) ∧ #(detOf d) = 4 + 4 ∧
    #{p ∈ detOf d | p % 2 = 0} = 4 ∧ #{p ∈ detOf d | p % 2 = 1} = 4 := by
  obtain ⟨a, b, c⟩ := F.2.2.1 d hd
  --> a : ∀ i < 8, oc d i < 2 * nmo ∧ ∀ j < i, oc d j < oc d i
  --> b : (∑ i ∈ range 8, if oc d i % 2 = 0 then 1 else 0) = 4
  --> c : (∑ i ∈ range 8, if oc d i % 2 = 1 then 1 else 0) = 4
  refine ⟨image_subset_iff.2 fun i hi => mem_range.2 (a i (mem_range.1 hi)).1, card_image_of_injOn (oc_inj F hd), ?_, ?_⟩ <;>
    rwa [card_filter, detOf, sum_image (oc_inj F hd)]
theorem occ_eq {d} (hd : d < ndet) (x) : ind (detOf d) x = occ d x := by
  rw [occ, ← sum_image (f := fun y => if y = x then 1 else 0) (oc_inj F hd), sum_ite_eq']; /-> ⊢ ind (detOf d) x = if x ∈ image (oc d) (range 8) then 1 else 0 -/ rfl
theorem phs_eq {d} (hd : d < ndet) (x) : phase x (detOf d) = phs d x := prod_image (oc_inj F hd)
theorem ovl_eq {d e} (hd : d < ndet) (he : e < ndet) : ∑ x ∈ detOf d, ind (detOf e) x = ovl d e := by
  simp only [occ_eq F he]; /-> ⊢ ∑ x ∈ detOf d, occ e x = ovl d e -/ exact sum_image (oc_inj F hd)
theorem dot_det {d e} (hd : d < ndet) (he : e < ndet) : CI.dot (2 * nmo) (basis (detOf d)) (basis (detOf e)) = if ovl d e = 8 then 1 else 0 := by
  have s := sub_iff (detOf d) (detOf e)
  --> s : ∑ x ∈ detOf d, ind (detOf e) x = #(detOf d) ↔ detOf d ⊆ detOf e
  rw [ovl_eq F hd he, (det_ok F hd).2.1] at s
  --> s : ovl d e = 4 + 4 ↔ detOf d ⊆ detOf e
  rw [dot_bb (det_ok F hd).1]
  --> ⊢ (if detOf d = detOf e then 1 else 0) = if ovl d e = 8 then 1 else 0
  exact if_congr (Iff.trans ⟨fun h => h.le, fun h => eq_of_subset_of_card_le h (by rw [(det_ok F hd).2.1, (det_ok F he).2.1])⟩ s.symm) rfl rfl
theorem elem_eq {d e} (hd : d < ndet) (he : e < ndet) : CI.element (2 * nmo) (· % 2) (enuc / kap) (fun p q => HM (p / 2) (q / 2))
    (fun p q r s => U4 (p / 2) (q / 2) (r / 2) (s / 2)) (basis (detOf d)) (basis (detOf e)) = elem d e (ovl d e) := by
  obtain ⟨a, ca, -⟩ := det_ok F hd
  --> a : detOf d ⊆ range (2 * nmo);  ca : #(detOf d) = 4 + 4
  obtain ⟨b, cb, -⟩ := det_ok F he
  --> b : detOf e ⊆ range (2 * nmo);  cb : #(detOf e) = 4 + 4
  rw [CI.element, rule1 a b ca cb, rule2 a b ca cb, dot_det F hd he, ovl_eq F hd he, elem]
  generalize ovl d e = o
  --> o : ℕ  ⊢ (long)
  by_cases h : o < 6
  --> h : o < 6  ⊢ (long)
  · rw [if_pos h, if_neg (by omega), sum_eq_zero fun _ _ => if_neg (by omega), sum_eq_zero fun _ _ => sum_eq_zero fun _ _ => if_neg (by omega)]; /-> ⊢ enuc / kap * 0 + 0 + 0 / 2 = 0 -/ simp
  --> h : ¬o < 6  ⊢ (long)
  rw [if_neg h]
  simp only [occ_eq F hd, occ_eq F he, phs_eq F hd, phs_eq F he]
  simp only [detOf, sum_image (oc_inj F hd), sum_image (oc_inj F he), el1, el2, ph2]
theorem orbs : CI.SpinOrbitals (2 * nmo) (· % 2) fun p => orb (p / 2) :=
  CI.SpinOrbitals.interleave (φ := fun _ => orb) fun _ _ => orbitals_of_gramSchmidt (M := nV) (b := fun p => ao (amV p)) (U := UO) (fun _ _ => tao _)
    (fun p q => SM (amV p) (amV q)) UC UW (fun _ _ _ _ => (SM_eq _ _).symm) (fun j _ i _ => by rw [UW]) (fun i p => by rw [UO]) F.1
theorem civ_mem : civ ∈ sector (2 * nmo) (· % 2) 4 4 :=
  Submodule.sum_mem _ fun _ hd => Submodule.smul_mem _ _ (basis_mem (det_ok F (mem_range.1 hd)))

open Sp in
theorem ref_closed : Closed (wav (basis (detOf 0))) := by
  intro g hg
  --> g : ↥(Sp.TT 8);  hg : Pa 5 g  ⊢ ∫ (x : Config 8), wav (basis (detOf 0)) x * ↑((L 4) g) x = 0
  have z (f : TT 8) (I : Finset (Fin 8)) (cI : 4 < #I) (a : Anti I f) : ∫ x, wav (basis (detOf 0)) x * f.1 x = 0 := by
    have tf := tst f
    --> tf : Test ↑f
    have lin {ι : Type} [Fintype ι] (c : ι → ℝ) (u : ι → Config 8 → ℝ) (tu : ∀ i, Trial (u i)) (h : ∀ i, c i = 0 ∨ ∫ x, u i x * f.1 x = 0) :
        ∫ x, (∑ i, c i * u i x) * f.1 x = 0 := by
      simp only [sum_mul, mul_assoc]
      --> ⊢ ∫ (x : Config 8), ∑ x_1, c x_1 * (u x_1 x * ↑f x) = 0
      rw [integral_finsetSum _ fun i _ => by fun_prop]
      --> ⊢ ∑ i, ∫ (a : Config 8), c i * (u i a * ↑f a) = 0
      exact sum_eq_zero fun i _ => by rw [integral_const_mul]; /-> i : ι;  x✝ : i ∈ univ  ⊢ c i * ∫ (a : Config 8), u i a * ↑f a = 0 -/ exact mul_eq_zero.2 (h i)
    simp only [wav, wave]
    --> ⊢ ∫ (x : Config 8), (∑ x_1, basis (detOf 0) ↑x_1 * ket ⋯.choose ↑x_1 * slater 4 (fun i => orb (⋯.choose i / 2)) x) * ↑f x = 0
    refine lin (ι := Listed 8 4 (2 * nmo) (· % 2)) (fun A => basis (detOf 0) A.1 * ket A.2.choose A.1) (fun A => slater 4 fun i => orb (A.2.choose i / 2)) (fun _ => trial_slater fun _ => torb _) fun A => ?_
    --> A : Listed 8 4 (2 * nmo) fun x => x % 2
    --> ⊢ basis (detOf 0) ↑A * ket ⋯.choose ↑A = 0 ∨ ∫ (x : Config 8), … * ↑f x = 0
    by_cases e : A.1 = detOf 0
    swap; left; /-> e : ¬↑A = detOf 0  ⊢ basis (detOf 0) ↑A * ket ⋯.choose ↑A = 0 -/ simp [basis, e]
    --> e : ↑A = detOf 0
    right
    --> ⊢ ∫ (x : Config 8), slater 4 (fun i => orb (⋯.choose i / 2)) x * ↑f x = 0
    obtain ⟨-, -, im⟩ := A.2.choose_spec
    --> im : image ⋯.choose univ = ↑A
    generalize A.2.choose = n at im
    --> n : Fin 8 → ℕ;  im : image n univ = ↑A
    --> ⊢ ∫ (x : Config 8), slater 4 (fun i => orb (n i / 2)) x * ↑f x = 0
    have lt (i) : n i / 2 ∈ range 4 := by
      obtain ⟨k, hk, h⟩ := mem_image.1 (show n i ∈ detOf 0 from (im.trans e) ▸ mem_image_of_mem n (mem_univ i))
      --> k : ℕ;  hk : k ∈ range 8;  h : oc 0 k = n i
      have := F.2.2.2.1.2 k (mem_range.1 hk); rw [mem_range]; /-> this : oc 0 k < 8  ⊢ n i / 2 < 4 -/ omega
    have ex (x) : slater 4 (fun i => orb (n i / 2)) x = ∑ σ : Equiv.Perm (Fin 8), (Slater.sgn σ * Slater.keeps 4 σ / √(Slater.count 8 4)) * ∏ i, orb (n (σ i) / 2) (x i) := by
      rw [slater, Slater.det_eq, sum_div]
      --> ⊢ ∑ i, (Slater.sgn i * ∏ i_1, Matrix.of (fun i k => sameSpin 4 i k * orb (n k / 2) (x i)) i_1 (i i_1)) / √(Slater.count 8 4) = …
      refine sum_congr rfl fun σ _ => ?_
      --> σ : Equiv.Perm (Fin 8);  x✝ : σ ∈ univ
      --> ⊢ (Slater.sgn σ * ∏ i, Matrix.of … i (σ i)) / √(Slater.count 8 4) = …
      simp only [Matrix.of_apply, prod_mul_distrib, Slater.keeps]; /-> ⊢ Slater.sgn σ * ((∏ x, sameSpin 4 x (σ x)) * ∏ x_1, orb (n (σ x_1) / 2) (x x_1)) / √(Slater.count 8 4) = (Slater.sgn σ * ∏ x, sameSpin 4 x (σ x)) / √(Slater.count 8 4) * ∏ x_1, orb (n (σ x_1) / 2) (x x_1) -/ ring
    simp only [ex]
    --> ⊢ ∫ (x : Config 8), (∑ σ, Slater.sgn σ * Slater.keeps 4 σ / √(Slater.count 8 4) * ∏ i, orb (n (σ i) / 2) (x i)) * ↑f x = 0
    refine lin _ _ (fun σ => Trial.prod fun _ => torb _) fun σ => .inr ?_
    --> σ : Equiv.Perm (Fin 8)  ⊢ ∫ (x : Config 8), (∏ i, orb (n (σ i) / 2) (x i)) * ↑f x = 0
    obtain ⟨i, hi, j, hj, ne, eq⟩ := exists_ne_map_eq_of_card_lt_of_maps_to (s := I) (t := range 4) (by simpa) (f := fun i => n (σ i) / 2) fun i _ => lt _
    --> i : Fin 8;  hi : i ∈ I;  j : Fin 8;  hj : j ∈ I;  ne : i ≠ j;  eq : n (σ i) / 2 = n (σ j) / 2
    have := integral_relabel (Equiv.swap i j) fun x => (∏ i, orb (n (σ i) / 2) (x i)) * f.1 x
    --> this : ∫ (x : Config 8), (∏ i_1, orb (n (σ i_1) / 2) ((x ∘ ⇑(Equiv.swap i j)) i_1)) * ↑f (x ∘ ⇑(Equiv.swap i j)) = ∫ (x : Config 8), (∏ i, orb (n (σ i) / 2) (x i)) * ↑f x
    have p (x : Config 8) : ∏ k, orb (n (σ k) / 2) ((x ∘ Equiv.swap i j) k) = ∏ k, orb (n (σ k) / 2) (x k) :=
      Fintype.prod_equiv (Equiv.swap i j) _ _ fun k => by rw [Equiv.apply_swap_eq_self (v := fun i => n (σ i) / 2) eq k]; /-> x : Config 8;  k : Fin 8  ⊢ orb (n (σ k) / 2) ((x ∘ ⇑(Equiv.swap i j)) k) = orb (n (σ k) / 2) (x ((Equiv.swap i j) k)) -/ rfl
    simp only [p, ← sw_apply, a i hi j hj ne, Submodule.coe_neg, Pi.neg_apply, mul_neg, integral_neg] at this
    --> this : -∫ (a : Config 8), (∏ k, orb (n (σ k) / 2) (a k)) * ↑f a = …
    linarith
  have t : Trial (wav (basis (detOf 0))) := trial_wave (orbs F)
  generalize wav (basis (detOf 0)) = Φ at *
  --> Φ : Config 8 → ℝ
  --> z : ∀ (f : ↥(Sp.TT 8)) (I : Finset (Fin 8)), 4 < #I → Anti I f → ∫ (x : Config 8), Φ x * ↑f x = 0
  --> t : Trial Φ  ⊢ ∫ (x : Config 8), Φ x * ↑((L 4) g) x = 0
  have i (f : TT 8) : Integrable fun x => Φ x * f.1 x := by have := tst f; fun_prop
  simp only [L, A_apply, Submodule.coe_sub, Submodule.coe_sum, Pi.sub_apply, Finset.sum_apply, mul_sub, mul_sum]
  --> ⊢ ∫ (x : Config 8), Φ x * ↑g x - ∑ i ∈ hi 8 (↑4 + 1), Φ x * ↑((sw i 4) g) x = 0
  rw [integral_sub (i _) (integrable_finsetSum _ fun _ _ => i _), integral_finsetSum _ fun _ _ => i _, z g _ (by decide) hg.1, sum_eq_zero, sub_zero]
  --> ⊢ ∀ x ∈ hi 8 (↑4 + 1), ∫ (a : Config 8), Φ a * ↑((sw x 4) g) a = 0
  refine fun j _ => z _ ((lo 8 5).map (Equiv.swap j 4).toEmbedding) (by rw [card_map]; decide) ?_
  --> j : Fin 8;  x✝ : j ∈ hi 8 (↑4 + 1)
  --> ⊢ Anti (map (Equiv.toEmbedding (Equiv.swap j 4)) (lo 8 5)) ((sw j 4) g)
  simp only [Anti, mem_map]
  --> ⊢ ∀ (i : Fin 8), (∃ a ∈ lo 8 5, … a = i) → ∀ (j_1 : Fin 8), (∃ a ∈ lo 8 5, (Equiv.toEmbedding (Equiv.swap j 4)) a = j_1) → i ≠ j_1 → (sw i j_1) ((sw j 4) g) = -(sw j 4) g
  rintro _ ⟨a, ha, rfl⟩ _ ⟨b, hb, rfl⟩ n
  --> a : Fin 8;  ha : a ∈ lo 8 5;  b : Fin 8;  hb : b ∈ lo 8 5
  --> n : (Equiv.toEmbedding (Equiv.swap j 4)) a ≠ (Equiv.toEmbedding (Equiv.swap j 4)) b
  --> ⊢ (sw (… a) (… b)) ((sw j 4) g) = -(sw j 4) g
  rw [Equiv.toEmbedding_apply, Equiv.toEmbedding_apply, ← sw_conj, hg.1 a ha b hb (by simpa using n), map_neg]
end

include P
theorem kap_pos : 0 < kap := by have := P.d2; unfold kap; /-> this : 0 < del2  ⊢ 0 < 1 + 64 * del2 -/ positivity
theorem wLk (A) : (Weight fun y : Space => Lf ‖y - nuc A‖) ∧ Weight fun y : Space => kf ‖y - nuc A‖ :=
  ⟨(slow_gs P.ua (by fun_prop : Continuous fun x : Space => ‖x - nuc A‖)).weight, (slow_gs P.ka (by fun_prop : Continuous fun x : Space => ‖x - nuc A‖)).weight⟩
theorem wup : Weight vup := by
  have {f g : ℕ → Space → ℝ} (a : ∀ A, Weight (f A)) (b : ∀ A, Weight (g A)) : Weight fun y => -(∑ A ∈ range 3, NZ A * (f A y + g A y - cst)) / kap := by fun_prop
  exact this (fun A => (wLk P A).1) fun A => (wLk P A).2
theorem wV {n} (i j : Fin n) : Weight fun x : Config n => Vf ‖x i - x j‖ / kap :=
  (slow_gs P.va (by fun_prop : Continuous fun x : Config n => ‖x i - x j‖)).weight.div_const _
theorem wupper : Weight upper.potential := by
  have {v : Space → ℝ} {g : Fin 8 → Fin 8 → Config 8 → ℝ} (a : Weight v) (b : ∀ i j, Weight (g i j)) :
    Weight fun x : Config 8 => enuc / kap + ∑ i, v (x i) + ∑ i, ∑ j ∈ Iio i, g i j x := by fun_prop
  exact this (wup P) (wV P)

theorem le_upper {ψ : Config 8 → ℝ} (t : Trial ψ) : form (molecule 8 4 nuclei) ψ ψ ≤ kap * form upper ψ ψ := by
  have w := (regular_molecule 8 4 nuclei).weight
  --> w : Weight (molecule 8 4 nuclei).potential
  obtain ⟨f, h⟩ := t.exists_approximates
  --> f : ℕ → Config 8 → ℝ;  h : Approximates f ψ
  refine le_of_tendsto_of_tendsto' (h.tendsto_form h w) ((h.tendsto_form h (wupper P)).const_mul kap) fun n => ?_
  --> n : ℕ  ⊢ form (molecule 8 4 nuclei) (f n) (f n) ≤ kap * form upper (f n) (f n)
  have hψ := h.test n
  --> hψ : Test (f n)
  clear h t; generalize f n = ψ at *
  --> hψ : Test ψ  ⊢ form (molecule 8 4 nuclei) ψ ψ ≤ kap * form upper ψ ψ
  have iw {V : Config 8 → ℝ} (h : Weight V) : Integrable fun x => V x * ψ x ^ 2 := by fun_prop
  have i2 (i j : Fin 8) := iw (V := fun x => 1 / ‖x i - x j‖ ^ 2) (by fun_prop)
  --> i2 : ∀ (i j : Fin 8), Integrable (fun x => 1 / ‖x i - x j‖ ^ 2 * ψ x ^ 2) volume
  have j2 (i) := integrable_finsetSum (Iio i) fun j _ => i2 i j
  --> j2 : ∀ (i : Fin 8), Integrable (fun a => ∑ i_1 < i, 1 / ‖a i - a i_1‖ ^ 2 * ψ a ^ 2) volume
  have j3 := (integrable_finsetSum univ fun i _ => j2 i).const_mul del2
  --> j3 : Integrable (fun x => del2 * ∑ i, ∑ i_1 < i, 1 / ‖x i - x i_1‖ ^ 2 * ψ x ^ 2) volume
  have j1 := (iw (wupper P)).const_mul kap
  --> j1 : Integrable (fun x => kap * (upper.potential x * ψ x ^ 2)) volume
  have k := kap_pos P
  --> k : 0 < kap
  have := integral_mono_ae (iw w) (j1.add j3) (by
    --> ⊢ (fun x => (molecule 8 4 nuclei).potential x * ψ x ^ 2) ≤ᵐ[volume] (fun x => kap * (upper.potential x * ψ x ^ 2)) + fun x => del2 * ∑ i, ∑ i_1 < i, 1 / ‖x i - x i_1‖ ^ 2 * ψ x ^ 2
    filter_upwards [ae_distinct, ae_all_iff.2 fun i : Fin 8 => ae_all_iff.2 fun A => ae_particle (volume.ae_ne (nuc A)) i] with x d n
    --> x : Config 8;  d : ∀ (i j : Fin 8), i ≠ j → x i ≠ x j;  n : ∀ (i : Fin 8) (i_1 : ℕ), x i ≠ nuc i_1
    --> ⊢ (molecule 8 4 nuclei).potential x * ψ x ^ 2 ≤ ((fun x => kap * (upper.potential x * ψ x ^ 2)) + fun x => del2 * ∑ i, ∑ i_1 < i, 1 / ‖x i - x i_1‖ ^ 2 * ψ x ^ 2) x
    simp only [Pi.add_apply, ← sum_mul, ← mul_assoc, ← add_mul]
    --> ⊢ … ≤ (kap * upper.potential x + del2 * ∑ i, ∑ i_1 < i, 1 / ‖x i - x i_1‖ ^ 2) * ψ x ^ 2
    refine mul_le_mul_of_nonneg_right ?_ (sq_nonneg _)
    --> ⊢ (molecule 8 4 nuclei).potential x ≤ kap * upper.potential x + del2 * ∑ i, ∑ i_1 < i, 1 / ‖x i - x i_1‖ ^ 2
    have b := sum_le_sum fun i (_ : i ∈ univ) => sum_le_sum fun j (hj : j ∈ Iio i) => P.V ‖x i - x j‖ (norm_pos_iff.2 (sub_ne_zero.2 (d i j (mem_Iio.1 hj).ne')))
    --> b : ∑ i, ∑ i_1 < i, 1 / ‖x i - x i_1‖ ≤ ∑ i, ∑ i_1 < i, (del2 / ‖x i - x i_1‖ ^ 2 + Vf ‖x i - x i_1‖)
    have c := sum_le_sum fun i (_ : i ∈ univ) => sle (n := 3) fun A _ => mul_le_mul_of_nonneg_left (P.L ‖x i - nuc A‖ (norm_pos_iff.2 (sub_ne_zero.2 (n i A))))
      (show 0 ≤ NZ A by unfold NZ; /-> ⊢ 0 ≤ if A = 0 then 7 else if A = 1 then 1 else 2 -/ positivity)
    --> c : ∑ i, ∑ i_1 ∈ range 3, NZ i_1 * (Lf ‖x i - nuc i_1‖ + kf ‖x i - nuc i_1‖ - cst) ≤ ∑ i, ∑ i_1 ∈ range 3, NZ i_1 * (1 / ‖x i - nuc i_1‖)
    simp only [upper, vup, ← sum_div, ← add_div, mul_div_cancel₀ _ k.ne', molecule, coulomb, enuc_eq, attract, sum_add_distrib, sum_sub_distrib,
      sum_neg_distrib, mul_sum _ _ del2, mul_one_div] at b c ⊢
    --> b : ∑ i, ∑ i_1 < i, 1 / ‖x i - x i_1‖ ≤ ∑ x_1, ∑ x_2 < x_1, del2 / ‖x x_1 - x x_2‖ ^ 2 + ∑ x_1, ∑ x_2 < x_1, Vf ‖x x_1 - x x_2‖
    --> c : … ≤ ∑ x_1, ∑ x_2 ∈ range 3, NZ x_2 / ‖x x_1 - nuc x_2‖
    --> ⊢ ∑ x_1, ∑ j < x_1, 1 / ‖x x_1 - x j‖ - ∑ x_1, ∑ A ∈ range 3, NZ A / ‖x x_1 - nuc A‖ + enuc ≤ enuc + -∑ x_1, ∑ A ∈ range 3, NZ A * (Lf ‖x x_1 - nuc A‖ + kf ‖x x_1 - nuc A‖ - cst) + ∑ i, ∑ i_1 < i, Vf ‖x i - x i_1‖ + ∑ x_1, ∑ x_2 < x_1, del2 / ‖x x_1 - x x_2‖ ^ 2
    linarith)
  --> this : ∫ (x : Config 8), (molecule 8 4 nuclei).potential x * ψ x ^ 2 ≤ ∫ (x : Config 8), ((fun x => kap * (upper.potential x * ψ x ^ 2)) + fun x => del2 * ∑ i, ∑ i_1 < i, 1 / ‖x i - x i_1‖ ^ 2 * ψ x ^ 2) x
  rw [integral_add' j1 j3, integral_const_mul, integral_const_mul, integral_finsetSum _ fun i _ => j2 i] at this
  --> this : … ≤ (kap * ∫ (a : Config 8), upper.potential a * ψ a ^ 2) + del2 * ∑ i, ∫ (a : Config 8), ∑ i_1 < i, 1 / ‖a i - a i_1‖ ^ 2 * ψ a ^ 2
  simp only [integral_finsetSum _ fun j _ => i2 _ j] at this
  --> this : … ≤ … + del2 * ∑ x, ∑ i < x, ∫ (a : Config 8), 1 / ‖a x - a i‖ ^ 2 * ψ a ^ 2
  have hd : ∑ i, ∑ j ∈ Iio i, ∫ x, 1 / ‖x i - x j‖ ^ 2 * ψ x ^ 2 ≤ ∑ i, 32 * ∫ x, gradSqOf i ψ x := sum_le_sum fun i _ => by
    --> i : Fin 8;  x✝ : i ∈ univ
    --> ⊢ ∑ j < i, ∫ (x : Config 8), 1 / ‖x i - x j‖ ^ 2 * ψ x ^ 2 ≤ 32 * ∫ (x : Config 8), gradSqOf i ψ x
    have : 0 ≤ ∫ x, gradSqOf i ψ x := integral_nonneg fun x => by unfold gradSqOf; /-> x : Config 8  ⊢ 0 x ≤ ∑ k, pd (unitOf i k) ψ x ^ 2 -/ positivity
    refine ((sum_le_sum fun j hj => hardy_pair hψ (mem_Iio.1 hj).ne').trans (sum_le_univ_sum_of_nonneg fun _ => by positivity)).trans_eq ?_
    --> ⊢ ∑ x, 4 * ∫ (x : Config 8), gradSqOf i ψ x = 32 * ∫ (x : Config 8), gradSqOf i ψ x
    simp; /-> ⊢ 8 * (4 * ∫ (x : Config 8), gradSqOf i ψ x) = 32 * ∫ (x : Config 8), gradSqOf i ψ x -/ ring
  rw [form_self, form_self, energy_eq w hψ.trial, energy_eq (wupper P) hψ.trial]
  --> ⊢ ∑ i, (∫ (x : Config 8), gradSqOf i ψ x) / (2 * (molecule 8 4 nuclei).mass i) + ∫ (x : Fin 8 → Space), (molecule 8 4 nuclei).potential x * ψ x ^ 2 ≤ kap * (∑ i, (∫ (x : Config 8), gradSqOf i ψ x) / (2 * upper.mass i) + ∫ (x : Fin 8 → Space), upper.potential x * ψ x ^ 2)
  simp only [show ∀ i, (molecule 8 4 nuclei).mass i = 1 from fun _ => rfl, show ∀ i, upper.mass i = 1 from fun _ => rfl, ← sum_div]
  --> ⊢ (∑ i, ∫ (x : Config 8), gradSqOf i ψ x) / (2 * 1) + … ≤ kap * ((∑ i, ∫ (x : Config 8), gradSqOf i ψ x) / (2 * 1) + …)
  rw [← mul_sum] at hd
  --> hd : ∑ i, ∑ j < i, ∫ (x : Config 8), 1 / ‖x i - x j‖ ^ 2 * ψ x ^ 2 ≤ 32 * ∑ i, ∫ (x : Config 8), gradSqOf i ψ x
  rw [kap] at this ⊢
  --> this : … ≤ ((1 + 64 * del2) * …) + …  ⊢ … ≤ (1 + 64 * del2) * …
  linarith [mul_le_mul_of_nonneg_left hd P.d2.le]

theorem HM_eq (i j) : form₁ vup (orb i) (orb j) = HM i j := by
  refine (f_cmb₂ (A := HA) (isL2Form_form₁ (wup P)).toIsForm (fun _ => tao _) (fun p _ q _ => ?_) _ _).symm
  --> p : ℕ;  x✝¹ : p < nV;  q : ℕ;  x✝ : q < nV  ⊢ HA p q = form₁ vup (ao (amV p)) (ao (amV q))
  have t {K c a} (h : ∀ k < K, 0 ≤ a k) (A p q) : ∑ k ∈ range K, c k * trip A (a k) p q = pot (fun x => gs K c a ‖x - nuc A‖) (ao p) (ao q) := by
    rw [ao, nuc, BB.pot h]; simp only [trip, prod_range]; /-> ⊢ ∑ x ∈ range K, c x * ∏ i, qm_triple (EX (gp p)) (PX (gp p) ↑i) (gl p ↑i) (EX (gp q)) (PX (gp q) ↑i) (gl q ↑i) (a x) (NX A ↑i) 0 = ∑ j ∈ range K, c j * ∏ k, qm_triple (BB.a (BB.s p)) (BB.X (BB.s p) ↑k) (BB.l p ↑k) (BB.a (BB.s q)) (BB.X (BB.s q) ↑k) (BB.l q ↑k) (a j) (NX A ↑k) 0 -/ rfl
  simp only [HA, t P.ua, t P.ka, TM_eq, SM_eq, kin]
  --> ⊢ form₁ (fun x => 0) (ao (amV p)) (ao (amV q)) - (∑ x ∈ range 3, NZ x * (pot (fun x_1 => gs nu lc ua ‖x_1 - nuc x‖) (ao (amV p)) (ao (amV q)) + pot (fun x_1 => gs nk kc ka ‖x_1 - nuc x‖) (ao (amV p)) (ao (amV q)) - cst * ov (ao (amV p)) (ao (amV q)))) / kap = form₁ vup (ao (amV p)) (ao (amV q))
  rw [form₁_eq (by fun_prop) (tao _) (tao _), form₁_eq (wup P) (tao _) (tao _)]
  --> ⊢ (∑ k, (∫ (x : Space), pd (unit k) (ao (amV p)) x * pd (unit k) (ao (amV q)) x) / 2 + ∫ (x : Space), 0 * (ao (amV p) x * ao (amV q) x)) - … = ∑ k, (∫ (x : Space), pd (unit k) (ao (amV p)) x * pd (unit k) (ao (amV q)) x) / 2 + ∫ (x : Space), vup x * (ao (amV p) x * ao (amV q) x)
  simp only [zero_mul, integral_zero, add_zero, sub_eq_add_neg _ (_ / kap)]
  --> ⊢ … + -(… / kap) = …
  refine congrArg _ ?_
  --> ⊢ -((∑ x ∈ range 3, NZ x * (pot (fun x_1 => gs nu lc ua ‖x_1 - nuc x‖) (ao (amV p)) (ao (amV q)) + pot (fun x_1 => gs nk kc ka ‖x_1 - nuc x‖) (ao (amV p)) (ao (amV q)) - cst * ov (ao (amV p)) (ao (amV q)))) / kap) = ∫ (x : Space), vup x * (ao (amV p) x * ao (amV q) x)
  have {f g : ℕ → Space → ℝ} {u v : Space → ℝ} (a : ∀ A, Weight (f A)) (b : ∀ A, Weight (g A)) (hu : Trial u) (hv : Trial v) :
      -((∑ A ∈ range 3, NZ A * (pot (f A) u v + pot (g A) u v - cst * ov u v)) / kap) = ∫ y, -(∑ A ∈ range 3, NZ A * (f A y + g A y - cst)) / kap * (u y * v y) := by
    simp only [neg_div, neg_mul, div_mul_eq_mul_div, sum_mul, mul_assoc, integral_neg, integral_div]
    --> ⊢ … = -((∫ (a : Space), ∑ x ∈ range 3, NZ x * ((f x a + g x a - cst) * (u a * v a))) / kap)
    rw [integral_finsetSum _ fun _ _ => by fun_prop]
    --> ⊢ … = -((∑ i ∈ range 3, ∫ (a : Space), NZ i * ((f i a + g i a - cst) * (u a * v a))) / kap)
    simp (disch := fun_prop) only [integral_const_mul, sub_mul, add_mul, integral_sub, integral_add, pot, ov]
  exact this (fun A => (wLk P A).1) (fun A => (wLk P A).2) (tao _) (tao _)

include E F
theorem U4_eq (i j k l) : ∫ y, ∫ z, (orb i * orb j) y * (orb k * orb l) z * (Vf ‖y - z‖ / kap) = U4 i j k l := by
  have w : Weight fun x : Space => Vf ‖x‖ := (slow_gs P.va continuous_norm).weight
  have rp {f g : Space → ℝ} (a : Trial f) (b : Trial g) : Rapid (f * g) := by change Rapid fun x => f x * g x; fun_prop
  have ex (f : Space → ℝ) (i x) : (f * orb i) x = ∑ b ∈ range nV, UO i b * (f * ao (amV b)) x := by simp only [Pi.mul_apply, orb, cmb, mul_sum, mul_left_comm]
  have r {ρ f} (hρ : Rapid ρ) (hf : Trial f) (i) : two Vf ρ (f * orb i) = ∑ b ∈ range nV, UO i b * two Vf ρ (f * ao (amV b)) := by
    simpa only [sum_range_one, one_mul, two, ex] using interaction_sum_sum (ρ := fun _ => ρ) w (range 1) (range nV) (fun _ => 1) (UO i) (fun _ _ => hρ) fun b _ => rp hf (tao (amV b))
  have l' {ρ f} (hρ : Rapid ρ) (hf : Trial f) (i) : two Vf (f * orb i) ρ = ∑ b ∈ range nV, UO i b * two Vf (f * ao (amV b)) ρ := by
    simpa only [sum_range_one, one_mul, two, ex] using interaction_sum_sum (σ := fun _ => ρ) w (range nV) (range 1) (UO i) (fun _ => 1) (fun b _ => rp hf (tao (amV b))) fun _ _ => hρ
  simp only [← mul_div_assoc, integral_div, U4, U3, U2, U1, skip0]
  --> ⊢ (∫ (a : Space) (a_1 : Space), (orb i * orb j) a * (orb k * orb l) a_1 * Vf ‖a - a_1‖) / kap = (∑ a ∈ range nV, UO i a * ∑ b ∈ range nV, UO j b * ∑ a_1 ∈ range nV, UO k a_1 * ∑ b_1 ∈ range nV, UO l b_1 * AOI (uz a b) (uz a_1 b_1)) / kap
  refine congrArg (· / kap) ?_
  --> ⊢ ∫ (a : Space) (a_1 : Space), … = ∑ a ∈ range nV, …
  rw [← two, mul_comm (orb i), l' (rp (torb _) (torb _)) (torb _)]
  --> ⊢ ∑ b ∈ range nV, UO i b * two Vf (orb j * ao (amV b)) (orb k * orb l) = …
  refine sc fun a ha => congrArg _ ?_
  --> a : ℕ;  ha : a < nV  ⊢ two Vf (orb j * ao (amV a)) (orb k * orb l) = …
  rw [mul_comm (orb j), l' (rp (torb _) (torb _)) (tao _)]
  --> ⊢ ∑ b ∈ range nV, UO j b * two Vf (ao (amV a) * ao (amV b)) (orb k * orb l) = …
  refine sc fun b hb => congrArg _ ?_
  --> b : ℕ;  hb : b < nV
  --> ⊢ two Vf (ao (amV a) * ao (amV b)) (orb k * orb l) = ∑ a_1 ∈ range nV, UO k a_1 * ∑ b_1 ∈ range nV, UO l b_1 * AOI (uz a b) (uz a_1 b_1)
  rw [mul_comm (orb k), r (rp (tao _) (tao _)) (torb _)]
  --> ⊢ ∑ b_1 ∈ range nV, UO k b_1 * two Vf (ao (amV a) * ao (amV b)) (orb l * ao (amV b_1)) = …
  refine sc fun c hc => congrArg _ ?_
  --> c : ℕ;  hc : c < nV
  --> ⊢ two Vf (ao (amV a) * ao (amV b)) (orb l * ao (amV c)) = ∑ b_1 ∈ range nV, UO l b_1 * AOI (uz a b) (uz c b_1)
  rw [mul_comm (orb l), r (rp (tao _) (tao _)) (tao _)]
  --> ⊢ ∑ b_1 ∈ range nV, UO l b_1 * two Vf (ao (amV a) * ao (amV b)) (ao (amV c) * ao (amV b_1)) = …
  refine sc fun d hd => congrArg _ ?_
  --> d : ℕ;  hd : d < nV
  --> ⊢ two Vf (ao (amV a) * ao (amV b)) (ao (amV c) * ao (amV d)) = AOI (uz a b) (uz c d)
  have mx (a b) : ao (amV (max a b)) * ao (amV (min a b)) = ao (amV a) * ao (amV b) := by rcases le_total a b with h | h <;> simp [h, mul_comm]
  rw [AOI, (F.2.1 a ha b hb).1, (F.2.1 a ha b hb).2, (F.2.1 c hc d hd).1, (F.2.1 c hc d hd).2, JV_eq P E (by omega) (by omega) (by omega) (by omega), mx, mx]

theorem ci_values : form (molecule 8 4 nuclei) (wav civ) (wav civ) ≤ kap * ciE ∧ ∫ x, wav civ x ^ 2 = ciN ∧
    ∫ x, wav (basis (detOf 0)) x * wav civ x = ciR ∧ ∫ x, wav (basis (detOf 0)) x ^ 2 = 1 := by
  have m := civ_mem F
  --> m : civ ∈ sector (2 * nmo) (fun x => x % 2) 4 4
  have h0 := F.2.2.2.1.1
  --> h0 : 0 < ndet
  have m0 : basis (detOf 0) ∈ sector (2 * nmo) (· % 2) 4 4 := basis_mem (det_ok F h0)
  simp only [sq]
  --> ⊢ … ∧ ∫ (x : Config 8), wav civ x * wav civ x = ciN ∧ … ∧ ∫ (x : Config 8), wav (basis (detOf 0)) x * wav (basis (detOf 0)) x = 1
  refine ⟨(le_upper P (trial_wave (orbs F))).trans_eq (congrArg _ ?_), (overlap_wave (orbs F) rfl m m).trans ?_,
    (overlap_wave (orbs F) rfl m0 m).trans ?_, (overlap_wave (orbs F) rfl m0 m0).trans ?_⟩
  --> ⊢ form upper (wave 8 4 (2 * nmo) (fun x => x % 2) (fun p => orb (p / 2)) civ) (wave 8 4 (2 * nmo) (fun x => x % 2) (fun p => orb (p / 2)) civ) = ciE
  · rw [element_wave (elements_form (S := upper) (c := enuc / kap) (v := vup) (w := fun y z => Vf ‖y - z‖ / kap) (fun _ => rfl)
      ⟨fun _ => rfl, fun y z => by rw [norm_sub_rev], wup P, fun _ => wV P⟩) (orbs F) rfl m m]
    --> ⊢ element (2 * nmo) (fun x => x % 2) (enuc / kap) (fun p q => form₁ vup (orb (p / 2)) (orb (q / 2))) (fun p q r s => ∫ (y : Space) (z : Space), (orb (p / 2) * orb (q / 2)) y * (orb (r / 2) * orb (s / 2)) z * (Vf ‖y - z‖ / kap)) civ civ = ciE
    simp only [HM_eq P, U4_eq P E F]
    --> ⊢ element (2 * nmo) (fun x => x % 2) (enuc / kap) (fun p q => HM (p / 2) (q / 2)) (fun p q r s => U4 (p / 2) (q / 2) (r / 2) (s / 2)) civ civ = ciE
    rw [civ, element_sum]; /-> ⊢ ∑ i ∈ range ndet, ∑ j ∈ range ndet, cd i * element (2 * nmo) (fun x => x % 2) (enuc / kap) (fun p q => HM (p / 2) (q / 2)) … (basis (detOf i)) (basis (detOf j)) * cd j = ciE -/ exact sc fun d hd => sc fun e he => by rw [elem_eq F hd he]
  --> ⊢ ((CI.dot (2 * nmo)) civ) civ = ciN
  · simp only [civ, LinearMap.map_sum₂, LinearMap.map_smul₂]
    --> ⊢ ∑ x ∈ range ndet, cd x • ((CI.dot (2 * nmo)) (basis (detOf x))) (∑ d ∈ range ndet, cd d • basis (detOf d)) = ciN
    simp only [map_sum, map_smul, smul_eq_mul, mul_sum]
    --> ⊢ ∑ x ∈ range ndet, ∑ i ∈ range ndet, cd x * (cd i * … (basis (detOf i))) = ciN
    exact sc fun d hd => sc fun e he => by simp [dot_det F hd he]
  --> ⊢ ((CI.dot (2 * nmo)) (basis (detOf 0))) civ = ciR
  · simp only [civ, map_sum, map_smul, smul_eq_mul]
    --> ⊢ ∑ x ∈ range ndet, cd x * ((CI.dot (2 * nmo)) (basis (detOf 0))) (basis (detOf x)) = ciR
    exact sc fun e he => by simp [dot_det F h0 he]
  --> ⊢ ((CI.dot (2 * nmo)) (basis (detOf 0))) (basis (detOf 0)) = 1
  · simp [dot_bb (det_ok F h0).1]
end W
end
end

-- Module Main
def Main.Facts : Prop :=
  (((Numerics.«kap» * Numerics.«ciE»)) < ((Numerics.«ubE») * (Numerics.«ciN»))) ∧
  (((Numerics.«ubE» - (Numerics.«lowE» (0 : ℕ)))) < (1.1094 : ℝ)) ∧
  ((Numerics.«kap» * Numerics.«ciE») < ((((Numerics.«lowE» (1 : ℕ))) * Numerics.«ciN») + ((0.2131 : ℝ) * ((Numerics.«ciR») ^ (2 : ℕ))))) ∧
  ((Numerics.«lowE» (0 : ℕ)) ≤ (0 : ℝ)) ∧
  True
theorem Facts.Pot (h : _root_.Facts) : Pot.Facts := …  -- left out, as it's much like another proof
theorem Facts.One (h : _root_.Facts) : One.Facts := …  -- left out, as it's much like another proof
theorem Facts.EriR (h : _root_.Facts) : EriR.Facts :=
  ⟨h.2.2.2.2.2.2.2.2.2.2.2.2.2.2.2.2.2.2.1, h.2.2.2.2.2.2.2.2.2.2.2.2.2.2.2.2.2.2.2.1, trivial⟩
theorem Facts.Baz (h : _root_.Facts) : Baz.Facts := …  -- left out, as it's much like another proof
theorem Facts.Sos (h : _root_.Facts) : Sos.Facts :=
  ⟨h.2.2.2.2.2.2.2.2.2.2.2.2.2.2.2.2.2.2.2.2.2.2.2.2.2.1, trivial⟩
theorem Facts.Low (h : _root_.Facts) : Low.Facts :=
  ⟨h.2.2.2.2.2.2.2.2.2.2.2.2.2.2.2.2.2.2.2.2.2.2.2.2.2.2.1, h.2.2.2.2.2.2.2.2.2.2.2.2.2.2.2.2.2.2.2.2.2.2.2.2.2.2.2.1, h.2.2.2.2.2.2.2.2.2.2.2.2.2.2.2.2.2.2.2.2.2.2.2.2.2.2.2.2.1, h.2.2.2.2.2.2.2.2.2.2.2.2.2.2.2.2.2.2.2.2.2.2.2.2.2.2.2.2.2.1, h.2.2.2.2.2.2.2.2.2.2.2.2.2.2.2.2.2.2.2.2.2.2.2.2.2.2.2.2.2.2.1, h.2.2.2.2.2.2.2.2.2.2.2.2.2.2.2.2.2.2.2.2.2.2.2.2.2.2.2.2.2.2.2.1, h.2.2.2.2.2.2.2.2.2.2.2.2.2.2.2.2.2.2.2.2.2.2.2.2.2.2.2.2.2.2.2.2.1, h.2.2.2.2.2.2.2.2.2.2.2.2.2.2.2.2.2.2.2.2.2.2.2.2.2.2.2.2.2.2.2.2.2.1, h.2.2.2.2.2.2.2.2.2.2.2.2.2.2.2.2.2.2.2.2.2.2.2.2.2.2.2.2.2.2.2.2.2.2.1, h.2.2.2.2.2.2.2.2.2.2.2.2.2.2.2.2.2.2.2.2.2.2.2.2.2.2.2.2.2.2.2.2.2.2.2.1, trivial⟩
theorem Facts.EriV (h : _root_.Facts) : EriV.Facts :=
  ⟨h.2.2.2.2.2.2.2.2.2.2.2.2.2.2.2.2.2.2.2.2.2.2.2.2.2.2.2.2.2.2.2.2.2.2.2.2.1, h.2.2.2.2.2.2.2.2.2.2.2.2.2.2.2.2.2.2.2.2.2.2.2.2.2.2.2.2.2.2.2.2.2.2.2.2.2.1, trivial⟩
theorem Facts.Ub (h : _root_.Facts) : Ub.Facts := …  -- left out, as it's much like another proof
theorem Facts.Main (h : _root_.Facts) : Main.Facts := …  -- left out, as it's much like another proof
section
set_option maxHeartbeats 300000
noncomputable section
namespace W
open Finset QM Numerics

theorem normalise {N up} {E : ℝ} {f : Config N → ℝ} (hf : Test f) (pf : Pauli up f)
    (h : ∀ t : ℝ, Test (t • f) → Pauli up (t • f) → ∫ x, (t • f) x ^ 2 = 1 → E ≤ (molecule N up nuclei).energy (t • f)) :
    E * ∫ x, f x ^ 2 ≤ (molecule N up nuclei).energy f := by
  have reg := regular_molecule N up nuclei
  --> reg : Regular (molecule N up nuclei)
  rcases (show 0 ≤ ∫ x, f x ^ 2 by positivity).eq_or_lt with z | p
  --> z : 0 = ∫ (x : Config N), f x ^ 2
  · simpa [← z] using reg.atLeast f hf pf
  --> p : 0 < ∫ (x : Config N), f x ^ 2
  obtain ⟨t, ht⟩ : ∃ t : ℝ, t ^ 2 = (∫ x, f x ^ 2)⁻¹ := ⟨_, Real.sq_sqrt (by positivity)⟩
  have := h t (hf.const_mul t) (fun i j n s x => by simp [pf i j n s x]) (by simp [mul_pow, integral_const_mul, ht, p.ne'])
  --> this : E ≤ (molecule N up nuclei).energy (t • f)
  have e : (molecule N up nuclei).energy (t • f) = t ^ 2 * (molecule N up nuclei).energy f := by
    rw [← form_self, ← form_self]
    --> ⊢ form (molecule N up nuclei) (t • f) (t • f) = t ^ 2 * form (molecule N up nuclei) f f
    change Sp.en (t • ⟨f, hf⟩) (t • ⟨f, hf⟩) = t ^ 2 * Sp.en ⟨f, hf⟩ ⟨f, hf⟩
    rw [LinearMap.map_smul₂, map_smul]; simp only [smul_eq_mul]; /-> ⊢ t * (t * (Sp.en ⟨f, hf⟩) ⟨f, hf⟩) = t ^ 2 * (Sp.en ⟨f, hf⟩) ⟨f, hf⟩ -/ ring
  rwa [e, ht, le_inv_mul_iff₀' p] at this

variable (P : Pots) (O : One.Facts) (E : EriR.Facts) (B : Baz.Facts) (S : Sos.Facts) (F : Low.Facts)
include P O E B S F
theorem quintet (u) (h6 : 6 ≤ u) (h8 : u ≤ 8) : AtLeast (molecule 8 u nuclei) (lowE 1) := fun _ hf pf =>
  let ⟨_, te, he, ge⟩ := modes O
  normalise hf pf fun _ a b c => lower P O E B S F te he (c := 1) (by simp) ge (by simp [Nel]) h8
    (by interval_cases u <;> norm_num [Ndn]) a b c (vanish8 _ te a.rapid)
theorem level_ge {L : ℝ} (h : L ≤ lowE 0) (neg : L ≤ 0) : L ≤ states.level 99 := by
  obtain ⟨e, te, he, ge⟩ := modes O
  --> e : ℕ → Space → ℝ;  te : ∀ (a : ℕ), Trial (e a);  he : ∀ p < nao, ao p = cmb nao e (LM p)
  --> ge : ∀ (y : ℕ → ℝ), ov (cmb nao e y) (cmb nao e y) ≤ dot nao y y
  refine le_level (D := fun ψ => Test ψ ∧ Pauli 5 ψ) ?_ (fun ψ a b => ⟨a, b.1⟩) (.inl neg)
  --> ⊢ FewBelow (fun ψ => Test ψ ∧ Pauli 5 ψ) (form states) L 99
  refine IndexLE.of_conditions (regular_molecule 9 5 nuclei).sector.subspace dets (amp e) (fun s _ t f g hf hg => ?_) card_dets fun f hf z => ?_
  --> s : Finset ℕ;  x✝ : s ∈ dets;  t : ℝ;  f g : Config 9 → ℝ;  hf : Test f ∧ Pauli 5 f
  --> hg : Test g ∧ Pauli 5 g  ⊢ amp e s (t • f + g) = t * amp e s f + amp e s g
  · simp only [amp, embed_lin hf.1.rapid hg.1.rapid, word_lin, FockSpace.part_add, FockSpace.part_smul]
  --> f : Config 9 → ℝ;  hf : Test f ∧ Pauli 5 f;  z : ∀ a ∈ dets, amp e a f = 0
  --> ⊢ 0 ≤ form states f f - L * ∫ (x : Config 9), f x ^ 2
  rw [sub_nonneg, form_self]
  --> ⊢ L * ∫ (x : Config 9), f x ^ 2 ≤ states.energy f
  refine normalise hf.1 hf.2 fun t a b c => h.trans <| lower P O E B S F te he (c := 0) (by simp) ge (by simp [Nel]) (by simp) (by simp [Ndn]) a b c
    (vanish9 _ te a.rapid fun s hs => ?_)
  --> t : ℝ;  a : Test (t • f);  b : Pauli 5 (t • f);  c : ∫ (x : Config 9), (t • f) x ^ 2 = 1
  --> s : Finset ℕ;  hs : s ∈ dets  ⊢ amp e s (t • f) = 0
  have w (l) (Φ : Fock) : word e l (t • Φ) = t • word e l Φ := by
    induction l with
    --> ⊢ word e [] (t • Φ) = t • word e [] Φ
    | nil => rfl
    --> i : ℕ;  ih : word e l (t • Φ) = t • word e l Φ  ⊢ word e (i :: l) (t • Φ) = t • word e (i :: l) Φ
    | cons i l ih => simp only [word_cons, ih, map_smul]
  rw [amp, show t • f = fun x => t * f x from rfl, Fock.embed_smul hf.1.rapid, w, FockSpace.part_smul, ← amp, z s hs, mul_zero]

theorem bounds (V : EriV.Facts) (U : Ub.Facts) {a d : ℝ} (h1 : kap * ciE < ubE * ciN) (h2 : ubE - lowE 0 < a) (neg : lowE 0 ≤ 0)
    (h3 : kap * ciE < lowE 1 * ciN + d * ciR ^ 2) (hd : 0 ≤ d) : Claim (-d) ∧ ¬Claim a := by
  obtain ⟨c1, c2, c3, c4⟩ := ci_values P V U
  --> c1 : form (molecule 8 4 nuclei) (wav civ) (wav civ) ≤ kap * ciE
  --> c2 : ∫ (x : Config 8), wav civ x ^ 2 = ciN
  --> c3 : ∫ (x : Config 8), wav (CI.basis (detOf 0)) x * wav civ x = ciR
  --> c4 : ∫ (x : Config 8), wav (CI.basis (detOf 0)) x ^ 2 = 1
  have t (v) : Trial (wav v) := CI.trial_wave (orbs U)
  have p : Pauli 4 (wav civ) := CI.pauli_wave
  constructor
  --> ⊢ Claim (-d)
  · refine Sp.binding_lower hd (quintet P O E B S F) (t _) (ref_closed U) (w := 1) (fun f hf _ => ?_) zero_le_one (t civ) p ?_
    --> f : (Fin 8 → Space) → ℝ;  hf : Test f;  x✝ : Pauli 4 f
    --> ⊢ 1 * (∫ (x : Config 8), wav (CI.basis (detOf 0)) x * f x) ^ 2 ≤ ∫ (x : Fin 8 → Space), f x ^ 2
    · simpa only [c4, one_mul] using cauchy_schwarz (t (CI.basis (detOf 0))).memLp hf.trial.memLp
    --> ⊢ form (molecule 8 4 nuclei) (wav civ) (wav civ) < (lowE 1 * ∫ (x : Config 8), wav civ x ^ 2) + d * (1 * (∫ (x : Config 8), wav (CI.basis (detOf 0)) x * wav civ x) ^ 2)
    · rw [c2, c3]; /-> ⊢ form (molecule 8 4 nuclei) (wav civ) (wav civ) < lowE 1 * ciN + d * (1 * ciR ^ 2) -/ linarith
  --> ⊢ ¬Claim a
  · have x := (regular_molecule 8 4 nuclei).groundEnergy_lt (E := ubE) ((smoothable_pauli 4).admits (t civ) p) (by rw [← form_self, c2]; /-> ⊢ form (molecule 8 4 nuclei) (wav civ) (wav civ) < ubE * ciN -/ linarith)
    --> x : (molecule 8 4 nuclei).groundEnergy < ubE
    have y := level_ge P O E B S F le_rfl neg
    --> y : lowE 0 ≤ states.level 99
    unfold Claim quantity; /-> ⊢ ¬a ≤ (molecule 8 4 nuclei).groundEnergy - states.level 99 -/ linarith
end W

theorem main : Facts → Claim (-0.2131) ∧ ¬Claim (1.1094) := fun h =>
  W.bounds (W.pots h.Pot) h.One h.EriR h.Baz h.Sos h.Low h.EriV h.Ub h.Main.1 h.Main.2.1 h.Main.2.2.2.1 h.Main.2.2.1 (by norm_num)
end
end
```
